# Energy of H₇²⁺ as a ring of 7 nuclei with neighbours about 1.8 bohr apart: bounds proved in Lean

## Problem

I want rigorous lower and upper bounds on the ground-state energy of H₇²⁺ as a ring of 7 nuclei with neighbours about 1.8 bohr apart, in hartree. It has 5 electrons, whose total spin is free. The Hamiltonian is the nonrelativistic Coulomb one, with fixed point nuclei, and the energy includes their repulsion. The Lean file below gives their positions in bohr.

## Result

The exact value is between -2.798 and -2.79054. The bounds differ by 0.27% of the size of the lower one.

## The claim in Lean 4

```lean
import Mathlib

open MeasureTheory

abbrev Space := EuclideanSpace ℝ (Fin 3)

/-- `N` quantum particles: their masses, their potential energy, and a condition on their wave function. -/
structure Particles (N : ℕ) where
  mass : Fin N → ℝ
  potential : (Fin N → Space) → ℝ
  Allowed : ((Fin N → Space) → ℝ) → Prop

def Particles.IsState {N : ℕ} (S : Particles N) (ψ : (Fin N → Space) → ℝ) : Prop :=
  ContDiff ℝ (⊤ : ℕ∞) ψ ∧ HasCompactSupport ψ ∧ S.Allowed ψ ∧ ∫ x, ψ x ^ 2 = 1

noncomputable def kinetic {N : ℕ} (mass : Fin N → ℝ) (ψ : (Fin N → Space) → ℝ)
    (x : Fin N → Space) : ℝ :=
  ∑ i, ∑ k, fderiv ℝ ψ x (Pi.single i (EuclideanSpace.single k 1)) ^ 2 / (2 * mass i)

noncomputable def Particles.energy {N : ℕ} (S : Particles N) (ψ : (Fin N → Space) → ℝ) : ℝ :=
  ∫ x, (kinetic S.mass ψ x + S.potential x * ψ x ^ 2)

noncomputable def Particles.groundEnergy {N : ℕ} (S : Particles N) : ℝ :=
  sInf (S.energy '' {ψ | S.IsState ψ})

/-- The Pauli principle for electrons, of which the first `up` have spin up and the rest spin down. -/
def Pauli {N : ℕ} (up : ℕ) (ψ : (Fin N → Space) → ℝ) : Prop :=
  ∀ i j : Fin N, i ≠ j → (i.val < up ↔ j.val < up) → ∀ x, ψ (x ∘ Equiv.swap i j) = -ψ x

/-- The Coulomb energy of electrons at `x`, among nuclei given as (charge, position). -/
noncomputable def coulomb {N : ℕ} (nuclei : List (ℝ × Space)) (x : Fin N → Space) : ℝ :=
  ∑ i, ((∑ j ∈ Finset.Iio i, 1 / ‖x i - x j‖) - (nuclei.map fun n => n.1 / ‖x i - n.2‖).sum)

/-- The Coulomb repulsion of the nuclei, with each pair counted once. -/
noncomputable def nuclearRepulsion : List (ℝ × Space) → ℝ
  | [] => 0
  | n :: rest => (rest.map fun m => n.1 * m.1 / ‖n.2 - m.2‖).sum + nuclearRepulsion rest

/-- `N` electrons, `up` of them with spin up, among fixed nuclei. -/
noncomputable def molecule (N up : ℕ) (nuclei : List (ℝ × Space)) : Particles N where
  mass _ := 1
  potential x := coulomb nuclei x + nuclearRepulsion nuclei
  Allowed := Pauli up

/-- The same particles, with a further condition on their wave function. -/
def Particles.restrict {N : ℕ} (S : Particles N) (P : ((Fin N → Space) → ℝ) → Prop) : Particles N :=
  { S with Allowed := fun ψ => S.Allowed ψ ∧ P ψ }

/-- The same particles, with `V` added to their potential energy. -/
def Particles.perturb {N : ℕ} (S : Particles N) (V : (Fin N → Space) → ℝ) : Particles N :=
  { S with potential := fun x => S.potential x + V x }

/-- The energy levels, by the min-max principle. They are counted from 0, with multiplicity. -/
noncomputable def Particles.level {N : ℕ} (S : Particles N) (k : ℕ) : ℝ :=
  sInf {E | ∃ ψ : Fin (k + 1) → (Fin N → Space) → ℝ, ∀ c : Fin (k + 1) → ℝ, ∑ a, c a ^ 2 = 1 →
    S.IsState (∑ a, c a • ψ a) ∧ S.energy (∑ a, c a • ψ a) ≤ E}

noncomputable def mean {N : ℕ} (f ψ : (Fin N → Space) → ℝ) : ℝ :=
  ∫ x, f x * ψ x ^ 2

/-- The value of `A` in the ground state, or its least value if there are several: the lower limit of
`A ψ` as the energy of `ψ` tends to the lowest. -/
noncomputable def Particles.groundValue {N : ℕ} (S : Particles N) (A : ((Fin N → Space) → ℝ) → ℝ) : ℝ :=
  sSup {a | ∃ ε > 0, ∀ ψ, S.IsState ψ → S.energy ψ ≤ S.groundEnergy + ε → a ≤ A ψ}

noncomputable def nuclei : List (ℝ × Space) :=
  [(1, !₂[1.293, 1.622, 0]), (1, !₂[-0.462, 2.022, 0]), (1, !₂[-1.869, 0.9, 0]),
   (1, !₂[-1.869, -0.9, 0]), (1, !₂[-0.462, -2.022, 0]), (1, !₂[1.293, -1.622, 0]),
   (1, !₂[2.074, 0, 0])]

noncomputable def quantity : ℝ :=
  (molecule 5 3 nuclei).groundEnergy

def Claim (bound : ℝ) : Prop :=
  bound ≤ quantity
```

## Numerical facts

These assertions were checked in ball arithmetic. The proof assumes them, as the proposition `Facts` about exact real numbers, with their definitions in the namespace `Numerics`. A body of `...` stands for an array in the certificate.

```python
bits = 128

# ---- Shells: orbits of s-Gaussians under D7h. Function a is shell a // 2 with mirror parity a % 2.
def prm(i: Nat) -> Real: ...
def num(i: Nat) -> Nat: ...
def SH(s: Nat, k: Nat) -> Real: ...
def NG(s: Nat) -> Nat: ...
def LJ(s: Nat, g: Nat) -> Nat: ...
def GJ(s: Nat, j: Nat) -> Nat: ...
nS = num(0)
cS = num(1)
nC = num(2)
nT = num(3)
tS = cS + nC
PI = pi
SPI = sqrt(pi)
@table(64)
def PW(k: Nat) -> Nat:
    return 2 ** k
def bisect(x: Real, k: Nat, lo: Nat) -> Nat:
    return lo if k == 0 else bisect(x, k - 1, lo if x < lo + PW(k - 1) else lo + PW(k - 1))
# A whole number near x + o. Nothing is assumed about it.
def rnd(x: Real, o: Nat) -> Nat:
    y = x + o + 0.500000001
    z = abs(x)
    return bisect(y, 19, o - 262144) if z < 260000.1 else (bisect(y, 25, o - 16777216) if z < 16000000.1 else bisect(y, 60, 0))
@table(28)
def CT(n: Nat) -> Real:
    return cos(pi * n / 14)
def cs(n: Nat) -> Real:
    return CT(n % 28)
@table(nS)
def AL(s: Nat) -> Real:
    return max(SH(s, 3), 0.001)
def mov(x: Real, y: Real, z: Real, g: Nat, k: Nat) -> Real:
    return cs(4 * g) * x - cs(4 * g + 21) * (cs(14 * (g // 14)) * y) if k == 0 else (cs(4 * g + 21) * x + cs(4 * g) * (cs(14 * (g // 14)) * y) if k == 1 else cs(14 * g) * z)
@table(nS, 28, 3)
def POS(s: Nat, g: Nat, k: Nat) -> Real:
    return mov(SH(s, 0), SH(s, 1), SH(s, 2), g, k)
@table(7)
def NX(n: Nat) -> Real:
    return 2.074 if n == 0 else (1.293 if n == 1 or n == 6 else (-0.462 if n == 2 or n == 5 else -1.869))
@table(7)
def NY(n: Nat) -> Real:
    return 1.622 if n == 1 else (2.022 if n == 2 else (0.9 if n == 3 else (-0.9 if n == 4 else (-2.022 if n == 5 else (-1.622 if n == 6 else 0)))))
def sq3(x: Real, y: Real, z: Real) -> Real:
    return x * x + y * y + z * z
ENN = sum(1 / sqrt(sq3(NX((i + 1) % 7) - NX((j + 1) % 7), NY((i + 1) % 7) - NY((j + 1) % 7), 0)) for j in range(7) for i in range(j))
def dsq(s: Nat, g: Nat, t: Nat, h: Nat) -> Real:
    return sq3(POS(s, g, 0) - POS(t, h, 0), POS(s, g, 1) - POS(t, h, 1), POS(s, g, 2) - POS(t, h, 2))
def b0(x: Real) -> Real:
    r = sqrt(x)
    return boys(0, x) if x < 0.001 else SPI / 2 * erf(r) / r
def ovl(a: Real, b: Real, d: Real) -> Real:
    return exp(-(a * b / (a + b)) * d) * (PI / (a + b) * sqrt(PI / (a + b)))
def potn(k: Nat, a: Real, d: Real) -> Real:
    return 2 * sqrt(a / PI) * (b0(a * d) if k == 0 else ((1 + 2 * (a * d)) * b0(a * d) + exp(-(a * d))) / (2 * a))
# Overlap, kinetic energy, inverse kinetic energy, and r12 between two doubly occupied Gaussians.
def kfun(k: Nat, a: Real, b: Real, d: Real) -> Real:
    return ovl(a, b, d) if k == 0 else (a * b / (a + b) * (3 - 2 * (a * b / (a + b)) * d) * ovl(a, b, d) if k == 1 else (PI * SPI / (a * b * sqrt(a + b)) * b0(a * b / (a + b) * d) if k == 2 else ovl(a, b, d) * ovl(a, b, d) * potn(1, (a + b) * (a + b) / (a + b + (a + b)), 0)))
# The centre of the product of two Gaussians, and its integral.
def midp(s: Nat, g: Nat, t: Nat, h: Nat, k: Nat) -> Real:
    return AL(s) / (AL(s) + AL(t)) * POS(s, g, k) + AL(t) / (AL(s) + AL(t)) * POS(t, h, k) if k < 3 else (ovl(AL(s), AL(t), dsq(s, g, t, h)) if k == 3 else AL(s) + AL(t))
# For the lower bound, the nuclei are all moved a little along the x axis.
def NXS(bs: Nat, n: Nat) -> Real:
    return NX(n) + bs * prm(8)
def nucP(bs: Nat, k: Nat, n: Nat, s: Nat, g: Nat, t: Nat, h: Nat) -> Real:
    return midp(s, g, t, h, 3) * potn(k, midp(s, g, t, h, 4), sq3(midp(s, g, t, h, 0) - NXS(bs, n), midp(s, g, t, h, 1) - NY(n), midp(s, g, t, h, 2)))
def phs(a: Nat, m: Nat, g: Nat) -> Nat:
    return 2 * m * g + a % 2 * (7 + 14 * (g // 14))
assert 0 < nS and all(LJ(s, g) < NG(s) and GJ(s, LJ(s, g)) % 7 == g % 7 and (SH(s, 1) == 0 or GJ(s, LJ(s, g)) // 14 == g // 14) and (SH(s, 2) == 0 or GJ(s, LJ(s, g)) % 2 == g % 2) for s in range(nS) for g in range(28))
# The last index r stands for the real part of (-i)^r times a complex number.
@table(2 * cS, 14, 28, 7)
def WG(a: Nat, m: Nat, j: Nat, r: Nat) -> Real:
    return sum(cs(phs(a, m, g) + 21 * r) if LJ(a // 2, g) == j else 0 for g in range(28))
def kerP(k: Nat, s: Nat, t: Nat, g: Nat) -> Real:
    return kfun(k, AL(s), AL(t), dsq(s, 0, t, g))
@table(3, cS, cS, 28)
def KPs(k: Nat, s: Nat, t: Nat, g: Nat) -> Real:
    return kerP(k, s, t, g)
@table(3, 14, 2 * cS, 2 * cS)
def BK(k: Nat, m: Nat, a: Nat, b: Nat) -> Real:
    return 28 * sum(cs(phs(b, m, g) + 21 * (a % 2)) * KPs(k, a // 2, b // 2, g) for g in range(28))

# ---- Orbitals. Basis 0 is for the upper bound, and basis 1 for the lower.
def PFd(bs: Nat, a: Nat) -> Nat: ...
def NF(bs: Nat, m: Nat) -> Nat: ...
def MM(bs: Nat) -> Nat: ...
def LABd(bs: Nat, p: Nat) -> Nat: ...
def IX(bs: Nat, p: Nat) -> Nat: ...
def ORB(bs: Nat, m: Nat, i: Nat) -> Nat: ...
def CD(bs: Nat, m: Nat, i: Nat, a: Nat) -> Real: ...
nA = num(4)
@table(2, nA)
def PF(bs: Nat, a: Nat) -> Nat:
    return PFd(bs, a) % (2 * nS)
@table(2, 256)
def LAB(bs: Nat, p: Nat) -> Nat:
    return LABd(bs, p) % 14
assert all(IX(bs, p) < NF(bs, LAB(bs, p)) and ORB(bs, LAB(bs, p), IX(bs, p)) == p for bs in range(2) for p in range(MM(bs)))
assert all(ORB(1, m, i) < MM(1) and LAB(1, ORB(1, m, i)) == m and IX(1, ORB(1, m, i)) == i for m in range(14) for i in range(NF(1, m)))
@table(2, 14, nA, nA)
def SD(bs: Nat, m: Nat, i: Nat, a: Nat) -> Real:
    return sum(CD(bs, m, i, b) * BK(0, m, PF(bs, a), PF(bs, b)) for b in range(NF(bs, m)))
@table(2, 14, nA, nA)
def CO(bs: Nat, m: Nat, i: Nat, a: Nat) -> Real:
    return (CD(bs, m, i, a) - sum(sum(CO(bs, m, j, b) * SD(bs, m, i, b) for b in range(NF(bs, m))) * CO(bs, m, j, a) for j in range(i))) / sqrt(sum(CD(bs, m, i, b) * SD(bs, m, i, b) for b in range(NF(bs, m))) - sum(sum(CO(bs, m, j, b) * SD(bs, m, i, b) for b in range(NF(bs, m))) ** 2 for j in range(i)))
assert all(0 < sum(CD(bs, m, i, b) * SD(bs, m, i, b) for b in range(NF(bs, m))) - sum(sum(CO(bs, m, j, b) * SD(bs, m, i, b) for b in range(NF(bs, m))) ** 2 for j in range(i)) for bs in range(2) for m in range(14) for i in range(NF(bs, m)))
def EPS(bs: Nat, m: Nat, i: Nat) -> Nat: ...
def sgp(n: Nat) -> Real:
    return real(1) if n % 2 == 0 else -1
assert all(NF(bs, 13 * m % 14) == NF(bs, m) and all(CD(bs, 13 * m % 14, i, a) == sgp(EPS(bs, m, i)) * sgp(PF(bs, a)) * CD(bs, m, i, a) for i in range(NF(bs, m)) for a in range(NF(bs, m))) for bs in range(2) for m in range(14))
@table(2, nA)
def AF(bs: Nat, a: Nat) -> Nat:
    return a - 1 if PF(bs, a - 1) // 2 == PF(bs, a) // 2 else a
@table(2, nA, 28)
def GP(bs: Nat, a: Nat, j: Nat) -> Nat:
    return GJ(PF(bs, a) // 2, j)
@table(2, nA, 28)
def MJ(bs: Nat, a: Nat, j: Nat) -> Nat:
    return LJ(PF(bs, a) // 2, (14 - GP(bs, a, j) % 14) % 14 + 14 * (1 - GP(bs, a, j) // 14))
def mirrored(bs: Nat, a: Nat, b: Nat, c: Nat, d: Nat, j: Nat, k: Nat, l: Nat) -> Nat:
    return 1 if LJ(PF(bs, a) // 2, 14) == LJ(PF(bs, a) // 2, 0) and GP(bs, b, j) < 28 and GP(bs, c, k) < 28 and GP(bs, d, l) < 28 and 1024 * MJ(bs, b, j) + 32 * MJ(bs, c, k) + MJ(bs, d, l) < 1024 * j + 32 * k + l else 0
# x + 8589934592, rounded, or else 0.
def fix(x: Real) -> Nat:
    n = rnd(x, 8589934592)
    return n if abs(real(n) - 8589934592 - x) <= 0.51 else 0
def negIf(e: Nat, n: Nat) -> Nat:
    return n if e % 2 == 0 or n == 0 else 17179869184 - n
def KEEP(a: Nat, b: Nat, c: Nat) -> Nat: ...
def BLK(a: Nat, b: Nat, c: Nat) -> Nat: ...
@table(2, nA, nA, 28, 28, 5)
def PT(bs: Nat, a: Nat, b: Nat, g: Nat, h: Nat, k: Nat) -> Real:
    return midp(PF(bs, a) // 2, g, PF(bs, b) // 2, h, k)
def eriP(bs: Nat, a: Nat, b: Nat, g: Nat, c: Nat, h: Nat, d: Nat, f: Nat) -> Real:
    p = PT(bs, a, b, 0, g, 4)
    q = PT(bs, c, d, h, f, 4)
    return PT(bs, a, b, 0, g, 3) * PT(bs, c, d, h, f, 3) * potn(bs, p * q / (p + q), sq3(PT(bs, a, b, 0, g, 0) - PT(bs, c, d, h, f, 0), PT(bs, a, b, 0, g, 1) - PT(bs, c, d, h, f, 1), PT(bs, a, b, 0, g, 2) - PT(bs, c, d, h, f, 2)))
# The layout of the caches of the two-electron integrals. Nothing is assumed about it.
def DIM(t: Nat, k: Nat, a: Nat) -> Nat: ...
def STP(t: Nat, k: Nat, a: Nat) -> Nat: ...
def dig(x: Nat, b: Nat) -> Nat:
    return x // b % 256
def blockSize(t: Nat, a: Nat, b: Nat, c: Nat, d: Nat) -> Nat:
    return DIM(t, 0, a) * DIM(t, 1, b) * DIM(t, 2, c) * DIM(t, 3, d) if a <= b and a <= c and c <= d and (t % 8 < 4 or (b < 14 and d < 14 and (a + b + c + d) % 14 == 0 and BLK(a, b, c) == 1)) else 0
@table(16, 1048577)
def OFF(t: Nat, r: Nat) -> Nat:
    return 0 if r == 0 else OFF(t, r - 1) + blockSize(t, (r - 1) // 32768, (r - 1) // 1024 % 32, (r - 1) // 32 % 32, (r - 1) % 32)
def findO(t: Nat, n: Nat, k: Nat, lo: Nat) -> Nat:
    return lo if k == 0 else findO(t, n, k - 1, lo if n < OFF(t, lo + PW(k - 1)) else lo + PW(k - 1))
def keyOf(t: Nat, n: Nat) -> Nat:
    r = findO(t, n, 20, 0)
    a = r // 32768
    b = r // 1024 % 32
    c = r // 32 % 32
    d = r % 32
    l = n - OFF(t, r)
    k = l // DIM(t, 3, d)
    j = k // DIM(t, 2, c)
    return a + 256 * b + 65536 * c + 16777216 * d + 4294967296 * (j // DIM(t, 1, b)) + 1099511627776 * (j % DIM(t, 1, b) * STP(t, 1, b)) + 281474976710656 * (k % DIM(t, 2, c) * STP(t, 2, c)) + 72057594037927936 * (l % DIM(t, 3, d) * STP(t, 3, d))
def slotOf(t: Nat, a: Nat, b: Nat, c: Nat, d: Nat, i: Nat, j: Nat, k: Nat, l: Nat) -> Nat:
    return OFF(t, 32768 * a + 1024 * b + 32 * c + d) + ((i * DIM(t, 1, b) + (j if STP(t, 1, b) == 1 else j // 2)) * DIM(t, 2, c) + (k if STP(t, 2, c) == 1 else k // 2)) * DIM(t, 3, d) + (l if STP(t, 3, d) == 1 else l // 2)

# ---- CI vectors. Vectors 0 to 2 are for the lower bound, and vector 3 for the upper.
def LEV(bs: Nat, p: Nat) -> Nat: ...
def LMAX(s: Nat) -> Nat: ...
def TGT(s: Nat) -> Nat: ...
def LP(bs: Nat, c: Nat, j: Nat) -> Nat: ...
def LQ(bs: Nat, c: Nat, j: Nat) -> Nat: ...
def LN(bs: Nat, c: Nat) -> Nat: ...
def LCNT(bs: Nat, c: Nat, t: Nat) -> Nat: ...
def PIDX(bs: Nat, p: Nat, q: Nat) -> Nat: ...
def CLO(n: Nat) -> Nat: ...
def CHI(n: Nat) -> Nat: ...
nK = num(5)
def bsOf(s: Nat) -> Nat:
    return 0 if s == 3 else 1
@table(2, 512)
def SL(bs: Nat, p: Nat) -> Nat:
    return (9 * LAB(bs, p // 2) + 14 * (p % 2)) % 126
def PCL(bs: Nat, p: Nat, q: Nat) -> Nat:
    return (SL(bs, p) + SL(bs, q)) % 126
def KCL(s: Nat, a: Nat, b: Nat, c: Nat) -> Nat:
    return (TGT(s) + 125 * (SL(bsOf(s), a) + SL(bsOf(s), b) + SL(bsOf(s), c))) % 126
def BUD(s: Nat, a: Nat, b: Nat, c: Nat) -> Nat:
    return LMAX(s) - (LEV(bsOf(s), a) + LEV(bsOf(s), b) + LEV(bsOf(s), c))
def LEN(s: Nat, a: Nat, b: Nat, c: Nat) -> Nat:
    return LCNT(bsOf(s), KCL(s, a, b, c), BUD(s, a, b, c))
@table(2, 513)
def TRI(t: Nat, a: Nat) -> Nat:
    return a * (a - 1) // 2 if t == 0 else a * (a - 1) * (a - 2) // 6
def findT(t: Nat, n: Nat, k: Nat, lo: Nat) -> Nat:
    return lo if k == 0 else findT(t, n, k - 1, lo if n < TRI(t, lo + PW(k - 1)) else lo + PW(k - 1))
def kix(s: Nat, a: Nat, b: Nat, c: Nat) -> Nat:
    return s * nK + TRI(1, a) + TRI(0, b) + c
@table(nK)
def KEY(r: Nat) -> Nat:
    a = findT(1, r, 9, 0)
    b = findT(0, r - TRI(1, a), 9, 0)
    return 262144 * a + 512 * b + (r - TRI(1, a) - TRI(0, b))
def klen(t: Nat, r: Nat) -> Nat:
    s = r // nK
    x = KEY(r % nK)
    return LEN(s, x // 262144, x // 512 % 512, x % 512) if x // 262144 < 2 * MM(bsOf(s)) and t * LEV(bsOf(s), x // 262144) < BUD(s, x // 262144, x // 512 % 512, x % 512) else 0
@table(4 * nK + 1)
def KO(r: Nat) -> Nat:
    return 0 if r == 0 else KO(r - 1) + klen(0, r - 1)
@table(4 * nK + 1)
def KDO(r: Nat) -> Nat:
    return 0 if r == 0 else KDO(r - 1) + klen(2, r - 1)
def findK(n: Nat, k: Nat, lo: Nat) -> Nat:
    return lo if k == 0 else findK(n, k - 1, lo if n < KO(min(lo + PW(k - 1), 4 * nK)) else lo + PW(k - 1))
def cval(s: Nat, x: Nat) -> Nat:
    n = KDO(kix(s, x // 262144 % 512, x // 512 % 512, x % 512)) + PIDX(bsOf(s), x // 68719476736, x // 134217728 % 512)
    return CLO(n) + 256 * CHI(n)
def lt(a: Nat, b: Nat) -> Nat:
    return 1 if a < b else 0
def pk(x: Nat, a: Nat, b: Nat, c: Nat, d: Nat, e: Nat) -> Nat:
    return x * PW(9 * (lt(a, x) + lt(b, x) + lt(c, x) + lt(d, x) + lt(e, x)))
def sortKey(a: Nat, b: Nat, c: Nat, d: Nat, e: Nat) -> Nat:
    return pk(a, a, b, c, d, e) + pk(b, a, b, c, d, e) + pk(c, a, b, c, d, e) + pk(d, a, b, c, d, e) + pk(e, a, b, c, d, e)
def ne(a: Nat, b: Nat) -> Nat:
    return 0 if a == b else 1
def sgn5(a: Nat, b: Nat, c: Nat, d: Nat, e: Nat) -> Real:
    return 0 if ne(a, b) * ne(a, c) * ne(a, d) * ne(a, e) * ne(b, c) * ne(b, d) * ne(b, e) * ne(c, d) * ne(c, e) * ne(d, e) == 0 else sgp(lt(a, b) + lt(a, c) + lt(a, d) + lt(a, e) + lt(b, c) + lt(b, d) + lt(b, e) + lt(c, d) + lt(c, e) + lt(d, e))
def unzig(v: Nat) -> Real:
    return real(v // 2) if v % 2 == 0 else -real(v // 2)
def PSI(s: Nat, a: Nat, b: Nat, c: Nat, d: Nat, e: Nat) -> Real:
    return sgn5(a, b, c, d, e) * unzig(cval(s, sortKey(a, b, c, d, e))) if LEV(bsOf(s), a) + LEV(bsOf(s), b) + LEV(bsOf(s), c) + LEV(bsOf(s), d) + LEV(bsOf(s), e) < LMAX(s) and (SL(bsOf(s), a) + SL(bsOf(s), b) + SL(bsOf(s), c) + SL(bsOf(s), d) + SL(bsOf(s), e)) % 126 == TGT(s) and sgn5(a, b, c, d, e) != 0 else 0
@table(KO(4 * nK))
def CV(n: Nat) -> Nat:
    r = findK(n, 27, 0)
    s = r // nK
    a = KEY(r % nK) // 262144
    b = KEY(r % nK) // 512 % 512
    c = KEY(r % nK) % 512
    p = LP(bsOf(s), KCL(s, a, b, c), n - KO(r))
    q = LQ(bsOf(s), KCL(s, a, b, c), n - KO(r))
    v = 0 if p == a or p == b or p == c or q == a or q == b or q == c else cval(s, sortKey(p, q, a, b, c))
    return v // 2 if (v + lt(p, a) + lt(p, b) + lt(p, c) + lt(q, a) + lt(q, b) + lt(q, c)) % 2 == 0 else v // 2 * 4294967296
@table(4 * nK)
def KB(r: Nat) -> Nat:
    return 576460752303423488 - 17179869184 * sum(CV(KO(r) + j) % 4294967296 + CV(KO(r) + j) // 4294967296 for j in range(KO(r + 1) - KO(r)))
def CABS(s: Nat, a: Nat, b: Nat, c: Nat) -> Nat:
    return sum(CV(KO(kix(s, a, b, c)) + j) % 4294967296 + CV(KO(kix(s, a, b, c)) + j) // 4294967296 for j in range(LEN(s, a, b, c)))
def CR(s: Nat, a: Nat, b: Nat, c: Nat, j: Nat) -> Real:
    return real(CV(KO(kix(s, a, b, c)) + j) % 4294967296) - CV(KO(kix(s, a, b, c)) + j) // 4294967296
def mac(w: Nat, v: Nat) -> Nat:
    return w * (v % 4294967296) + (2 * 17179869184 - w) * (v // 4294967296)
assert all(LMAX(s) < 64 and TGT(s) < 126 for s in range(4))
assert all(LCNT(bs, c, 0) == 0 and all(LCNT(bs, c, t) <= LN(bs, c) for t in range(64)) and all(LP(bs, c, j) < 2 * MM(bs) and LQ(bs, c, j) < LP(bs, c, j) and PCL(bs, LP(bs, c, j), LQ(bs, c, j)) == c and PIDX(bs, LP(bs, c, j), LQ(bs, c, j)) == j for j in range(LN(bs, c))) for bs in range(2) for c in range(126))
assert all(LP(bs, PCL(bs, p, q), PIDX(bs, p, q)) == p and LQ(bs, PCL(bs, p, q), PIDX(bs, p, q)) == q and PIDX(bs, p, q) < LN(bs, PCL(bs, p, q)) and all(t <= LEV(bs, p) + LEV(bs, q) or PIDX(bs, p, q) < LCNT(bs, PCL(bs, p, q), t) for t in range(64)) for bs in range(2) for p in range(2 * MM(bs)) for q in range(p))
assert all(KB(kix(s, a, b, c)) + 17179869184 * CABS(s, a, b, c) == 576460752303423488 and all(CR(s, a, b, c, j) == PSI(s, LP(bsOf(s), KCL(s, a, b, c), j), LQ(bsOf(s), KCL(s, a, b, c), j), a, b, c) for j in range(LEN(s, a, b, c))) for s in range(4) for a in range(2 * MM(bsOf(s))) for b in range(a) for c in range(b))
@table(2, 262145)
def WOFF(bs: Nat, x: Nat) -> Nat:
    return 0 if x == 0 else WOFF(bs, x - 1) + (LN(bs, PCL(bs, (x - 1) // 512, (x - 1) % 512)) if (x - 1) % 512 < (x - 1) // 512 and (x - 1) // 512 < 2 * MM(bs) else 0)
def findW(bs: Nat, n: Nat, k: Nat, lo: Nat) -> Nat:
    return lo if k == 0 else findW(bs, n, k - 1, lo if n < WOFF(bs, lo + PW(k - 1)) else lo + PW(k - 1))

#SEC upper
# ---- The upper bound.
@table(nA, nA, 28, 28)
def VP(a: Nat, b: Nat, g: Nat, h: Nat) -> Real:
    return sum(nucP(0, 0, n, PF(0, a) // 2, g, PF(0, b) // 2, h) for n in range(7))
@table(14, nA, nA)
def HB(m: Nat, a: Nat, b: Nat) -> Real:
    return BK(1, m, PF(0, a), PF(0, b)) - sum(cs(27 * phs(PF(0, a), m, g) + phs(PF(0, b), m, h)) * VP(a, b, g, h) for g in range(28) for h in range(28))
@table(MM(0), MM(0))
def HU(p: Nat, q: Nat) -> Real:
    return (sum(CO(0, LAB(0, p), IX(0, p), a) * sum(CO(0, LAB(0, q), IX(0, q), b) * HB(LAB(0, p), a, b) for b in range(NF(0, LAB(0, q)))) for a in range(NF(0, LAB(0, p)))) + ((ENN - (-2.79054)) / 5 if p == q else 0)) / 4
@table(MM(0), MM(0))
def HN(p: Nat, q: Nat) -> Nat:
    return rnd(33554432 * HU(p, q), 4294967296) if LAB(0, p) == LAB(0, q) else 0
def upper(unused: Nat) -> Real:
    def SafU(a: Nat, b: Nat, c: Nat, d: Nat, i: Nat, j: Nat, k: Nat, l: Nat) -> Real:
        return eriP(0, a, b, GP(0, b, j), c, GP(0, c, k), d, GP(0, d, l)) if mirrored(0, a, b, c, d, j, k, l) == 0 else 0
    @table(OFF(0, 1048576))
    def SakU(n: Nat) -> Nat:
        return keyOf(0, n)
    @table(OFF(0, 1048576))
    def SatU(n: Nat) -> Real:
        return SafU(dig(SakU(n), 1), dig(SakU(n), 256), dig(SakU(n), 65536), dig(SakU(n), 16777216), dig(SakU(n), 4294967296), dig(SakU(n), 1099511627776), dig(SakU(n), 281474976710656), dig(SakU(n), 72057594037927936))
    def SaU(a: Nat, b: Nat, c: Nat, d: Nat, i: Nat, j: Nat, k: Nat, l: Nat) -> Real:
        n = slotOf(0, a, b, c, d, i, j, k, l)
        key = SakU(n)
        return SatU(n) if dig(key, 1) == a and dig(key, 256) == b and dig(key, 65536) == c and dig(key, 16777216) == d and dig(key, 4294967296) == i and dig(key, 1099511627776) == j and dig(key, 281474976710656) == k and dig(key, 72057594037927936) == l else SafU(a, b, c, d, i, j, k, l)
    
    def SzU(a: Nat, b: Nat, c: Nat, d: Nat, j: Nat, k: Nat, l: Nat) -> Real:
        return SaU(a, b, c, d, 0, j, k, l) if mirrored(0, a, b, c, d, j, k, l) == 0 else (SaU(a, b, c, d, 0, MJ(0, b, j), MJ(0, c, k), MJ(0, d, l)) if mirrored(0, a, b, c, d, MJ(0, b, j), MJ(0, c, k), MJ(0, d, l)) == 0 else eriP(0, a, b, GP(0, b, j), c, GP(0, c, k), d, GP(0, d, l)))
    
    def SbfU(a: Nat, b: Nat, c: Nat, d: Nat, i: Nat, j: Nat, k: Nat, l: Nat) -> Real:
        return sum(WG(PF(0, d), l, x, i) * SzU(a, b, c, AF(0, d), j, k, x) for x in range(NG(PF(0, d) // 2)))
    @table(OFF(1, 1048576))
    def SbkU(n: Nat) -> Nat:
        return keyOf(1, n)
    @table(OFF(1, 1048576))
    def SbtU(n: Nat) -> Real:
        return SbfU(dig(SbkU(n), 1), dig(SbkU(n), 256), dig(SbkU(n), 65536), dig(SbkU(n), 16777216), dig(SbkU(n), 4294967296), dig(SbkU(n), 1099511627776), dig(SbkU(n), 281474976710656), dig(SbkU(n), 72057594037927936))
    def SbU(a: Nat, b: Nat, c: Nat, d: Nat, i: Nat, j: Nat, k: Nat, l: Nat) -> Real:
        n = slotOf(1, a, b, c, d, i, j, k, l)
        key = SbkU(n)
        return SbtU(n) if dig(key, 1) == a and dig(key, 256) == b and dig(key, 65536) == c and dig(key, 16777216) == d and dig(key, 4294967296) == i and dig(key, 1099511627776) == j and dig(key, 281474976710656) == k and dig(key, 72057594037927936) == l else SbfU(a, b, c, d, i, j, k, l)
    
    def ScfU(a: Nat, b: Nat, c: Nat, d: Nat, i: Nat, j: Nat, k: Nat, l: Nat) -> Real:
        return sum(WG(PF(0, c), k, x, i) * SbU(a, b, AF(0, c), d, 0, j, x, l) + WG(PF(0, c), k, x, i + 3) * SbU(a, b, AF(0, c), d, 1, j, x, l) for x in range(NG(PF(0, c) // 2)))
    @table(OFF(2, 1048576))
    def SckU(n: Nat) -> Nat:
        return keyOf(2, n)
    @table(OFF(2, 1048576))
    def SctU(n: Nat) -> Real:
        return ScfU(dig(SckU(n), 1), dig(SckU(n), 256), dig(SckU(n), 65536), dig(SckU(n), 16777216), dig(SckU(n), 4294967296), dig(SckU(n), 1099511627776), dig(SckU(n), 281474976710656), dig(SckU(n), 72057594037927936))
    def ScU(a: Nat, b: Nat, c: Nat, d: Nat, i: Nat, j: Nat, k: Nat, l: Nat) -> Real:
        n = slotOf(2, a, b, c, d, i, j, k, l)
        key = SckU(n)
        return SctU(n) if dig(key, 1) == a and dig(key, 256) == b and dig(key, 65536) == c and dig(key, 16777216) == d and dig(key, 4294967296) == i and dig(key, 1099511627776) == j and dig(key, 281474976710656) == k and dig(key, 72057594037927936) == l else ScfU(a, b, c, d, i, j, k, l)
    
    def SdfU(a: Nat, b: Nat, c: Nat, d: Nat, i: Nat, j: Nat, k: Nat, l: Nat) -> Real:
        return 28 * sum(WG(PF(0, b), j, x, 3 * (PF(0, a) % 2)) * ScU(AF(0, a), AF(0, b), c, d, 0, x, k, l) + WG(PF(0, b), j, x, 3 * (PF(0, a) % 2) + 3) * ScU(AF(0, a), AF(0, b), c, d, 1, x, k, l) for x in range(NG(PF(0, b) // 2)))
    @table(OFF(3, 1048576))
    def SdkU(n: Nat) -> Nat:
        return keyOf(3, n)
    @table(OFF(3, 1048576))
    def SdtU(n: Nat) -> Real:
        return SdfU(dig(SdkU(n), 1), dig(SdkU(n), 256), dig(SdkU(n), 65536), dig(SdkU(n), 16777216), dig(SdkU(n), 4294967296), dig(SdkU(n), 1099511627776), dig(SdkU(n), 281474976710656), dig(SdkU(n), 72057594037927936))
    def SdU(a: Nat, b: Nat, c: Nat, d: Nat, i: Nat, j: Nat, k: Nat, l: Nat) -> Real:
        n = slotOf(3, a, b, c, d, i, j, k, l)
        key = SdkU(n)
        return SdtU(n) if dig(key, 1) == a and dig(key, 256) == b and dig(key, 65536) == c and dig(key, 16777216) == d and dig(key, 4294967296) == i and dig(key, 1099511627776) == j and dig(key, 281474976710656) == k and dig(key, 72057594037927936) == l else SdfU(a, b, c, d, i, j, k, l)
    
    def QzU(a: Nat, b: Nat, c: Nat, d: Nat, j: Nat, k: Nat, l: Nat) -> Real:
        return SdU(a, b, c, d, 0, j, k, l) if l <= 7 else (SdU(a, b, c, d, 0, 13 * j % 14, 13 * k % 14, 13 * l % 14) if (PF(0, a) + PF(0, b) + PF(0, c) + PF(0, d)) % 2 == 0 else -SdU(a, b, c, d, 0, 13 * j % 14, 13 * k % 14, 13 * l % 14))
    def QaU(a: Nat, b: Nat, c: Nat, d: Nat, i: Nat, j: Nat, k: Nat, l: Nat) -> Real:
        return QzU(a, b, c, d, j, k, l) if a <= c else QzU(c, d, a, b, l, i, j)
    def QbU(a: Nat, b: Nat, c: Nat, d: Nat, i: Nat, j: Nat, k: Nat, l: Nat) -> Real:
        return QaU(a, b, c, d, i, j, k, l) if c <= d else QaU(a, b, d, c, i, j, l, k)
    def QcU(a: Nat, b: Nat, c: Nat, d: Nat, i: Nat, j: Nat, k: Nat, l: Nat) -> Real:
        return QbU(a, b, c, d, i, j, k, l) if a <= b else QbU(b, a, c, d, j, i, k, l)
    
    def TafU(a: Nat, b: Nat, c: Nat, d: Nat, i: Nat, j: Nat, k: Nat, l: Nat) -> Real:
        return sum(CO(0, d, l, x) * QcU(i, j, k, x, a, b, c, d) for x in range(NF(0, d)))
    @table(OFF(4, 1048576))
    def TakU(n: Nat) -> Nat:
        return keyOf(4, n)
    @table(OFF(4, 1048576))
    def TatU(n: Nat) -> Real:
        return TafU(dig(TakU(n), 1), dig(TakU(n), 256), dig(TakU(n), 65536), dig(TakU(n), 16777216), dig(TakU(n), 4294967296), dig(TakU(n), 1099511627776), dig(TakU(n), 281474976710656), dig(TakU(n), 72057594037927936))
    def TaU(a: Nat, b: Nat, c: Nat, d: Nat, i: Nat, j: Nat, k: Nat, l: Nat) -> Real:
        n = slotOf(4, a, b, c, d, i, j, k, l)
        key = TakU(n)
        return TatU(n) if dig(key, 1) == a and dig(key, 256) == b and dig(key, 65536) == c and dig(key, 16777216) == d and dig(key, 4294967296) == i and dig(key, 1099511627776) == j and dig(key, 281474976710656) == k and dig(key, 72057594037927936) == l else TafU(a, b, c, d, i, j, k, l)
    
    def TbfU(a: Nat, b: Nat, c: Nat, d: Nat, i: Nat, j: Nat, k: Nat, l: Nat) -> Real:
        return sum(CO(0, c, k, x) * TaU(a, b, c, d, i, j, x, l) for x in range(NF(0, c)))
    @table(OFF(5, 1048576))
    def TbkU(n: Nat) -> Nat:
        return keyOf(5, n)
    @table(OFF(5, 1048576))
    def TbtU(n: Nat) -> Real:
        return TbfU(dig(TbkU(n), 1), dig(TbkU(n), 256), dig(TbkU(n), 65536), dig(TbkU(n), 16777216), dig(TbkU(n), 4294967296), dig(TbkU(n), 1099511627776), dig(TbkU(n), 281474976710656), dig(TbkU(n), 72057594037927936))
    def TbU(a: Nat, b: Nat, c: Nat, d: Nat, i: Nat, j: Nat, k: Nat, l: Nat) -> Real:
        n = slotOf(5, a, b, c, d, i, j, k, l)
        key = TbkU(n)
        return TbtU(n) if dig(key, 1) == a and dig(key, 256) == b and dig(key, 65536) == c and dig(key, 16777216) == d and dig(key, 4294967296) == i and dig(key, 1099511627776) == j and dig(key, 281474976710656) == k and dig(key, 72057594037927936) == l else TbfU(a, b, c, d, i, j, k, l)
    
    def TcfU(a: Nat, b: Nat, c: Nat, d: Nat, i: Nat, j: Nat, k: Nat, l: Nat) -> Real:
        return sum(CO(0, b, j, x) * TbU(a, b, c, d, i, x, k, l) for x in range(NF(0, b)))
    @table(OFF(6, 1048576))
    def TckU(n: Nat) -> Nat:
        return keyOf(6, n)
    @table(OFF(6, 1048576))
    def TctU(n: Nat) -> Real:
        return TcfU(dig(TckU(n), 1), dig(TckU(n), 256), dig(TckU(n), 65536), dig(TckU(n), 16777216), dig(TckU(n), 4294967296), dig(TckU(n), 1099511627776), dig(TckU(n), 281474976710656), dig(TckU(n), 72057594037927936))
    def TcU(a: Nat, b: Nat, c: Nat, d: Nat, i: Nat, j: Nat, k: Nat, l: Nat) -> Real:
        n = slotOf(6, a, b, c, d, i, j, k, l)
        key = TckU(n)
        return TctU(n) if dig(key, 1) == a and dig(key, 256) == b and dig(key, 65536) == c and dig(key, 16777216) == d and dig(key, 4294967296) == i and dig(key, 1099511627776) == j and dig(key, 281474976710656) == k and dig(key, 72057594037927936) == l else TcfU(a, b, c, d, i, j, k, l)
    
    def TdfU(a: Nat, b: Nat, c: Nat, d: Nat, i: Nat, j: Nat, k: Nat, l: Nat) -> Nat:
        return fix(33554432 * sum(CO(0, a, i, x) * TcU(a, b, c, d, x, j, k, l) for x in range(NF(0, a))))
    @table(OFF(7, 1048576))
    def TdkU(n: Nat) -> Nat:
        return keyOf(7, n)
    @table(OFF(7, 1048576))
    def TdtU(n: Nat) -> Nat:
        return TdfU(dig(TdkU(n), 1), dig(TdkU(n), 256), dig(TdkU(n), 65536), dig(TdkU(n), 16777216), dig(TdkU(n), 4294967296), dig(TdkU(n), 1099511627776), dig(TdkU(n), 281474976710656), dig(TdkU(n), 72057594037927936))
    def TdU(a: Nat, b: Nat, c: Nat, d: Nat, i: Nat, j: Nat, k: Nat, l: Nat) -> Nat:
        n = slotOf(7, a, b, c, d, i, j, k, l)
        key = TdkU(n)
        return TdtU(n) if dig(key, 1) == a and dig(key, 256) == b and dig(key, 65536) == c and dig(key, 16777216) == d and dig(key, 4294967296) == i and dig(key, 1099511627776) == j and dig(key, 281474976710656) == k and dig(key, 72057594037927936) == l else TdfU(a, b, c, d, i, j, k, l)
    
    def NaU(a: Nat, b: Nat, c: Nat, d: Nat, i: Nat, j: Nat, k: Nat, l: Nat) -> Nat:
        return TdU(a, b, c, d, i, j, k, l) if 14 * a + b <= 14 * c + d else TdU(c, d, a, b, k, l, i, j)
    def NbU(a: Nat, b: Nat, c: Nat, d: Nat, i: Nat, j: Nat, k: Nat, l: Nat) -> Nat:
        return NaU(a, b, c, d, i, j, k, l) if c <= d else NaU(a, b, d, c, i, j, l, k)
    def NcU(a: Nat, b: Nat, c: Nat, d: Nat, i: Nat, j: Nat, k: Nat, l: Nat) -> Nat:
        return NbU(a, b, c, d, i, j, k, l) if a <= b else NbU(b, a, c, d, j, i, k, l)
    def NdU(a: Nat, b: Nat, c: Nat, d: Nat, i: Nat, j: Nat, k: Nat, l: Nat) -> Nat:
        return NcU(a, b, c, d, i, j, k, l) if KEEP(a, b, c) == 1 else negIf(EPS(0, a, i) + EPS(0, b, j) + EPS(0, c, k) + EPS(0, d, l), NcU(13 * a % 14, 13 * b % 14, 13 * c % 14, 13 * d % 14, i, j, k, l))
    def ENU(p: Nat, q: Nat, r: Nat, s: Nat) -> Nat:
        return negIf(EPS(0, LAB(0, p), IX(0, p)) + EPS(0, LAB(0, q), IX(0, q)), NdU(13 * LAB(0, p) % 14, LAB(0, r), 13 * LAB(0, q) % 14, LAB(0, s), IX(0, p), IX(0, r), IX(0, q), IX(0, s)))

    def WSU(p: Nat, q: Nat, r: Nat, s: Nat) -> Nat:
        return ENU(p, q, r, s) + (HN(p, r) if q == s else 4294967296) + (HN(q, s) if p == r else 4294967296)
    def WDU(p: Nat, q: Nat, r: Nat, s: Nat) -> Nat:
        return WSU(p // 2, q // 2, r // 2, s // 2) if p % 2 == r % 2 and q % 2 == s % 2 else 17179869184
    @table(WOFF(0, 262144))
    def WTU(n: Nat) -> Nat:
        x = findW(0, n, 18, 0)
        c = PCL(0, x // 512, x % 512)
        j = n - WOFF(0, x)
        return WDU(x // 512, x % 512, LP(0, c, j), LQ(0, c, j)) + 17179869184 - WDU(x // 512, x % 512, LQ(0, c, j), LP(0, c, j))
    def UUU(s: Nat, p: Nat, q: Nat, a: Nat, b: Nat, c: Nat) -> Nat:
        t = BUD(s, a, b, c)
        def go(r: Nat, w: Nat) -> Nat:
            o = KO(r)
            return KB(r) + sum(mac(WTU(w + j), CV(o + j)) for j in range(LCNT(0, PCL(0, p, q), t)))
        return 576460752303423488 if t == 0 else go(kix(s, a, b, c), WOFF(0, 512 * p + q))

    return sum(sum(CR(3, a, b, c, j) * (real(UUU(3, LP(0, KCL(3, a, b, c), j), LQ(0, KCL(3, a, b, c), j), a, b, c)) - 576460752303423488) for j in range(LEN(3, a, b, c))) + 3.06 * real(CABS(3, a, b, c)) ** 2 for a in range(2 * MM(0)) for b in range(a) for c in range(b)) if all((LAB(0, p) + LAB(0, q)) % 14 != (LAB(0, r) + LAB(0, s)) % 14 or ENU(p, q, r, s) != 0 for p in range(MM(0)) for q in range(MM(0)) for r in range(MM(0)) for s in range(MM(0))) and all(WTU(WOFF(0, 512 * p + q) + j) <= 2 * 17179869184 and WTU(WOFF(0, 512 * p + q) + j) + WDU(p, q, LQ(0, PCL(0, p, q), j), LP(0, PCL(0, p, q), j)) == WDU(p, q, LP(0, PCL(0, p, q), j), LQ(0, PCL(0, p, q), j)) + 17179869184 for p in range(2 * MM(0)) for q in range(p) for j in range(LN(0, PCL(0, p, q)))) else 1
assert TGT(3) % 9 == 1 and all(LAB(0, p) != LAB(0, q) or abs(real(HN(p, q)) - 4294967296 - 33554432 * HU(p, q)) <= 0.51 for p in range(MM(0)) for q in range(MM(0))) and show(upper(0) / 8589934592 / 4294967296) < 0

#SEC cover
# ---- Gaussians that cover the nuclear attraction.
def CCd(s: Nat) -> Real: ...
M = MM(1)
KAP = prm(0)
DV = prm(1)
DT = prm(2)
THC = prm(3)
RH = prm(4)
DN = prm(5)
TH = 1 - DT - (THC + 14 * RH * (1 + DV))
assert 0 < DV and 0 < DT and 0 < RH and 0 < TH and 7 <= M
@table(nC)
def CC(s: Nat) -> Real:
    return max(CCd(s), 0.000001)
@table(2, nC)
def CW(t: Nat, s: Nat) -> Real:
    return CC(s) if t == 0 else CC(s) / AL(cS + s)
@table(28, 3)
def LV(g: Nat, k: Nat) -> Real:
    x = real(1 if k == 0 else 0)
    y = real(1 if k == 1 else 0)
    z = real(1 if k == 2 else 0)
    return mov(x, y, z, g, 0) + 0.2 * mov(x, y, z, g, 1) + mov(x, y, z, g, 2) - (x + 0.2 * y + z)
TAIL = sum(CW(1, j // 28) * exp(-12) for j in range(28 * nC))
def dist(x: Real, y: Real, z: Real, s: Nat, g: Nat) -> Real:
    return sqrt(sq3(x - POS(s, g, 0), y - POS(s, g, 1), z - POS(s, g, 2)))
@table(nC)
def RAD(s: Nat) -> Real:
    return sqrt(12 / AL(cS + s))
@table(nC)
def RADZ(s: Nat) -> Nat:
    return fix(1024 * RAD(s))
@table(28 * nC, 3)
def POSZ(j: Nat, k: Nat) -> Nat:
    return fix(1024 * POS(cS + j // 28, j % 28, k))
def apart(a: Nat, b: Nat) -> Nat:
    return 0 if a == 0 or b == 0 else ((a - b) + (b - a) - 2) * ((a - b) + (b - a) - 2)
def boxOK(x: Real, y: Real, z: Real, h: Real) -> Nat:
    def co(k: Nat) -> Real:
        return x if k == 0 else (y if k == 1 else z)
    def dl(j: Nat, k: Nat) -> Real:
        return co(k) - POS(cS + j // 28, j % 28, k)
    ro = 1.733 * h
    rz = fix(1024 * ro)
    @table(3)
    def cz(k: Nat) -> Nat:
        return fix(1024 * co(k))
    @table(28 * nC)
    def near(j: Nat) -> Nat:
        return 0 if (RADZ(j // 28) != 0 and rz != 0 and (RADZ(j // 28) + rz + 2 - 17179869184) * (RADZ(j // 28) + rz + 2 - 17179869184) < apart(cz(0), POSZ(j, 0)) + apart(cz(1), POSZ(j, 1)) + apart(cz(2), POSZ(j, 2))) or (RAD(j // 28) + ro) ** 2 < sq3(dl(j, 0), dl(j, 1), dl(j, 2)) else 1
    @table(7 * nC)
    def cnt(s: Nat) -> Nat:
        return sum(near(4 * s + g) for g in range(4))
    @table(nC)
    def cnts(s: Nat) -> Nat:
        return sum(cnt(7 * s + g) for g in range(7))
    @table(28 * nC)
    def gv(j: Nat) -> Real:
        return 0 if near(j) == 0 else exp(-AL(cS + j // 28) * sq3(dl(j, 0), dl(j, 1), dl(j, 2)))
    def high(j: Nat) -> Real:
        t = 2 * AL(cS + j // 28) * h * (abs(dl(j, 0)) + abs(dl(j, 1)) + abs(dl(j, 2)))
        return exp(t) - t
    def term(t: Nat, k: Nat, j: Nat) -> Real:
        return 0 if near(j) == 0 else CW(t, j // 28) * (gv(j) * (AL(cS + j // 28) * dl(j, k) if k < 3 else (1 - 3 * AL(cS + j // 28) * h * h if k == 3 else high(j))))
    def tot(t: Nat, k: Nat) -> Real:
        return sum(0 if cnts(s) == 0 else sum(0 if cnt(7 * s + g) == 0 else sum(term(t, k, 4 * (7 * s + g) + i) for i in range(4)) for g in range(7)) for s in range(nC))
    @table(28)
    def dn(g: Nat) -> Real:
        return dist(x, y, z, 0, g)
    def vhi(g: Nat) -> Real:
        return 1 / (dn(g) - DN) + ro ** 2 / ((dn(g) - DN) ** 2 * (dn(g) - DN - ro)) if 2 * ro + RH < dn(g) - DN else 1 / max(dn(g) - ro - DN, RH)
    @table(28)
    def vsl(g: Nat) -> Real:
        return 1 / (dn(g) * (dn(g) - DN) ** 2) if 2 * ro + RH < dn(g) - DN else 0
    def slope(k: Nat) -> Real:
        return 2 * tot(0, k) - (1 + DV) / 4 * sum(vsl(g) * (co(k) - POS(0, g, k)) for g in range(28))
    return 1 if (1 + DV) / 4 * sum(vhi(g) for g in range(28)) + h * (abs(slope(0)) + abs(slope(1)) + abs(slope(2))) <= KAP + tot(0, 3) and TAIL + tot(1, 4) + 2 * h * (abs(tot(1, 0)) + abs(tot(1, 1)) + abs(tot(1, 2))) <= THC else 0
def outside(x: Real, y: Real, z: Real, h: Real) -> Nat:
    return sum(1 if h * (abs(LV(g, 0)) + abs(LV(g, 1)) + abs(LV(g, 2))) + 0.000000001 < LV(g, 0) * x + LV(g, 1) * y + LV(g, 2) * z else 0 for g in range(28))
def tooBig(x: Real, y: Real, z: Real, h: Real) -> Nat:
    return 1 if 0.04 + 0.005 * dist(x, y, z, 0, 0) ** 2 < h else 0
# The number of boxes that fail.
def bad(k: Nat, x: Real, y: Real, z: Real, h: Real) -> Nat:
    return 1 if k == 0 else (0 if outside(x, y, z, h) != 0 or (tooBig(x, y, z, h) == 0 and boxOK(x, y, z, h) == 1) else sum(bad(k - 1, x + (real(i // 4) - 0.5) * h, y + (real(i // 2 % 2) - 0.5) * h, z + (real(i % 2) - 0.5) * h, h / 2) for i in range(8)))
assert all(dist(NXS(1, g % 7), NY(g % 7), 0, 0, g) <= DN for g in range(28))
assert (1 + DV) * sum(1 / max(16 - dist(0, 0, 0, 0, g) - DN, RH) for g in range(28)) / 4 <= KAP and all(dist(0, 0, 0, cS + j // 28, j % 28) <= 16 for j in range(28 * nC)) and sum(CW(1, j // 28) * exp(-AL(cS + j // 28) * (16 - dist(0, 0, 0, cS + j // 28, j % 28)) ** 2) for j in range(28 * nC)) <= THC
assert all(bad(16, real(i // 1024) - 15.5, real(i % 32) - 15.5, real(i // 32 % 32) - 15.5, 0.5) == 0 for i in range(32768))

#SEC fine
# ---- The one-electron inequality.
def FId(a: Nat) -> Nat: ...
def UD(p: Nat, a: Nat) -> Real: ...
def RD(p: Nat, a: Nat) -> Real: ...
def XD(p: Nat, q: Nat) -> Real: ...
def WDn(p: Nat, j: Nat, r: Nat) -> Real: ...
def PERM(n: Nat, j: Nat) -> Nat: ...
def POF(s: Nat) -> Nat: ...
def PSH(j: Nat) -> Nat: ...
def PGR(j: Nat) -> Nat: ...
def ANd(p: Nat, q: Nat) -> Nat: ...
def NH(j: Nat, p: Nat) -> Real: ...
nF = num(7)
nP = num(8)
nH = num(9)
@table(nF)
def FI(a: Nat) -> Nat:
    return FId(a) % (2 * nS)
assert all(NF(1, m) <= nF and all(FI(a) == PF(1, a) for a in range(NF(1, m))) for m in range(14))
assert all(POF(FI(a) // 2) + j < nP and PSH(POF(FI(a) // 2) + j) == FI(a) // 2 and PGR(POF(FI(a) // 2) + j) == GJ(FI(a) // 2, j) for a in range(nF) for j in range(NG(FI(a) // 2)))
@table(M, nF)
def FP(p: Nat, a: Nat) -> Real:
    return CO(1, LAB(1, p), IX(1, p), a) if a < NF(1, LAB(1, p)) else 0
@table(M, M)
def UO(p: Nat, q: Nat) -> Real:
    return sum(FP(p, a) * sum(UD(q, b) * BK(0, LAB(1, p), FI(a), FI(b)) for b in range(nF)) for a in range(nF)) if LAB(1, p) == LAB(1, q) else 0
@table(M, nF)
def FU(p: Nat, a: Nat) -> Real:
    return FP(p, a) + UD(p, a) - sum(UO(q, p) * FP(q, a) if LAB(1, q) == LAB(1, p) else 0 for q in range(M))
@table(M, nF)
def FW(p: Nat, a: Nat) -> Real:
    return RD(p, a) + KAP * FU(p, a) - sum(XD(q, p) * FP(q, a) if LAB(1, q) == LAB(1, p) else 0 for q in range(M))
def FC(v: Nat, p: Nat, a: Nat) -> Real:
    return FU(p, a) if v == 0 else (RD(p, a) if v == 1 else FW(p, a))
def gram(k: Nat, v: Nat, w: Nat, p: Nat, q: Nat) -> Real:
    return sum(FC(v, p, a) * sum(FC(w, q, b) * BK(k, LAB(1, p), FI(a), FI(b)) for b in range(nF)) for a in range(nF)) if LAB(1, p) == LAB(1, q) else 0
@table(nF, 14, nP, 2)
def WP(a: Nat, m: Nat, j: Nat, r: Nat) -> Real:
    return sum(WG(FI(a), m, x, r) if POF(FI(a) // 2) + x == j else 0 for x in range(NG(FI(a) // 2)))
@table(3, M, nP, 2)
def FD(v: Nat, p: Nat, j: Nat, r: Nat) -> Real:
    return sum(FC(v, p, a) * WP(a, LAB(1, p), j, r) for a in range(nF))
@table(7, M, nP, 2)
def WA(n: Nat, p: Nat, j: Nat, r: Nat) -> Real:
    return cs(16 * n * LAB(1, p) + 21 * r) * WDn(p, PERM(n, j), 0) + cs(16 * n * LAB(1, p) + 21 * r + 7) * WDn(p, PERM(n, j), 1)
@table(8, M, nP, 2)
def DVec(n: Nat, p: Nat, j: Nat, r: Nat) -> Real:
    return WA(n, p, j, r) + (FD(2, p, j, r) - sum(WA(k, p, j, r) for k in range(7))) / 7 if n < 7 else FD(0, p, j, r)
def dker(n: Nat, i: Nat, j: Nat) -> Real:
    return nucP(1, 1, n, PSH(i), PGR(i), PSH(j), PGR(j)) if n < 7 else sum(nucP(1, 0, k, PSH(i), PGR(i), PSH(j), PGR(j)) for k in range(7))
@table(8, nP, nP)
def DK(n: Nat, i: Nat, j: Nat) -> Real:
    return dker(n, i, j) if j <= i else 0
@table(8, M, nP, 2)
def DY(n: Nat, q: Nat, i: Nat, r: Nat) -> Real:
    return DK(n, i, i) * DVec(n, q, i, r) + 2 * sum(DK(n, i, j) * DVec(n, q, j, r) for j in range(i))
def DZ(n: Nat, p: Nat, q: Nat, r: Nat) -> Real:
    return sum(DVec(n, p, i, 0) * DY(n, q, i, 0) + DVec(n, p, i, 1) * DY(n, q, i, 1) if r == 0 else DVec(n, p, i, 0) * DY(n, q, i, 1) - DVec(n, p, i, 1) * DY(n, q, i, 0) for i in range(nP))
def AN(p: Nat, q: Nat) -> Nat:
    return ANd(min(p, q), max(p, q)) if LAB(1, p) == LAB(1, q) else 4294967296
@table(M, M)
def AA(p: Nat, q: Nat) -> Real:
    return (real(AN(p, q)) - 4294967296) / 67108864
@table(M, M, 2)
def FM(p: Nat, q: Nat, r: Nat) -> Real:
    return ((1 - 1 / DT) * gram(1, 0, 0, p, q) + KAP * gram(0, 0, 0, p, q) + (2 * gram(0, 1, 0, p, q) - gram(2, 1, 1, p, q)) / DT + 2 * gram(0, 2, 0, p, q) / DV - AA(p, q) + sum(NH(j, p) * NH(j, q) for j in range(nH)) if r == 0 else 0) - (1 + 1 / DV) * DZ(7, p, q, r) - sum(DZ(n, p, q, r) for n in range(7)) / DV
assert psd(2 * M, lambda i, j: FM(i // 2, j // 2, 0) if i % 2 == j % 2 else (FM(i // 2, j // 2, 1) if i % 2 == 1 else -FM(i // 2, j // 2, 1)))

#SEC dual
# ---- What is left of the one-electron energy outside the orbitals.
def XP(m: Nat, a: Nat, j: Nat) -> Real: ...
def LZ(m: Nat, j: Nat, k: Nat) -> Real: ...
@table(nS, nS, 28)
def KPd(s: Nat, t: Nat, g: Nat) -> Real:
    return kerP(2, s, t, g)
@table(14, 2 * nS, 2 * nS)
def BD(m: Nat, a: Nat, b: Nat) -> Real:
    return 28 * sum(cs(phs(b, m, g) + 21 * (a % 2)) * KPd(a // 2, b // 2, g) for g in range(28))
@table(14, 2 * nC + 2 * nT, nA)
def CX(m: Nat, j: Nat, a: Nat) -> Real:
    return sum(XP(m, a, b) * BD(m, PF(1, b), 2 * cS + j) for b in range(NF(1, m)))
@table(14, 2 * nC + 2 * nT, nA)
def CH(m: Nat, j: Nat, a: Nat) -> Real:
    return sum(CX(m, j, i) * CO(1, m, i, a) for i in range(NF(1, m)))
def dhalf(m: Nat, b: Nat, j: Nat) -> Real:
    return BD(m, b, 2 * cS + j) - sum(CH(m, j, a) * BD(m, b, PF(1, a)) for a in range(NF(1, m)))
@table(14, 2 * nC + 2 * nT, nA)
def DH(m: Nat, j: Nat, a: Nat) -> Real:
    return dhalf(m, PF(1, a), j)
@table(14, 2 * nC + 2 * nT, 2 * nC + 2 * nT)
def DQ(m: Nat, i: Nat, j: Nat) -> Real:
    return (dhalf(m, 2 * cS + i, j) - sum(CH(m, i, a) * DH(m, j, a) for a in range(NF(1, m)))) / TH
@table(8, 2 * nT, 2 * nC)
def KZ(m: Nat, t: Nat, k: Nat) -> Real:
    return sum(DQ(m, 2 * nC + t, j) * LZ(m, j, k) for j in range(k + 1))
@table(8, 2 * nT, 2 * nT)
def KDh(m: Nat, t: Nat, u: Nat) -> Real:
    return DQ(m, 2 * nC + t, 2 * nC + u) + 1.001 * sum(KZ(m, t, k) * KZ(m, u, k) for k in range(2 * nC)) + (0.000000000000001 if t == u else 0) if t <= u else 0
@table(14, 2 * nT, 2 * nT)
def KD(m: Nat, t: Nat, u: Nat) -> Real:
    return KDh(m, min(t, u), max(t, u)) if m < 8 else cs(14 * (t + u)) * KDh(14 - m, min(t, u), max(t, u))
def FWT(s: Nat) -> Real:
    return 28 * (PI / AL(cS + s) * sqrt(PI / AL(cS + s))) / CC(s)
assert all(psd(2 * nC + 2 * nT, lambda i, j: ((FWT(i // 2) if i == j else 0) if i < 2 * nC else (0 if j < 2 * nC else KD(m, i - 2 * nC, j - 2 * nC))) - DQ(m, i, j)) for m in range(14))

#SEC two
# ---- The matrix of r12, and its inverse.
def SafL(a: Nat, b: Nat, c: Nat, d: Nat, i: Nat, j: Nat, k: Nat, l: Nat) -> Real:
    return eriP(1, a, b, GP(1, b, j), c, GP(1, c, k), d, GP(1, d, l)) if mirrored(1, a, b, c, d, j, k, l) == 0 else 0
@table(OFF(8, 1048576))
def SakL(n: Nat) -> Nat:
    return keyOf(8, n)
@table(OFF(8, 1048576))
def SatL(n: Nat) -> Real:
    return SafL(dig(SakL(n), 1), dig(SakL(n), 256), dig(SakL(n), 65536), dig(SakL(n), 16777216), dig(SakL(n), 4294967296), dig(SakL(n), 1099511627776), dig(SakL(n), 281474976710656), dig(SakL(n), 72057594037927936))
def SaL(a: Nat, b: Nat, c: Nat, d: Nat, i: Nat, j: Nat, k: Nat, l: Nat) -> Real:
    n = slotOf(8, a, b, c, d, i, j, k, l)
    key = SakL(n)
    return SatL(n) if dig(key, 1) == a and dig(key, 256) == b and dig(key, 65536) == c and dig(key, 16777216) == d and dig(key, 4294967296) == i and dig(key, 1099511627776) == j and dig(key, 281474976710656) == k and dig(key, 72057594037927936) == l else SafL(a, b, c, d, i, j, k, l)

def SzL(a: Nat, b: Nat, c: Nat, d: Nat, j: Nat, k: Nat, l: Nat) -> Real:
    return SaL(a, b, c, d, 0, j, k, l) if mirrored(1, a, b, c, d, j, k, l) == 0 else (SaL(a, b, c, d, 0, MJ(1, b, j), MJ(1, c, k), MJ(1, d, l)) if mirrored(1, a, b, c, d, MJ(1, b, j), MJ(1, c, k), MJ(1, d, l)) == 0 else eriP(1, a, b, GP(1, b, j), c, GP(1, c, k), d, GP(1, d, l)))

def SbfL(a: Nat, b: Nat, c: Nat, d: Nat, i: Nat, j: Nat, k: Nat, l: Nat) -> Real:
    return sum(WG(PF(1, d), l, x, i) * SzL(a, b, c, AF(1, d), j, k, x) for x in range(NG(PF(1, d) // 2)))
@table(OFF(9, 1048576))
def SbkL(n: Nat) -> Nat:
    return keyOf(9, n)
@table(OFF(9, 1048576))
def SbtL(n: Nat) -> Real:
    return SbfL(dig(SbkL(n), 1), dig(SbkL(n), 256), dig(SbkL(n), 65536), dig(SbkL(n), 16777216), dig(SbkL(n), 4294967296), dig(SbkL(n), 1099511627776), dig(SbkL(n), 281474976710656), dig(SbkL(n), 72057594037927936))
def SbL(a: Nat, b: Nat, c: Nat, d: Nat, i: Nat, j: Nat, k: Nat, l: Nat) -> Real:
    n = slotOf(9, a, b, c, d, i, j, k, l)
    key = SbkL(n)
    return SbtL(n) if dig(key, 1) == a and dig(key, 256) == b and dig(key, 65536) == c and dig(key, 16777216) == d and dig(key, 4294967296) == i and dig(key, 1099511627776) == j and dig(key, 281474976710656) == k and dig(key, 72057594037927936) == l else SbfL(a, b, c, d, i, j, k, l)

def ScfL(a: Nat, b: Nat, c: Nat, d: Nat, i: Nat, j: Nat, k: Nat, l: Nat) -> Real:
    return sum(WG(PF(1, c), k, x, i) * SbL(a, b, AF(1, c), d, 0, j, x, l) + WG(PF(1, c), k, x, i + 3) * SbL(a, b, AF(1, c), d, 1, j, x, l) for x in range(NG(PF(1, c) // 2)))
@table(OFF(10, 1048576))
def SckL(n: Nat) -> Nat:
    return keyOf(10, n)
@table(OFF(10, 1048576))
def SctL(n: Nat) -> Real:
    return ScfL(dig(SckL(n), 1), dig(SckL(n), 256), dig(SckL(n), 65536), dig(SckL(n), 16777216), dig(SckL(n), 4294967296), dig(SckL(n), 1099511627776), dig(SckL(n), 281474976710656), dig(SckL(n), 72057594037927936))
def ScL(a: Nat, b: Nat, c: Nat, d: Nat, i: Nat, j: Nat, k: Nat, l: Nat) -> Real:
    n = slotOf(10, a, b, c, d, i, j, k, l)
    key = SckL(n)
    return SctL(n) if dig(key, 1) == a and dig(key, 256) == b and dig(key, 65536) == c and dig(key, 16777216) == d and dig(key, 4294967296) == i and dig(key, 1099511627776) == j and dig(key, 281474976710656) == k and dig(key, 72057594037927936) == l else ScfL(a, b, c, d, i, j, k, l)

def SdfL(a: Nat, b: Nat, c: Nat, d: Nat, i: Nat, j: Nat, k: Nat, l: Nat) -> Real:
    return 28 * sum(WG(PF(1, b), j, x, 3 * (PF(1, a) % 2)) * ScL(AF(1, a), AF(1, b), c, d, 0, x, k, l) + WG(PF(1, b), j, x, 3 * (PF(1, a) % 2) + 3) * ScL(AF(1, a), AF(1, b), c, d, 1, x, k, l) for x in range(NG(PF(1, b) // 2)))
@table(OFF(11, 1048576))
def SdkL(n: Nat) -> Nat:
    return keyOf(11, n)
@table(OFF(11, 1048576))
def SdtL(n: Nat) -> Real:
    return SdfL(dig(SdkL(n), 1), dig(SdkL(n), 256), dig(SdkL(n), 65536), dig(SdkL(n), 16777216), dig(SdkL(n), 4294967296), dig(SdkL(n), 1099511627776), dig(SdkL(n), 281474976710656), dig(SdkL(n), 72057594037927936))
def SdL(a: Nat, b: Nat, c: Nat, d: Nat, i: Nat, j: Nat, k: Nat, l: Nat) -> Real:
    n = slotOf(11, a, b, c, d, i, j, k, l)
    key = SdkL(n)
    return SdtL(n) if dig(key, 1) == a and dig(key, 256) == b and dig(key, 65536) == c and dig(key, 16777216) == d and dig(key, 4294967296) == i and dig(key, 1099511627776) == j and dig(key, 281474976710656) == k and dig(key, 72057594037927936) == l else SdfL(a, b, c, d, i, j, k, l)

def QzL(a: Nat, b: Nat, c: Nat, d: Nat, j: Nat, k: Nat, l: Nat) -> Real:
    return SdL(a, b, c, d, 0, j, k, l) if l <= 7 else (SdL(a, b, c, d, 0, 13 * j % 14, 13 * k % 14, 13 * l % 14) if (PF(1, a) + PF(1, b) + PF(1, c) + PF(1, d)) % 2 == 0 else -SdL(a, b, c, d, 0, 13 * j % 14, 13 * k % 14, 13 * l % 14))
def QaL(a: Nat, b: Nat, c: Nat, d: Nat, i: Nat, j: Nat, k: Nat, l: Nat) -> Real:
    return QzL(a, b, c, d, j, k, l) if a <= c else QzL(c, d, a, b, l, i, j)
def QbL(a: Nat, b: Nat, c: Nat, d: Nat, i: Nat, j: Nat, k: Nat, l: Nat) -> Real:
    return QaL(a, b, c, d, i, j, k, l) if c <= d else QaL(a, b, d, c, i, j, l, k)
def QcL(a: Nat, b: Nat, c: Nat, d: Nat, i: Nat, j: Nat, k: Nat, l: Nat) -> Real:
    return QbL(a, b, c, d, i, j, k, l) if a <= b else QbL(b, a, c, d, j, i, k, l)

def TafL(a: Nat, b: Nat, c: Nat, d: Nat, i: Nat, j: Nat, k: Nat, l: Nat) -> Real:
    return sum(CO(1, d, l, x) * QcL(i, j, k, x, a, b, c, d) for x in range(NF(1, d)))
@table(OFF(12, 1048576))
def TakL(n: Nat) -> Nat:
    return keyOf(12, n)
@table(OFF(12, 1048576))
def TatL(n: Nat) -> Real:
    return TafL(dig(TakL(n), 1), dig(TakL(n), 256), dig(TakL(n), 65536), dig(TakL(n), 16777216), dig(TakL(n), 4294967296), dig(TakL(n), 1099511627776), dig(TakL(n), 281474976710656), dig(TakL(n), 72057594037927936))
def TaL(a: Nat, b: Nat, c: Nat, d: Nat, i: Nat, j: Nat, k: Nat, l: Nat) -> Real:
    n = slotOf(12, a, b, c, d, i, j, k, l)
    key = TakL(n)
    return TatL(n) if dig(key, 1) == a and dig(key, 256) == b and dig(key, 65536) == c and dig(key, 16777216) == d and dig(key, 4294967296) == i and dig(key, 1099511627776) == j and dig(key, 281474976710656) == k and dig(key, 72057594037927936) == l else TafL(a, b, c, d, i, j, k, l)

def TbfL(a: Nat, b: Nat, c: Nat, d: Nat, i: Nat, j: Nat, k: Nat, l: Nat) -> Real:
    return sum(CO(1, c, k, x) * TaL(a, b, c, d, i, j, x, l) for x in range(NF(1, c)))
@table(OFF(13, 1048576))
def TbkL(n: Nat) -> Nat:
    return keyOf(13, n)
@table(OFF(13, 1048576))
def TbtL(n: Nat) -> Real:
    return TbfL(dig(TbkL(n), 1), dig(TbkL(n), 256), dig(TbkL(n), 65536), dig(TbkL(n), 16777216), dig(TbkL(n), 4294967296), dig(TbkL(n), 1099511627776), dig(TbkL(n), 281474976710656), dig(TbkL(n), 72057594037927936))
def TbL(a: Nat, b: Nat, c: Nat, d: Nat, i: Nat, j: Nat, k: Nat, l: Nat) -> Real:
    n = slotOf(13, a, b, c, d, i, j, k, l)
    key = TbkL(n)
    return TbtL(n) if dig(key, 1) == a and dig(key, 256) == b and dig(key, 65536) == c and dig(key, 16777216) == d and dig(key, 4294967296) == i and dig(key, 1099511627776) == j and dig(key, 281474976710656) == k and dig(key, 72057594037927936) == l else TbfL(a, b, c, d, i, j, k, l)

def TcfL(a: Nat, b: Nat, c: Nat, d: Nat, i: Nat, j: Nat, k: Nat, l: Nat) -> Real:
    return sum(CO(1, b, j, x) * TbL(a, b, c, d, i, x, k, l) for x in range(NF(1, b)))
@table(OFF(14, 1048576))
def TckL(n: Nat) -> Nat:
    return keyOf(14, n)
@table(OFF(14, 1048576))
def TctL(n: Nat) -> Real:
    return TcfL(dig(TckL(n), 1), dig(TckL(n), 256), dig(TckL(n), 65536), dig(TckL(n), 16777216), dig(TckL(n), 4294967296), dig(TckL(n), 1099511627776), dig(TckL(n), 281474976710656), dig(TckL(n), 72057594037927936))
def TcL(a: Nat, b: Nat, c: Nat, d: Nat, i: Nat, j: Nat, k: Nat, l: Nat) -> Real:
    n = slotOf(14, a, b, c, d, i, j, k, l)
    key = TckL(n)
    return TctL(n) if dig(key, 1) == a and dig(key, 256) == b and dig(key, 65536) == c and dig(key, 16777216) == d and dig(key, 4294967296) == i and dig(key, 1099511627776) == j and dig(key, 281474976710656) == k and dig(key, 72057594037927936) == l else TcfL(a, b, c, d, i, j, k, l)

def TdfL(a: Nat, b: Nat, c: Nat, d: Nat, i: Nat, j: Nat, k: Nat, l: Nat) -> Nat:
    return fix(268435456 * sum(CO(1, a, i, x) * TcL(a, b, c, d, x, j, k, l) for x in range(NF(1, a))))
@table(OFF(15, 1048576))
def TdkL(n: Nat) -> Nat:
    return keyOf(15, n)
@table(OFF(15, 1048576))
def TdtL(n: Nat) -> Nat:
    return TdfL(dig(TdkL(n), 1), dig(TdkL(n), 256), dig(TdkL(n), 65536), dig(TdkL(n), 16777216), dig(TdkL(n), 4294967296), dig(TdkL(n), 1099511627776), dig(TdkL(n), 281474976710656), dig(TdkL(n), 72057594037927936))
def TdL(a: Nat, b: Nat, c: Nat, d: Nat, i: Nat, j: Nat, k: Nat, l: Nat) -> Nat:
    n = slotOf(15, a, b, c, d, i, j, k, l)
    key = TdkL(n)
    return TdtL(n) if dig(key, 1) == a and dig(key, 256) == b and dig(key, 65536) == c and dig(key, 16777216) == d and dig(key, 4294967296) == i and dig(key, 1099511627776) == j and dig(key, 281474976710656) == k and dig(key, 72057594037927936) == l else TdfL(a, b, c, d, i, j, k, l)

def NaL(a: Nat, b: Nat, c: Nat, d: Nat, i: Nat, j: Nat, k: Nat, l: Nat) -> Nat:
    return TdL(a, b, c, d, i, j, k, l) if 14 * a + b <= 14 * c + d else TdL(c, d, a, b, k, l, i, j)
def NbL(a: Nat, b: Nat, c: Nat, d: Nat, i: Nat, j: Nat, k: Nat, l: Nat) -> Nat:
    return NaL(a, b, c, d, i, j, k, l) if c <= d else NaL(a, b, d, c, i, j, l, k)
def NcL(a: Nat, b: Nat, c: Nat, d: Nat, i: Nat, j: Nat, k: Nat, l: Nat) -> Nat:
    return NbL(a, b, c, d, i, j, k, l) if a <= b else NbL(b, a, c, d, j, i, k, l)
def NdL(a: Nat, b: Nat, c: Nat, d: Nat, i: Nat, j: Nat, k: Nat, l: Nat) -> Nat:
    return NcL(a, b, c, d, i, j, k, l) if KEEP(a, b, c) == 1 else negIf(EPS(1, a, i) + EPS(1, b, j) + EPS(1, c, k) + EPS(1, d, l), NcL(13 * a % 14, 13 * b % 14, 13 * c % 14, 13 * d % 14, i, j, k, l))
def ENL(p: Nat, q: Nat, r: Nat, s: Nat) -> Nat:
    return negIf(EPS(1, LAB(1, p), IX(1, p)) + EPS(1, LAB(1, q), IX(1, q)), NdL(13 * LAB(1, p) % 14, LAB(1, r), 13 * LAB(1, q) % 14, LAB(1, s), IX(1, p), IX(1, r), IX(1, q), IX(1, s)))

def CN(c: Nat) -> Nat: ...
def CP(c: Nat, i: Nat) -> Nat: ...
def CQ(c: Nat, i: Nat) -> Nat: ...
def CIDX(s: Nat, p: Nat, q: Nat) -> Nat: ...
nN = num(10)
RO = num(11)
XOF = num(12)
XS = num(13)
def chOf(s: Nat, p: Nat, q: Nat) -> Nat:
    return 2 * ((LAB(1, p) + LAB(1, q)) % 14) + s
assert all(CP(c, i) + c % 2 <= CQ(c, i) and CQ(c, i) < M and chOf(c % 2, CP(c, i), CQ(c, i)) == c and CIDX(c % 2, CP(c, i), CQ(c, i)) == i for c in range(28) for i in range(CN(c)))
assert all(q < p + s or (CIDX(s, p, q) < CN(chOf(s, p, q)) and CP(chOf(s, p, q), CIDX(s, p, q)) == p and CQ(chOf(s, p, q), CIDX(s, p, q)) == q) for s in range(2) for p in range(M) for q in range(M))
def pm(c: Nat, x: Real, y: Real) -> Real:
    return x + y if c % 2 == 0 else x - y
RA = num(21)
RB = num(22)
def rmix(c: Nat, x: Nat, y: Nat, t: Nat) -> Nat:
    return 0 if x == 0 or y == 0 else ((x + y + 8 * t + 4 - 17179869184) // 8 if c % 2 == 0 else (x + 8 * t + 4 - y) // 8)
@table(28, nN, nN)
def RN(c: Nat, i: Nat, j: Nat) -> Nat:
    return rmix(c, ENL(CP(c, i), CQ(c, i), CP(c, j), CQ(c, j)), ENL(CP(c, i), CQ(c, i), CQ(c, j), CP(c, j)), RO + (RA + RB if i == j else 0)) if i < CN(c) and j < CN(c) else 0
# A Cholesky inverse in fixed point, with the sign in the last bit. Nothing is assumed about it.
def smul(x: Nat, y: Nat) -> Nat:
    v = (x // 2 * (y // 2) + 2048) // 4096
    return 2251799813685248 + 2 * v * ((x + y + 1) % 2) - v
def sdiv(x: Nat, y: Nat, d: Nat) -> Nat:
    return 2 * (((x - y) * 4096 + d // 2) // d) if y <= x else 2 * (((y - x) * 4096 + d // 2) // d) + 1
@table(16, nN, nN)
def LL(c: Nat, i: Nat, j: Nat) -> Nat:
    return (sdiv(RN(c, i, j) * 1048576 + 2251799813685248 * j, RO * 1048576 + sum(smul(LL(c, i, k), LL(c, j, k)) for k in range(j)), LL(c, j, j) // 2) if j < i else 2 * rnd(sqrt(real(RN(c, i, j) * 1048576 + 2251799813685248 * j - RO * 1048576 - sum(smul(LL(c, i, k), LL(c, i, k)) for k in range(j)))) * 64, 0)) if j <= i and i < CN(c) else 0
@table(16, nN, nN)
def LI(c: Nat, j: Nat, i: Nat) -> Nat:
    return sdiv((17592186044416 if i == j else 0) + 2251799813685248 * (i - j), sum(smul(LL(c, i, j + k), LI(c, j, j + k)) for k in range(i - j)), LL(c, i, i) // 2) if j <= i and i < CN(c) else 0
@table(16, nN, nN)
def XH(c: Nat, i: Nat, j: Nat) -> Nat:
    return sdiv(sum(smul(LI(c, i, j + k), LI(c, j, j + k)) for k in range(CN(c) - j)), 2251799813685248 * (CN(c) - j), 268435456) if i <= j else 0
def MIR(c: Nat, i: Nat) -> Nat: ...
@table(28, nN, nN)
def XN(c: Nat, i: Nat, j: Nat) -> Nat:
    v = XH(c if c < 16 else 28 - c + 2 * (c % 2), min(MIR(c, i), MIR(c, j)) // 2, max(MIR(c, i), MIR(c, j)) // 2)
    return XOF + v // 2 if (v + MIR(c, i) + MIR(c, j)) % 2 == 0 else XOF - v // 2
@table(28, nN)
def RSUM(c: Nat, i: Nat) -> Real:
    return real(XOF) * sum(RN(c, i, k) for k in range(CN(c))) - real(CN(c)) * RO * XOF
@table(28, nN)
def XSUM(c: Nat, i: Nat) -> Nat:
    return sum(XN(c, i, k) for k in range(CN(c)))
def resid(c: Nat, i: Nat, j: Nat) -> Real:
    return RSUM(c, i) + (RO * XSUM(c, j) + (4503599627370496 if i == j else 0)) - sum(RN(c, i, k) * XN(c, j, k) for k in range(CN(c)))
assert all(CN(c) * 0.63 <= RA and all(RN(c, i, j) != 0 for i in range(CN(c)) for j in range(CN(c))) for c in range(28))
assert 0 < RA and 0 < RB and 0 < XS and all(show(sum(resid(c, i, j) ** 2 for i in range(CN(c)) for j in range(CN(c))) / 4503599627370496 / 4503599627370496) <= 4 * (RB / 16777216) * (XS / 268435456) for c in range(28))
def xch(t: Nat, p: Nat, q: Nat, r: Nat, s: Nat) -> Nat:
    i = CIDX(t, min(p, q), max(p, q))
    j = CIDX(t, min(r, s), max(r, s))
    return XN(chOf(t, p, q), i, j) - (XS if i == j else 0)
def XO(p: Nat, q: Nat, r: Nat, s: Nat) -> Nat:
    w = (2 if p == q else 1) * (2 if r == s else 1)
    v = 8589934592 + w * xch(0, p, q, r, s) - w * XOF
    return v if 1 < w else (v + xch(1, p, q, r, s) - XOF if lt(p, q) == lt(r, s) else v + XOF - xch(1, p, q, r, s))
X28 = 1 / 268435456
def XX(p: Nat, q: Nat, r: Nat, s: Nat) -> Real:
    return (real(XO(p, q, r, s)) - 8589934592) * X28 if (LAB(1, p) + LAB(1, q)) % 14 == (LAB(1, r) + LAB(1, s)) % 14 else 0
def cwt(c: Nat, i: Nat, j: Nat) -> Nat:
    return 2 * (2 if CP(c, i) == CQ(c, i) else 1) * (2 if CP(c, j) == CQ(c, j) else 1)
assert all((LAB(1, p) + LAB(1, q)) % 14 != (LAB(1, r) + LAB(1, s)) % 14 or (XO(p, q, r, s) == XO(q, p, s, r) and XO(p, q, r, s) == XO(r, s, p, q)) for p in range(M) for q in range(M) for r in range(M) for s in range(M))
assert all(pm(c, XX(CP(c, i), CQ(c, i), CP(c, j), CQ(c, j)), XX(CP(c, i), CQ(c, i), CQ(c, j), CP(c, j))) / cwt(c, i, j) == (real(XN(c, i, j)) - XOF - real(XS if i == j else 0)) * X28 for c in range(28) for i in range(CN(c)) for j in range(CN(c)))

#SEC gap
# ---- The gap: a sum of squares for the states with at most four electrons in the first three orbitals.
def GB(p: Nat, q: Nat) -> Nat: ...
def GI(p: Nat, q: Nat) -> Nat: ...
def GL(t: Nat, b: Nat, i: Nat, k: Nat) -> Real: ...
def GC(b: Nat, k: Nat) -> Real: ...
def NUd(k: Nat) -> Real: ...
def MU(p: Nat) -> Nat: ...
nG = num(14)
nR = num(15)
GAP = num(16)
CZ = num(17)
C0 = 10 * real(CZ) / 268435456
assert C0 + 2 * sum(NH(j, p) ** 2 for j in range(nH) for p in range(M)) + 5 * KAP <= ENN - (-2.798)
@table(6)
def NU(k: Nat) -> Real:
    return abs(NUd(k))
@table(2, 14, nG, nG)
def GZ(t: Nat, b: Nat, i: Nat, j: Nat) -> Real:
    return sum(GL(t, b, i, k) * GL(t, b, j, k) for k in range(nR))
def ZZ(t: Nat, p: Nat, q: Nat, r: Nat, s: Nat) -> Real:
    return GZ(t, GB(p, q), GI(p, q), GI(r, s)) if GB(p, q) < 14 and GB(r, s) == GB(p, q) else 0
def ZL(p: Nat, q: Nat) -> Real:
    return sum(GC(GB(p, q), k) * GL(0, GB(p, q), GI(p, q), k) for k in range(nR)) if GB(p, q) < 14 else 0
@table(M, M)
def LAM(q: Nat, s: Nat) -> Real:
    return (AA(q, s) - sum(ZZ(0, p, q, p, s) + 1.5 * ZZ(1, p, q, p, s) for p in range(M)) - 2 * ZL(q, s) + (NU(4) + 8 * NU(5) - MU(q) / 1024 + (NU(3) - 3 * NU(q) if q < 3 else 0) if q == s else 0)) / 4
def BH(p: Nat, q: Nat, r: Nat, s: Nat) -> Real:
    return XX(p, q, r, s) / 2 - (ZZ(0, r, p, q, s) - ZZ(1, s, p, q, r) - ZZ(1, r, p, q, s) / 2) + (LAM(p, r) - (NU(5) - (NU(p) if p < 3 and q < 3 else 0) if p == r else 0) if q == s else 0)
def BB(p: Nat, q: Nat, r: Nat, s: Nat) -> Real:
    return XX(p, q, r, s) if q != s and p != r and 14 <= max(GB(r, p), GB(q, s)) and 14 <= max(GB(s, p), GB(q, r)) and 14 <= max(GB(s, q), GB(p, r)) and 14 <= max(GB(r, q), GB(p, s)) else BH(p, q, r, s) + BH(q, p, s, r)
assert all((14 <= GB(p, q) or (GB(p, q) + LAB(1, p)) % 14 == LAB(1, q)) and (LAB(1, p) == LAB(1, q) or LAM(p, q) == 0) for p in range(M) for q in range(M))
assert psd(M, lambda i, j: LAM(i, j))
assert 0 < GAP and 0 <= show(C0 - GAP / 1024 - sum(GC(b, k) ** 2 for b in range(14) for k in range(nR)) - 4 * NU(3) - 5 * NU(4) - 20 * NU(5))
assert all(psd(CN(c), lambda i, j: pm(c, BB(CP(c, i), CQ(c, i), CP(c, j), CQ(c, j)), BB(CP(c, i), CQ(c, i), CQ(c, j), CP(c, j))) / cwt(c, i, j)) for c in range(28))

#SEC cusp
# ---- Pair functions for the electron cusp.
def MLd(u: Nat) -> Nat: ...
def CF(u: Nat, t: Nat) -> Real: ...
def KAd(s: Nat, u: Nat, a: Nat, b: Nat, c: Nat) -> Real: ...
def FOF(a: Nat) -> Nat: ...
def FSH(x: Nat) -> Nat: ...
def FGR(x: Nat) -> Nat: ...
nU = num(18)
nX = num(19)
def ML(u: Nat) -> Nat:
    return MLd(u) % 14
assert all(FSH(FOF(a) + j) == PF(1, a) // 2 and FGR(FOF(a) + j) == GJ(PF(1, a) // 2, j) for m in range(14) for a in range(NF(1, m)) for j in range(NG(PF(1, a) // 2)))
@table(nS, nT, 28)
def KPo(s: Nat, t: Nat, g: Nat) -> Real:
    return kerP(0, s, tS + t, g)
def BS(m: Nat, a: Nat, t: Nat) -> Real:
    return 28 * sum(cs(phs(t, m, g) + 21 * (a % 2)) * KPo(a // 2, t // 2, g) for g in range(28))
@table(14, 2 * nT, nF)
def BF(m: Nat, t: Nat, a: Nat) -> Real:
    return BS(m, FI(a), t)
@table(2 * nT, M)
def PU(t: Nat, p: Nat) -> Real:
    return sum(FU(p, a) * BF(LAB(1, p), t, a) for a in range(nF))
@table(2 * nT, M)
def PP(t: Nat, p: Nat) -> Real:
    return sum(FP(p, a) * BF(LAB(1, p), t, a) for a in range(nF))
@table(2 * nT, M)
def PS(t: Nat, p: Nat) -> Real:
    return PP(t, p) + PU(t, p)
@table(14, 2 * nT, 2 * nT)
def SW(m: Nat, t: Nat, u: Nat) -> Real:
    return (BS(m, 2 * tS + t, u) + sum(PU(t, ORB(1, m, i)) * PS(u, ORB(1, m, i)) + PU(u, ORB(1, m, i)) * PP(t, ORB(1, m, i)) for i in range(NF(1, m))) + 3 * sum(PS(t, p) * PS(u, p) if LAB(1, p) == m else 0 for p in range(7))) / 4
def mate(j: Nat) -> Nat:
    return 2 * (j // 4) + j % 2
@table(nU, 4 * nT)
def CE(u: Nat, j: Nat) -> Real:
    return (-1 if j % 4 == 3 else 1) * CF(u, 2 * (j // 4) + (j // 2 + j) % 2) / 28
def hada(m: Nat, i: Nat, j: Nat) -> Real:
    return sum(KD(k, i // 2, j // 2) * SW((m + 13 * k) % 14, mate(i), mate(j)) for k in range(14))
def USED(m: Nat) -> Nat: ...
assert all(USED(ML(u)) == 1 for u in range(nU))
@table(14, 4 * nT, 4 * nT)
def HH(m: Nat, i: Nat, j: Nat) -> Real:
    return hada(m, i, j) if USED(m) == 1 else 0
@table(nU, 4 * nT)
def HY(u: Nat, i: Nat) -> Real:
    return sum(CE(u, j) * HH(ML(u), i, j) for j in range(4 * nT))
@table(nT, nT, 28)
def KPr(s: Nat, t: Nat, g: Nat) -> Real:
    return kerP(3, tS + s, tS + t, g)
@table(14, 2 * nT, 2 * nT)
def BR(m: Nat, a: Nat, t: Nat) -> Real:
    return 28 * sum(cs(phs(t, m, g) + 21 * (a % 2)) * KPr(a // 2, t // 2, g) for g in range(28)) if USED(m) == 1 else 0
@table(nU, 2 * nT)
def RY(u: Nat, a: Nat) -> Real:
    return sum(CF(u, t) * BR(ML(u), a, t) for t in range(2 * nT))
@table(nT, nX, 5)
def TP(t: Nat, x: Nat, k: Nat) -> Real:
    return midp(tS + t, 0, FSH(x), FGR(x), k)
@table(nT, nX, nX)
def Ia(t: Nat, x: Nat, y: Nat) -> Real:
    return TP(t, x, 3) * TP(t, y, 3) * potn(1, TP(t, x, 4) * TP(t, y, 4) / (TP(t, x, 4) + TP(t, y, 4)), sq3(TP(t, x, 0) - TP(t, y, 0), TP(t, x, 1) - TP(t, y, 1), TP(t, x, 2) - TP(t, y, 2))) if x <= y else 0
@table(nT, M, nX, 2)
def Ib(t: Nat, q: Nat, x: Nat, r: Nat) -> Real:
    return sum(WG(PF(1, IX(1, q)), LAB(1, q), j, r) * Ia(t, min(x, FOF(IX(1, q)) + j), max(x, FOF(IX(1, q)) + j)) for j in range(NG(PF(1, IX(1, q)) // 2)))
@table(M, M, 2 * nT)
def Ic(q: Nat, p: Nat, t: Nat) -> Real:
    return 28 * sum(WG(PF(1, IX(1, p)), LAB(1, p), j, t % 2) * Ib(t // 2, q, FOF(IX(1, p)) + j, 0) + WG(PF(1, IX(1, p)), LAB(1, p), j, t % 2 + 3) * Ib(t // 2, q, FOF(IX(1, p)) + j, 1) for j in range(NG(PF(1, IX(1, p)) // 2))) if USED((LAB(1, p) + LAB(1, q)) % 14) == 1 else 0
@table(nU, M, M)
def Id(u: Nat, p: Nat, q: Nat) -> Real:
    return sum(CF(u, t) * Ic(q, p, t) for t in range(2 * nT)) if ML(u) == (LAB(1, p) + LAB(1, q)) % 14 else 0
@table(nU, M, M)
def RE(u: Nat, p: Nat, q: Nat) -> Real:
    return sum(CO(1, LAB(1, p), IX(1, p), a) * sum(CO(1, LAB(1, q), IX(1, q), b) * Id(u, ORB(1, LAB(1, p), a), ORB(1, LAB(1, q), b)) for b in range(NF(1, LAB(1, q)))) for a in range(NF(1, LAB(1, p)))) if ML(u) == (LAB(1, p) + LAB(1, q)) % 14 else 0
@table(nU, M, M)
def XR(u: Nat, p: Nat, q: Nat) -> Real:
    return sum(XX(p, q, r, ORB(1, (ML(u) + 13 * LAB(1, r)) % 14, i)) * RE(u, r, ORB(1, (ML(u) + 13 * LAB(1, r)) % 14, i)) for r in range(M) for i in range(NF(1, (ML(u) + 13 * LAB(1, r)) % 14))) if ML(u) == (LAB(1, p) + LAB(1, q)) % 14 else 0
@table(M, M, nU)
def LIN(p: Nat, q: Nat, u: Nat) -> Real:
    return (sum(CE(u, j) * (PU(j // 2, p) * PU(mate(j), q)) for j in range(4 * nT)) if ML(u) == (LAB(1, p) + LAB(1, q)) % 14 else 0) - XR(u, p, q)
@table(nU, nU)
def GM(u: Nat, v: Nat) -> Real:
    return (sum(CF(u, t) * RY(v, t) for t in range(2 * nT)) + 2 * sum(CE(u, j) * HY(v, j) for j in range(4 * nT)) - sum(RE(u, p, q) * XR(v, p, q) for p in range(M) for q in range(M))) if ML(u) == ML(v) else 0
@table(3, 14, 14, 14, nU)
def KAt(s: Nat, a: Nat, b: Nat, c: Nat, u: Nat) -> Real:
    return KAd(s, u, a, b, c) - KAd(s, u, b, a, c) + KAd(s, u, b, c, a) - KAd(s, u, c, b, a) + KAd(s, u, c, a, b) - KAd(s, u, a, c, b) if a < 14 and b < 14 and c < 14 and (9 * ML(u) + 14 + SL(1, a) + SL(1, b) + SL(1, c)) % 126 == TGT(s) else 0
def xi0(s: Nat, p: Nat, q: Nat, a: Nat, b: Nat, c: Nat) -> Real:
    return sum(LIN(p // 2, q // 2, u) * KAt(s, a, b, c, u) for u in range(nU)) if p % 2 == 0 and q % 2 == 1 else 0
def xi(s: Nat, p: Nat, q: Nat, a: Nat, b: Nat, c: Nat) -> Real:
    return xi0(s, p, q, a, b, c) - xi0(s, q, p, a, b, c)
@table(3, 364, num(20))
def XT(s: Nat, r: Nat, j: Nat) -> Nat:
    a = KEY(r) // 262144
    b = KEY(r) // 512 % 512
    c = KEY(r) % 512
    return rnd(268435456 * xi(s, LP(1, KCL(s, a, b, c), j), LQ(1, KCL(s, a, b, c), j), a, b, c), 1125899906842624) if j < LN(1, KCL(s, a, b, c)) else 0
assert all(abs(268435456 * xi(s, LP(1, KCL(s, a, b, c), j), LQ(1, KCL(s, a, b, c), j), a, b, c) - (real(XT(s, kix(0, a, b, c), j)) - 1125899906842624)) <= 1 for s in range(3) for a in range(14) for b in range(a) for c in range(b) for j in range(LN(1, KCL(s, a, b, c))))

#SEC final
# ---- The residuals of the three trial vectors.
def WSL(p: Nat, q: Nat, r: Nat, s: Nat) -> Nat:
    return XO(p, q, r, s) + (AN(p, r) if q == s else 4294967296) + (AN(q, s) if p == r else 4294967296) + (CZ if p == r and q == s else 0)
def WDL(p: Nat, q: Nat, r: Nat, s: Nat) -> Nat:
    return WSL(p // 2, q // 2, r // 2, s // 2) if p % 2 == r % 2 and q % 2 == s % 2 else 17179869184
@table(WOFF(1, 262144))
def WTL(n: Nat) -> Nat:
    x = findW(1, n, 18, 0)
    c = PCL(1, x // 512, x % 512)
    j = n - WOFF(1, x)
    return WDL(x // 512, x % 512, LP(1, c, j), LQ(1, c, j)) + 17179869184 - WDL(x // 512, x % 512, LQ(1, c, j), LP(1, c, j))
def UUL(s: Nat, p: Nat, q: Nat, a: Nat, b: Nat, c: Nat) -> Nat:
    t = BUD(s, a, b, c)
    def go(r: Nat, w: Nat) -> Nat:
        o = KO(r)
        return KB(r) + sum(mac(WTL(w + j), CV(o + j)) for j in range(LCNT(1, PCL(1, p, q), t)))
    return 576460752303423488 if t == 0 else go(kix(s, a, b, c), WOFF(1, 512 * p + q))

assert all(WTL(WOFF(1, 512 * p + q) + j) <= 2 * 17179869184 and WTL(WOFF(1, 512 * p + q) + j) + WDL(p, q, LQ(1, PCL(1, p, q), j), LP(1, PCL(1, p, q), j)) == WDL(p, q, LP(1, PCL(1, p, q), j), LQ(1, PCL(1, p, q), j)) + 17179869184 for p in range(2 * MM(1)) for q in range(p) for j in range(LN(1, PCL(1, p, q))))
def ELIST(c: Nat, i: Nat) -> Nat: ...
def ECNT(c: Nat, d: Nat) -> Nat: ...
def EIDX(e: Nat) -> Nat: ...
assert all(LEV(1, e) <= LEV(1, d) and EIDX(e) < ECNT(SL(1, e), d) and ELIST(SL(1, e), EIDX(e)) == e for d in range(2 * M) for e in range(d))
def UX(s: Nat, p: Nat, q: Nat, a: Nat, b: Nat, c: Nat) -> Nat:
    return (576460752303423488 if BUD(s, a, b, c) == 0 else UUL(s, p, q, a, b, c)) + (XT(s, kix(0, a, b, c), PIDX(1, p, q)) if a < 14 else 1125899906842624)
def cost(s: Nat, a: Nat, b: Nat, c: Nat, d: Nat, e: Nat) -> Nat:
    x = UX(s, a, b, c, d, e) + UX(s, a, d, b, c, e) + UX(s, b, c, a, d, e) + UX(s, b, e, a, c, d) + UX(s, c, d, a, b, e) + UX(s, d, e, a, b, c)
    y = UX(s, a, c, b, d, e) + UX(s, a, e, b, c, d) + UX(s, b, d, a, c, e) + UX(s, c, e, a, b, d) + 2 * (576460752303423488 + 1125899906842624)
    z = ((x - y) + (y - x) + 10) // 131072 + 1
    return z * z // (GAP + MU(a // 2) + MU(b // 2) + MU(c // 2) + MU(d // 2) + MU(e // 2)) + 1
def quick(s: Nat, a: Nat, b: Nat, c: Nat, d: Nat, e: Nat) -> Nat:
    return 2 if 14 <= c and LMAX(s) <= LEV(1, c) + LEV(1, d) + LEV(1, e) else (0 if a < 6 else cost(s, a, b, c, d, e))
def ecl(s: Nat, a: Nat, b: Nat, c: Nat, d: Nat) -> Nat:
    return (TGT(s) + 125 * (SL(1, a) + SL(1, b) + SL(1, c) + SL(1, d))) % 126
def lossD(s: Nat, a: Nat, b: Nat, c: Nat, d: Nat, x: Nat) -> Nat:
    return sum(quick(s, a, b, c, d, ELIST(x, i)) for i in range(ECNT(x, d)))
def lossC(s: Nat, a: Nat, b: Nat, c: Nat, t: Nat, x: Nat) -> Nat:
    return sum(lossD(s, a, b, c, d, (t + 125 * (x + SL(1, d))) % 126) for d in range(c))
def loss(s: Nat) -> Real:
    return sum(lossC(s, a, b, c, TGT(s), SL(1, a) + SL(1, b) + SL(1, c)) for a in range(2 * M) for b in range(a) for c in range(b)) / 4096
def hval(s: Nat) -> Real:
    return sum(CR(s, a, b, c, j) * ((real(UUL(s, LP(1, KCL(s, a, b, c), j), LQ(1, KCL(s, a, b, c), j), a, b, c)) - 576460752303423488) / 268435456 + (2 * xi(s, LP(1, KCL(s, a, b, c), j), LQ(1, KCL(s, a, b, c), j), a, b, c) if a < 14 else 0)) for a in range(2 * M) for b in range(a) for c in range(b) for j in range(LEN(s, a, b, c)))
def gam(s: Nat) -> Real:
    return sum(GM(u, v) * sum(KAt(s, a, b, c, u) * KAt(s, a, b, c, v) for a in range(14) for b in range(a) for c in range(b)) for u in range(nU) for v in range(nU))
def ref(s: Nat, x: Nat) -> Real:
    return PSI(s, 4 + lt(x, 5), 3 + lt(x, 4), 2 + lt(x, 3), 1 + lt(x, 2), lt(x, 1))
assert all(TGT(s) != TGT(t) for s in range(3) for t in range(s)) and all(ref(s, x) != 0 if x == 2 * s + 1 else ref(s, x) == 0 for s in range(3) for x in range(6))
assert all(show(loss(s) / 1099511627776) <= show((hval(s) - gam(s)) / 1099511627776) for s in range(3))
```

The certificate's arrays, by value or by size: GB: 147 × 147; GI: 147 × 147; GL: 2 × 14 × 73 × 11; GC: 14 × 11; NUd = [0.05574506671139733, 0.06345170001797332, 0.06345170001797332, 0.0, 0.0015, 0.2526486270136845]; MU: 147; SH: 521 × 4; NG: 521; LJ: 521 × 28; GJ: 521 × 28; PFd: 2 × 21; NF = [[21, 7, 21, 7, 21, 7, 21, 7, 21, 7, 21, 7, 21, 7], [14, 7, 14, 7, 14, 7, 14, 7, 14, 7, 14, 7, 14, 7]]; MM = [196, 147]; LABd: 2 × 256; IX: 2 × 256; ORB: 2 × 14 × 21; CD: 2 × 14 × 21 × 21; DIM: 16 × 4 × 32; STP: 16 × 4 × 32; EPS: 2 × 14 × 21; KEEP: 14 × 14 × 14; BLK: 14 × 14 × 14; LEV: 2 × 512; LMAX = [15, 21, 21, 21]; TGT = [28, 10, 46, 46]; PIDX: 2 × 512 × 512; LN: 2 × 126; LCNT: 2 × 126 × 64; LP: 2 × 126 × 6000; LQ: 2 × 126 × 6000; KAd: 3 × 17 × 14 × 14 × 14; CLO: 6392735; CHI: 6392735; CCd: 139; prm = [0.95, 0.05, 0.03, 0.285, 0.001, 0.0003522285287541458, 3.2e-05, 3e-05, 0.00045]; FId: 75; UD: 147 × 75; RD: 147 × 75; XD: 147 × 147; WDn: 147 × 728 × 2; PERM: 7 × 728; POF: 82; PSH: 728; PGR: 728; ANd: 147 × 147; NH: 3 × 147; XP: 14 × 32 × 32; LZ: 8 × 278 × 278; MLd = [0, 0, 0, 2, 12, 2, 12, 2, 12, 4, 10, 4, 10, 6, 8, 6, 8]; CF: 17 × 600; USED = [1, 0, 1, 0, 1, 0, 1, 0, 1, 0, 1, 0, 1, 0]; FOF = [0, 0, 28, 42, 56, 70, 84, 98, 98, 112, 119, 126, 133, 140]; FSH: 147; FGR: 147; CN: 28; CP: 28 × 3000; CQ: 28 × 3000; CIDX: 2 × 147 × 147; MIR: 28 × 3000; ELIST: 126 × 64; ECNT: 126 × 512; EIDX: 512; num: 23.

The calls to `show` printed:

```text
[-4.370241548735572358411194e-5 +/- 3.94e-30]
[5.546816502696868025017073e-11 +/- 1.66e-36]
[5.514435858094147762164483e-11 +/- 3.84e-36]
[8.063456481587498233632022e-11 +/- 1.59e-36]
[8.865736612472780794222145e-11 +/- 2.57e-36]
[5.486673097582091043955272e-11 +/- 1.79e-36]
[8.189162030240544004483510e-11 +/- 3.28e-36]
[9.149257157516174004656256e-11 +/- 8.70e-37]
[5.523432992621938479424457e-11 +/- 9.36e-37]
[5.503961452233750963955104e-11 +/- 2.76e-36]
[5.516518958555636127839470e-11 +/- 1.24e-36]
[8.188843026298880996176986e-11 +/- 4.38e-36]
[9.074048436859979253606713e-11 +/- 1.81e-36]
[5.480896737076012297533451e-11 +/- 4.45e-36]
[5.466729451850563234594963e-11 +/- 2.70e-37]
[9.128274116137743089470817e-11 +/- 4.70e-36]
[8.207378645235162786741004e-11 +/- 1.95e-36]
[5.549679890865632715624240e-11 +/- 2.16e-36]
[5.562496302303824532636456e-11 +/- 3.42e-36]
[9.216965912611639713201832e-11 +/- 2.80e-36]
[8.280940479250773306395132e-11 +/- 3.82e-36]
[5.530598627704704140980738e-11 +/- 1.49e-36]
[8.260700494440252809644772e-11 +/- 1.24e-36]
[5.568554207560008467929081e-11 +/- 4.62e-36]
[9.162640290973263277188993e-11 +/- 2.56e-36]
[5.562082727961960511198505e-11 +/- 7.91e-37]
[8.260260081056416762266460e-11 +/- 3.82e-36]
[9.234801788118605476970157e-11 +/- 3.18e-36]
[5.595037487305390623273418e-11 +/- 1.96e-36]
[0.001611579974027724502956865 +/- 3.33e-28]
[0.09294188281121762429393129 +/- 4.24e-27]
[0.1883407889760419598546644 +/- 1.09e-27]
[0.0005139053806721971540127925 +/- 4.73e-29]
[0.001606957223129884658085538 +/- 2.47e-25]
[0.0002849513493141664355334797 +/- 2.91e-29]
[0.001599460499598047232109156 +/- 2.47e-25]
```

## Proof

Comments that start with `-->` or `/->` are Lean's own output: what is new in the first goal and its hypotheses before the next tactic, apart from very long entries. In them, … is a subterm that hasn't changed since that goal or hypothesis was last shown.

```lean
noncomputable section
namespace Sol
open MeasureTheory Real Finset
open scoped ComplexConjugate

section nice
variable {E E' F F' : Type*} [NormedAddCommGroup E] [NormedAddCommGroup E'] [NormedAddCommGroup F] [NormedAddCommGroup F']

/-- Continuous, with Gaussian decay. -/
def Nice (f : E → F) : Prop := Continuous f ∧ ∃ C a : ℝ, 0 ≤ C ∧ 0 < a ∧ ∀ x, ‖f x‖ ≤ C * rexp (-a * ‖x‖ ^ 2)

lemma Nice.zero : Nice (fun _ : E => (0 : F)) := ⟨continuous_const, 0, 1, le_rfl, one_pos, by simp⟩

lemma Nice.add {f g : E → F} (hf : Nice f) (hg : Nice g) : Nice (fun x => f x + g x) := by
  obtain ⟨cf, C, a, hC, ha, h⟩ := hf
  obtain ⟨cg, D, b, hD, hb, k⟩ := hg
  refine ⟨cf.add cg, C + D, min a b, by positivity, by positivity, fun x => (norm_add_le _ _).trans ?_⟩
  rw [add_mul]
  refine add_le_add ((h x).trans ?_) ((k x).trans ?_) <;> gcongr <;> simp

lemma Nice.sum {ι} (s : Finset ι) {f : ι → E → F} (h : ∀ i, Nice (f i)) : Nice (fun x => ∑ i ∈ s, f i x) := …  -- left out, as it's much like another proof

lemma Nice.mono {f : E → F} {g : E → F'} (hf : Nice f) (cg : Continuous g) (K : ℝ) (h : ∀ x, ‖g x‖ ≤ K * ‖f x‖) : Nice g := by
  obtain ⟨cf, C, a, hC, ha, k⟩ := hf
  refine ⟨cg, |K| * C, a, by positivity, ha, fun x => (h x).trans ?_⟩
  rw [mul_assoc]; gcongr; exacts [le_abs_self K, k x]

lemma Nice.lin {f : E → F} {g : E → F'} (hf : Nice f) (cg : Continuous g) (K L : ℝ) (h : ∀ x, ‖g x‖ ≤ (K * ‖x‖ + L) * ‖f x‖) : Nice g := by
  obtain ⟨cf, C, a, hC, ha, k⟩ := hf
  --> cf : Continuous f;  C a : ℝ;  hC : 0 ≤ C;  ha : 0 < a;  k : ∀ (x : E), ‖f x‖ ≤ C * rexp (-a * ‖x‖ ^ 2)
  refine ⟨cg, rexp (K ^ 2 / (2 * a) + L) * C, a / 2, by positivity, by positivity, fun x => (h x).trans ?_⟩
  --> x : E  ⊢ (K * ‖x‖ + L) * ‖f x‖ ≤ rexp (K ^ 2 / (2 * a) + L) * C * rexp (-(a / 2) * ‖x‖ ^ 2)
  calc _ ≤ rexp (K * ‖x‖ + L) * (C * rexp (-a * ‖x‖ ^ 2)) := by
        gcongr; /-> ⊢ K * ‖x‖ + L ≤ rexp (K * ‖x‖ + L) -/ exacts [by linarith [add_one_le_exp (K * ‖x‖ + L)], k x]
    _ = C * rexp (K * ‖x‖ + L + -a * ‖x‖ ^ 2) := by rw [exp_add (_ + L)]; /-> ⊢ rexp (K * ‖x‖ + L) * (C * rexp (-a * ‖x‖ ^ 2)) = C * (rexp (K * ‖x‖ + L) * rexp (-a * ‖x‖ ^ 2)) -/ ring
    _ ≤ C * rexp (K ^ 2 / (2 * a) + L + -(a / 2) * ‖x‖ ^ 2) := by
        refine mul_le_mul_of_nonneg_left (exp_le_exp.2 ?_) hC
        --> ⊢ K * ‖x‖ + L + -a * ‖x‖ ^ 2 ≤ K ^ 2 / (2 * a) + L + -(a / 2) * ‖x‖ ^ 2
        have : K * ‖x‖ - a / 2 * ‖x‖ ^ 2 ≤ K ^ 2 / (2 * a) := by
          rw [le_div_iff₀ (by positivity)]; /-> ⊢ (K * ‖x‖ - a / 2 * ‖x‖ ^ 2) * (2 * a) ≤ K ^ 2 -/ nlinarith [sq_nonneg (K - a * ‖x‖)]
        linarith
    _ = _ := by rw [exp_add (_ + L)]; /-> ⊢ C * (rexp (K ^ 2 / (2 * a) + L) * rexp (-(a / 2) * ‖x‖ ^ 2)) = … -/ ring

lemma Nice.bdd {f : E → F} (hf : Nice f) : ∃ C, ∀ x, ‖f x‖ ≤ C := by
  obtain ⟨cf, C, a, hC, ha, k⟩ := hf
  --> cf : Continuous f;  C a : ℝ;  hC : 0 ≤ C;  ha : 0 < a;  k : ∀ (x : E), ‖f x‖ ≤ C * rexp (-a * ‖x‖ ^ 2)
  exact ⟨C, fun x => (k x).trans (mul_le_of_le_one_right hC (exp_le_one_iff.2 (by nlinarith [sq_nonneg ‖x‖])))⟩

lemma Nice.comp {f : E → F} (hf : Nice f) {e : E' → E} (ce : Continuous e) (h : ∀ x, ‖x‖ ≤ ‖e x‖) : Nice (fun x => f (e x)) := by
  obtain ⟨cf, C, a, hC, ha, k⟩ := hf
  --> cf : Continuous f;  C a : ℝ;  hC : 0 ≤ C;  ha : 0 < a;  k : ∀ (x : E), ‖f x‖ ≤ C * rexp (-a * ‖x‖ ^ 2)
  refine ⟨cf.comp ce, C, a, hC, ha, fun x => (k _).trans ?_⟩
  --> x : E'  ⊢ C * rexp (-a * ‖e x‖ ^ 2) ≤ C * rexp (-a * ‖x‖ ^ 2)
  simp only [neg_mul]; gcongr; /-> ⊢ ‖x‖ ≤ ‖e x‖ -/ exact h x

lemma Nice.of_compact {f : E → F} (c : Continuous f) (h : HasCompactSupport f) : Nice f := by
  obtain ⟨C, hC⟩ := (h.norm.mul_right (f' := fun x => rexp (‖x‖ ^ 2))).exists_bound_of_continuous (by fun_prop)
  --> C : ℝ;  hC : ∀ (x : E), ‖((fun x => ‖f x‖) * fun x => rexp (‖x‖ ^ 2)) x‖ ≤ C
  refine ⟨c, C, 1, (norm_nonneg _).trans (hC 0), one_pos, fun x => ?_⟩
  --> x : E  ⊢ ‖f x‖ ≤ C * rexp (-1 * ‖x‖ ^ 2)
  rw [neg_mul, one_mul, exp_neg, le_mul_inv_iff₀ (exp_pos _)]
  --> ⊢ ‖f x‖ * rexp (‖x‖ ^ 2) ≤ C
  simpa using hC x

variable {𝕜 : Type*} [RCLike 𝕜]
lemma Nice.cmul {f : E → 𝕜} (hf : Nice f) (c : 𝕜) : Nice (fun x => c * f x) :=
  hf.mono (continuous_const.mul hf.1) ‖c‖ (by simp)
lemma Nice.mul {f g : E → 𝕜} (hf : Nice f) (hg : Nice g) : Nice (fun x => f x * g x) := by
  obtain ⟨C, h⟩ := hf.bdd
  --> C : ℝ;  h : ∀ (x : E), ‖f x‖ ≤ C
  exact hg.mono (hf.1.mul hg.1) C fun x => by rw [norm_mul]; gcongr; /-> x : E  ⊢ ‖f x‖ ≤ C -/ exact h x
lemma Nice.cj {f : E → ℂ} (hf : Nice f) : Nice (fun x => conj (f x)) :=
  hf.mono (Complex.continuous_conj.comp hf.1) 1 (by simp)
lemma Nice.ofReal {f : E → ℝ} (hf : Nice f) : Nice (fun x => (f x : ℂ)) :=
  hf.mono (Complex.continuous_ofReal.comp hf.1) 1 (by simp)
lemma Nice.re {f : E → ℂ} (hf : Nice f) : Nice (fun x => (f x).re) :=
  hf.mono (Complex.continuous_re.comp hf.1) 1 (by simp [Complex.abs_re_le_norm])
lemma Nice.im {f : E → ℂ} (hf : Nice f) : Nice (fun x => (f x).im) :=
  hf.mono (Complex.continuous_im.comp hf.1) 1 (by simp [Complex.abs_im_le_norm])
lemma Nice.sq {f : E → ℝ} (hf : Nice f) : Nice (fun x => f x ^ 2) := by simpa [pow_two] using hf.mul hf

lemma Nice.tens {f : E → 𝕜} {g : E' → 𝕜} (hf : Nice f) (hg : Nice g) : Nice (fun p : E × E' => f p.1 * g p.2) := by
  obtain ⟨cf, C, a, hC, ha, h⟩ := hf
  --> cf : Continuous f;  C a : ℝ;  hC : 0 ≤ C;  ha : 0 < a;  h : ∀ (x : E), ‖f x‖ ≤ C * rexp (-a * ‖x‖ ^ 2)
  obtain ⟨cg, D, b, hD, hb, k⟩ := hg
  --> cg : Continuous g;  D b : ℝ;  hD : 0 ≤ D;  hb : 0 < b
  --> k : ∀ (x : E'), ‖g x‖ ≤ D * rexp (-b * ‖x‖ ^ 2)
  refine ⟨by fun_prop, C * D, min a b, by positivity, by positivity, fun p => ?_⟩
  --> p : E × E'  ⊢ ‖(fun p => f p.1 * g p.2) p‖ ≤ C * D * rexp (-min a b * ‖p‖ ^ 2)
  rw [norm_mul]
  --> ⊢ ‖f p.1‖ * ‖g p.2‖ ≤ C * D * rexp (-min a b * ‖p‖ ^ 2)
  refine (mul_le_mul (h _) (k _) (norm_nonneg _) (by positivity)).trans ?_
  --> ⊢ C * rexp (-a * ‖p.1‖ ^ 2) * (D * rexp (-b * ‖p.2‖ ^ 2)) ≤ C * D * rexp (-min a b * ‖p‖ ^ 2)
  rw [mul_mul_mul_comm, ← exp_add]
  --> ⊢ C * D * rexp (-a * ‖p.1‖ ^ 2 + -b * ‖p.2‖ ^ 2) ≤ C * D * rexp (-min a b * ‖p‖ ^ 2)
  refine mul_le_mul_of_nonneg_left (exp_le_exp.2 ?_) (by positivity)
  --> ⊢ -a * ‖p.1‖ ^ 2 + -b * ‖p.2‖ ^ 2 ≤ -min a b * ‖p‖ ^ 2
  rw [Prod.norm_def]
  --> ⊢ -a * ‖p.1‖ ^ 2 + -b * ‖p.2‖ ^ 2 ≤ -min a b * max ‖p.1‖ ‖p.2‖ ^ 2
  rcases max_choice ‖p.1‖ ‖p.2‖ with e | e <;> rw [e] <;>
    nlinarith [min_le_left a b, min_le_right a b, sq_nonneg ‖p.1‖, sq_nonneg ‖p.2‖]

lemma nice_exp {a : ℝ} (ha : 0 < a) : Nice (fun x : E => rexp (-a * ‖x‖ ^ 2)) :=
  ⟨by fun_prop, 1, a, zero_le_one, ha, by simp⟩

lemma Nice.split {f : E × E' → F} (hf : Nice f) : ∃ C a : ℝ, 0 ≤ C ∧ 0 < a ∧ ∀ p, ‖f p‖ ≤ C * rexp (-a * ‖p.2‖ ^ 2) * rexp (-a * ‖p.1‖ ^ 2) := by
  obtain ⟨cf, C, a, hC, ha, h⟩ := hf
  --> cf : Continuous f;  C a : ℝ;  hC : 0 ≤ C;  ha : 0 < a
  --> h : ∀ (x : E × E'), ‖f x‖ ≤ C * rexp (-a * ‖x‖ ^ 2)
  refine ⟨C, a / 2, hC, by positivity, fun p => (h p).trans ?_⟩
  --> p : E × E'  ⊢ C * rexp (-a * ‖p‖ ^ 2) ≤ C * rexp (-(a / 2) * ‖p.2‖ ^ 2) * rexp (-(a / 2) * ‖p.1‖ ^ 2)
  rw [mul_assoc, ← exp_add]
  --> ⊢ C * rexp (-a * ‖p‖ ^ 2) ≤ C * rexp (-(a / 2) * ‖p.2‖ ^ 2 + -(a / 2) * ‖p.1‖ ^ 2)
  refine mul_le_mul_of_nonneg_left (exp_le_exp.2 ?_) hC
  --> ⊢ -a * ‖p‖ ^ 2 ≤ -(a / 2) * ‖p.2‖ ^ 2 + -(a / 2) * ‖p.1‖ ^ 2
  have h1 : ‖p.1‖ ^ 2 ≤ ‖p‖ ^ 2 := by gcongr; /-> ⊢ ‖p.1‖ ≤ ‖p‖ -/ exact norm_fst_le p
  have h2 : ‖p.2‖ ^ 2 ≤ ‖p‖ ^ 2 := by gcongr; /-> ⊢ ‖p.2‖ ≤ ‖p‖ -/ exact norm_snd_le p
  nlinarith

lemma Nice.int [NormedSpace ℝ E] [FiniteDimensional ℝ E] [MeasurableSpace E] [BorelSpace E] {μ : Measure E}
    [μ.IsAddHaarMeasure] {f : E → F} (hf : Nice f) : Integrable f μ := by
  have c := hf.1
  --> c : Continuous f
  have : ∀ n : ℕ, Nice (fun x => (1 + ‖x‖) ^ n * ‖f x‖) := by
    intro n
    --> n : ℕ
    induction n with
    --> ⊢ Nice fun x => (1 + ‖x‖) ^ 0 * ‖f x‖
    | zero => exact hf.mono (by fun_prop) 1 (by simp)
    | succ n ih =>
      --> ih : Nice fun x => (1 + ‖x‖) ^ n * ‖f x‖  ⊢ Nice fun x => (1 + ‖x‖) ^ (n + 1) * ‖f x‖
      refine ih.lin (by fun_prop) 1 1 fun x => ?_
      --> x : E  ⊢ ‖(1 + ‖x‖) ^ (n + 1) * ‖f x‖‖ ≤ (1 * ‖x‖ + 1) * ‖(1 + ‖x‖) ^ n * ‖f x‖‖
      rw [norm_of_nonneg (by positivity), norm_of_nonneg (by positivity)]; apply le_of_eq; /-> ⊢ (1 + ‖x‖) ^ (n + 1) * ‖f x‖ = (1 * ‖x‖ + 1) * ((1 + ‖x‖) ^ n * ‖f x‖) -/ ring
  obtain ⟨C, h⟩ := (this (Module.finrank ℝ E + 1)).bdd
  --> C : ℝ;  h : ∀ (x : E), ‖(1 + ‖x‖) ^ (Module.finrank ℝ E + 1) * ‖f x‖‖ ≤ C
  refine ((integrable_one_add_norm (μ := μ) (r := (Module.finrank ℝ E + 1 : ℕ)) (by simp)).const_mul C).mono' c.aestronglyMeasurable (.of_forall fun x => ?_)
  --> x : E  ⊢ ‖f x‖ ≤ C * (1 + ‖x‖) ^ (-↑(Module.finrank ℝ E + 1))
  rw [rpow_neg (by positivity), rpow_natCast, le_mul_inv_iff₀ (by positivity), mul_comm]
  --> ⊢ (1 + ‖x‖) ^ (Module.finrank ℝ E + 1) * ‖f x‖ ≤ C
  exact (le_abs_self _).trans (h x)

lemma Nice.part {f : Space × E → ℂ} (hf : Nice f) : Nice (fun y => ∫ x, f (x, y)) := by
  obtain ⟨C, a, hC, ha, h⟩ := hf.split
  --> C a : ℝ;  hC : 0 ≤ C;  ha : 0 < a
  --> h : ∀ (p : Space × E), ‖f p‖ ≤ C * rexp (-a * ‖p.2‖ ^ 2) * rexp (-a * ‖p.1‖ ^ 2)
  have c := hf.1
  --> c : Continuous f
  have i : Integrable (fun x : Space => rexp (-a * ‖x‖ ^ 2)) := (nice_exp ha).int
  refine (nice_exp ha).mono ?_ (C * ∫ x : Space, rexp (-a * ‖x‖ ^ 2)) fun y => ?_
  --> ⊢ Continuous fun y => ∫ (x : Space), f (x, y)
  · refine continuous_of_dominated (fun y => (by fun_prop : Continuous _).aestronglyMeasurable) (fun y => .of_forall fun x => (h _).trans ?_) (i.const_mul (C * 1)) (.of_forall fun x => by fun_prop)
    --> y : E;  x : Space
    --> ⊢ C * rexp (-a * ‖(x, y).2‖ ^ 2) * rexp (-a * ‖(x, y).1‖ ^ 2) ≤ C * 1 * rexp (-a * ‖x‖ ^ 2)
    gcongr; /-> ⊢ rexp (-a * ‖(x, y).2‖ ^ 2) ≤ 1 -/ exact exp_le_one_iff.2 (by nlinarith [sq_nonneg ‖y‖])
  --> y : E  ⊢ ‖∫ (x : Space), f (x, y)‖ ≤ (C * ∫ (x : Space), rexp (-a * ‖x‖ ^ 2)) * ‖rexp (-a * ‖y‖ ^ 2)‖
  · refine (norm_integral_le_of_norm_le (i.const_mul (C * rexp (-a * ‖y‖ ^ 2))) (.of_forall fun x => h (x, y))).trans ?_
    --> ⊢ ∫ (x : Space), C * rexp (-a * ‖y‖ ^ 2) * rexp (-a * ‖x‖ ^ 2) ≤ …
    rw [integral_const_mul, norm_of_nonneg (exp_pos _).le]; apply le_of_eq; /-> ⊢ C * rexp (-a * ‖y‖ ^ 2) * ∫ (a_1 : Space), rexp (-a * ‖a_1‖ ^ 2) = … * rexp (-a * ‖y‖ ^ 2) -/ ring
end nice

instance : (volume : Measure (Space × Space)).IsAddHaarMeasure := Measure.prod.instIsAddHaarMeasure _ _

def sing (x : Space) : ℝ := (Metric.ball (0 : Space) 1).indicator (fun x => 1 / ‖x‖) x

lemma sing_int : Integrable sing := by
  refine (integrable_indicator_iff measurableSet_ball).2 ?_
  refine integrableOn_ball_of_norm_le_rpow (C := 1) (α := 1) (by simp) (by simp) (.of_forall fun x => ?_) (by fun_prop : Measurable _).aestronglyMeasurable
  simp [rpow_neg_one]

lemma inv_le_sing (x : Space) : 1 / ‖x‖ ≤ sing x + 1 ∧ 0 ≤ sing x := by
  unfold sing
  --> ⊢ 1 / ‖x‖ ≤ (Metric.ball 0 1).indicator (fun x => 1 / ‖x‖) x + 1 ∧ 0 ≤ (Metric.ball 0 1).indicator (fun x => 1 / ‖x‖) x
  by_cases h : ‖x‖ < 1
  --> h : ‖x‖ < 1
  · simp [Set.indicator, h]
  --> h : ¬‖x‖ < 1
  · simpa [Set.indicator, h] using inv_le_one_of_one_le₀ (not_lt.1 h)

section wt
variable {E : Type*} [NormedAddCommGroup E] [MeasureSpace E]
/-- A weight against which every nice function is integrable. -/
def Wt (w : E → ℝ) : Prop := ∀ f : E → ℝ, Nice f → Integrable (fun x => w x * f x)

lemma Wt.c {w : E → ℝ} (h : Wt w) {f : E → ℂ} (hf : Nice f) : Integrable (fun x => (w x : ℂ) * f x) :=
  Integrable.re_im_iff.1 ⟨by simpa using h _ hf.re, by simpa using h _ hf.im⟩

lemma Wt.add {w v : E → ℝ} (h : Wt w) (k : Wt v) : Wt (fun x => w x + v x) := fun f hf => by
  --> ⊢ Integrable (fun x => (fun x => w x + v x) x * f x) volume
  simpa only [add_mul] using (h f hf).fun_add (k f hf)
lemma Wt.sub {w v : E → ℝ} (h : Wt w) (k : Wt v) : Wt (fun x => w x - v x) := fun f hf => by
  --> ⊢ Integrable (fun x => (fun x => w x - v x) x * f x) volume
  simp only [sub_mul]; /-> ⊢ Integrable (fun x => w x * f x - v x * f x) volume -/ exact (h f hf).sub (k f hf)
lemma Wt.sum {ι} (s : Finset ι) {w : ι → E → ℝ} (h : ∀ i ∈ s, Wt (w i)) : Wt (fun x => ∑ i ∈ s, w i x) := fun f hf => by
  --> ⊢ Integrable (fun x => (fun x => ∑ i ∈ s, w i x) x * f x) volume
  simp only [sum_mul]; /-> ⊢ Integrable (fun x => ∑ i ∈ s, w i x * f x) volume -/ exact integrable_finsetSum _ fun i hi => h i hi f hf
lemma wt_const [NormedSpace ℝ E] [FiniteDimensional ℝ E] [BorelSpace E] [(volume : Measure E).IsAddHaarMeasure] (c : ℝ) : Wt (fun _ : E => c) :=
  fun f hf => (hf.cmul c).int

lemma wt_prod [NormedSpace ℝ E] [FiniteDimensional ℝ E] [BorelSpace E] [(volume : Measure E).IsAddHaarMeasure] {c : E → Space} (hc : Continuous c) :
    Wt (fun p : Space × E => 1 / ‖p.1 - c p.2‖) := by
  intro f hf
  --> f : Space × E → ℝ;  hf : Nice f  ⊢ Integrable (fun x => (fun p => 1 / ‖p.1 - c p.2‖) x * f x) volume
  obtain ⟨C, a, hC, ha, h⟩ := hf.split
  --> C a : ℝ;  hC : 0 ≤ C;  ha : 0 < a
  --> h : ∀ (p : Space × E), ‖f p‖ ≤ C * rexp (-a * ‖p.2‖ ^ 2) * rexp (-a * ‖p.1‖ ^ 2)
  have cf := hf.1
  --> cf : Continuous f
  have ms : Measurable sing := Measurable.indicator (by fun_prop) measurableSet_ball
  have i1 : Integrable (fun p : Space × E => sing (p.1 - c p.2) * (C * rexp (-a * ‖p.2‖ ^ 2))) (volume.prod volume) := by
    rw [integrable_prod_iff' (by fun_prop : Measurable _).aestronglyMeasurable]
    --> ⊢ (∀ᵐ (y : E), Integrable (fun x => sing ((x, y).1 - c (x, y).2) * (C * rexp (-a * ‖(x, y).2‖ ^ 2))) volume) ∧ Integrable (fun y => ∫ (x : Space), ‖sing ((x, y).1 - c (x, y).2) * (C * rexp (-a * ‖(x, y).2‖ ^ 2))‖) volume
    refine ⟨.of_forall fun y => (sing_int.comp_sub_right (c y)).mul_const (C * rexp (-a * ‖y‖ ^ 2)), ?_⟩
    --> ⊢ Integrable (fun y => ∫ (x : Space), ‖sing ((x, y).1 - c (x, y).2) * (C * rexp (-a * ‖(x, y).2‖ ^ 2))‖) volume
    simp only [norm_mul (sing _), integral_mul_const, integral_sub_right_eq_self (fun x => ‖sing x‖)]
    --> ⊢ Integrable (fun y => (∫ (x : Space), ‖sing x‖ ∂volume) * ‖C * rexp (-a * ‖y‖ ^ 2)‖) volume
    exact ((nice_exp ha).cmul C).int.norm.const_mul _
  refine (i1.add (hf.int (μ := volume.prod volume)).norm).mono' (by fun_prop : Measurable _).aestronglyMeasurable (.of_forall fun p => ?_)
  --> p : Space × E
  --> ⊢ ‖(fun p => 1 / ‖p.1 - c p.2‖) p * f p‖ ≤ ((fun p => sing (p.1 - c p.2) * (C * rexp (-a * ‖p.2‖ ^ 2))) + fun a => ‖f a‖) p
  have h1 := inv_le_sing (p.1 - c p.2)
  --> h1 : 1 / ‖p.1 - c p.2‖ ≤ sing (p.1 - c p.2) + 1 ∧ 0 ≤ sing (p.1 - c p.2)
  have h2 := (h p).trans (mul_le_of_le_one_right (by positivity) (exp_le_one_iff.2 (by nlinarith [sq_nonneg ‖p.1‖])))
  --> h2 : ‖f p‖ ≤ C * rexp (-a * ‖p.2‖ ^ 2)
  rw [norm_mul, norm_of_nonneg (by positivity), Pi.add_apply]
  --> ⊢ (fun p => 1 / ‖p.1 - c p.2‖) p * ‖f p‖ ≤ sing (p.1 - c p.2) * (C * rexp (-a * ‖p.2‖ ^ 2)) + ‖f p‖
  nlinarith [norm_nonneg (f p), h1.1, h1.2]
end wt

lemma wt_inv (A : Space) : Wt (fun x : Space => 1 / ‖x - A‖) := by
  intro f hf
  --> f : Space → ℝ;  hf : Nice f  ⊢ Integrable (fun x => (fun x => 1 / ‖x - A‖) x * f x) volume
  obtain ⟨C, h⟩ := hf.bdd
  --> C : ℝ;  h : ∀ (x : Space), ‖f x‖ ≤ C
  have cf := hf.1
  --> cf : Continuous f
  refine (((sing_int.comp_sub_right A).mul_const C).add hf.int.norm).mono' (by fun_prop : Measurable _).aestronglyMeasurable (.of_forall fun p => ?_)
  --> p : Space  ⊢ ‖(fun x => 1 / ‖x - A‖) p * f p‖ ≤ ((fun x => sing (x - A) * C) + fun a => ‖f a‖) p
  have h1 := inv_le_sing (p - A)
  --> h1 : 1 / ‖p - A‖ ≤ sing (p - A) + 1 ∧ 0 ≤ sing (p - A)
  rw [norm_mul, norm_of_nonneg (by positivity), Pi.add_apply]
  --> ⊢ (fun x => 1 / ‖x - A‖) p * ‖f p‖ ≤ sing (p - A) * C + ‖f p‖
  nlinarith [norm_nonneg (f p), h1.1, h1.2, h p]

/-- The kernels `1 / r` and `r`. -/
def ker (k : ℕ) (x : Space) : ℝ := if k = 0 then 1 / ‖x‖ else ‖x‖

lemma wt_ker (k : ℕ) (A : Space) : Wt (fun x => ker k (x - A)) := by
  unfold ker; split_ifs
  --> h✝ : k = 0  ⊢ Wt fun x => 1 / ‖x - A‖
  · exact wt_inv A
  --> h✝ : ¬k = 0  ⊢ Wt fun x => ‖x - A‖
  · intro f hf
    --> f : Space → ℝ;  hf : Nice f  ⊢ Integrable (fun x => (fun x => ‖x - A‖) x * f x) volume
    have := hf.1
    --> this : Continuous f
    refine (hf.lin (by fun_prop) 1 ‖A‖ fun x => ?_).int
    --> x : Space  ⊢ ‖(fun x => ‖x - A‖) x * f x‖ ≤ (1 * ‖x‖ + ‖A‖) * ‖f x‖
    rw [norm_mul, norm_norm, one_mul]; gcongr; /-> ⊢ ‖x - A‖ ≤ ‖x‖ + ‖A‖ -/ exact norm_sub_le _ _

lemma wt_ker2 (k : ℕ) : Wt (fun p : Space × Space => ker k (p.1 - p.2)) := by
  unfold ker; split_ifs
  --> h✝ : k = 0  ⊢ Wt fun p => 1 / ‖p.1 - p.2‖
  · have := wt_prod (E := Space) (c := fun x => x) continuous_id
    --> this : Wt fun p => 1 / ‖p.1 - p.2‖
    exact this
  --> h✝ : ¬k = 0  ⊢ Wt fun p => ‖p.1 - p.2‖
  · intro f hf
    --> f : Space × Space → ℝ;  hf : Nice f  ⊢ Integrable (fun x => (fun p => ‖p.1 - p.2‖) x * f x) volume
    have := hf.1
    --> this : Continuous f
    refine (hf.lin (by fun_prop) 2 0 fun x => ?_).int
    --> x : Space × Space  ⊢ ‖(fun p => ‖p.1 - p.2‖) x * f x‖ ≤ (2 * ‖x‖ + 0) * ‖f x‖
    rw [norm_mul, norm_norm]; gcongr; /-> ⊢ ‖x.1 - x.2‖ ≤ 2 * ‖x‖ + 0 -/ linarith [norm_sub_le x.1 x.2, norm_fst_le x, norm_snd_le x]

abbrev Cfg (n : ℕ) := Fin n → Space

lemma norm_cons {n} (y : Space) (x : Cfg n) : ‖(Fin.cons y x : Cfg (n + 1))‖ = ‖(y, x)‖ := by
  apply le_antisymm
  --> ⊢ ‖Fin.cons y x‖ ≤ ‖(y, x)‖
  · refine (pi_norm_le_iff_of_nonneg (norm_nonneg _)).2 (Fin.cases ?_ fun i => ?_)
    --> ⊢ ‖Fin.cons y x 0‖ ≤ ‖(y, x)‖
    · simp
    --> i : Fin n  ⊢ ‖Fin.cons y x i.succ‖ ≤ ‖(y, x)‖
    · simp [norm_le_pi_norm]
  --> ⊢ ‖(y, x)‖ ≤ ‖Fin.cons y x‖
  · refine max_le ?_ ((pi_norm_le_iff_of_nonneg (norm_nonneg _)).2 fun i => ?_)
    --> ⊢ ‖(y, x).1‖ ≤ ‖Fin.cons y x‖
    · simpa using norm_le_pi_norm (Fin.cons y x : Cfg (n + 1)) 0
    --> i : Fin n  ⊢ ‖(y, x).2 i‖ ≤ ‖Fin.cons y x‖
    · simpa using norm_le_pi_norm (Fin.cons y x : Cfg (n + 1)) i.succ

lemma Nice.cons {F} [NormedAddCommGroup F] {n} {f : Cfg (n + 1) → F} (h : Nice f) : Nice (fun p : Space × Cfg n => f (Fin.cons p.1 p.2)) :=
  h.comp (by fun_prop) fun p => (norm_cons _ _).ge

lemma Nice.uncons {F} [NormedAddCommGroup F] {n} {f : Space × Cfg n → F} (h : Nice f) : Nice (fun x : Cfg (n + 1) => f (x 0, Fin.tail x)) :=
  h.comp (by fun_prop) fun p => by rw [← norm_cons, Fin.cons_self_tail]

lemma Nice.perm {F} [NormedAddCommGroup F] {n} {f : Cfg n → F} (h : Nice f) (σ : Equiv.Perm (Fin n)) : Nice (fun x : Cfg n => f (x ∘ σ)) :=
  h.comp (by fun_prop) fun x => (pi_norm_le_iff_of_nonneg (norm_nonneg _)).2 fun i => by simpa using norm_le_pi_norm (x ∘ σ) (σ.symm i)

def consE (n) : Space × Cfg n ≃ᵐ Cfg (n + 1) := (MeasurableEquiv.piFinSuccAbove (fun _ => Space) 0).symm
lemma consE_apply {n} (p : Space × Cfg n) : consE n p = Fin.cons p.1 p.2 := by
  simp [consE, MeasurableEquiv.piFinSuccAbove]; rfl
lemma consE_mp (n) : MeasurePreserving (consE n) := (volume_preserving_piFinSuccAbove (fun _ => Space) 0).symm

lemma integrable_cons {F} [NormedAddCommGroup F] {n} {f : Cfg (n + 1) → F} : Integrable f ↔ Integrable (fun p : Space × Cfg n => f (Fin.cons p.1 p.2)) := by
  rw [← (consE_mp n).integrable_comp_emb (consE n).measurableEmbedding]; /-> ⊢ Integrable (f ∘ ⇑(consE n)) volume ↔ Integrable (fun p => f (Fin.cons p.1 p.2)) volume -/ simp only [Function.comp_def, consE_apply]

lemma integral_cons {F} [NormedAddCommGroup F] [NormedSpace ℝ F] {n} {f : Cfg (n + 1) → F} (h : Integrable f) :
    ∫ x, f x = ∫ x : Cfg n, ∫ y, f (Fin.cons y x) := by
  rw [← (consE_mp n).integral_comp']; simp only [consE_apply]
  --> ⊢ ∫ (x : Space × Cfg n), f (Fin.cons x.1 x.2) ∂volume = ∫ (x : Cfg n) (y : Space), f (Fin.cons y x)
  exact integral_prod_symm _ (integrable_cons.1 h)

def permE {n} (σ : Equiv.Perm (Fin n)) : Cfg n ≃ᵐ Cfg n := (MeasurableEquiv.piCongrLeft (fun _ => Space) σ).symm
lemma permE_mp {n} (σ : Equiv.Perm (Fin n)) : MeasurePreserving (permE σ) := (volume_measurePreserving_piCongrLeft (fun _ => Space) σ).symm
lemma integral_perm {F} [NormedAddCommGroup F] [NormedSpace ℝ F] {n} (σ : Equiv.Perm (Fin n)) (f : Cfg n → F) : ∫ x : Cfg n, f (x ∘ σ) = ∫ x, f x :=
  (permE_mp σ).integral_comp' f

lemma Wt.perm {n} {w : Cfg n → ℝ} (h : Wt w) (σ : Equiv.Perm (Fin n)) : Wt (fun x : Cfg n => w (x ∘ σ)) := by
  intro f hf
  --> f : Cfg n → ℝ;  hf : Nice f  ⊢ Integrable (fun x => (fun x => w (x ∘ ⇑σ)) x * f x) volume
  have : Integrable (fun x : Cfg n => w (x ∘ σ) * f ((x ∘ σ) ∘ σ.symm)) :=
    ((permE_mp σ).integrable_comp_emb (permE σ).measurableEmbedding).2 (h _ (hf.perm σ.symm))
  simpa [Function.comp_assoc] using this

lemma wt_head {n} {c : Cfg n → Space} (hc : Continuous c) : Wt (fun x : Cfg (n + 1) => 1 / ‖x 0 - c (Fin.tail x)‖) := fun f hf =>
  integrable_cons.2 (by simpa using wt_prod hc _ hf.cons)

lemma wt_nuc {n} (i : Fin (n + 1)) (A : Space) : Wt (fun x : Cfg (n + 1) => 1 / ‖x i - A‖) := by
  simpa using (wt_head (n := n) (continuous_const (y := A))).perm (Equiv.swap 0 i)

lemma exists_perm (i j : Fin 5) (h : i ≠ j) : ∃ σ : Equiv.Perm (Fin 5), σ 0 = i ∧ σ 1 = j :=
  ⟨Equiv.swap 0 i * Equiv.swap 1 (Equiv.swap 0 i j), by revert i j; decide⟩

lemma wt_ee (i j : Fin 5) (h : i ≠ j) : Wt (fun x : Cfg 5 => 1 / ‖x i - x j‖) := by
  obtain ⟨σ, rfl, rfl⟩ := exists_perm i j h
  --> σ : Equiv.Perm (Fin 5);  h : σ 0 ≠ σ 1  ⊢ Wt fun x => 1 / ‖x (σ 0) - x (σ 1)‖
  exact (wt_head (n := 4) (continuous_apply 0)).perm σ

end Sol
end

noncomputable section
namespace Sol
open MeasureTheory Real Finset

def ga (a : ℝ) (A x : Space) : ℝ := rexp (-a * ‖x - A‖ ^ 2)
def p32 (x : ℝ) : ℝ := x * √x
def F0 (x : ℝ) : ℝ := ∫ t in (0 : ℝ)..1, rexp (-x * t ^ 2)
def mid (a b : ℝ) (A B : Space) : Space := (a / (a + b)) • A + (b / (a + b)) • B
def ov (a b d : ℝ) : ℝ := rexp (-(a * b / (a + b)) * d) * p32 (π / (a + b))
def pot (k : ℕ) (a d : ℝ) : ℝ :=
  2 * √(a / π) * (if k = 0 then F0 (a * d) else ((1 + 2 * (a * d)) * F0 (a * d) + rexp (-(a * d))) / (2 * a))

lemma nsq (x : Space) : ‖x‖ ^ 2 = x 0 ^ 2 + x 1 ^ 2 + x 2 ^ 2 := by
  simp [EuclideanSpace.norm_sq_eq, Fin.sum_univ_three]

lemma ga_pos (a A x) : 0 < ga a A x := exp_pos _
lemma ga_le {a} (h : 0 ≤ a) (A x) : ga a A x ≤ 1 := exp_le_one_iff.2 (by nlinarith [sq_nonneg ‖x - A‖])
@[fun_prop] lemma ga_cont (a A) : Continuous (ga a A) := by unfold ga; fun_prop
lemma ga_smooth (a A) {n} : ContDiff ℝ n (ga a A) :=
  (contDiff_const.mul ((contDiff_id.sub contDiff_const).norm_sq ℝ)).exp

lemma ga_nice {a} (ha : 0 < a) (A) : Nice (ga a A) := by
  refine ⟨ga_cont a A, rexp (a * ‖A‖ ^ 2), a / 2, by positivity, by positivity, fun x => ?_⟩
  --> x : Space  ⊢ ‖ga a A x‖ ≤ rexp (a * ‖A‖ ^ 2) * rexp (-(a / 2) * ‖x‖ ^ 2)
  rw [norm_of_nonneg (ga_pos ..).le, ← exp_add, ga, exp_le_exp]
  --> ⊢ -a * ‖x - A‖ ^ 2 ≤ a * ‖A‖ ^ 2 + -(a / 2) * ‖x‖ ^ 2
  have : ‖x‖ ^ 2 ≤ 2 * ‖x - A‖ ^ 2 + 2 * ‖A‖ ^ 2 := by
    nlinarith [norm_le_norm_sub_add x A, norm_nonneg x, sq_nonneg (‖x - A‖ - ‖A‖)]
  nlinarith

lemma ga_mul {a b} (h : 0 < a + b) (A B x) :
    ga a A x * ga b B x = rexp (-(a * b / (a + b)) * ‖A - B‖ ^ 2) * ga (a + b) (mid a b A B) x := by
  simp only [ga, ← exp_add, nsq, mid]; congr 1; simp; field_simp; ring

lemma ga_int {a} (ha : 0 < a) (A) : ∫ x, ga a A x = p32 (π / a) := by
  unfold ga
  rw [integral_sub_right_eq_self (fun x : Space => rexp (-a * ‖x‖ ^ 2)), GaussianFourier.integral_rexp_neg_mul_sq_norm ha, p32, sqrt_eq_rpow, ← rpow_one_add' (by positivity) (by norm_num)]
  norm_num

lemma ga_ov {a b} (h : 0 < a + b) (A B) : ∫ x, ga a A x * ga b B x = ov a b (‖A - B‖ ^ 2) := by
  simp only [ga_mul h, integral_const_mul, ga_int h, ov]

def ek (k : Fin 3) : Space := EuclideanSpace.single k 1
/-- `f'` is the `k`-th partial derivative of `f`. -/
def PD (k : Fin 3) (f f' : Space → ℝ) : Prop := ∀ x, HasDerivAt (fun t : ℝ => f (x + t • ek k)) (f' x) 0

lemma PD.ibp {k f f' g g'} (hf : PD k f f') (hg : PD k g g') (h1 : Nice fun x => f' x * g x) (h2 : Nice fun x => f x * g' x)
    (h3 : Nice fun x => f x * g x) : ∫ x, f x * g' x = -∫ x, f' x * g x :=
  integral_bilinear_hasLineDerivAt_right_eq_neg_left_of_integrable (B := ContinuousLinearMap.mul ℝ ℝ) (v := ek k) h1.int h2.int h3.int (fun x _ => hf x) (fun x _ => hg x)

lemma PD.mul {k f f' g g'} (hf : PD k f f') (hg : PD k g g') : PD k (fun x => f x * g x) (fun x => f' x * g x + f x * g' x) :=
  fun x => ((hf x).mul (hg x)).congr_deriv (by simp)
lemma PD.congr {k f f' g'} (hf : PD k f f') (h : ∀ x, f' x = g' x) : PD k f g' := fun x => h x ▸ hf x
lemma pd_co (k) (c : ℝ) : PD k (fun x => x k - c) (fun _ => 1) := fun x => by
  simpa [ek] using (hasDerivAt_id' (0 : ℝ)).const_add (x k)
lemma pd_nsq (k) (A : Space) : PD k (fun x => ‖x - A‖ ^ 2) (fun x => 2 * (x k - A k)) := fun x =>
  ((((hasDerivAt_id' (0 : ℝ)).smul_const (ek k)).const_add x).sub_const A).norm_sq.congr_deriv (by simp [ek, EuclideanSpace.inner_single_right])
def dga (a : ℝ) (A : Space) (k : Fin 3) (x : Space) : ℝ := -2 * a * ((x k - A k) * ga a A x)
lemma pd_ga (k a A) : PD k (ga a A) (dga a A k) := fun x =>
  ((pd_nsq k A x).const_mul (-a)).exp.congr_deriv (by simp [dga, ga]; /-> ⊢ rexp (-(a * ‖x - A‖ ^ 2)) * (a * (2 * (x.ofLp k - A.ofLp k))) = 2 * a * ((x.ofLp k - A.ofLp k) * rexp (-(a * ‖x - A‖ ^ 2))) -/ ring)

lemma Nice.co {f : Space → ℝ} (h : Nice f) (k : Fin 3) (c : ℝ) : Nice (fun x => (x k - c) * f x) := by
  have := h.1
  --> this : Continuous f
  refine h.lin (by fun_prop) 1 ‖c‖ fun x => ?_
  --> x : Space  ⊢ ‖(x.ofLp k - c) * f x‖ ≤ (1 * ‖x‖ + ‖c‖) * ‖f x‖
  rw [norm_mul]; gcongr; /-> ⊢ ‖x.ofLp k - c‖ ≤ 1 * ‖x‖ + ‖c‖ -/ linarith [norm_sub_le (x k) c, PiLp.norm_apply_le x k]
lemma dga_nice {a} (ha : 0 < a) (A k) : Nice (dga a A k) := ((ga_nice ha A).co k _).cmul _

lemma ga_mom {a} (ha : 0 < a) (A : Space) (k) (b c : ℝ) :
    ∫ x : Space, (x k - b) * ((x k - c) * ga a A x) = (1 / (2 * a) + (A k - b) * (A k - c)) * p32 (π / a) := by
  have n := ga_nice ha A
  --> n : Nice (ga a A)
  have d := dga_nice ha A k
  --> d : Nice (dga a A k)
  have h1 := PD.ibp (k := k) (f := fun _ => 1) (f' := fun _ => 0) (fun x => hasDerivAt_const _ _) (pd_ga k a A) (n.cmul _) (d.cmul _) (n.cmul _)
  --> h1 : ∫ (x : Space), 1 * dga a A k x = -∫ (x : Space), 0 * ga a A x
  have h2 := (pd_co k b).ibp (pd_ga k a A) (n.cmul _) (d.co _ _) (n.co _ _)
  --> h2 : ∫ (x : Space), (x.ofLp k - b) * dga a A k x = -∫ (x : Space), 1 * ga a A x
  have e : ∀ x : Space, (x k - b) * ((x k - c) * ga a A x) = (-1 / (2 * a)) * ((x k - b) * dga a A k x) + (-(A k - c) / (2 * a)) * dga a A k x + (A k - b) * (A k - c) * ga a A x := by
    intro x; unfold dga; field_simp; /-> x : Space  ⊢ (x.ofLp k - b) * (x.ofLp k - c) * ga a A x = ga a A x * ((x.ofLp k - A.ofLp k) * (x.ofLp k - b + (A.ofLp k - c)) + (A.ofLp k - c) * (A.ofLp k - b)) -/ ring
  simp only [one_mul, zero_mul, integral_zero] at h1 h2
  --> h1 : ∫ (x : Space), dga a A k x = -0
  --> h2 : ∫ (x : Space), (x.ofLp k - b) * dga a A k x = -∫ (x : Space), ga a A x
  simp only [e]
  --> ⊢ ∫ (x : Space), -1 / (2 * a) * ((x.ofLp k - b) * dga a A k x) + -(A.ofLp k - c) / (2 * a) * dga a A k x + (A.ofLp k - b) * (A.ofLp k - c) * ga a A x = …
  rw [integral_add (((d.co _ _).cmul _).add (d.cmul _)).int (n.cmul _).int, integral_add ((d.co _ _).cmul _).int (d.cmul _).int]
  --> ⊢ ∫ (a_1 : Space), -1 / (2 * a) * ((a_1.ofLp k - b) * dga a A k a_1) ∂volume + ∫ (a_1 : Space), -(A.ofLp k - c) / (2 * a) * dga a A k a_1 ∂volume + ∫ (a_1 : Space), (A.ofLp k - b) * (A.ofLp k - c) * ga a A a_1 ∂volume = …
  simp only [integral_const_mul, h1, h2, ga_int ha]; /-> ⊢ -1 / (2 * a) * -p32 (π / a) + -(A.ofLp k - c) / (2 * a) * -0 + (A.ofLp k - b) * (A.ofLp k - c) * p32 (π / a) = … -/ ring

lemma ga_mom2 {a b} (h : 0 < a + b) (A B C D : Space) :
    ∫ x : Space, (∑ k, (x k - C k) * (x k - D k)) * (ga a A x * ga b B x) =
      (∑ k, (1 / (2 * (a + b)) + (mid a b A B k - C k) * (mid a b A B k - D k))) * ov a b (‖A - B‖ ^ 2) := by
  simp only [ga_mul h, mul_left_comm _ (rexp _), integral_const_mul, ov]
  --> ⊢ rexp (-(a * b / (a + b)) * ‖A - B‖ ^ 2) * ∫ (a_1 : Space), (∑ x, (a_1.ofLp x - C.ofLp x) * (a_1.ofLp x - D.ofLp x)) * ga (a + b) (mid a b A B) a_1 = rexp (-(a * b / (a + b)) * ‖A - B‖ ^ 2) * ((∑ x, (1 / (2 * (a + b)) + ((mid a b A B).ofLp x - C.ofLp x) * ((mid a b A B).ofLp x - D.ofLp x))) * p32 (π / (a + b)))
  congr 1
  --> ⊢ … = … * p32 (π / (a + b))
  simp only [sum_mul, mul_assoc]
  --> ⊢ ∫ (a_1 : Space), ∑ x, (a_1.ofLp x - C.ofLp x) * ((a_1.ofLp x - D.ofLp x) * ga (a + b) (mid a b A B) a_1) = ∑ i, (1 / (2 * (a + b)) + ((mid a b A B).ofLp i - C.ofLp i) * ((mid a b A B).ofLp i - D.ofLp i)) * p32 (π / (a + b))
  rw [integral_finsetSum _ fun k _ => (((ga_nice h _).co k _).co k _).int]
  --> ⊢ ∑ i, ∫ (a_1 : Space), (a_1.ofLp i - C.ofLp i) * ((a_1.ofLp i - D.ofLp i) * ga (a + b) (mid a b A B) a_1) ∂volume = …
  simp only [ga_mom h]

def kin (a b d : ℝ) : ℝ := a * b / (a + b) * (3 - 2 * (a * b / (a + b)) * d) * ov a b d

lemma ga_kin {a b} (ha : 0 < a) (hb : 0 < b) (A B) : ∑ k, ∫ x, dga a A k x * dga b B k x = 2 * kin a b (‖A - B‖ ^ 2) := by
  rw [← integral_finsetSum _ fun k _ => ((dga_nice ha A k).mul (dga_nice hb B k)).int]
  --> ⊢ ∫ (a_1 : Space), ∑ i, dga a A i a_1 * dga b B i a_1 ∂volume = 2 * kin a b (‖A - B‖ ^ 2)
  have : ∀ x : Space, ∑ k, dga a A k x * dga b B k x = 4 * a * b * ((∑ k, (x k - A k) * (x k - B k)) * (ga a A x * ga b B x)) := by
    intro x; simp only [Fin.sum_univ_three, dga]; /-> x : Space  ⊢ (long) -/ ring
  simp only [this, integral_const_mul, ga_mom2 (add_pos ha hb), kin]
  --> ⊢ 4 * a * b * ((∑ x, (1 / (2 * (a + b)) + ((mid a b A B).ofLp x - A.ofLp x) * ((mid a b A B).ofLp x - B.ofLp x))) * ov a b (‖A - B‖ ^ 2)) = 2 * (a * b / (a + b) * (3 - 2 * (a * b / (a + b)) * ‖A - B‖ ^ 2) * ov a b (‖A - B‖ ^ 2))
  generalize ov _ _ _ = o
  --> o : ℝ  ⊢ 4 * a * b * (… * o) = 2 * (… * o)
  simp [Fin.sum_univ_three, mid, nsq]; field_simp; ring

lemma inv_rep {f : Space → ℝ} (hf : Nice f) (C : Space) :
    ∫ x, 1 / ‖x - C‖ * f x = 2 / √π * ∫ t in Set.Ioi (0 : ℝ), ∫ x, f x * ga (t ^ 2) C x := by
  have e : ∀ x, ∫ t in Set.Ioi (0 : ℝ), ga (t ^ 2) C x = √π / 2 * (1 / ‖x - C‖) := by
    intro x
    --> x : Space
    have := integral_gaussian_Ioi (‖x - C‖ ^ 2)
    --> this : ∫ (x_1 : ℝ) in Set.Ioi 0, rexp (-‖x - C‖ ^ 2 * x_1 ^ 2) = √(π / ‖x - C‖ ^ 2) / 2
    rw [sqrt_div pi_pos.le, sqrt_sq (norm_nonneg _)] at this
    --> this : ∫ (x_1 : ℝ) in Set.Ioi 0, rexp (-‖x - C‖ ^ 2 * x_1 ^ 2) = √π / ‖x - C‖ / 2
    convert this using 1
    --> ⊢ ∫ (t : ℝ) in Set.Ioi 0, ga (t ^ 2) C x = ∫ (x_1 : ℝ) in Set.Ioi 0, rexp (-‖x - C‖ ^ 2 * x_1 ^ 2)
    · simp only [ga]; congr 1; ext t; congr 1; /-> t : ℝ  ⊢ -t ^ 2 * ‖x - C‖ ^ 2 = -‖x - C‖ ^ 2 * t ^ 2 -/ ring
    --> ⊢ √π / 2 * (1 / ‖x - C‖) = √π / ‖x - C‖ / 2
    · ring
  have c := hf.1
  --> c : Continuous f
  rw [← integral_integral_swap]
  --> ⊢ ∫ (x : Space), 1 / ‖x - C‖ * f x = 2 / √π * ∫ (x : Space), ∫ (y : ℝ) in Set.Ioi 0, f x * ga (y ^ 2) C x
  · simp only [integral_const_mul, e]
    --> ⊢ ∫ (x : Space), 1 / ‖x - C‖ * f x = 2 / √π * ∫ (x : Space), f x * (√π / 2 * (1 / ‖x - C‖))
    rw [← integral_const_mul]; congr 1; ext x
    --> x : Space  ⊢ 1 / ‖x - C‖ * f x = 2 / √π * (f x * (√π / 2 * (1 / ‖x - C‖)))
    have := sqrt_pos.2 pi_pos
    --> this : 0 < √π
    field_simp
  --> ⊢ Integrable (Function.uncurry fun x t => f x * ga (t ^ 2) C x) (volume.prod (volume.restrict (Set.Ioi 0)))
  · rw [integrable_prod_iff (by unfold ga Function.uncurry; fun_prop : Continuous _).aestronglyMeasurable]
    --> ⊢ (∀ᵐ (x : Space), Integrable (fun y => Function.uncurry (fun x t => f x * ga (t ^ 2) C x) (x, y)) (volume.restrict (Set.Ioi 0))) ∧ Integrable (fun x => ∫ (y : ℝ) in Set.Ioi 0, ‖Function.uncurry (fun x t => f x * ga (t ^ 2) C x) (x, y)‖) volume
    constructor
    --> ⊢ ∀ᵐ (x : Space), …
    · filter_upwards [(volume : Measure Space).ae_ne C] with x hx
      --> x : Space;  hx : x ≠ C
      have : 0 < ‖x - C‖ ^ 2 := by have := sub_ne_zero.2 hx; /-> this : x - C ≠ 0 -/ positivity
      refine ((integrable_exp_neg_mul_sq this).const_mul (f x)).integrableOn.congr (.of_forall fun t => ?_)
      --> t : ℝ  ⊢ (fun x_1 => f x * rexp (-‖x - C‖ ^ 2 * x_1 ^ 2)) t = … t
      simp only [Function.uncurry, ga]; congr 2; /-> ⊢ -‖x - C‖ ^ 2 * t ^ 2 = -t ^ 2 * ‖x - C‖ ^ 2 -/ ring
    --> ⊢ Integrable (fun x => ∫ (y : ℝ) in Set.Ioi 0, ‖Function.uncurry (fun x t => f x * ga (t ^ 2) C x) (x, y)‖) volume
    · simp only [Function.uncurry, norm_mul, norm_of_nonneg (ga_pos ..).le, integral_const_mul, e]
      --> ⊢ Integrable (fun x => ‖f x‖ * (√π / 2 * (1 / ‖x - C‖))) volume
      refine ((wt_inv C f hf).norm.const_mul (√π / 2)).congr (.of_forall fun x => ?_)
      --> x : Space
      --> ⊢ (fun x => √π / 2 * ‖(fun x => 1 / ‖x - C‖) x * f x‖) x = (fun x => ‖f x‖ * (√π / 2 * (1 / ‖x - C‖))) x
      simp; /-> ⊢ √π / 2 * (‖x - C‖⁻¹ * |f x|) = |f x| * (√π / 2 * ‖x - C‖⁻¹) -/ ring

lemma subst_u {a : ℝ} (ha : 0 < a) {g : ℝ → ℝ} (cg : Continuous g) (hg : ∀ u, u ^ 2 ≤ 1 → 0 ≤ g u) :
    2 / √π * ∫ t in Set.Ioi (0 : ℝ), g (t / √(a + t ^ 2)) * p32 (π / (a + t ^ 2)) = p32 (π / a) * (2 * √(a / π) * ∫ u in (0 : ℝ)..1, g u) := by
  have key := integral_Ioi_of_hasDerivAt_of_nonneg' (a := 0) (g := fun t => π * √π / a * ∫ u in (0 : ℝ)..t / √(a + t ^ 2), g u)
    (g' := fun t => g (t / √(a + t ^ 2)) * p32 (π / (a + t ^ 2))) (l := π * √π / a * ∫ u in (0 : ℝ)..1, g u) ?_ ?_ ?_
  --> key : ∫ (x : ℝ) in Set.Ioi 0, g (x / √(a + x ^ 2)) * p32 (π / (a + x ^ 2)) = (π * √π / a * ∫ (u : ℝ) in 0..1, g u) - π * √π / a * ∫ (u : ℝ) in 0..0 / √(a + 0 ^ 2), g u
  · rw [key]; simp only [zero_div, intervalIntegral.integral_same, p32, sqrt_div pi_pos.le, sqrt_div ha.le]
    --> ⊢ 2 / √π * ((π * √π / a * ∫ (u : ℝ) in 0..1, g u) - π * √π / a * 0) = π / a * (√π / √a) * (2 * (√a / √π) * ∫ (u : ℝ) in 0..1, g u)
    have := sqrt_pos.2 pi_pos
    --> this : 0 < √π
    have := sqrt_pos.2 ha
    --> this : 0 < √a
    field_simp; /-> ⊢ (∫ (u : ℝ) in 0..1, g u) - 0 = ∫ (u : ℝ) in 0..1, g u -/ ring
  --> ⊢ ∀ x ∈ Set.Ici 0, HasDerivAt (fun t => π * √π / a * ∫ (u : ℝ) in 0..t / √(a + t ^ 2), g u) (g (x / √(a + x ^ 2)) * p32 (π / (a + x ^ 2))) x
  · intro t _
    --> t : ℝ;  a✝ : t ∈ Set.Ici 0  ⊢ HasDerivAt … (g (t / √(a + t ^ 2)) * p32 (π / (a + t ^ 2))) t
    have p : 0 < a + t ^ 2 := by positivity
    have q := sqrt_pos.2 p
    --> q : 0 < √(a + t ^ 2)
    have d := (hasDerivAt_id' t).fun_div (((hasDerivAt_pow 2 t).const_add a).sqrt p.ne') q.ne'
    --> d : HasDerivAt (fun y => y / √(a + y ^ 2)) ((1 * √(a + t ^ 2) - t * (↑2 * t ^ (2 - 1) / (2 * √(a + t ^ 2)))) / √(a + t ^ 2) ^ 2) t
    refine (((cg.integral_hasStrictDerivAt 0 _).hasDerivAt.comp t d).const_mul _).congr_deriv ?_
    --> ⊢ π * √π / a * (g (t / √(a + t ^ 2)) * ((1 * √(a + t ^ 2) - t * (↑2 * t ^ (2 - 1) / (2 * √(a + t ^ 2)))) / √(a + t ^ 2) ^ 2)) = g (t / √(a + t ^ 2)) * p32 (π / (a + t ^ 2))
    simp only [p32, sqrt_div pi_pos.le]
    --> ⊢ … = g (t / √(a + t ^ 2)) * (π / (a + t ^ 2) * (√π / √(a + t ^ 2)))
    have s := sq_sqrt p.le
    --> s : √(a + t ^ 2) ^ 2 = a + t ^ 2
    generalize g _ = G
    --> G : ℝ  ⊢ π * √π / a * (G * …) = G * …
    field_simp
    --> ⊢ G * (a + t ^ 2) * (√(a + t ^ 2) ^ 2 * 2 - t * ↑2 * t ^ (2 - 1)) = a * G * √(a + t ^ 2) ^ 2 * 2
    rw [s]; simp; /-> ⊢ G * (a + t ^ 2) * ((a + t ^ 2) * 2 - t * 2 * t) = a * G * (a + t ^ 2) * 2 -/ ring
  --> ⊢ ∀ x ∈ Set.Ioi 0, 0 ≤ g (x / √(a + x ^ 2)) * p32 (π / (a + x ^ 2))
  · intro t _
    --> t : ℝ;  a✝ : t ∈ Set.Ioi 0  ⊢ 0 ≤ g (t / √(a + t ^ 2)) * p32 (π / (a + t ^ 2))
    have p : 0 < a + t ^ 2 := by positivity
    refine mul_nonneg (hg _ ?_) (by unfold p32; /-> ⊢ 0 ≤ π / (a + t ^ 2) * √(π / (a + t ^ 2)) -/ positivity)
    --> ⊢ (t / √(a + t ^ 2)) ^ 2 ≤ 1
    rw [div_pow, sq_sqrt p.le, div_le_one p]; /-> ⊢ t ^ 2 ≤ a + t ^ 2 -/ linarith
  --> ⊢ Filter.Tendsto (fun t => π * √π / a * ∫ (u : ℝ) in 0..t / √(a + t ^ 2), g u) Filter.atTop (nhds (π * √π / a * ∫ (u : ℝ) in 0..1, g u))
  · refine (((cg.integral_hasStrictDerivAt 0 1).hasDerivAt.continuousAt.tendsto).comp ?_).const_mul _
    --> ⊢ Filter.Tendsto (fun t => t / √(a + t ^ 2)) Filter.atTop (nhds 1)
    have : Filter.Tendsto (fun t : ℝ => √(1 - a / (a + t ^ 2))) Filter.atTop (nhds (√(1 - 0))) :=
      (tendsto_const_nhds.sub (tendsto_const_nhds.div_atTop (Filter.tendsto_atTop_add_const_left _ _ (Filter.tendsto_pow_atTop two_ne_zero)))).sqrt
    rw [sub_zero, sqrt_one] at this
    --> this : Filter.Tendsto (fun t => √(1 - a / (a + t ^ 2))) Filter.atTop (nhds 1)
    refine this.congr' ((Filter.eventually_ge_atTop 0).mono fun t ht => ?_)
    --> t : ℝ;  ht : 0 ≤ t  ⊢ √(1 - a / (a + t ^ 2)) = (fun t => t / √(a + t ^ 2)) t
    have : 1 - a / (a + t ^ 2) = t ^ 2 / (a + t ^ 2) := by field_simp; /-> ⊢ a + t ^ 2 - a = t ^ 2 -/ ring
    simp only [this, sqrt_div (sq_nonneg t), sqrt_sq ht]

lemma ga_pot (k : ℕ) {a} (ha : 0 < a) (A C : Space) : ∫ x, ker k (x - C) * ga a A x = p32 (π / a) * pot k a (‖A - C‖ ^ 2) := by
  have p : ∀ t : ℝ, 0 < a + t ^ 2 := fun t => by positivity
  have ex : ∀ t d : ℝ, -(a * t ^ 2 / (a + t ^ 2)) * d = -(a * d) * (t ^ 2 / (a + t ^ 2)) := fun t d => by ring
  unfold ker pot; split_ifs
  --> h✝ : k = 0
  --> ⊢ ∫ (x : Space), 1 / ‖x - C‖ * ga a A x = p32 (π / a) * (2 * √(a / π) * F0 (a * ‖A - C‖ ^ 2))
  · rw [inv_rep (ga_nice ha A), F0, ← subst_u ha (by fun_prop) fun _ _ => (exp_pos _).le]
    --> ⊢ 2 / √π * ∫ (t : ℝ) in Set.Ioi 0, ∫ (x : Space), ga a A x * ga (t ^ 2) C x = 2 / √π * ∫ (t : ℝ) in Set.Ioi 0, rexp (-(a * ‖A - C‖ ^ 2) * (t / √(a + t ^ 2)) ^ 2) * p32 (π / (a + t ^ 2))
    simp only [ga_ov (p _), ov, div_pow, sq_sqrt (p _).le, ex]
  --> h✝ : ¬k = 0
  --> ⊢ ∫ (x : Space), ‖x - C‖ * ga a A x = p32 (π / a) * (2 * √(a / π) * (((1 + 2 * (a * ‖A - C‖ ^ 2)) * F0 (a * ‖A - C‖ ^ 2) + rexp (-(a * ‖A - C‖ ^ 2))) / (2 * a)))
  · have e : ∀ x : Space, ‖x - C‖ * ga a A x = 1 / ‖x - C‖ * ((∑ k, (x k - C k) * (x k - C k)) * ga a A x) := by
      intro x
      --> x : Space
      have : ∑ k, (x k - C k) * (x k - C k) = ‖x - C‖ ^ 2 := by simp [nsq, Fin.sum_univ_three]; /-> ⊢ (x.ofLp 0 - C.ofLp 0) * (x.ofLp 0 - C.ofLp 0) + (x.ofLp 1 - C.ofLp 1) * (x.ofLp 1 - C.ofLp 1) + (x.ofLp 2 - C.ofLp 2) * (x.ofLp 2 - C.ofLp 2) = (x.ofLp 0 - C.ofLp 0) ^ 2 + (x.ofLp 1 - C.ofLp 1) ^ 2 + (x.ofLp 2 - C.ofLp 2) ^ 2 -/ ring
      rw [this]; by_cases h : ‖x - C‖ = 0
      --> h : ‖x - C‖ = 0  ⊢ ‖x - C‖ * ga a A x = 1 / ‖x - C‖ * (‖x - C‖ ^ 2 * ga a A x)
      · simp [h]
      --> h : ¬‖x - C‖ = 0  ⊢ ‖x - C‖ * ga a A x = 1 / ‖x - C‖ * (‖x - C‖ ^ 2 * ga a A x)
      · field_simp
    simp only [e]
    --> ⊢ ∫ (x : Space), 1 / ‖x - C‖ * ((∑ x_1, (x.ofLp x_1 - C.ofLp x_1) * (x.ofLp x_1 - C.ofLp x_1)) * ga a A x) = …
    rw [inv_rep (by simp only [sum_mul, mul_assoc]; /-> ⊢ Nice fun x => ∑ x_1, (x.ofLp x_1 - C.ofLp x_1) * ((x.ofLp x_1 - C.ofLp x_1) * ga a A x) -/ exact Nice.sum _ fun k => ((ga_nice ha A).co _ _).co _ _)]
    --> ⊢ 2 / √π * ∫ (t : ℝ) in Set.Ioi 0, ∫ (x : Space), … * ga a A x * ga (t ^ 2) C x = …
    set d := ‖A - C‖ ^ 2 with hd
    --> ⊢ … = p32 (π / a) * (2 * √(a / π) * (((1 + 2 * (a * d)) * F0 (a * d) + rexp (-(a * d))) / (2 * a)))
    have i : ∫ u in (0 : ℝ)..1, (3 * (1 - u ^ 2) / (2 * a) + d * (1 - u ^ 2) ^ 2) * rexp (-(a * d) * u ^ 2) = ((1 + 2 * (a * d)) * F0 (a * d) + rexp (-(a * d))) / (2 * a) := by
      rw [intervalIntegral.integral_eq_sub_of_hasDerivAt (f := fun u => ((1 + 2 * (a * d)) * (∫ t in (0 : ℝ)..u, rexp (-(a * d) * t ^ 2)) + (2 * u - u ^ 3) * rexp (-(a * d) * u ^ 2)) / (2 * a))]
      --> ⊢ (((1 + 2 * (a * d)) * ∫ (t : ℝ) in 0..1, rexp (-(a * d) * t ^ 2)) + (2 * 1 - 1 ^ 3) * rexp (-(a * d) * 1 ^ 2)) / (2 * a) - (((1 + 2 * (a * d)) * ∫ (t : ℝ) in 0..0, rexp (-(a * d) * t ^ 2)) + (2 * 0 - 0 ^ 3) * rexp (-(a * d) * 0 ^ 2)) / (2 * a) = …
      · norm_num [F0]
      --> ⊢ ∀ x ∈ Set.uIcc 0 1, HasDerivAt (fun u => (((1 + 2 * (a * d)) * ∫ (t : ℝ) in 0..u, rexp (-(a * d) * t ^ 2)) + (2 * u - u ^ 3) * rexp (-(a * d) * u ^ 2)) / (2 * a)) ((3 * (1 - x ^ 2) / (2 * a) + d * (1 - x ^ 2) ^ 2) * rexp (-(a * d) * x ^ 2)) x
      · intro u _
        --> u : ℝ;  a✝ : u ∈ Set.uIcc 0 1
        --> ⊢ HasDerivAt … ((3 * (1 - u ^ 2) / (2 * a) + d * (1 - u ^ 2) ^ 2) * rexp (-(a * d) * u ^ 2)) u
        refine (((((by fun_prop : Continuous fun t : ℝ => rexp (-(a * d) * t ^ 2)).integral_hasStrictDerivAt 0 u).hasDerivAt.const_mul _).add
          ((((hasDerivAt_id' u).const_mul 2).sub (hasDerivAt_pow 3 u)).mul ((hasDerivAt_pow 2 u).const_mul _).exp)).div_const _).congr_deriv ?_
        --> ⊢ ((1 + 2 * (a * d)) * rexp (-(a * d) * u ^ 2) + ((2 * 1 - ↑3 * u ^ (3 - 1)) * rexp (-(a * d) * u ^ 2) + ((fun y => 2 * y) - fun x => x ^ 3) u * (rexp (-(a * d) * u ^ 2) * (-(a * d) * (↑2 * u ^ (2 - 1)))))) / (2 * a) = … * rexp (-(a * d) * u ^ 2)
        simp; field_simp; /-> ⊢ 1 + 2 * a * d + (2 - u ^ 2 * 3 + -(2 * a * d * u ^ 2 * (2 - u ^ 2))) = (1 - u ^ 2) * (3 + 2 * a * d * (1 - u ^ 2)) -/ ring
      --> ⊢ IntervalIntegrable (fun u => …) volume 0 1
      · exact (by fun_prop : Continuous _).intervalIntegrable _ _
    rw [← i, ← subst_u ha (by fun_prop) fun u hu => by have := sub_nonneg.2 hu; /-> u : ℝ;  hu : u ^ 2 ≤ 1;  this : 0 ≤ 1 - u ^ 2  ⊢ 0 ≤ (3 * (1 - u ^ 2) / (2 * a) + d * (1 - u ^ 2) ^ 2) * rexp (-(a * d) * u ^ 2) -/ positivity]
    --> ⊢ … = 2 / √π * ∫ (t : ℝ) in Set.Ioi 0, (3 * (1 - (t / √(a + t ^ 2)) ^ 2) / (2 * a) + d * (1 - (t / √(a + t ^ 2)) ^ 2) ^ 2) * rexp (-(a * d) * (t / √(a + t ^ 2)) ^ 2) * p32 (π / (a + t ^ 2))
    congr 2; ext t
    --> t : ℝ
    --> ⊢ ∫ (x : Space), (∑ x_1, (x.ofLp x_1 - C.ofLp x_1) * (x.ofLp x_1 - C.ofLp x_1)) * ga a A x * ga (t ^ 2) C x = (3 * (1 - (t / √(a + t ^ 2)) ^ 2) / (2 * a) + d * (1 - (t / √(a + t ^ 2)) ^ 2) ^ 2) * rexp (-(a * d) * (t / √(a + t ^ 2)) ^ 2) * p32 (π / (a + t ^ 2))
    simp only [mul_assoc (∑ _, _), ga_mom2 (p t), ov, div_pow, sq_sqrt (p _).le, ex, ← hd]
    --> ⊢ (∑ x, (1 / (2 * (a + t ^ 2)) + ((mid a (t ^ 2) A C).ofLp x - C.ofLp x) * ((mid a (t ^ 2) A C).ofLp x - C.ofLp x))) * (rexp (-(a * d) * (t ^ 2 / (a + t ^ 2))) * p32 (π / (a + t ^ 2))) = (3 * (1 - t ^ 2 / (a + t ^ 2)) / (2 * a) + d * (1 - t ^ 2 / (a + t ^ 2)) ^ 2) * rexp (-(a * d) * (t ^ 2 / (a + t ^ 2))) * p32 (π / (a + t ^ 2))
    rw [← mul_assoc]; congr 2
    --> ⊢ ∑ x, … = … + d * (1 - t ^ 2 / (a + t ^ 2)) ^ 2
    have := p t
    --> this : 0 < a + t ^ 2
    simp [hd, Fin.sum_univ_three, mid, nsq]; field_simp; /-> ⊢ a * (a + t ^ 2 + 2 * (a * A.ofLp 0 + t ^ 2 * C.ofLp 0 - (a + t ^ 2) * C.ofLp 0) ^ 2 + (a + t ^ 2 + 2 * (a * A.ofLp 1 + t ^ 2 * C.ofLp 1 - (a + t ^ 2) * C.ofLp 1) ^ 2) + (a + t ^ 2 + 2 * (a * A.ofLp 2 + t ^ 2 * C.ofLp 2 - (a + t ^ 2) * C.ofLp 2) ^ 2)) = (a + t ^ 2 - t ^ 2) * ((a + t ^ 2) * 3 + a * 2 * (a + t ^ 2 - t ^ 2) * ((A.ofLp 0 - C.ofLp 0) ^ 2 + (A.ofLp 1 - C.ofLp 1) ^ 2 + (A.ofLp 2 - C.ofLp 2) ^ 2)) -/ ring

lemma p32_mul {x y : ℝ} (h : 0 ≤ x) : p32 x * p32 y = p32 (x * y) := by simp only [p32, sqrt_mul h]; ring

lemma ga_pot2 (k : ℕ) {a b} (ha : 0 < a) (hb : 0 < b) (A B : Space) :
    ∫ p : Space × Space, ker k (p.1 - p.2) * (ga a A p.1 * ga b B p.2) = p32 (π / a) * p32 (π / b) * pot k (a * b / (a + b)) (‖A - B‖ ^ 2) := by
  have i := wt_ker2 k _ ((ga_nice ha A).tens (ga_nice hb B))
  --> i : Integrable (fun x => (fun p => ker k (p.1 - p.2)) x * (ga a A x.1 * ga b B x.2)) volume
  have mp := measurePreserving_add_prod (volume : Measure Space) volume
  --> mp : MeasurePreserving (fun z => (z.1 + z.2, z.2)) (volume.prod volume) (volume.prod volume)
  have i2 := mp.integrable_comp_of_integrable i
  --> i2 : Integrable ((fun x => (fun p => ker k (p.1 - p.2)) x * (ga a A x.1 * ga b B x.2)) ∘ fun z => (z.1 + z.2, z.2)) (volume.prod volume)
  have e := integral_map mp.measurable.aemeasurable (f := fun p : Space × Space => ker k (p.1 - p.2) * (ga a A p.1 * ga b B p.2)) (by rw [mp.map_eq]; /-> ⊢ AEStronglyMeasurable (fun p => ker k (p.1 - p.2) * (ga a A p.1 * ga b B p.2)) (volume.prod volume) -/ exact i.1)
  --> e : ∫ (y : Space × Space), ker k (y.1 - y.2) * (ga a A y.1 * ga b B y.2) ∂Measure.map (fun z => (z.1 + z.2, z.2)) (volume.prod volume) = ∫ (x : Space × Space), ker k ((x.1 + x.2, x.2).1 - (x.1 + x.2, x.2).2) * (ga a A (x.1 + x.2, x.2).1 * ga b B (x.1 + x.2, x.2).2) ∂volume.prod volume
  rw [mp.map_eq] at e
  --> e : ∫ (y : Space × Space), … ∂volume.prod volume = …
  refine (e.trans (integral_prod _ i2)).trans ?_
  --> ⊢ ∫ (x : Space) (y : Space), ker k (((x, y).1 + (x, y).2, (x, y).2).1 - ((x, y).1 + (x, y).2, (x, y).2).2) * (ga a A ((x, y).1 + (x, y).2, (x, y).2).1 * ga b B ((x, y).1 + (x, y).2, (x, y).2).2) = …
  have s : ∀ z y, ga a A (z + y) = ga a (A - z) y := fun z y => by unfold ga; congr 4; /-> z y : Space  ⊢ z + y - A = y - (A - z) -/ abel
  have s2 : ∀ z, ov a b (‖A - z - B‖ ^ 2) = ga (a * b / (a + b)) (A - B) z * p32 (π / (a + b)) := fun z => by
    --> z : Space  ⊢ ov a b (‖A - z - B‖ ^ 2) = ga (a * b / (a + b)) (A - B) z * p32 (π / (a + b))
    rw [ov, ga, norm_sub_rev z, sub_right_comm]
  have g := ga_pot k (a := a * b / (a + b)) (by positivity) (A - B) 0
  --> g : ∫ (x : Space), ker k (x - 0) * ga (a * b / (a + b)) (A - B) x = p32 (π / (a * b / (a + b))) * pot k (a * b / (a + b)) (‖A - B - 0‖ ^ 2)
  simp only [sub_zero] at g
  --> g : ∫ (x : Space), ker k x * ga (a * b / (a + b)) (A - B) x = p32 (π / (a * b / (a + b))) * pot k (a * b / (a + b)) (‖A - B‖ ^ 2)
  simp only [Function.comp, add_sub_cancel_right, integral_const_mul, s, ga_ov (add_pos ha hb), s2]
  --> ⊢ ∫ (x : Space), ker k x * (ga (a * b / (a + b)) (A - B) x * p32 (π / (a + b))) = …
  simp only [← mul_assoc, integral_mul_const, g]
  --> ⊢ p32 (π / (a * b / (a + b))) * … * p32 (π / (a + b)) = p32 (π / a) * p32 (π / b) * pot k (a * b / (a + b)) (‖A - B‖ ^ 2)
  rw [mul_right_comm, p32_mul (by positivity), p32_mul (by positivity)]
  --> ⊢ p32 (π / (a * b / (a + b)) * (π / (a + b))) * … = p32 (π / a * (π / b)) * …
  congr 2; /-> ⊢ π / (a * b / (a + b)) * (π / (a + b)) = π / a * (π / b) -/ field_simp

lemma ga_nuc (k : ℕ) {a b} (ha : 0 < a) (hb : 0 < b) (A B C : Space) :
    ∫ x, ker k (x - C) * (ga a A x * ga b B x) = ov a b (‖A - B‖ ^ 2) * pot k (a + b) (‖mid a b A B - C‖ ^ 2) := by
  simp only [ga_mul (add_pos ha hb), mul_left_comm _ (rexp _), integral_const_mul, ga_pot k (add_pos ha hb), ov, mul_assoc]

def eri (k : ℕ) (a b c d : ℝ) (A B C D : Space) : ℝ :=
  ov a b (‖A - B‖ ^ 2) * ov c d (‖C - D‖ ^ 2) * pot k ((a + b) * (c + d) / (a + b + (c + d))) (‖mid a b A B - mid c d C D‖ ^ 2)

lemma ga_eri (k : ℕ) {a b c d} (ha : 0 < a) (hb : 0 < b) (hc : 0 < c) (hd : 0 < d) (A B C D : Space) :
    ∫ p : Space × Space, ker k (p.1 - p.2) * ((ga a A p.1 * ga b B p.1) * (ga c C p.2 * ga d D p.2)) = eri k a b c d A B C D := by
  have : ∀ k e x f y : ℝ, k * (e * x * (f * y)) = e * f * (k * (x * y)) := by intros; /-> ⊢ k✝ * (e✝ * x✝ * (f✝ * y✝)) = e✝ * f✝ * (k✝ * (x✝ * y✝)) -/ ring
  simp_rw [ga_mul (add_pos ha hb), ga_mul (add_pos hc hd), this (ker k _), integral_const_mul, ga_pot2 k (add_pos ha hb) (add_pos hc hd), eri, ov]
  --> ⊢ rexp (-(a * b / (a + b)) * ‖A - B‖ ^ 2) * rexp (-(c * d / (c + d)) * ‖C - D‖ ^ 2) * (p32 (π / (a + b)) * p32 (π / (c + d)) * pot k ((a + b) * (c + d) / (a + b + (c + d))) (‖mid a b A B - mid c d C D‖ ^ 2)) = rexp (-(a * b / (a + b)) * ‖A - B‖ ^ 2) * p32 (π / (a + b)) * (rexp (-(c * d / (c + d)) * ‖C - D‖ ^ 2) * p32 (π / (c + d))) * pot k ((a + b) * (c + d) / (a + b + (c + d))) (‖mid a b A B - mid c d C D‖ ^ 2)
  ring

end Sol
end

noncomputable section
namespace Sol
open MeasureTheory Real Finset Filter Topology

structure H1r (f : Space → ℝ) (f' : Fin 3 → Space → ℝ) : Prop where
  n : Nice f
  d : ∀ k, Nice (f' k)
  pd : ∀ k, PD k f (f' k)

lemma h1r_ga {a} (ha : 0 < a) (A) : H1r (ga a A) (dga a A) := ⟨ga_nice ha A, dga_nice ha A, fun k => pd_ga k a A⟩

lemma PD.int0 {k f f'} (h : PD k f f') (n : Nice f) (d : Nice f') : ∫ x, f' x = 0 := by
  simpa using PD.ibp (k := k) (f := fun _ => 1) (f' := fun _ => 0) (fun x => hasDerivAt_const _ _) h (n.cmul _) (d.cmul _) (n.cmul _)

lemma Nice.inv {f g : Space → ℝ} (h : Nice f) (c : Continuous g) {e : ℝ} (he : 0 < e) (hg : ∀ x, e ≤ g x) : Nice (fun x => 1 / g x * f x) := by
  have p := fun x => he.trans_le (hg x)
  --> p : ∀ (x : Space), 0 < g x
  refine h.mono ((continuous_const.div c fun x => (p x).ne').mul h.1) (1 / e) fun x => ?_
  --> x : Space  ⊢ ‖1 / g x * f x‖ ≤ 1 / e * ‖f x‖
  rw [norm_mul, norm_of_nonneg (one_div_pos.2 (p x)).le]; gcongr; /-> ⊢ e ≤ g x -/ exact hg x

lemma hardy {f f'} (h : H1r f f') (A : Space) {R : ℝ} (hR : 0 < R) :
    ∫ x, 1 / ‖x - A‖ * f x ^ 2 ≤ ∫ x, (R * ∑ k, f' k x ^ 2 + 1 / max ‖x - A‖ R * f x ^ 2) := by
  have cf := h.n.1
  --> cf : Continuous f
  have nr : Nice fun x => R * ∑ k, f' k x ^ 2 + 1 / max ‖x - A‖ R * f x ^ 2 :=
    ((Nice.sum _ fun k => (h.d k).sq).cmul R).add (h.n.sq.inv (by fun_prop) hR fun x => le_max_right _ _)
  have lim : Tendsto (fun e : ℝ => ∫ x, 1 / √(‖x - A‖ ^ 2 + e) * f x ^ 2) (𝓝[>] 0) (𝓝 (∫ x, 1 / ‖x - A‖ * f x ^ 2)) := by
    refine tendsto_integral_filter_of_dominated_convergence _ (.of_forall fun e => (by fun_prop : Measurable _).aestronglyMeasurable) ?_ (wt_inv A _ h.n.sq) ?_
    --> ⊢ ∀ᶠ (n : ℝ) in 𝓝[>] 0, ∀ᵐ (a : Space), ‖1 / √(‖a - A‖ ^ 2 + n) * f a ^ 2‖ ≤ (fun x => 1 / ‖x - A‖) a * f a ^ 2
    · filter_upwards [self_mem_nhdsWithin] with e (he : 0 < e)
      --> e : ℝ;  he : 0 < e  ⊢ ∀ᵐ (a : Space), ‖1 / √(‖a - A‖ ^ 2 + e) * f a ^ 2‖ ≤ 1 / ‖a - A‖ * f a ^ 2
      filter_upwards [(volume : Measure Space).ae_ne A] with x hx
      --> x : Space;  hx : x ≠ A  ⊢ ‖1 / √(‖x - A‖ ^ 2 + e) * f x ^ 2‖ ≤ 1 / ‖x - A‖ * f x ^ 2
      have := norm_pos_iff.2 (sub_ne_zero.2 hx)
      --> this : 0 < ‖x - A‖
      rw [norm_of_nonneg (by positivity)]; gcongr; /-> ⊢ ‖x - A‖ ≤ √(‖x - A‖ ^ 2 + e) -/ exact le_sqrt_of_sq_le (by linarith)
    --> ⊢ ∀ᵐ (a : Space), Tendsto (fun n => 1 / √(‖a - A‖ ^ 2 + n) * f a ^ 2) (𝓝[>] 0) (𝓝 (1 / ‖a - A‖ * f a ^ 2))
    · filter_upwards [(volume : Measure Space).ae_ne A] with x hx
      --> x : Space;  hx : x ≠ A
      --> ⊢ Tendsto (fun n => 1 / √(‖x - A‖ ^ 2 + n) * f x ^ 2) (𝓝[>] 0) (𝓝 (1 / ‖x - A‖ * f x ^ 2))
      have := norm_pos_iff.2 (sub_ne_zero.2 hx)
      --> this : 0 < ‖x - A‖
      have c : ContinuousAt (fun e : ℝ => 1 / √(‖x - A‖ ^ 2 + e) * f x ^ 2) 0 := by fun_prop (disch := positivity)
      simpa using c.tendsto.mono_left nhdsWithin_le_nhds
  refine le_of_tendsto lim ?_
  --> ⊢ ∀ᶠ (c : ℝ) in 𝓝[>] 0, ∫ (x : Space), 1 / √(‖x - A‖ ^ 2 + c) * f x ^ 2 ≤ …
  filter_upwards [self_mem_nhdsWithin] with e (he : 0 < e)
  --> e : ℝ;  he : 0 < e  ⊢ ∫ (x : Space), 1 / √(‖x - A‖ ^ 2 + e) * f x ^ 2 ≤ …
  let s : Space → ℝ := fun x => 1 / (‖x - A‖ ^ 2 + e)
  have ns : ∀ {g : Space → ℝ}, Nice g → Nice fun x => s x * g x := fun hg => hg.inv (by fun_prop) he fun x => by simp
  let G : Fin 3 → Space → ℝ := fun k x => s x * (f x * f x) + (x k - A k) * (-2 * ((x k - A k) * (s x * (s x * (f x * f x)))) + s x * (2 * (f x * f' k x)))
  have n2 := h.n.mul h.n
  --> n2 : Nice fun x => f x * f x
  have nG : ∀ k, Nice (G k) := fun k => (ns n2).add (((((ns (ns n2)).co k _).cmul _).add (ns ((h.n.mul (h.d k)).cmul 2))).co k _)
  have G0 : ∀ k, ∫ x, G k x = 0 := fun k => by
    --> k : Fin 3  ⊢ ∫ (x : Space), G k x = 0
    have ps : PD k s (fun x => -2 * (x k - A k) * s x * s x) := fun x =>
      ((hasDerivAt_const _ 1).fun_div ((pd_nsq k A x).add_const e) (by positivity)).congr_deriv (by simp [s]; /-> x : Space  ⊢ -(2 * (x.ofLp k - A.ofLp k)) / (‖x - A‖ ^ 2 + e) ^ 2 = -(2 * (x.ofLp k - A.ofLp k) * (‖x - A‖ ^ 2 + e)⁻¹ * (‖x - A‖ ^ 2 + e)⁻¹) -/ field_simp)
    exact (((pd_co k (A k)).mul (ps.mul ((h.pd k).mul (h.pd k)))).congr fun x => by simp only [G]; ring).int0 ((ns n2).co k _) (nG k)
  have nS := (Nice.sum univ nG).cmul (R / 2)
  --> nS : Nice fun x => R / 2 * ∑ i, G i x
  refine (integral_mono_of_nonneg (.of_forall fun x => by positivity) (nr.add nS).int (.of_forall fun x => ?_)).trans ?_
  --> x : Space  ⊢ 1 / √(‖x - A‖ ^ 2 + e) * f x ^ 2 ≤ (fun x => … + R / 2 * ∑ i, G i x) x
  · have p : 0 < ‖x - A‖ ^ 2 + e := by positivity
    have sp : 0 < s x := one_div_pos.2 p
    have s1 : s x * ‖x - A‖ ^ 2 ≤ 1 := by simp only [s]; rw [one_div_mul_eq_div, div_le_one p]; /-> ⊢ ‖x - A‖ ^ 2 ≤ ‖x - A‖ ^ 2 + e -/ linarith
    have a1 : s x * f x ^ 2 / 4 ≤ ∑ k, f' k x ^ 2 + (∑ k, G k x) / 2 := by
      have q : 0 ≤ ∑ k, (f' k x + (x k - A k) * s x * f x / 2) ^ 2 := by positivity
      have r := mul_le_mul_of_nonneg_left s1 (by positivity : 0 ≤ s x * f x ^ 2)
      --> r : s x * f x ^ 2 * (s x * ‖x - A‖ ^ 2) ≤ s x * f x ^ 2 * 1
      simp only [Fin.sum_univ_three, G, nsq, PiLp.sub_apply] at q r ⊢
      --> q : 0 ≤ (f' 0 x + (x.ofLp 0 - A.ofLp 0) * s x * f x / 2) ^ 2 + (f' 1 x + (x.ofLp 1 - A.ofLp 1) * s x * f x / 2) ^ 2 + (f' 2 x + (x.ofLp 2 - A.ofLp 2) * s x * f x / 2) ^ 2
      --> r : s x * f x ^ 2 * (s x * ((x.ofLp 0 - A.ofLp 0) ^ 2 + (x.ofLp 1 - A.ofLp 1) ^ 2 + (x.ofLp 2 - A.ofLp 2) ^ 2)) ≤ s x * f x ^ 2 * 1
      --> ⊢ (long)
      linarith
    have a2 : 1 / √(‖x - A‖ ^ 2 + e) ≤ R * s x / 4 + 1 / max ‖x - A‖ R := by
      rcases le_total ‖x - A‖ R with c | c
      --> c : ‖x - A‖ ≤ R
      · have : s x = (1 / √(‖x - A‖ ^ 2 + e)) ^ 2 := by simp [s, sq_sqrt p.le]
        rw [max_eq_right c, this]; generalize 1 / √(‖x - A‖ ^ 2 + e) = u
        --> u : ℝ  ⊢ u ≤ R * u ^ 2 / 4 + 1 / R
        field_simp; /-> ⊢ u * R * 4 ≤ u ^ 2 * R ^ 2 + 4 -/ nlinarith [sq_nonneg (R * u - 2)]
      --> c : R ≤ ‖x - A‖
      · rw [max_eq_left c]; /-> ⊢ 1 / √(‖x - A‖ ^ 2 + e) ≤ R * s x / 4 + 1 / ‖x - A‖ -/ refine le_add_of_nonneg_of_le (by positivity) (one_div_le_one_div_of_le (by linarith) (le_sqrt_of_sq_le (by linarith)))
    have b1 := mul_le_mul_of_nonneg_left a1 hR.le
    --> b1 : R * (s x * f x ^ 2 / 4) ≤ R * (∑ k, f' k x ^ 2 + (∑ k, G k x) / 2)
    have b2 := mul_le_mul_of_nonneg_right a2 (sq_nonneg (f x))
    --> b2 : 1 / √(‖x - A‖ ^ 2 + e) * f x ^ 2 ≤ (R * s x / 4 + 1 / max ‖x - A‖ R) * f x ^ 2
    dsimp only; /-> ⊢ 1 / √(‖x - A‖ ^ 2 + e) * f x ^ 2 ≤ R * ∑ k, f' k x ^ 2 + 1 / max ‖x - A‖ R * f x ^ 2 + R / 2 * ∑ i, G i x -/ linarith
  --> ⊢ ∫ (a : Space), R * ∑ k, f' k a ^ 2 + 1 / max ‖a - A‖ R * f a ^ 2 + R / 2 * ∑ i, G i a ∂volume ≤ …
  · rw [integral_add nr.int nS.int, integral_const_mul, integral_finsetSum _ fun k _ => (nG k).int]; /-> ⊢ ∫ (a : Space), … ∂volume + R / 2 * ∑ i, ∫ (a : Space), G i a ∂volume ≤ … -/ simp [G0]

/-! Newton's theorem, as a lower bound on the kinetic energy. -/

lemma swap_u {G : ℝ → Space → ℝ} (c : Continuous (Function.uncurry G)) {e : ℝ} (he : e ≤ 1) {b : Space → ℝ} (hb : Nice b)
    (h : ∀ u ∈ Set.Ioc e 1, ∀ x, ‖G u x‖ ≤ ‖b x‖) : (∫ x, ∫ u in e..1, G u x) = (∫ u in e..1, ∫ x, G u x) ∧ IntervalIntegrable (fun u => ∫ x, G u x) volume e 1 := by
  have i : Integrable (Function.uncurry G) ((volume.restrict (Set.Ioc e 1)).prod volume) := by
    refine (hb.int.norm.comp_snd _).mono' c.aestronglyMeasurable ?_
    --> ⊢ ∀ᵐ (a : ℝ × Space) ∂(volume.restrict (Set.Ioc e 1)).prod volume, ‖Function.uncurry G a‖ ≤ ‖b a.2‖
    filter_upwards [Measure.quasiMeasurePreserving_fst.ae (ae_restrict_mem measurableSet_Ioc)] with p hp using h _ hp _
  simp only [intervalIntegral.integral_of_le he, intervalIntegrable_iff_integrableOn_Ioc_of_le he]
  --> ⊢ ∫ (x : Space), ∫ (u : ℝ) in Set.Ioc e 1, G u x ∂volume = ∫ (u : ℝ) in Set.Ioc e 1, ∫ (x : Space), G u x ∂volume ∧ IntegrableOn (fun u => ∫ (x : Space), G u x) (Set.Ioc e 1) volume
  exact ⟨(integral_integral_swap i).symm, i.integral_prod_left⟩

def fld (e a : ℝ) (A : Space) (k : Fin 3) (x : Space) : ℝ := ∫ u in e..1, dga (a * u ^ 2) A k x

lemma dga_bd {e a u : ℝ} (he : 0 < e) (ha : 0 < a) (hu : u ∈ Set.Ioc e 1) (A : Space) (k x) :
    ‖dga (a * u ^ 2) A k x‖ ≤ ‖-2 * (a * 1 ^ 2) * ((x k - A k) * ga (a * e ^ 2) A x)‖ := by
  have := he.trans hu.1
  --> this : 0 < u
  simp only [dga, norm_mul, ga, norm_of_nonneg (exp_pos _).le, norm_pow, norm_of_nonneg this.le, norm_one]
  --> ⊢ ‖-2‖ * (‖a‖ * u ^ 2) * (‖x.ofLp k - A.ofLp k‖ * rexp (-(a * u ^ 2) * ‖x - A‖ ^ 2)) ≤ ‖-2‖ * (‖a‖ * 1 ^ 2) * (‖x.ofLp k - A.ofLp k‖ * rexp (-(a * e ^ 2) * ‖x - A‖ ^ 2))
  simp only [neg_mul]
  --> ⊢ ‖-2‖ * (‖a‖ * u ^ 2) * (‖x.ofLp k - A.ofLp k‖ * rexp (-(a * u ^ 2 * ‖x - A‖ ^ 2))) ≤ ‖-2‖ * (‖a‖ * 1 ^ 2) * (‖x.ofLp k - A.ofLp k‖ * rexp (-(a * e ^ 2 * ‖x - A‖ ^ 2)))
  gcongr; /-> ⊢ u ≤ 1 -/ exacts [hu.2, hu.1.le]

lemma fld_nice {e a : ℝ} (he : 0 < e) (e1 : e ≤ 1) (ha : 0 < a) (A k) : Nice (fld e a A k) := by
  refine (((ga_nice (a := a * e ^ 2) (by positivity) A).co k (A k)).cmul (-2 * (a * 1 ^ 2))).mono ?_ |1 - e| fun x => ?_
  --> ⊢ Continuous (fld e a A k)
  · exact intervalIntegral.continuous_parametric_intervalIntegral_of_continuous' (by unfold dga ga Function.uncurry; fun_prop) _ _
  --> x : Space
  --> ⊢ ‖fld e a A k x‖ ≤ |1 - e| * ‖-2 * (a * 1 ^ 2) * ((x.ofLp k - A.ofLp k) * ga (a * e ^ 2) A x)‖
  · rw [mul_comm]; /-> ⊢ ‖fld e a A k x‖ ≤ ‖-2 * (a * 1 ^ 2) * ((x.ofLp k - A.ofLp k) * ga (a * e ^ 2) A x)‖ * |1 - e| -/ exact intervalIntegral.norm_integral_le_of_norm_le_const fun u hu => dga_bd he ha (Set.uIoc_of_le e1 ▸ hu) A k x

lemma fld_swap {e a : ℝ} (he : 0 < e) (e1 : e ≤ 1) (ha : 0 < a) (A) {g : Fin 3 → Space → ℝ} (hg : ∀ k, Nice (g k)) :
    ∑ k, ∫ x, fld e a A k x * g k x = ∫ u in e..1, ∑ k, ∫ x, dga (a * u ^ 2) A k x * g k x := by
  have s := fun k => swap_u (G := fun u x => dga (a * u ^ 2) A k x * g k x) (by have := (hg k).1; unfold dga ga Function.uncurry; fun_prop) e1
    ((((ga_nice (a := a * e ^ 2) (by positivity) A).co k (A k)).cmul (-2 * (a * 1 ^ 2))).mul (hg k))
    (fun u hu x => by rw [norm_mul, norm_mul _ (g k x)]; /-> k : Fin 3;  u : ℝ;  hu : u ∈ Set.Ioc e 1;  x : Space  ⊢ ‖dga (a * u ^ 2) A k x‖ * ‖g k x‖ ≤ ‖-2 * (a * 1 ^ 2) * ((x.ofLp k - A.ofLp k) * ga (a * e ^ 2) A x)‖ * ‖g k x‖ -/ exact mul_le_mul_of_nonneg_right (dga_bd he ha hu A k x) (norm_nonneg _))
  --> s : ∀ (k : Fin 3), ∫ (x : Space), ∫ (u : ℝ) in e..1, dga (a * u ^ 2) A k x * g k x = ∫ (u : ℝ) in e..1, ∫ (x : Space), dga (a * u ^ 2) A k x * g k x ∧ IntervalIntegrable (fun u => ∫ (x : Space), dga (a * u ^ 2) A k x * g k x) volume e 1
  rw [intervalIntegral.integral_finsetSum fun k _ => (s k).2]
  --> ⊢ … = ∑ i, ∫ (x : ℝ) in e..1, ∫ (x_1 : Space), dga (a * x ^ 2) A i x_1 * g i x_1
  simp only [← (s _).1, intervalIntegral.integral_mul_const, fld]

lemma fld_pair {e a : ℝ} (he : 0 < e) (e1 : e ≤ 1) (ha : 0 < a) (A) {f f'} (h : H1r f f') :
    ∑ k, ∫ x, fld e a A k x * f' k x = 2 * a * ((∫ x, ga a A x * f x) - e ^ 3 * ∫ x, ga (a * e ^ 2) A x * f x) := by
  have cf := h.n.1
  --> cf : Continuous f
  let G : ℝ → Space → ℝ := fun u x => 2 * a * ((3 * u ^ 2 - 2 * a * u ^ 4 * ‖x - A‖ ^ 2) * (ga (a * u ^ 2) A x * f x))
  have nb : Nice fun x : Space => 2 * a * ((3 * 1 ^ 2 + 2 * a * 1 ^ 4 * ‖x - A‖ ^ 2) * (1 * f x)) := by
    refine (congrArg Nice (funext fun x => ?_)).mp (((h.n.cmul 3).add ((Nice.sum univ fun k => (h.n.co k (A k)).co k (A k)).cmul (2 * a))).cmul (2 * a))
    --> x : Space
    --> ⊢ 2 * a * (3 * f x + 2 * a * ∑ i, (x.ofLp i - A.ofLp i) * ((x.ofLp i - A.ofLp i) * f x)) = …
    simp only [nsq, Fin.sum_univ_three, PiLp.sub_apply]; /-> ⊢ 2 * a * (3 * f x + 2 * a * ((x.ofLp 0 - A.ofLp 0) * ((x.ofLp 0 - A.ofLp 0) * f x) + (x.ofLp 1 - A.ofLp 1) * ((x.ofLp 1 - A.ofLp 1) * f x) + (x.ofLp 2 - A.ofLp 2) * ((x.ofLp 2 - A.ofLp 2) * f x))) = 2 * a * ((3 * 1 ^ 2 + 2 * a * 1 ^ 4 * ((x.ofLp 0 - A.ofLp 0) ^ 2 + (x.ofLp 1 - A.ofLp 1) ^ 2 + (x.ofLp 2 - A.ofLp 2) ^ 2)) * (1 * f x)) -/ ring
  have s := (swap_u (G := G) (by unfold G ga Function.uncurry; fun_prop) e1 nb fun u hu x => by
    --> u : ℝ;  hu : u ∈ Set.Ioc e 1;  x : Space
    --> ⊢ ‖G u x‖ ≤ ‖2 * a * ((3 * 1 ^ 2 + 2 * a * 1 ^ 4 * ‖x - A‖ ^ 2) * (1 * f x))‖
    have := he.trans hu.1
    --> this : 0 < u
    simp only [G, norm_mul]; gcongr _ * (?_ * (?_ * _))
    --> ⊢ ‖3 * u ^ 2 - 2 * a * u ^ 4 * ‖x - A‖ ^ 2‖ ≤ ‖3 * 1 ^ 2 + 2 * a * 1 ^ 4 * ‖x - A‖ ^ 2‖
    · refine (norm_sub_le _ _).trans ?_
      --> ⊢ ‖3 * u ^ 2‖ + ‖2 * a * u ^ 4 * ‖x - A‖ ^ 2‖ ≤ ‖3 * 1 ^ 2 + 2 * a * 1 ^ 4 * ‖x - A‖ ^ 2‖
      rw [norm_of_nonneg (by positivity), norm_of_nonneg (by positivity), norm_of_nonneg (by positivity)]; /-> ⊢ 3 * u ^ 2 + 2 * a * u ^ 4 * ‖x - A‖ ^ 2 ≤ 3 * 1 ^ 2 + 2 * a * 1 ^ 4 * ‖x - A‖ ^ 2 -/ gcongr <;> exact hu.2
    --> ⊢ ‖ga (a * u ^ 2) A x‖ ≤ ‖1‖
    · rw [norm_of_nonneg (ga_pos ..).le, norm_one]; exact ga_le (by positivity) _ _).1
  --> s : ∫ (x : Space), ∫ (u : ℝ) in e..1, G u x = ∫ (u : ℝ) in e..1, ∫ (x : Space), G u x
  rw [fld_swap he e1 ha A h.d, intervalIntegral.integral_congr (g := fun u => ∫ x, G u x), ← s]
  --> ⊢ ∫ (x : Space), ∫ (u : ℝ) in e..1, G u x = …
  · rw [← integral_const_mul, ← integral_sub ((ga_nice ha A).mul h.n).int (((ga_nice (by positivity) A).mul h.n).cmul _).int, ← integral_const_mul]
    --> ⊢ … = ∫ (a_1 : Space), 2 * a * (ga a A a_1 * f a_1 - e ^ 3 * (ga (a * e ^ 2) A a_1 * f a_1)) ∂volume
    congr 1; ext x
    --> x : Space  ⊢ ∫ (u : ℝ) in e..1, G u x = 2 * a * (ga a A x * f x - e ^ 3 * (ga (a * e ^ 2) A x * f x))
    rw [intervalIntegral.integral_eq_sub_of_hasDerivAt (f := fun u => 2 * a * (u ^ 3 * (ga (a * u ^ 2) A x * f x)))]
    --> ⊢ 2 * a * (1 ^ 3 * (ga (a * 1 ^ 2) A x * f x)) - 2 * a * (e ^ 3 * (ga (a * e ^ 2) A x * f x)) = …
    · simp; /-> ⊢ 2 * a * (ga a A x * f x) - … = … -/ ring
    --> ⊢ ∀ x_1 ∈ Set.uIcc e 1, HasDerivAt (fun u => 2 * a * (u ^ 3 * (ga (a * u ^ 2) A x * f x))) (G x_1 x) x_1
    · intro u _
      --> u : ℝ;  a✝ : u ∈ Set.uIcc e 1
      --> ⊢ HasDerivAt (fun u => 2 * a * (u ^ 3 * (ga (a * u ^ 2) A x * f x))) (G u x) u
      exact (((hasDerivAt_pow 3 u).mul ((((hasDerivAt_pow 2 u).const_mul a).fun_neg.mul_const _).exp.mul_const _)).const_mul _).congr_deriv (by simp [G, ga, -mul_eq_mul_left_iff]; /-> ⊢ 2 * a * (3 * u ^ 2 * (rexp (-(a * u ^ 2 * ‖x - A‖ ^ 2)) * f x) + -(u ^ 3 * (rexp (-(a * u ^ 2 * ‖x - A‖ ^ 2)) * (a * (2 * u) * ‖x - A‖ ^ 2) * f x))) = 2 * a * ((3 * u ^ 2 - 2 * a * u ^ 4 * ‖x - A‖ ^ 2) * (rexp (-(a * u ^ 2 * ‖x - A‖ ^ 2)) * f x)) -/ ring)
    --> ⊢ IntervalIntegrable (fun u => G u x) volume e 1
    · exact (by unfold G ga; fun_prop : Continuous _).intervalIntegrable _ _
  --> ⊢ Set.EqOn (fun u => ∑ k, ∫ (x : Space), dga (a * u ^ 2) A k x * f' k x) (fun u => ∫ (x : Space), G u x) (Set.uIcc e 1)
  · intro u hu
    --> u : ℝ;  hu : u ∈ Set.uIcc e 1
    --> ⊢ (fun u => ∑ k, ∫ (x : Space), dga (a * u ^ 2) A k x * f' k x) u = (fun u => ∫ (x : Space), G u x) u
    have : 0 < u := he.trans_le (Set.uIcc_of_le e1 ▸ hu).1
    have p : 0 < a * u ^ 2 := by positivity
    let D : Fin 3 → Space → ℝ := fun k x => -2 * (a * u ^ 2) * (1 * ga (a * u ^ 2) A x + (x k - A k) * dga (a * u ^ 2) A k x)
    have pd : ∀ k, PD k (dga (a * u ^ 2) A k) (D k) := fun k x => ((pd_co k (A k)).mul (pd_ga k _ A) x).const_mul _
    have nD : ∀ k, Nice fun x => D k x * f x := fun k => ((((ga_nice p A).cmul 1).add ((dga_nice p A k).co k _)).cmul _).mul h.n
    simp only [fun k => (pd k).ibp (h.pd k) (nD k) ((dga_nice p A k).mul (h.d k)) ((dga_nice p A k).mul h.n), sum_neg_distrib]
    --> ⊢ -∑ x, ∫ (x_1 : Space), D x x_1 * f x_1 = ∫ (x : Space), G u x
    rw [← integral_finsetSum _ fun k _ => (nD k).int, ← integral_neg]
    --> ⊢ ∫ (a : Space), -∑ i, D i a * f a ∂volume = ∫ (x : Space), G u x
    congr 1; ext x; simp only [G, D, dga, Fin.sum_univ_three, nsq, PiLp.sub_apply]; ring

def Ei (c s : ℝ) : ℝ := ∫ t in (0 : ℝ)..s, rexp (-c * t ^ 2)
lemma Ei_der (c s) : HasDerivAt (Ei c) (rexp (-c * s ^ 2)) s :=
  ((by fun_prop : Continuous fun t : ℝ => rexp (-c * t ^ 2)).integral_hasStrictDerivAt 0 s).hasDerivAt

lemma ov_der {a b : ℝ} (ha : 0 < a) (hb : 0 < b) (d t : ℝ) :
    HasDerivAt (fun u => π * √π / a * Ei (a * b * d) (u / √(a + b * u ^ 2))) (ov a (b * t ^ 2) d) t := by
  have p : 0 < a + b * t ^ 2 := by positivity
  have q := sqrt_pos.2 p
  --> q : 0 < √(a + b * t ^ 2)
  have D := (hasDerivAt_id' t).fun_div ((((hasDerivAt_pow 2 t).const_mul b).const_add a).sqrt p.ne') q.ne'
  --> D : HasDerivAt (fun y => y / √(a + b * y ^ 2)) ((1 * √(a + b * t ^ 2) - t * (b * (↑2 * t ^ (2 - 1)) / (2 * √(a + b * t ^ 2)))) / √(a + b * t ^ 2) ^ 2) t
  refine (((Ei_der _ _).comp t D).const_mul _).congr_deriv ?_
  --> ⊢ π * √π / a * (rexp (-(a * b * d) * (t / √(a + b * t ^ 2)) ^ 2) * ((1 * √(a + b * t ^ 2) - t * (b * (↑2 * t ^ (2 - 1)) / (2 * √(a + b * t ^ 2)))) / √(a + b * t ^ 2) ^ 2)) = ov a (b * t ^ 2) d
  have s := sq_sqrt p.le
  --> s : √(a + b * t ^ 2) ^ 2 = a + b * t ^ 2
  have : -(a * b * d) * (t / √(a + b * t ^ 2)) ^ 2 = -(a * (b * t ^ 2) / (a + b * t ^ 2)) * d := by rw [div_pow, s]; /-> ⊢ -(a * b * d) * (t ^ 2 / (a + b * t ^ 2)) = -(a * (b * t ^ 2) / (a + b * t ^ 2)) * d -/ ring
  simp only [p32, sqrt_div pi_pos.le, ov, this]
  --> ⊢ π * √π / a * (rexp (-(a * (b * t ^ 2) / (a + b * t ^ 2)) * d) * …) = rexp (-(a * (b * t ^ 2) / (a + b * t ^ 2)) * d) * (π / (a + b * t ^ 2) * (√π / √(a + b * t ^ 2)))
  generalize rexp _ = G
  --> G : ℝ  ⊢ π * √π / a * (G * …) = G * …
  field_simp
  --> ⊢ G * (a + b * t ^ 2) * (√(a + b * t ^ 2) ^ 2 * 2 - b * t * ↑2 * t ^ (2 - 1)) = a * G * √(a + b * t ^ 2) ^ 2 * 2
  rw [s]; simp; /-> ⊢ G * (a + b * t ^ 2) * ((a + b * t ^ 2) * 2 - b * t * 2 * t) = a * G * (a + b * t ^ 2) * 2 -/ ring

def newt (a b d : ℝ) : ℝ := π * √π / (a * b * √(a + b)) * F0 (a * b / (a + b) * d)

end Sol
end

noncomputable section
namespace Sol
open MeasureTheory Real Finset Filter Topology

@[fun_prop] lemma Ei_cont2 {f g : ℝ → ℝ} {x} (hf : ContinuousAt f x) (hg : ContinuousAt g x) : ContinuousAt (fun x => Ei (f x) (g x)) x := by
  have : Continuous (fun p : ℝ × ℝ => Ei p.1 p.2) :=
    intervalIntegral.continuous_parametric_primitive_of_continuous (f := fun c t : ℝ => rexp (-c * t ^ 2)) (by unfold Function.uncurry; /-> ⊢ Continuous fun a => (fun c t => rexp (-c * t ^ 2)) a.1 a.2 -/ fun_prop)
  exact this.continuousAt.comp₂ hf hg

lemma fld_gram {a b : ℝ} (ha : 0 < a) (hb : 0 < b) (A B) :
    Tendsto (fun e => ∑ k, ∫ x, fld e a A k x * fld e b B k x) (𝓝[>] 0) (𝓝 (2 * a * b * newt a b (‖A - B‖ ^ 2))) := by
  set d := ‖A - B‖ ^ 2 with hd
  --> ⊢ Tendsto (fun e => ∑ k, ∫ (x : Space), fld e a A k x * fld e b B k x) (𝓝[>] 0) (𝓝 (2 * a * b * newt a b d))
  have q := sqrt_pos.2 (add_pos ha hb)
  --> q : 0 < √(a + b)
  have c : ContinuousAt (fun e : ℝ => 2 * (π * √π) * (Ei (a * b * d) (1 / √(a + b)) - Ei (a * b * d) (e / √(a + b * e ^ 2)) - e * (Ei (a * e ^ 2 * b * d) (1 / √(a * e ^ 2 + b)) - Ei (a * e ^ 2 * b * d) (1 / √(a + b))))) 0 := by
    fun_prop (disch := positivity) 
  have v : Ei (a * b * d) (1 / √(a + b)) = F0 (a * b / (a + b) * d) / √(a + b) := by
    have := intervalIntegral.integral_comp_div (fun t => rexp (-(a * b * d) * t ^ 2)) (a := 0) (b := 1) q.ne'
    --> this : ∫ (x : ℝ) in 0..1, rexp (-(a * b * d) * (x / √(a + b)) ^ 2) = √(a + b) • ∫ (x : ℝ) in 0 / √(a + b)..1 / √(a + b), rexp (-(a * b * d) * x ^ 2)
    rw [zero_div, smul_eq_mul] at this
    --> this : … = √(a + b) * ∫ (x : ℝ) in 0..1 / √(a + b), rexp (-(a * b * d) * x ^ 2)
    rw [eq_div_iff q.ne', mul_comm, Ei, ← this, F0]; congr 1; ext t; rw [div_pow, sq_sqrt (add_pos ha hb).le]; congr 1; /-> t : ℝ  ⊢ -(a * b * d) * (t ^ 2 / (a + b)) = -(a * b / (a + b) * d) * t ^ 2 -/ ring
  convert (c.tendsto.mono_left (nhdsWithin_le_nhds (s := Set.Ioi 0))).congr' ?_ using 2
  --> ⊢ 2 * a * b * newt a b d = 2 * (π * √π) * (Ei (a * b * d) (1 / √(a + b)) - Ei (a * b * d) (0 / √(a + b * 0 ^ 2)) - 0 * (Ei (a * 0 ^ 2 * b * d) (1 / √(a * 0 ^ 2 + b)) - Ei (a * 0 ^ 2 * b * d) (1 / √(a + b))))
  · rw [v]; simp [Ei, newt]; /-> ⊢ 2 * a * b * (π * √π / (a * b * √(a + b)) * F0 (a * b / (a + b) * d)) = 2 * (π * √π) * (F0 (a * b / (a + b) * d) / √(a + b)) -/ field_simp
  --> ⊢ (fun e => 2 * (π * √π) * (Ei (a * b * d) (1 / √(a + b)) - Ei (a * b * d) (e / √(a + b * e ^ 2)) - e * (Ei (a * e ^ 2 * b * d) (1 / √(a * e ^ 2 + b)) - Ei (a * e ^ 2 * b * d) (1 / √(a + b))))) =ᶠ[𝓝[>] 0] fun e => …
  filter_upwards [Ioc_mem_nhdsGT one_pos] with e ⟨he, e1⟩
  --> e : ℝ;  he : 0 < e;  e1 : e ≤ 1
  --> ⊢ 2 * (π * √π) * (Ei (a * b * d) (1 / √(a + b)) - Ei (a * b * d) (e / √(a + b * e ^ 2)) - e * (Ei (a * e ^ 2 * b * d) (1 / √(a * e ^ 2 + b)) - Ei (a * e ^ 2 * b * d) (1 / √(a + b)))) = ∑ k, ∫ (x : Space), fld e a A k x * fld e b B k x
  have pe : 0 < a * e ^ 2 := by positivity
  simp only [mul_comm (fld e a A _ _)]
  --> ⊢ … = ∑ x, ∫ (x_1 : Space), fld e b B x x_1 * fld e a A x x_1
  rw [fld_swap he e1 hb B (fld_nice he e1 ha A), intervalIntegral.integral_congr (g := fun u => 2 * a * (ov a (b * u ^ 2) d - e ^ 3 * ov (a * e ^ 2) (b * u ^ 2) d)),
    intervalIntegral.integral_eq_sub_of_hasDerivAt fun u _ => ((ov_der ha hb d u).fun_sub ((ov_der pe hb d u).const_mul _)).const_mul _]
  --> ⊢ … = 2 * a * (π * √π / a * Ei (a * b * d) (1 / √(a + b * 1 ^ 2)) - e ^ 3 * (π * √π / (a * e ^ 2) * Ei (a * e ^ 2 * b * d) (1 / √(a * e ^ 2 + b * 1 ^ 2)))) - 2 * a * (π * √π / a * Ei (a * b * d) (e / √(a + b * e ^ 2)) - e ^ 3 * (π * √π / (a * e ^ 2) * Ei (a * e ^ 2 * b * d) (e / √(a * e ^ 2 + b * e ^ 2))))
  · have : e / √(a * e ^ 2 + b * e ^ 2) = 1 / √(a + b) := by rw [← add_mul, sqrt_mul (add_pos ha hb).le, sqrt_sq he.le]; /-> ⊢ e / (√(a + b) * e) = 1 / √(a + b) -/ field_simp
    simp only [this, one_pow, mul_one]
    --> ⊢ … = 2 * a * (π * √π / a * Ei (a * b * d) (1 / √(a + b)) - e ^ 3 * (π * √π / (a * e ^ 2) * Ei (a * e ^ 2 * b * d) (1 / √(a * e ^ 2 + b)))) - 2 * a * (… - e ^ 3 * (π * √π / (a * e ^ 2) * Ei (a * e ^ 2 * b * d) (1 / √(a + b))))
    generalize Ei (a * b * d) (1 / √(a + b)) = w1
    --> w1 : ℝ  ⊢ 2 * (π * √π) * (w1 - … - …) = 2 * a * (π * √π / a * w1 - …) - …
    generalize Ei (a * b * d) (e / √(a + b * e ^ 2)) = w2
    --> w2 : ℝ  ⊢ 2 * (π * √π) * (w1 - w2 - …) = … - 2 * a * (π * √π / a * w2 - …)
    generalize Ei (a * e ^ 2 * b * d) (1 / √(a * e ^ 2 + b)) = w3
    --> w3 : ℝ
    --> ⊢ 2 * (π * √π) * (w1 - w2 - e * (w3 - …)) = 2 * a * (π * √π / a * w1 - e ^ 3 * (π * √π / (a * e ^ 2) * w3)) - …
    generalize Ei (a * e ^ 2 * b * d) (1 / √(a + b)) = w4
    --> w4 : ℝ
    --> ⊢ 2 * (π * √π) * (w1 - w2 - e * (w3 - w4)) = … - 2 * a * (π * √π / a * w2 - e ^ 3 * (π * √π / (a * e ^ 2) * w4))
    field_simp; /-> ⊢ w1 - w2 - e * (w3 - w4) = w1 - e * w3 - (w2 - e * w4) -/ ring
  --> ⊢ IntervalIntegrable (fun u => 2 * a * (ov a (b * u ^ 2) d - e ^ 3 * ov (a * e ^ 2) (b * u ^ 2) d)) volume e 1
  · exact (by unfold ov p32; fun_prop (disch := intros; positivity) : Continuous _).intervalIntegrable _ _
  --> ⊢ Set.EqOn (fun u => ∑ k, ∫ (x : Space), dga (b * u ^ 2) B k x * fld e a A k x) (fun u => 2 * a * (ov a (b * u ^ 2) d - e ^ 3 * ov (a * e ^ 2) (b * u ^ 2) d)) (Set.uIcc e 1)
  · intro u hu
    --> u : ℝ;  hu : u ∈ Set.uIcc e 1
    --> ⊢ (fun u => ∑ k, ∫ (x : Space), dga (b * u ^ 2) B k x * fld e a A k x) u = (fun u => 2 * a * (ov a (b * u ^ 2) d - e ^ 3 * ov (a * e ^ 2) (b * u ^ 2) d)) u
    have : 0 < u := he.trans_le (Set.uIcc_of_le e1 ▸ hu).1
    have p : 0 < b * u ^ 2 := by positivity
    simp only [mul_comm _ (fld e a A _ _)]
    --> ⊢ ∑ x, ∫ (x_1 : Space), fld e a A x x_1 * dga (b * u ^ 2) B x x_1 = …
    rw [fld_pair he e1 ha A (h1r_ga p B), ga_ov (add_pos ha p), ga_ov (add_pos pe p)]

lemma fld_lim {a : ℝ} (ha : 0 < a) (A) {f f'} (h : H1r f f') :
    Tendsto (fun e => ∑ k, ∫ x, fld e a A k x * f' k x) (𝓝[>] 0) (𝓝 (2 * a * ∫ x, ga a A x * f x)) := by
  have cf := h.n.1
  --> cf : Continuous f
  have c0 : Continuous fun e : ℝ => ∫ x, ga (a * e ^ 2) A x * f x :=
    continuous_of_dominated (fun y => (by fun_prop : Continuous _).aestronglyMeasurable) (fun y => .of_forall fun x => by
      --> y : ℝ;  x : Space  ⊢ ‖ga (a * y ^ 2) A x * f x‖ ≤ ‖f x‖
      rw [norm_mul, norm_of_nonneg (ga_pos ..).le]; exact mul_le_of_le_one_left (norm_nonneg _) (ga_le (by positivity) _ _)) h.n.int.norm (.of_forall fun x => by unfold ga; /-> x : Space  ⊢ Continuous fun x_1 => rexp (-(a * x_1 ^ 2) * ‖x - A‖ ^ 2) * f x -/ fun_prop)
  have c := ((continuous_const (y := ∫ x, ga a A x * f x)).fun_sub ((continuous_pow 3).fun_mul c0)).const_mul (2 * a)
  --> c : Continuous fun x => 2 * a * ((∫ (x : Space), ga a A x * f x) - x ^ 3 * ∫ (x_1 : Space), ga (a * x ^ 2) A x_1 * f x_1)
  convert ((c.tendsto 0).mono_left (nhdsWithin_le_nhds (s := Set.Ioi 0))).congr' ?_ using 2
  --> ⊢ 2 * a * ∫ (x : Space), ga a A x * f x = 2 * a * ((∫ (x : Space), ga a A x * f x) - 0 ^ 3 * ∫ (x : Space), ga (a * 0 ^ 2) A x * f x)
  · simp
  --> ⊢ (fun x => 2 * a * ((∫ (x : Space), ga a A x * f x) - x ^ 3 * ∫ (x_1 : Space), ga (a * x ^ 2) A x_1 * f x_1)) =ᶠ[𝓝[>] 0] fun e => …
  filter_upwards [Ioc_mem_nhdsGT one_pos] with e ⟨he, e1⟩ using (fld_pair he e1 ha A h).symm

lemma newton {ι} (s : Finset ι) (c a : ι → ℝ) (ha : ∀ i, 0 < a i) (A : ι → Space) {f f'} (h : H1r f f') :
    2 * ∑ i ∈ s, c i * ∫ x, ga (a i) (A i) x * f x ≤ (∑ k, ∫ x, f' k x ^ 2) / 2 + ∑ i ∈ s, ∑ j ∈ s, c i * c j * newt (a i) (a j) (‖A i - A j‖ ^ 2) := by
  have l1 := tendsto_finsetSum s fun i _ => (fld_lim (ha i) (A i) h).const_mul (c i / a i)
  --> l1 : Tendsto (fun b => ∑ c_1 ∈ s, c c_1 / a c_1 * ∑ k, ∫ (x : Space), fld b (a c_1) (A c_1) k x * f' k x) (𝓝[>] 0) (𝓝 (∑ c_1 ∈ s, c c_1 / a c_1 * (2 * a c_1 * ∫ (x : Space), ga (a c_1) (A c_1) x * f x)))
  have l2 := tendsto_finsetSum s fun i _ => tendsto_finsetSum s fun j _ => (fld_gram (ha i) (ha j) (A i) (A j)).const_mul (c i / a i * (c j / a j))
  --> l2 : Tendsto (fun b => ∑ c_1 ∈ s, ∑ c_2 ∈ s, c c_1 / a c_1 * (c c_2 / a c_2) * ∑ k, ∫ (x : Space), fld b (a c_1) (A c_1) k x * fld b (a c_2) (A c_2) k x) (𝓝[>] 0) (𝓝 (∑ c_1 ∈ s, ∑ c_2 ∈ s, c c_1 / a c_1 * (c c_2 / a c_2) * (2 * a c_1 * a c_2 * newt (a c_1) (a c_2) (‖A c_1 - A c_2‖ ^ 2))))
  have e1 : ∀ i (x : ℝ), c i / a i * (2 * a i * x) = 2 * (c i * x) := fun i x => by have := ha i; /-> i : ι;  x : ℝ;  this : 0 < a i  ⊢ c i / a i * (2 * a i * x) = 2 * (c i * x) -/ field_simp
  have e2 : ∀ i j (x : ℝ), c i / a i * (c j / a j) * (2 * a i * a j * x) = 2 * (c i * c j * x) := fun i j x => by have := ha i; have := ha j; /-> i j : ι;  x : ℝ;  this✝ : 0 < a i;  this : 0 < a j  ⊢ c i / a i * (c j / a j) * (2 * a i * a j * x) = 2 * (c i * c j * x) -/ field_simp
  have := le_of_tendsto_of_tendsto (l1.const_mul 2) (l2.const_add (∑ k, ∫ x, f' k x ^ 2)) ?_
  --> this : 2 * ∑ c_1 ∈ s, c c_1 / a c_1 * (2 * a c_1 * ∫ (x : Space), ga (a c_1) (A c_1) x * f x) ≤ (∑ k, ∫ (x : Space), f' k x ^ 2) + ∑ c_1 ∈ s, ∑ c_2 ∈ s, c c_1 / a c_1 * (c c_2 / a c_2) * (2 * a c_1 * a c_2 * newt (a c_1) (a c_2) (‖A c_1 - A c_2‖ ^ 2))
  · simp only [e1, e2, ← mul_sum] at this; /-> this : 2 * (2 * ∑ i ∈ s, c i * ∫ (x : Space), ga (a i) (A i) x * f x) ≤ (∑ k, ∫ (x : Space), f' k x ^ 2) + 2 * ∑ i ∈ s, ∑ i_1 ∈ s, c i * c i_1 * newt (a i) (a i_1) (‖A i - A i_1‖ ^ 2) -/ linarith
  --> ⊢ (fun x => 2 * ∑ c_1 ∈ s, c c_1 / a c_1 * ∑ k, ∫ (x_1 : Space), fld x (a c_1) (A c_1) k x_1 * f' k x_1) ≤ᶠ[𝓝[>] 0] fun x => (∑ k, ∫ (x : Space), f' k x ^ 2) + ∑ c_1 ∈ s, ∑ c_2 ∈ s, c c_1 / a c_1 * (c c_2 / a c_2) * ∑ k, ∫ (x_1 : Space), fld x (a c_1) (A c_1) k x_1 * fld x (a c_2) (A c_2) k x_1
  filter_upwards [Ioc_mem_nhdsGT one_pos] with e ⟨he, e1⟩
  --> e : ℝ;  he : 0 < e;  e1 : e ≤ 1
  --> ⊢ 2 * ∑ c_1 ∈ s, c c_1 / a c_1 * ∑ k, ∫ (x : Space), fld e (a c_1) (A c_1) k x * f' k x ≤ (∑ k, ∫ (x : Space), f' k x ^ 2) + ∑ c_1 ∈ s, ∑ c_2 ∈ s, c c_1 / a c_1 * (c c_2 / a c_2) * ∑ k, ∫ (x : Space), fld e (a c_1) (A c_1) k x * fld e (a c_2) (A c_2) k x
  simp only [mul_sum (univ : Finset (Fin 3)), sum_comm (s := s) (t := (univ : Finset (Fin 3))), ← sum_add_distrib]
  --> ⊢ ∑ i, 2 * ∑ x ∈ s, c x / a x * ∫ (x_1 : Space), fld e (a x) (A x) i x_1 * f' i x_1 ≤ ∑ x, ((∫ (x_1 : Space), f' x x_1 ^ 2) + ∑ x_1 ∈ s, ∑ x_2 ∈ s, c x_1 / a x_1 * (c x_2 / a x_2) * ∫ (x_3 : Space), fld e (a x_1) (A x_1) x x_3 * fld e (a x_2) (A x_2) x x_3)
  refine sum_le_sum fun k _ => ?_
  --> k : Fin 3;  x✝ : k ∈ univ
  --> ⊢ 2 * ∑ x ∈ s, c x / a x * ∫ (x_1 : Space), fld e (a x) (A x) k x_1 * f' k x_1 ≤ (∫ (x : Space), f' k x ^ 2) + ∑ x ∈ s, ∑ x_1 ∈ s, c x / a x * (c x_1 / a x_1) * ∫ (x_2 : Space), fld e (a x) (A x) k x_2 * fld e (a x_1) (A x_1) k x_2
  have n := fun i => fld_nice he e1 (ha i) (A i) k
  --> n : ∀ (i : ι), Nice (fld e (a i) (A i) k)
  have n1 := fun i => ((n i).mul (h.d k)).cmul (c i / a i)
  --> n1 : ∀ (i : ι), Nice fun x => c i / a i * (fld e (a i) (A i) k x * f' k x)
  have n2 := fun i j => ((n i).mul (n j)).cmul (c i / a i * (c j / a j))
  --> n2 : ∀ (i j : ι), Nice fun x => c i / a i * (c j / a j) * (fld e (a i) (A i) k x * fld e (a j) (A j) k x)
  have := integral_mono (μ := volume) ((Nice.sum s n1).cmul 2).int ((h.d k).sq.add (Nice.sum s fun i => Nice.sum s (n2 i))).int fun x => by
    --> x : Space
    --> ⊢ 2 * ∑ i ∈ s, c i / a i * (fld e (a i) (A i) k x * f' k x) ≤ f' k x ^ 2 + ∑ i ∈ s, ∑ i_1 ∈ s, c i / a i * (c i_1 / a i_1) * (fld e (a i) (A i) k x * fld e (a i_1) (A i_1) k x)
    simp only [mul_mul_mul_comm (c _ / a _) (c _ / a _), ← sum_mul_sum]
    --> ⊢ … ≤ f' k x ^ 2 + (∑ i ∈ s, c i / a i * fld e (a i) (A i) k x) * ∑ i ∈ s, c i / a i * fld e (a i) (A i) k x
    simp only [← mul_assoc, ← sum_mul]
    --> ⊢ (2 * …) * f' k x ≤ f' k x ^ 2 + (∑ i ∈ s, c i / a i * fld e (a i) (A i) k x) * ∑ i ∈ s, c i / a i * fld e (a i) (A i) k x
    nlinarith [sq_nonneg (f' k x - ∑ i ∈ s, c i / a i * fld e (a i) (A i) k x)]
  --> this : ∫ (x : Space), 2 * ∑ i ∈ s, c i / a i * (fld e (a i) (A i) k x * f' k x) ≤ ∫ (x : Space), f' k x ^ 2 + ∑ i ∈ s, ∑ i_1 ∈ s, c i / a i * (c i_1 / a i_1) * (fld e (a i) (A i) k x * fld e (a i_1) (A i_1) k x)
  rw [integral_add (h.d k).sq.int (Nice.sum s fun i => Nice.sum s (n2 i)).int, integral_const_mul, integral_finsetSum _ fun i _ => (n1 i).int,
    integral_finsetSum _ fun i _ => (Nice.sum s (n2 i)).int] at this
  --> this : 2 * ∑ i ∈ s, ∫ (a_1 : Space), c i / a i * (fld e (a i) (A i) k a_1 * f' k a_1) ∂volume ≤ ∫ (a : Space), f' k a ^ 2 ∂volume + ∑ i ∈ s, ∫ (a_1 : Space), ∑ i_1 ∈ s, c i / a i * (c i_1 / a i_1) * (fld e (a i) (A i) k a_1 * fld e (a i_1) (A i_1) k a_1) ∂volume
  simpa only [fun i => integral_finsetSum (μ := volume) s fun j _ => (n2 i j).int, integral_const_mul] using this

end Sol
end

noncomputable section
namespace Sol
open MeasureTheory Real Finset Filter Topology

/-! The Gaussian Poincaré inequality. -/

def BC {E} [TopologicalSpace E] (f : E → ℝ) : Prop := Continuous f ∧ ∃ C, ∀ x, ‖f x‖ ≤ C
lemma Nice.bc {f : Space → ℝ} (h : Nice f) : BC f := ⟨h.1, h.bdd⟩
lemma BC.sq {E} [TopologicalSpace E] {f : E → ℝ} (h : BC f) : BC fun x => f x ^ 2 := by
  obtain ⟨c, C, h⟩ := h
  --> c : Continuous[inst✝, _] f;  C : ℝ;  h : ∀ (x : E), ‖f x‖ ≤ C
  exact ⟨by fun_prop, C ^ 2, fun x => by rw [norm_pow]; gcongr; exact h x⟩
lemma BC.axpy {E} [TopologicalSpace E] {f g : E → ℝ} (h : BC f) (v : ℝ) (k : BC g) : BC fun x => f x + v * g x := by
  obtain ⟨c, C, h⟩ := h
  --> c : Continuous[inst✝, _] f;  C : ℝ;  h : ∀ (x : E), ‖f x‖ ≤ C
  obtain ⟨d, D, k⟩ := k
  --> d : Continuous[inst✝, _] g;  D : ℝ;  k : ∀ (x : E), ‖g x‖ ≤ D
  exact ⟨by fun_prop, C + ‖v‖ * D, fun x => (norm_add_le _ _).trans (by rw [norm_mul]; gcongr; exacts [h x, k x])⟩
lemma Nice.mulbc {E} [NormedAddCommGroup E] {f g : E → ℝ} (h : Nice f) (k : BC g) : Nice fun x => f x * g x := by
  obtain ⟨d, D, k⟩ := k
  --> d : Continuous[PseudoMetricSpace.toUniformSpace.toTopologicalSpace, _] g;  D : ℝ
  --> k : ∀ (x : E), ‖g x‖ ≤ D
  exact h.mono (h.1.mul d) D fun x => by rw [norm_mul, mul_comm]; gcongr; /-> x : E  ⊢ ‖g x‖ ≤ D -/ exact k x

def w1 (a t : ℝ) : ℝ := (√(π / a))⁻¹ * rexp (-a * t ^ 2)
section
variable {a : ℝ} (ha : 0 < a)
include ha
lemma w1_nice : Nice (w1 a) := by unfold w1; /-> ⊢ Nice fun t => (√(π / a))⁻¹ * rexp (-a * t ^ 2) -/ simpa using (nice_exp (E := ℝ) ha).cmul (√(π / a))⁻¹
lemma w1_pos (t) : 0 < w1 a t := by unfold w1; /-> ⊢ 0 < (√(π / a))⁻¹ * rexp (-a * t ^ 2) -/ positivity
lemma w1_int : ∫ t, w1 a t = 1 := by
  simp only [w1, integral_const_mul, integral_gaussian]; /-> ⊢ (√(π / a))⁻¹ * √(π / a) = 1 -/ exact inv_mul_cancel₀ (by positivity)

lemma w1_var {f : ℝ → ℝ} (h : BC f) (c : ℝ) : ∫ t, w1 a t * (f t - c) ^ 2 = (∫ t, w1 a t * f t ^ 2) + (-2 * c) * (∫ t, w1 a t * f t) + c ^ 2 := by
  have n := w1_nice ha
  --> n : Nice (w1 a)
  have : ∀ t, w1 a t * (f t - c) ^ 2 = w1 a t * f t ^ 2 + (-2 * c) * (w1 a t * f t) + c ^ 2 * w1 a t := fun t => by ring
  simp only [this]
  --> ⊢ ∫ (t : ℝ), w1 a t * f t ^ 2 + -2 * c * (w1 a t * f t) + c ^ 2 * w1 a t = …
  rw [integral_add ((n.mulbc h.sq).add ((n.mulbc h).cmul _)).int (n.cmul _).int, integral_add (n.mulbc h.sq).int ((n.mulbc h).cmul _).int]
  --> ⊢ ∫ (a_1 : ℝ), w1 a a_1 * f a_1 ^ 2 ∂volume + ∫ (a_1 : ℝ), -2 * c * (w1 a a_1 * f a_1) ∂volume + ∫ (a_1 : ℝ), c ^ 2 * w1 a a_1 ∂volume = …
  simp only [integral_const_mul, w1_int ha, mul_one]

lemma w1_jensen {f : ℝ → ℝ} (h : BC f) : (∫ t, w1 a t * f t) ^ 2 ≤ ∫ t, w1 a t * f t ^ 2 := by
  have := (integral_nonneg fun t => mul_nonneg (w1_pos ha t).le (sq_nonneg _)).trans (w1_var ha h (∫ t, w1 a t * f t)).le
  --> this : 0 ≤ ((∫ (t : ℝ), w1 a t * f t ^ 2) + (-2 * ∫ (t : ℝ), w1 a t * f t) * ∫ (t : ℝ), w1 a t * f t) + (∫ (t : ℝ), w1 a t * f t) ^ 2
  linarith

lemma poincare1 {f f' : ℝ → ℝ} (h : BC f) (h' : BC f') (d : ∀ t, HasDerivAt f (f' t) t) :
    ∫ t, w1 a t * f t ^ 2 ≤ (∫ t, w1 a t * f t) ^ 2 + 1 / (2 * a) * ∫ t, w1 a t * f' t ^ 2 := by
  have n := w1_nice ha
  --> n : Nice (w1 a)
  obtain ⟨c, C, hC⟩ := h'.sq
  --> c : Continuous fun x => f' x ^ 2;  C : ℝ;  hC : ∀ (x : ℝ), ‖(fun x => f' x ^ 2) x‖ ≤ C
  let F : ℝ → ℝ := fun x => ∫ t in (0 : ℝ)..x, f' t ^ 2
  have dF : ∀ t, HasDerivAt F (f' t ^ 2) t := fun t => (c.integral_hasStrictDerivAt 0 t).hasDerivAt
  have cF : Continuous F := continuous_iff_continuousAt.2 fun t => (dF t).continuousAt
  have n1 : Nice fun t => w1 a t * F t := n.lin (n.1.mul cF) C 0 fun t => by
    --> t : ℝ  ⊢ ‖w1 a t * F t‖ ≤ (C * ‖t‖ + 0) * ‖w1 a t‖
    rw [norm_mul, mul_comm]; gcongr
    --> ⊢ ‖F t‖ ≤ C * ‖t‖ + 0
    simpa using intervalIntegral.norm_integral_le_of_norm_le_const (a := 0) (b := t) fun x _ => hC x
  have n2 : Nice fun t => t * (w1 a t * F t) := n1.lin (continuous_id.mul n1.1) 1 0 fun t => by simp
  have z := integral_eq_zero_of_hasDerivAt_of_integrable (f := fun t => w1 a t * F t) (f' := fun t => -2 * a * (t * (w1 a t * F t)) + w1 a t * f' t ^ 2)
    (fun t => ((((hasDerivAt_pow 2 t).const_mul (-a)).exp.const_mul _).mul (dF t)).congr_deriv (by simp [w1]; ring)) ((n2.cmul _).add (n.mulbc h'.sq)).int n1.int
  --> z : ∫ (x : ℝ), -2 * a * (x * (w1 a x * F x)) + w1 a x * f' x ^ 2 = 0
  rw [integral_add (n2.cmul _).int (n.mulbc h'.sq).int, integral_const_mul] at z
  --> z : -2 * a * ∫ (a_1 : ℝ), a_1 * (w1 a a_1 * F a_1) ∂volume + ∫ (a_1 : ℝ), w1 a a_1 * f' a_1 ^ 2 ∂volume = 0
  have m : ∫ t, w1 a t * (f t - f 0) ^ 2 ≤ ∫ t, t * (w1 a t * F t) := by
    refine integral_mono_of_nonneg (.of_forall fun t => mul_nonneg (w1_pos ha t).le (sq_nonneg _)) n2.int (.of_forall fun t => ?_)
    --> t : ℝ  ⊢ (fun t => w1 a t * (f t - f 0) ^ 2) t ≤ (fun t => t * (w1 a t * F t)) t
    dsimp only; rw [mul_left_comm]; refine mul_le_mul_of_nonneg_left ?_ (w1_pos ha t).le
    --> ⊢ (f t - f 0) ^ 2 ≤ t * F t
    by_cases t0 : t = 0
    --> t0 : t = 0
    · simp [t0]
    --> t0 : ¬t = 0
    obtain ⟨s, hs⟩ : ∃ s, f t = f 0 + s * t := ⟨(f t - f 0) / t, by field_simp; /-> ⊢ f t = f 0 + (f t - f 0) -/ ring⟩
    have mo : Monotone fun x => F x - 2 * s * f x + s ^ 2 * x :=
      monotone_of_hasDerivAt_nonneg (fun x => ((dF x).sub ((d x).const_mul _)).add ((hasDerivAt_id' x).const_mul _)) fun x => by
        --> x : ℝ  ⊢ 0 x ≤ f' x ^ 2 - 2 * s * f' x + s ^ 2 * 1
        dsimp; /-> ⊢ 0 ≤ f' x ^ 2 - 2 * s * f' x + s ^ 2 * 1 -/ nlinarith [sq_nonneg (f' x - s)]
    have F0 : F 0 = 0 := by simp [F]
    rcases le_total 0 t with k | k <;> have := mo k <;> simp only [F0, hs] at this ⊢ <;> nlinarith
  rw [w1_var ha h] at m
  --> m : ((∫ (t : ℝ), w1 a t * f t ^ 2) + -2 * f 0 * ∫ (t : ℝ), w1 a t * f t) + f 0 ^ 2 ≤ ∫ (t : ℝ), t * (w1 a t * F t)
  have : 1 / (2 * a) * ∫ t, w1 a t * f' t ^ 2 = ∫ t, t * (w1 a t * F t) := by
    rw [one_div_mul_eq_div, div_eq_iff (by positivity)]; /-> ⊢ ∫ (t : ℝ), w1 a t * f' t ^ 2 = (∫ (t : ℝ), t * (w1 a t * F t)) * (2 * a) -/ linarith
  nlinarith [sq_nonneg ((∫ t, w1 a t * f t) - f 0)]

omit ha in
lemma BC.line {F : Space → ℝ} (h : BC F) (y : Space) (k) : BC fun t : ℝ => F (y + t • ek k) :=
  ⟨h.1.comp (by fun_prop), h.2.imp fun _ k _ => k _⟩

def avg (a : ℝ) (A : Space) (k : Fin 3) (F : Space → ℝ) (x : Space) : ℝ := ∫ t, w1 a t * F (x + (A k - x k) • ek k + t • ek k)

lemma avg_bc (A k) {F} (h : BC F) : BC (avg a A k F) := by
  obtain ⟨c, C, h⟩ := h
  --> c : Continuous F;  C : ℝ;  h : ∀ (x : Space), ‖F x‖ ≤ C
  have n := w1_nice ha
  --> n : Nice (w1 a)
  have cw := n.1
  --> cw : Continuous (w1 a)
  have b : ∀ t y, ‖w1 a t * F y‖ ≤ ‖w1 a t‖ * C := fun t y => by rw [norm_mul]; gcongr; /-> t : ℝ;  y : Space  ⊢ ‖F y‖ ≤ C -/ exact h y
  have i := (n.int (μ := volume)).norm.mul_const C
  --> i : Integrable (fun x => ‖w1 a x‖ * C) volume
  exact ⟨continuous_of_dominated (fun y => (by fun_prop : Continuous _).aestronglyMeasurable) (fun y => .of_forall fun t => b _ _) i (.of_forall fun t => by fun_prop),
    _, fun x => norm_integral_le_of_norm_le i (.of_forall fun t => b _ _)⟩

lemma avg_mono (A k) {F G} (h : BC F) (g : BC G) (l : ∀ x, F x ≤ G x) (x) : avg a A k F x ≤ avg a A k G x :=
  integral_mono ((w1_nice ha).mulbc (h.line _ _)).int ((w1_nice ha).mulbc (g.line _ _)).int fun t => mul_le_mul_of_nonneg_left (l _) (w1_pos ha t).le

lemma avg_le (A k) {F G K v} (h : BC F) (g : BC G) (hk : BC K) (l : ∀ x, F x ≤ G x + v * K x) (x) :
    avg a A k F x ≤ avg a A k G x + v * avg a A k K x := by
  refine (avg_mono ha A k h (g.axpy v hk) l x).trans_eq ?_
  --> ⊢ avg a A k (fun x => G x + v * K x) x = avg a A k G x + v * avg a A k K x
  simp only [avg, mul_add, mul_left_comm _ v]
  --> ⊢ ∫ (t : ℝ), w1 a t * G (x + (A.ofLp k - x.ofLp k) • ek k + t • ek k) + v * (w1 a t * K (x + (A.ofLp k - x.ofLp k) • ek k + t • ek k)) = (∫ (t : ℝ), w1 a t * G (x + (A.ofLp k - x.ofLp k) • ek k + t • ek k)) + v * ∫ (t : ℝ), w1 a t * K (x + (A.ofLp k - x.ofLp k) • ek k + t • ek k)
  rw [integral_add ((w1_nice ha).mulbc (g.line _ _)).int (((w1_nice ha).mulbc (hk.line _ _)).cmul v).int, integral_const_mul]

lemma avg_sq (A k) {F} (h : BC F) (x) : avg a A k F x ^ 2 ≤ avg a A k (fun x => F x ^ 2) x := w1_jensen ha (h.line _ _)

omit ha in
lemma PD.at {k f f'} (h : PD k f f') (y : Space) (t : ℝ) : HasDerivAt (fun t : ℝ => f (y + t • ek k)) (f' (y + t • ek k)) t := by
  have := h (y + t • ek k)
  rw [← sub_self t] at this
  simpa [sub_smul] using this.comp_sub_const t t

lemma avg_poin (A k) {F F'} (h : BC F) (h' : BC F') (p : PD k F F') (x) :
    avg a A k (fun x => F x ^ 2) x ≤ avg a A k F x ^ 2 + 1 / (2 * a) * avg a A k (fun x => F' x ^ 2) x :=
  poincare1 ha (h.line _ _) (h'.line _ _) (p.at _)

lemma avg_pd (A) {j} (k) (jk : k ≠ j) {F F'} (h : BC F) (h' : BC F') (p : PD j F F') : PD j (avg a A k F) (avg a A k F') := by
  intro x
  --> x : Space  ⊢ HasDerivAt (fun t => avg a A k F (x + t • ek j)) (avg a A k F' x) 0
  have e : ∀ s t : ℝ, x + s • ek j + (A k - (x + s • ek j) k) • ek k + t • ek k = x + (A k - x k) • ek k + t • ek k + s • ek j := by
    intro s t
    --> s t : ℝ
    have : (x + s • ek j) k = x k := by simp [ek, jk]
    rw [this]; /-> ⊢ x + s • ek j + (A.ofLp k - x.ofLp k) • ek k + t • ek k = … -/ abel
  simp only [avg, e]
  --> ⊢ HasDerivAt (fun t => ∫ (t_1 : ℝ), w1 a t_1 * F (x + (A.ofLp k - x.ofLp k) • ek k + t_1 • ek k + t • ek j)) (∫ (t : ℝ), w1 a t * F' (x + (A.ofLp k - x.ofLp k) • ek k + t • ek k)) 0
  obtain ⟨c', C, hC⟩ := h'
  --> c' : Continuous F';  C : ℝ;  hC : ∀ (x : Space), ‖F' x‖ ≤ C
  have c := h.1
  --> c : Continuous F
  have n := w1_nice ha
  --> n : Nice (w1 a)
  have cw := n.1
  --> cw : Continuous (w1 a)
  have := (hasDerivAt_integral_of_dominated_loc_of_deriv_le (μ := volume) (x₀ := (0 : ℝ)) (F := fun s t => w1 a t * F (x + (A k - x k) • ek k + t • ek k + s • ek j))
    (F' := fun s t => w1 a t * F' (x + (A k - x k) • ek k + t • ek k + s • ek j)) univ_mem (.of_forall fun s => (by fun_prop : Continuous _).aestronglyMeasurable)
    (by simpa using (n.mulbc (h.line _ k)).int) (by fun_prop : Continuous _).aestronglyMeasurable
    (.of_forall fun t s _ => by rw [norm_mul]; exact mul_le_mul_of_nonneg_left (hC _) (norm_nonneg _)) (n.int.norm.mul_const C)
    (.of_forall fun t s _ => (p.at _ s).const_mul _)).2
  --> this : HasDerivAt (fun n => ∫ (a_1 : ℝ), w1 a a_1 * F (x + (A.ofLp k - x.ofLp k) • ek k + a_1 • ek k + n • ek j)) (∫ (a_1 : ℝ), w1 a a_1 * F' (x + (A.ofLp k - x.ofLp k) • ek k + a_1 • ek k + 0 • ek j)) 0
  simpa using this

lemma avg_all (A) {F} (h : BC F) : ∫ x, ga a A x * F x = p32 (π / a) * avg a A 0 (avg a A 1 (avg a A 2 F)) 0 := by
  let e : Space ≃ᵐ ℝ × ℝ × ℝ := (MeasurableEquiv.toLp 2 (Fin 3 → ℝ)).symm.trans ((MeasurableEquiv.piFinSuccAbove (fun _ => ℝ) 0).trans ((MeasurableEquiv.refl ℝ).prodCongr MeasurableEquiv.finTwoArrow))
  have mp : MeasurePreserving e := (((MeasurePreserving.id volume).prod (volume_preserving_finTwoArrow ℝ)).comp (volume_preserving_piFinSuccAbove (fun _ => ℝ) 0)).comp (PiLp.volume_preserving_ofLp (Fin 3))
  have mq := (measurePreserving_add_right volume A).comp mp.symm
  --> mq : MeasurePreserving ((fun x => x + A) ∘ ⇑e.symm) volume volume
  have i := mq.integrable_comp_of_integrable ((ga_nice ha A).mulbc h).int
  --> i : Integrable ((fun x => ga a A x * F x) ∘ (fun x => x + A) ∘ ⇑e.symm) volume
  rw [← integral_add_right_eq_self _ A, ← mp.symm.integral_comp']
  --> ⊢ ∫ (x : ℝ × ℝ × ℝ), ga a A (e.symm x + A) * F (e.symm x + A) ∂volume = …
  refine (integral_prod _ i).trans ?_
  --> ⊢ ∫ (x : ℝ) (y : ℝ × ℝ), ((fun x => ga a A x * F x) ∘ (fun x => x + A) ∘ ⇑e.symm) (x, y) = …
  simp only [avg, ← integral_const_mul]
  refine integral_congr_ae (i.prod_right_ae.mono fun x hx => (integral_prod _ hx).trans ?_)
  --> x : ℝ
  --> hx : Integrable (fun y => ((fun x => ga a A x * F x) ∘ (fun x => x + A) ∘ ⇑e.symm) (x, y)) volume
  --> ⊢ (long)
  dsimp only; congr 1; ext y; congr 1; ext z
  --> y z : ℝ
  --> ⊢ … (x, y, z) = p32 (π / a) * (w1 a x * (w1 a y * (w1 a z * F (0 + (A.ofLp 0 - WithLp.ofLp 0 0) • ek 0 + x • ek 0 + (A.ofLp 1 - (0 + (A.ofLp 0 - WithLp.ofLp 0 0) • ek 0 + x • ek 0).ofLp 1) • ek 1 + y • ek 1 + (A.ofLp 2 - (0 + (A.ofLp 0 - WithLp.ofLp 0 0) • ek 0 + x • ek 0 + (A.ofLp 1 - (0 + (A.ofLp 0 - WithLp.ofLp 0 0) • ek 0 + x • ek 0).ofLp 1) • ek 1 + y • ek 1).ofLp 2) • ek 2 + z • ek 2))))
  have : e.symm (x, y, z) = !₂[x, y, z] := e.symm_apply_eq.2 rfl
  simp only [Function.comp, this, ← mul_assoc]
  --> ⊢ ga a A (!₂[x, y, z] + A) * F (!₂[x, y, z] + A) = p32 (π / a) * w1 a x * w1 a y * w1 a z * …
  congr 1
  --> ⊢ ga a A (!₂[x, y, z] + A) = p32 (π / a) * w1 a x * w1 a y * w1 a z
  · have q : 0 < √(π / a) := by positivity
    simp only [ga, add_sub_cancel_right, nsq, mul_add, exp_add, w1, p32]
    --> ⊢ rexp (-a * ![x, y, z] 0 ^ 2) * rexp (-a * ![x, y, z] 1 ^ 2) * rexp (-a * ![x, y, z] 2 ^ 2) = π / a * √(π / a) * ((√(π / a))⁻¹ * rexp (-a * x ^ 2)) * ((√(π / a))⁻¹ * rexp (-a * y ^ 2)) * ((√(π / a))⁻¹ * rexp (-a * z ^ 2))
    nth_rw 1 [← sq_sqrt (by positivity : 0 ≤ π / a)]
    --> ⊢ … = √(π / a) ^ 2 * √(π / a) * ((√(π / a))⁻¹ * rexp (-a * x ^ 2)) * ((√(π / a))⁻¹ * rexp (-a * y ^ 2)) * ((√(π / a))⁻¹ * rexp (-a * z ^ 2))
    generalize √(π / a) = r at q
    --> r : ℝ;  q : 0 < r
    --> ⊢ … = r ^ 2 * r * (r⁻¹ * rexp (-a * x ^ 2)) * (r⁻¹ * rexp (-a * y ^ 2)) * (r⁻¹ * rexp (-a * z ^ 2))
    simp; /-> ⊢ rexp (-(a * x ^ 2)) * rexp (-(a * y ^ 2)) * rexp (-(a * z ^ 2)) = r ^ 2 * r * (r⁻¹ * rexp (-(a * x ^ 2))) * (r⁻¹ * rexp (-(a * y ^ 2))) * (r⁻¹ * rexp (-(a * z ^ 2))) -/ field_simp
  --> ⊢ F (!₂[x, y, z] + A) = …
  · congr 1; ext k; /-> k : Fin 3  ⊢ (!₂[x, y, z] + A).ofLp k = ….ofLp k -/ fin_cases k <;> simp [ek, add_comm]

lemma poincare (A) {f} {f' : Fin 3 → Space → ℝ} (n : Nice f) (d : ∀ k, Nice (f' k)) (p : ∀ k, PD k f (f' k)) :
    ∫ x, ga a A x * f x ^ 2 ≤ (∫ x, ga a A x * f x) ^ 2 / p32 (π / a) + 1 / (2 * a) * ∑ k, ∫ x, ga a A x * f' k x ^ 2 := by
  have b := n.bc
  --> b : BC f
  have b' := fun k => (d k).bc
  --> b' : ∀ (k : Fin 3), BC (f' k)
  have B := fun k {F} => avg_bc ha A k (F := F)
  --> B : ∀ (k : Fin 3) {F : Space → ℝ}, BC F → BC (avg a A k F)
  have s2 := avg_le ha A 0 (B 1 (B 2 b.sq)) (B 1 (B 2 b).sq) (B 1 (B 2 (b' 2).sq))
    (avg_le ha A 1 (B 2 b.sq) (B 2 b).sq (B 2 (b' 2).sq) (avg_poin ha A 2 b (b' 2) (p 2))) 0
  --> s2 : avg a A 0 (avg a A 1 (avg a A 2 fun x => f x ^ 2)) 0 ≤ avg a A 0 (avg a A 1 fun x => avg a A 2 f x ^ 2) 0 + 1 / (2 * a) * avg a A 0 (avg a A 1 (avg a A 2 fun x => f' 2 x ^ 2)) 0
  have s1 := avg_le ha A 0 (B 1 (B 2 b).sq) (B 1 (B 2 b)).sq (B 1 (B 2 (b' 1)).sq)
    (avg_poin ha A 1 (B 2 b) (B 2 (b' 1)) (avg_pd ha A 2 (by decide) b (b' 1) (p 1))) 0
  --> s1 : avg a A 0 (avg a A 1 fun x => avg a A 2 f x ^ 2) 0 ≤ avg a A 0 (fun x => avg a A 1 (avg a A 2 f) x ^ 2) 0 + 1 / (2 * a) * avg a A 0 (avg a A 1 fun x => avg a A 2 (f' 1) x ^ 2) 0
  have s0 := avg_poin ha A 0 (B 1 (B 2 b)) (B 1 (B 2 (b' 0))) (avg_pd ha A 1 (by decide) (B 2 b) (B 2 (b' 0)) (avg_pd ha A 2 (by decide) b (b' 0) (p 0))) 0
  --> s0 : avg a A 0 (fun x => avg a A 1 (avg a A 2 f) x ^ 2) 0 ≤ avg a A 0 (avg a A 1 (avg a A 2 f)) 0 ^ 2 + 1 / (2 * a) * avg a A 0 (fun x => avg a A 1 (avg a A 2 (f' 0)) x ^ 2) 0
  have j := fun k => avg_mono ha A 0 (B 1 (B 2 (b' k)).sq) (B 1 (B 2 (b' k).sq)) (avg_mono ha A 1 (B 2 (b' k)).sq (B 2 (b' k).sq) (avg_sq ha A 2 (b' k))) 0
  --> j : ∀ (k : Fin 3), avg a A 0 (avg a A 1 fun x => avg a A 2 (f' k) x ^ 2) 0 ≤ avg a A 0 (avg a A 1 (avg a A 2 fun x => f' k x ^ 2)) 0
  have j0 := (avg_mono ha A 0 (B 1 (B 2 (b' 0))).sq (B 1 (B 2 (b' 0)).sq) (avg_sq ha A 1 (B 2 (b' 0))) 0).trans (j 0)
  --> j0 : avg a A 0 (fun x => avg a A 1 (avg a A 2 (f' 0)) x ^ 2) 0 ≤ avg a A 0 (avg a A 1 (avg a A 2 fun x => f' 0 x ^ 2)) 0
  have q : 0 < p32 (π / a) := by unfold p32; /-> ⊢ 0 < π / a * √(π / a) -/ positivity
  have v : 0 ≤ 1 / (2 * a) := by positivity
  simp only [avg_all ha A b.sq, avg_all ha A b, fun k => avg_all ha A (b' k).sq, ← mul_sum]
  --> ⊢ p32 (π / a) * avg a A 0 (avg a A 1 (avg a A 2 fun x => f x ^ 2)) 0 ≤ (p32 (π / a) * avg a A 0 (avg a A 1 (avg a A 2 f)) 0) ^ 2 / p32 (π / a) + 1 / (2 * a) * (p32 (π / a) * ∑ i, avg a A 0 (avg a A 1 (avg a A 2 fun x => f' i x ^ 2)) 0)
  rw [mul_pow, pow_two (p32 _), mul_assoc, mul_div_cancel_left₀ _ q.ne', mul_left_comm (1 / (2 * a)), ← mul_add, Fin.sum_univ_three]
  --> ⊢ … ≤ p32 (π / a) * (… ^ 2 + 1 / (2 * a) * (avg a A 0 (avg a A 1 (avg a A 2 fun x => f' 0 x ^ 2)) 0 + avg a A 0 (avg a A 1 (avg a A 2 fun x => f' 1 x ^ 2)) 0 + avg a A 0 (avg a A 1 (avg a A 2 fun x => f' 2 x ^ 2)) 0))
  refine mul_le_mul_of_nonneg_left ?_ q.le
  --> ⊢ avg a A 0 (avg a A 1 (avg a A 2 fun x => f x ^ 2)) 0 ≤ avg a A 0 (avg a A 1 (avg a A 2 f)) 0 ^ 2 + 1 / (2 * a) * (avg a A 0 (avg a A 1 (avg a A 2 fun x => f' 0 x ^ 2)) 0 + avg a A 0 (avg a A 1 (avg a A 2 fun x => f' 1 x ^ 2)) 0 + avg a A 0 (avg a A 1 (avg a A 2 fun x => f' 2 x ^ 2)) 0)
  linarith [mul_le_mul_of_nonneg_left j0 v, mul_le_mul_of_nonneg_left (j 1) v]
end

end Sol
end

noncomputable section
namespace Sol
open MeasureTheory Real Finset
open scoped ComplexConjugate

def NS (E) [NormedAddCommGroup E] : Submodule ℂ (E → ℂ) where
  carrier := {f | Nice f}
  add_mem' := Nice.add
  zero_mem' := Nice.zero
  smul_mem' c _ h := Nice.cmul h c

lemma NS.nice {E} [NormedAddCommGroup E] (f : NS E) : Nice f.1 := f.2

abbrev Form (V) [AddCommGroup V] [Module ℂ V] := V →ₗ⋆[ℂ] V →ₗ[ℂ] ℂ

def ipw {E} [NormedAddCommGroup E] [MeasureSpace E] (w : E → ℝ) (hw : Wt w) : Form (NS E) :=
  LinearMap.mk₂'ₛₗ _ _ (fun f g => ∫ x, (w x : ℂ) * (conj (f.1 x) * g.1 x))
    (fun f g h => by
      --> ⊢ ∫ (x : E), ↑(w x) * ((starRingEnd ℂ) (↑(f + g) x) * ↑h x) = (∫ (x : E), ↑(w x) * ((starRingEnd ℂ) (↑f x) * ↑h x)) + ∫ (x : E), ↑(w x) * ((starRingEnd ℂ) (↑g x) * ↑h x)
      rw [← integral_add (hw.c ((NS.nice f).cj.mul h.2)) (hw.c ((NS.nice g).cj.mul h.2))]; /-> ⊢ … = ∫ (a : E), ↑(w a) * ((starRingEnd ℂ) (↑f a) * ↑h a) + ↑(w a) * ((starRingEnd ℂ) (↑g a) * ↑h a) -/ simp [add_mul, mul_add])
    (fun c f g => by rw [← integral_smul]; congr 1; ext x; simp; /-> x : E  ⊢ ↑(w x) * ((starRingEnd ℂ) c * (starRingEnd ℂ) (↑f x) * ↑g x) = (starRingEnd ℂ) c * (↑(w x) * ((starRingEnd ℂ) (↑f x) * ↑g x)) -/ ring)
    (fun f g h => by
      --> ⊢ ∫ (x : E), ↑(w x) * ((starRingEnd ℂ) (↑f x) * ↑(g + h) x) = (∫ (x : E), ↑(w x) * ((starRingEnd ℂ) (↑f x) * ↑g x)) + ∫ (x : E), ↑(w x) * ((starRingEnd ℂ) (↑f x) * ↑h x)
      rw [← integral_add (hw.c ((NS.nice f).cj.mul g.2)) (hw.c ((NS.nice f).cj.mul h.2))]; /-> ⊢ … = ∫ (a : E), ↑(w a) * ((starRingEnd ℂ) (↑f a) * ↑g a) + ↑(w a) * ((starRingEnd ℂ) (↑f a) * ↑h a) -/ simp [add_mul, mul_add])
    (fun c f g => by rw [← integral_smul]; congr 1; ext x; simp; /-> x : E  ⊢ ↑(w x) * ((starRingEnd ℂ) (↑f x) * (c * ↑g x)) = c * (↑(w x) * ((starRingEnd ℂ) (↑f x) * ↑g x)) -/ ring)

lemma ipw_apply {E} [NormedAddCommGroup E] [MeasureSpace E] (w : E → ℝ) (hw : Wt w) (f g : NS E) :
    ipw w hw f g = ∫ x, (w x : ℂ) * (conj (f.1 x) * g.1 x) := rfl
lemma ipw_symm {E} [NormedAddCommGroup E] [MeasureSpace E] (w : E → ℝ) (hw : Wt w) (f g : NS E) : ipw w hw f g = conj (ipw w hw g f) := by
  simp [ipw_apply, ← integral_conj, mul_comm]
lemma ipw_re {E} [NormedAddCommGroup E] [MeasureSpace E] (w : E → ℝ) (hw : Wt w) (f g : NS E) :
    (ipw w hw f g).re = ∫ x, w x * (conj (f.1 x) * g.1 x).re := by
  simpa [ipw_apply] using (integral_re (hw.c ((NS.nice f).cj.mul g.2))).symm
lemma ipw_self {E} [NormedAddCommGroup E] [MeasureSpace E] (w : E → ℝ) (hw : Wt w) (f : NS E) :
    (ipw w hw f f).re = (∫ x, w x * (f.1 x).re ^ 2) + ∫ x, w x * (f.1 x).im ^ 2 := by
  rw [ipw_re, ← integral_add (hw _ (NS.nice f).re.sq) (hw _ (NS.nice f).im.sq)]; /-> ⊢ ∫ (x : E), w x * ((starRingEnd ℂ) (↑f x) * ↑f x).re = ∫ (a : E), w a * (↑f a).re ^ 2 + w a * (↑f a).im ^ 2 -/ simp [sq, mul_add]
lemma ipw_real {E} [NormedAddCommGroup E] [MeasureSpace E] {w : E → ℝ} {hw : Wt w} {f g : NS E} {u v : E → ℝ} (hf : ∀ x, f.1 x = u x) (hg : ∀ x, g.1 x = v x) :
    ipw w hw f g = (∫ x, w x * (u x * v x) : ℝ) := by
  rw [← integral_complex_ofReal]; /-> ⊢ ((ipw w hw) f) g = ∫ (x : E), ↑(w x * (u x * v x)) -/ simp [ipw_apply, hf, hg]

def H1 : Submodule ℂ (Space → ℂ) where
  carrier := {f | Nice f ∧ ContDiff ℝ (⊤ : ℕ∞) f ∧ ∀ k, Nice fun x => fderiv ℝ f x (ek k)}
  add_mem' {f g} a b := ⟨a.1.add b.1, a.2.1.add b.2.1, fun k => by
    --> ⊢ Nice fun x => (fderiv ℝ (f + g) x) (ek k)
    simpa [fun x => fderiv_add (a.2.1.differentiable (by simp) x) (b.2.1.differentiable (by simp) x)] using (a.2.2 k).add (b.2.2 k)⟩
  zero_mem' := ⟨Nice.zero, contDiff_const, fun k => by simpa using Nice.zero⟩
  smul_mem' c f a := ⟨a.1.cmul c, a.2.1.const_smul c, fun k => by
    --> ⊢ Nice fun x => (fderiv ℝ (c • f) x) (ek k)
    simpa [fun x => fderiv_const_smul (a.2.1.differentiable (by simp) x) c] using (a.2.2 k).cmul c⟩

/-- One-particle functions. -/
def V1 : Type := H1
instance : AddCommGroup V1 := inferInstanceAs (AddCommGroup H1)
instance : Module ℂ V1 := inferInstanceAs (Module ℂ H1)
abbrev V2 := NS (Space × Space)

def vl : V1 →ₗ[ℂ] NS Space := ⟨⟨fun f => ⟨f.1, f.2.1⟩, fun _ _ => rfl⟩, fun _ _ => rfl⟩
lemma V1.smooth (f : V1) : ContDiff ℝ (⊤ : ℕ∞) (vl f).1 := f.2.2.1
lemma V1.diff (f : V1) : Differentiable ℝ (vl f).1 := f.smooth.differentiable (by simp)
def dd (k : Fin 3) : V1 →ₗ[ℂ] NS Space where
  toFun f := ⟨fun x => fderiv ℝ (vl f).1 x (ek k), f.2.2.2 k⟩
  map_add' f g := by ext x; /-> x : Space  ⊢ ↑⟨fun x => (fderiv ℝ (↑(vl (f + g))) x) (ek k), ⋯⟩ x = ↑(⟨fun x => (fderiv ℝ (↑(vl f)) x) (ek k), ⋯⟩ + ⟨fun x => (fderiv ℝ (↑(vl g)) x) (ek k), ⋯⟩) x -/ simp [fderiv_add (f.diff x) (g.diff x)]
  map_smul' c f := by ext x; /-> x : Space  ⊢ ↑⟨fun x => (fderiv ℝ (↑(vl (c • f))) x) (ek k), ⋯⟩ x = ↑((RingHom.id ℂ) c • ⟨fun x => (fderiv ℝ (↑(vl f)) x) (ek k), ⋯⟩) x -/ simp [fderiv_const_smul (f.diff x)]

lemma V1.line (f : V1) (k x) : HasDerivAt (fun t : ℝ => (vl f).1 (x + t • ek k)) ((dd k f).1 x) 0 := (f.diff x).hasFDerivAt.hasLineDerivAt _
lemma V1.re (f : V1) : H1r (fun x => ((vl f).1 x).re) (fun k x => ((dd k f).1 x).re) :=
  ⟨(NS.nice _).re, fun k => (NS.nice _).re, fun k x => Complex.reCLM.hasFDerivAt.comp_hasDerivAt _ (f.line k x)⟩
lemma V1.im (f : V1) : H1r (fun x => ((vl f).1 x).im) (fun k x => ((dd k f).1 x).im) :=
  ⟨(NS.nice _).im, fun k => (NS.nice _).im, fun k x => Complex.imCLM.hasFDerivAt.comp_hasDerivAt _ (f.line k x)⟩

lemma H1r.fd {f f'} (h : H1r f f') (s : ContDiff ℝ (⊤ : ℕ∞) f) (k x) : fderiv ℝ (fun x => (f x : ℂ)) x (ek k) = f' k x :=
  HasDerivAt.unique (((Complex.ofRealCLM.contDiff.comp s).differentiable (by simp) x).hasFDerivAt.hasLineDerivAt (ek k)) (h.pd k x).ofReal_comp
def H1r.v {f f'} (h : H1r f f') (s : ContDiff ℝ (⊤ : ℕ∞) f) : V1 :=
  ⟨fun x => f x, h.n.ofReal, Complex.ofRealCLM.contDiff.comp s, fun k => by simpa only [h.fd s] using (h.d k).ofReal⟩
lemma H1r.vl_eq {f f'} (h : H1r f f') (s) (x) : (vl (h.v s)).1 x = f x := rfl
lemma H1r.dd_eq {f f'} (h : H1r f f') (s) (k x) : (dd k (h.v s)).1 x = f' k x := h.fd s k x

def SS : Form V1 := ((ipw _ (wt_const 1)).comp vl).compl₂ vl
def TT : Form V1 := (1 / 2 : ℂ) • ∑ k, ((ipw _ (wt_const 1)).comp (dd k)).compl₂ (dd k)
def KK (k : ℕ) (A : Space) : Form V1 := ((ipw _ (wt_ker k A)).comp vl).compl₂ vl
def S2 : Form V2 := ipw _ (wt_const 1)
def K2 (k : ℕ) : Form V2 := ipw _ (wt_ker2 k)
lemma SS_def (f g) : SS f g = ipw _ (wt_const 1) (vl f) (vl g) := rfl
lemma KK_def (k A f g) : KK k A f g = ipw _ (wt_ker k A) (vl f) (vl g) := rfl
lemma TT_def (f g) : TT f g = (∑ k, ipw _ (wt_const 1) (dd k f) (dd k g)) / 2 := by simp [TT]; /-> ⊢ 2⁻¹ * ∑ c, ((ipw (fun x => 1) SS._proof_3) ((dd c) f)) ((dd c) g) = … -/ ring
lemma SS_symm (f g) : SS f g = conj (SS g f) := by rw [SS_def, SS_def, ipw_symm]
lemma KK_symm (k A f g) : KK k A f g = conj (KK k A g f) := by rw [KK_def, KK_def, ipw_symm]
lemma TT_symm (f g) : TT f g = conj (TT g f) := by simp only [TT_def, map_div₀, map_sum, ← ipw_symm, map_ofNat]
lemma K2_symm (k f g) : K2 k f g = conj (K2 k g f) := ipw_symm ..

def tp : V1 →ₗ[ℂ] V1 →ₗ[ℂ] V2 :=
  LinearMap.mk₂ ℂ (fun f g => ⟨fun p => (vl f).1 p.1 * (vl g).1 p.2, (NS.nice _).tens (NS.nice _)⟩)
    (by intros; ext; simp; ring) (by intros; ext; simp; ring) (by intros; ext; simp; ring) (by intros; ext; simp; /-> c✝ : ℂ;  m✝ n✝ : V1;  x✝ : Space × Space  ⊢ ↑(vl m✝) x✝.1 * (c✝ * ↑(vl n✝) x✝.2) = c✝ * (↑(vl m✝) x✝.1 * ↑(vl n✝) x✝.2) -/ ring)
lemma tp_apply (f g p) : (tp f g).1 p = (vl f).1 p.1 * (vl g).1 p.2 := rfl

structure Prim where
  a : ℝ
  A : Space
  h : 0 < a
def Prim.v (p : Prim) : V1 := (h1r_ga p.h p.A).v (ga_smooth ..)
lemma Prim.vl_eq (p : Prim) (x) : (vl p.v).1 x = ga p.a p.A x := rfl

lemma SS_prim (p q : Prim) : SS p.v q.v = ov p.a q.a (‖p.A - q.A‖ ^ 2) := by
  rw [SS_def, ipw_real p.vl_eq q.vl_eq]; /-> ⊢ ↑(∫ (x : Space), 1 * (ga p.a p.A x * ga q.a q.A x)) = ↑(ov p.a q.a (‖p.A - q.A‖ ^ 2)) -/ simp only [one_mul, ga_ov (add_pos p.h q.h)]
lemma TT_prim (p q : Prim) : TT p.v q.v = kin p.a q.a (‖p.A - q.A‖ ^ 2) := by
  simp only [TT_def, Prim.v, ipw_real (H1r.dd_eq _ _ _) (H1r.dd_eq _ _ _), one_mul, ← Complex.ofReal_sum, ga_kin p.h q.h]; /-> ⊢ ↑(2 * kin p.a q.a (‖p.A - q.A‖ ^ 2)) / 2 = ↑(kin p.a q.a (‖p.A - q.A‖ ^ 2)) -/ simp
lemma KK_prim (k C) (p q : Prim) : KK k C p.v q.v = (ov p.a q.a (‖p.A - q.A‖ ^ 2) * pot k (p.a + q.a) (‖mid p.a q.a p.A q.A - C‖ ^ 2) : ℝ) := by
  rw [KK_def, ipw_real p.vl_eq q.vl_eq, ga_nuc k p.h q.h]
lemma K2_prim (k) (p q r s : Prim) : K2 k (tp p.v r.v) (tp q.v s.v) = eri k p.a q.a r.a s.a p.A q.A r.A s.A := by
  rw [← ga_eri k p.h q.h r.h s.h, ← integral_complex_ofReal, K2, ipw_apply]; congr 1; ext x
  --> x : Space × Space
  --> ⊢ ↑(ker k (x.1 - x.2)) * ((starRingEnd ℂ) (↑((tp p.v) r.v) x) * ↑((tp q.v) s.v) x) = ↑(ker k (x.1 - x.2) * (ga p.a p.A x.1 * ga q.a q.A x.1 * (ga r.a r.A x.2 * ga s.a s.A x.2)))
  simp only [tp_apply, Prim.vl_eq, map_mul, Complex.conj_ofReal]; push_cast; /-> ⊢ ↑(ker k (x.1 - x.2)) * (↑(ga p.a p.A x.1) * ↑(ga r.a r.A x.2) * (↑(ga q.a q.A x.1) * ↑(ga s.a s.A x.2))) = ↑(ker k (x.1 - x.2)) * (↑(ga p.a p.A x.1) * ↑(ga q.a q.A x.1) * (↑(ga r.a r.A x.2) * ↑(ga s.a s.A x.2))) -/ ring

lemma bazley {E} [NormedAddCommGroup E] [MeasureSpace E] {v r : E → ℝ} (hv : Wt v) (hr : Wt r) (h1 : Wt fun _ : E => 1)
    (h : ∀ᵐ x, 0 < r x ∧ v x = 1 / r x) (f w : NS E) : 2 * (ipw _ h1 w f).re ≤ (ipw v hv f f).re + (ipw r hr w w).re := by
  have n := fun f g : NS E => ((NS.nice f).cj.mul (NS.nice g)).re
  --> n : ∀ (f g : ↥(NS E)), Nice fun x => ((starRingEnd ℂ) (↑f x) * ↑g x).re
  simp only [ipw_re]
  --> ⊢ 2 * ∫ (x : E), 1 * ((starRingEnd ℂ) (↑w x) * ↑f x).re ≤ (∫ (x : E), v x * ((starRingEnd ℂ) (↑f x) * ↑f x).re) + ∫ (x : E), r x * ((starRingEnd ℂ) (↑w x) * ↑w x).re
  rw [← integral_add (hv _ (n _ _)) (hr _ (n _ _)), ← integral_const_mul]
  --> ⊢ ∫ (a : E), 2 * (1 * ((starRingEnd ℂ) (↑w a) * ↑f a).re) ≤ ∫ (a : E), v a * ((starRingEnd ℂ) (↑f a) * ↑f a).re + r a * ((starRingEnd ℂ) (↑w a) * ↑w a).re
  refine integral_mono_ae ((h1 _ (n _ _)).const_mul 2) ((hv _ (n _ _)).add (hr _ (n _ _))) (h.mono fun x ⟨p, e⟩ => ?_)
  --> x : E;  x✝ : 0 < r x ∧ v x = 1 / r x;  p : 0 < r x;  e : v x = 1 / r x
  --> ⊢ (fun a => …) x ≤ (fun a => …) x
  simp [e]; field_simp
  --> ⊢ 2 * ((↑w x).re * (↑f x).re + (↑w x).im * (↑f x).im) * r x ≤ (↑f x).re ^ 2 + (↑f x).im ^ 2 + r x ^ 2 * ((↑w x).re ^ 2 + (↑w x).im ^ 2)
  nlinarith [sq_nonneg ((f.1 x).re - r x * (w.1 x).re), sq_nonneg ((f.1 x).im - r x * (w.1 x).im)]

lemma bazley1 (A) (f w : V1) : 2 * (SS w f).re ≤ (KK 0 A f f).re + (KK 1 A w w).re := by
  rw [SS_def, KK_def, KK_def]
  --> ⊢ 2 * (((ipw (fun x => 1) ⋯) (vl w)) (vl f)).re ≤ (((ipw (fun x => ker 0 (x - A)) ⋯) (vl f)) (vl f)).re + (((ipw (fun x => ker 1 (x - A)) ⋯) (vl w)) (vl w)).re
  exact bazley _ _ _ (((volume : Measure Space).ae_ne A).mono fun x hx => by simpa [ker, sub_eq_zero] using hx) _ _
lemma bazley2 (f w : V2) : 2 * (S2 w f).re ≤ (K2 0 f f).re + (K2 1 w w).re := by
  unfold S2 K2
  --> ⊢ 2 * (((ipw (fun x => 1) S2._proof_1) w) f).re ≤ (((ipw (fun p => ker 0 (p.1 - p.2)) ⋯) f) f).re + (((ipw (fun p => ker 1 (p.1 - p.2)) ⋯) w) w).re
  have : ∀ᵐ p : Space × Space ∂volume.prod volume, p.1 ≠ p.2 :=
    (Measure.ae_prod_iff_ae_ae (isOpen_ne_fun continuous_fst continuous_snd).measurableSet).2 (.of_forall fun x => ((volume : Measure Space).ae_ne x).mono fun _ h => h.symm)
  exact bazley _ _ _ (this.mono fun x hx => by simpa [ker, sub_eq_zero] using hx) _ _

lemma TT_self (f : V1) : (TT f f).re = (∑ k, ∫ x, ((dd k f).1 x).re ^ 2) / 2 + (∑ k, ∫ x, ((dd k f).1 x).im ^ 2) / 2 := by
  simp [TT_def, ipw_self, sum_add_distrib, add_div]
lemma SS_re (p : Prim) (f : V1) : (SS p.v f).re = ∫ x, ga p.a p.A x * ((vl f).1 x).re := by simp [SS_def, ipw_re, p.vl_eq]
lemma SS_im (p : Prim) (f : V1) : (SS p.v f).im = ∫ x, ga p.a p.A x * ((vl f).1 x).im := by
  simpa using SS_re p ((-Complex.I) • f)

def Prim.nw (p q : Prim) : ℝ := newt p.a q.a (‖p.A - q.A‖ ^ 2)

lemma newtonC {ι} (s : Finset ι) (c : ι → ℂ) (p : ι → Prim) (f : V1) :
    2 * (SS (∑ i ∈ s, c i • (p i).v) f).re ≤ (TT f f).re + (∑ i ∈ s, ∑ j ∈ s, conj (c i) * c j * ((p i).nw (p j) : ℂ)).re := by
  have a := newton s (fun i => (c i).re) _ (fun i => (p i).h) (fun i => (p i).A) f.re
  --> a : 2 * ∑ i ∈ s, (c i).re * ∫ (x : Space), ga (p i).a (p i).A x * (↑(vl f) x).re ≤ (∑ k, ∫ (x : Space), (↑((dd k) f) x).re ^ 2) / 2 + ∑ i ∈ s, ∑ j ∈ s, (c i).re * (c j).re * newt (p i).a (p j).a (‖(p i).A - (p j).A‖ ^ 2)
  have b := newton s (fun i => (c i).im) _ (fun i => (p i).h) (fun i => (p i).A) f.im
  --> b : 2 * ∑ i ∈ s, (c i).im * ∫ (x : Space), ga (p i).a (p i).A x * (↑(vl f) x).im ≤ (∑ k, ∫ (x : Space), (↑((dd k) f) x).im ^ 2) / 2 + ∑ i ∈ s, ∑ j ∈ s, (c i).im * (c j).im * newt (p i).a (p j).a (‖(p i).A - (p j).A‖ ^ 2)
  simp [TT_self, SS_re, SS_im, add_mul, sum_add_distrib, Prim.nw]
  linarith

lemma coverR {ι} (s : Finset ι) (c : ι → ℝ) (hc : ∀ i, 0 ≤ c i) (p : ι → Prim) (N : ℕ → Space) {w R κ θ : ℝ} (hw : 0 ≤ w) (hR : 0 < R)
    (H : ∀ x, w * ∑ n ∈ range 7, 1 / max ‖x - N n‖ R ≤ κ + ∑ i ∈ s, c i * ga (p i).a (p i).A x ∧ ∑ i ∈ s, c i / (p i).a * ga (p i).a (p i).A x ≤ θ)
    {f f'} (h : H1r f f') : w * ∑ n ∈ range 7, ∫ x, 1 / ‖x - N n‖ * f x ^ 2 ≤
      κ * (∫ x, f x ^ 2) + (θ + 14 * R * w) * ((∑ k, ∫ x, f' k x ^ 2) / 2) + ∑ i ∈ s, c i / p32 (π / (p i).a) * (∫ x, ga (p i).a (p i).A x * f x) ^ 2 := by
  have nm : ∀ n, Nice fun x => 1 / max ‖x - N n‖ R * f x ^ 2 := fun n => h.n.sq.inv (by fun_prop) hR fun x => le_max_right _ _
  have ng := fun i => ga_nice (p i).h (p i).A
  --> ng : ∀ (i : ι), Nice (ga (p i).a (p i).A)
  have a := sum_le_sum (s := range 7) fun n _ => hardy h (N n) hR
  --> a : ∑ i ∈ range 7, ∫ (x : Space), 1 / ‖x - N i‖ * f x ^ 2 ≤ ∑ i ∈ range 7, ∫ (x : Space), R * ∑ k, f' k x ^ 2 + 1 / max ‖x - N i‖ R * f x ^ 2
  simp only [fun n => integral_add (μ := volume) ((Nice.sum univ fun k => (h.d k).sq).cmul R).int (nm n).int, integral_const_mul, sum_add_distrib,
    integral_finsetSum (μ := volume) univ fun k _ => (h.d k).sq.int, sum_const, card_range, nsmul_eq_mul] at a
  --> a : … ≤ ↑7 * (R * ∑ i, ∫ (a : Space), f' i a ^ 2) + ∑ x ∈ range 7, ∫ (a : Space), 1 / max ‖a - N x‖ R * f a ^ 2
  have n3 := fun i => ((ng i).mul h.n.sq).cmul (c i)
  --> n3 : ∀ (i : ι), Nice fun x => c i * (ga (p i).a (p i).A x * f x ^ 2)
  have b := integral_mono (μ := volume) ((Nice.sum (range 7) nm).cmul w).int ((h.n.sq.cmul κ).add (Nice.sum s n3)).int fun x => by
    --> x : Space
    --> ⊢ w * ∑ i ∈ range 7, 1 / max ‖x - N i‖ R * f x ^ 2 ≤ κ * f x ^ 2 + ∑ i ∈ s, c i * (ga (p i).a (p i).A x * f x ^ 2)
    simp only [← mul_assoc, ← sum_mul, ← add_mul]; /-> ⊢ (w * ∑ i ∈ range 7, 1 / max ‖x - N i‖ R) * f x ^ 2 ≤ (κ + ∑ i ∈ s, c i * ga (p i).a (p i).A x) * f x ^ 2 -/ exact mul_le_mul_of_nonneg_right (H x).1 (sq_nonneg _)
  --> b : ∫ (x : Space), w * ∑ i ∈ range 7, 1 / max ‖x - N i‖ R * f x ^ 2 ≤ ∫ (x : Space), κ * f x ^ 2 + ∑ i ∈ s, c i * (ga (p i).a (p i).A x * f x ^ 2)
  rw [integral_add (h.n.sq.cmul κ).int (Nice.sum s n3).int, integral_const_mul, integral_finsetSum _ fun n _ => (nm n).int, integral_finsetSum _ fun n _ => (n3 n).int] at b
  --> b : w * ∑ i ∈ range 7, ∫ (a : Space), 1 / max ‖a - N i‖ R * f a ^ 2 ∂volume ≤ ∫ (a : Space), κ * f a ^ 2 ∂volume + ∑ i ∈ s, ∫ (a : Space), c i * (ga (p i).a (p i).A a * f a ^ 2) ∂volume
  simp only [integral_const_mul] at b
  --> b : … ≤ κ * ∫ (a : Space), f a ^ 2 ∂volume + ∑ x ∈ s, c x * ∫ (a : Space), ga (p x).a (p x).A a * f a ^ 2 ∂volume
  have d : ∀ k, ∑ i ∈ s, c i / (p i).a * ∫ x, ga (p i).a (p i).A x * f' k x ^ 2 ≤ θ * ∫ x, f' k x ^ 2 := fun k => by
    --> k : Fin 3
    --> ⊢ ∑ i ∈ s, c i / (p i).a * ∫ (x : Space), ga (p i).a (p i).A x * f' k x ^ 2 ≤ θ * ∫ (x : Space), f' k x ^ 2
    have n4 := fun i => ((ng i).mul (h.d k).sq).cmul (c i / (p i).a)
    --> n4 : ∀ (i : ι), Nice fun x => c i / (p i).a * (ga (p i).a (p i).A x * f' k x ^ 2)
    simp only [← integral_const_mul]
    --> ⊢ ∑ x ∈ s, ∫ (a : Space), c x / (p x).a * (ga (p x).a (p x).A a * f' k a ^ 2) ≤ ∫ (a : Space), θ * f' k a ^ 2
    rw [← integral_finsetSum _ fun i _ => (n4 i).int]
    --> ⊢ ∫ (a : Space), ∑ i ∈ s, c i / (p i).a * (ga (p i).a (p i).A a * f' k a ^ 2) ∂volume ≤ ∫ (a : Space), θ * f' k a ^ 2
    exact integral_mono (Nice.sum s n4).int ((h.d k).sq.cmul θ).int fun x => by
      --> x : Space  ⊢ ∑ i ∈ s, c i / (p i).a * (ga (p i).a (p i).A x * f' k x ^ 2) ≤ θ * f' k x ^ 2
      simp only [← mul_assoc, ← sum_mul]; /-> ⊢ (∑ i ∈ s, c i / (p i).a * ga (p i).a (p i).A x) * f' k x ^ 2 ≤ θ * f' k x ^ 2 -/ exact mul_le_mul_of_nonneg_right (H x).2 (sq_nonneg _)
  have d := sum_le_sum (s := univ) fun k _ => d k
  --> d : ∑ i, ∑ i_1 ∈ s, c i_1 / (p i_1).a * ∫ (x : Space), ga (p i_1).a (p i_1).A x * f' i x ^ 2 ≤ ∑ i, θ * ∫ (x : Space), f' i x ^ 2
  rw [sum_comm] at d; simp only [← mul_sum] at d
  --> d : ∑ x ∈ s, c x / (p x).a * ∑ i, ∫ (x_1 : Space), ga (p x).a (p x).A x_1 * f' i x_1 ^ 2 ≤ θ * ∑ i, ∫ (x : Space), f' i x ^ 2
  have e : ∑ i ∈ s, c i * ∫ x, ga (p i).a (p i).A x * f x ^ 2 ≤ ∑ i ∈ s, (c i / p32 (π / (p i).a) * (∫ x, ga (p i).a (p i).A x * f x) ^ 2 + (c i / (p i).a * ∑ k, ∫ x, ga (p i).a (p i).A x * f' k x ^ 2) / 2) :=
    sum_le_sum fun i _ => (mul_le_mul_of_nonneg_left (poincare (p i).h (p i).A h.n h.d h.pd) (hc i)).trans_eq (by ring)
  rw [sum_add_distrib, ← sum_div] at e
  --> e : … ≤ ∑ x ∈ s, c x / p32 (π / (p x).a) * (∫ (x_1 : Space), ga (p x).a (p x).A x_1 * f x_1) ^ 2 + (∑ i ∈ s, c i / (p i).a * …) / 2
  have := mul_le_mul_of_nonneg_left a hw
  --> this : w * ∑ i ∈ range 7, ∫ (x : Space), 1 / ‖x - N i‖ * f x ^ 2 ≤ w * (↑7 * (R * ∑ i, ∫ (a : Space), f' i a ^ 2) + ∑ x ∈ range 7, ∫ (a : Space), 1 / max ‖a - N x‖ R * f a ^ 2)
  push_cast at this
  --> this : … ≤ w * (7 * … + …)
  linarith

lemma coverC {ι} (s : Finset ι) (c : ι → ℝ) (hc : ∀ i, 0 ≤ c i) (p : ι → Prim) (N : ℕ → Space) {w R κ θ : ℝ} (hw : 0 ≤ w) (hR : 0 < R)
    (H : ∀ x, w * ∑ n ∈ range 7, 1 / max ‖x - N n‖ R ≤ κ + ∑ i ∈ s, c i * ga (p i).a (p i).A x ∧ ∑ i ∈ s, c i / (p i).a * ga (p i).a (p i).A x ≤ θ)
    (f : V1) : w * ∑ n ∈ range 7, (KK 0 (N n) f f).re ≤
      κ * (SS f f).re + (θ + 14 * R * w) * (TT f f).re + ∑ i ∈ s, c i / p32 (π / (p i).a) * ‖SS (p i).v f‖ ^ 2 := by
  have a := coverR s c hc p N hw hR H f.re
  --> a : w * ∑ n ∈ range 7, ∫ (x : Space), 1 / ‖x - N n‖ * (↑(vl f) x).re ^ 2 ≤ (κ * ∫ (x : Space), (↑(vl f) x).re ^ 2) + (θ + 14 * R * w) * ((∑ k, ∫ (x : Space), (↑((dd k) f) x).re ^ 2) / 2) + ∑ i ∈ s, c i / p32 (π / (p i).a) * (∫ (x : Space), ga (p i).a (p i).A x * (↑(vl f) x).re) ^ 2
  have b := coverR s c hc p N hw hR H f.im
  --> b : w * ∑ n ∈ range 7, ∫ (x : Space), 1 / ‖x - N n‖ * (↑(vl f) x).im ^ 2 ≤ (κ * ∫ (x : Space), (↑(vl f) x).im ^ 2) + (θ + 14 * R * w) * ((∑ k, ∫ (x : Space), (↑((dd k) f) x).im ^ 2) / 2) + ∑ i ∈ s, c i / p32 (π / (p i).a) * (∫ (x : Space), ga (p i).a (p i).A x * (↑(vl f) x).im) ^ 2
  simp only [Complex.sq_norm, Complex.normSq_apply, ← sq, SS_re, SS_im, TT_self]
  --> ⊢ … ≤ κ * ((SS f) f).re + (θ + 14 * R * w) * ((∑ k, ∫ (x : Space), (↑((dd k) f) x).re ^ 2) / 2 + (∑ k, ∫ (x : Space), (↑((dd k) f) x).im ^ 2) / 2) + ∑ x ∈ s, c x / p32 (π / (p x).a) * ((∫ (x_1 : Space), ga (p x).a (p x).A x_1 * (↑(vl f) x_1).re) ^ 2 + (∫ (x_1 : Space), ga (p x).a (p x).A x_1 * (↑(vl f) x_1).im) ^ 2)
  simp only [KK_def, SS_def, ipw_self, ker, if_true, one_mul, mul_add, sum_add_distrib]
  --> ⊢ (w * ∑ x ∈ range 7, ∫ (x_1 : Space), 1 / ‖x_1 - N x‖ * (↑(vl f) x_1).re ^ 2) + w * ∑ x ∈ range 7, ∫ (x_1 : Space), 1 / ‖x_1 - N x‖ * (↑(vl f) x_1).im ^ 2 ≤ ((κ * ∫ (x : Space), (↑(vl f) x).re ^ 2) + κ * ∫ (x : Space), (↑(vl f) x).im ^ 2) + ((θ + 14 * R * w) * (… / 2) + (θ + 14 * R * w) * (… / 2)) + (∑ x ∈ s, c x / p32 (π / (p x).a) * … + ∑ x ∈ s, c x / p32 (π / (p x).a) * …)
  linarith

end Sol
end

noncomputable section
namespace Sol
open MeasureTheory Finset Equiv
open scoped ComplexConjugate RealInnerProductSpace

/-! Fock space. -/

abbrev Spin (n : ℕ) := Fin n → Fin 2
abbrev Fn (n : ℕ) := Spin n → Cfg n → ℂ
def sg {n} (p : Perm (Fin n)) : ℝ := ((Perm.sign p : ℤ) : ℝ)
lemma sg_mul {n} (p q : Perm (Fin n)) : sg (p * q) = sg p * sg q := by simp [sg]
lemma sg_sq {n} (p : Perm (Fin n)) : sg p * sg p = 1 := by rcases Int.units_eq_one_or (Perm.sign p) with h | h <;> simp [sg, h]
lemma sg_sqC {n} (p : Perm (Fin n)) : (sg p : ℂ) * sg p = 1 := by exact_mod_cast sg_sq p

def HS (n : ℕ) : Submodule ℝ (Fn n) where
  carrier := {F | (∀ s, Nice (F s)) ∧ ∀ (p : Perm (Fin n)) (s : Spin n) (x : Cfg n), F (s ∘ p) (x ∘ p) = sg p * F s x}
  add_mem' a b := ⟨fun s => (a.1 s).add (b.1 s), fun p s x => by simp [a.2, b.2, mul_add]⟩
  zero_mem' := ⟨fun s => Nice.zero, by simp⟩
  smul_mem' c F a := ⟨fun s => (a.1 s).mono ((a.1 s).1.const_smul c) ‖c‖ (by simp), fun p s x => by simp [a.2]; /-> ⊢ ↑c * (↑(sg p) * F s x) = ↑(sg p) * (↑c * F s x) -/ ring⟩

def H (n : ℕ) : Type := HS n
instance {n} : AddCommGroup (H n) := inferInstanceAs (AddCommGroup (HS n))
instance {n} : Module ℝ (H n) := inferInstanceAs (Module ℝ (HS n))
variable {n : ℕ}
def H.f (F : H n) : Fn n := F.1
lemma H.nice (F : H n) (s) : Nice (F.f s) := F.2.1 s
lemma H.anti (F : H n) (p : Perm (Fin n)) (s : Spin n) (x : Cfg n) : F.f (s ∘ p) (x ∘ p) = sg p * F.f s x := F.2.2 p s x
@[ext] lemma H.ext {F G : H n} (h : ∀ s x, F.f s x = G.f s x) : F = G := Subtype.ext (funext₂ h)
@[simp] lemma H.f_add (F G : H n) (s x) : (F + G).f s x = F.f s x + G.f s x := rfl
@[simp] lemma H.f_sub (F G : H n) (s x) : (F - G).f s x = F.f s x - G.f s x := rfl
@[simp] lemma H.f_neg (F : H n) (s x) : (-F).f s x = -F.f s x := rfl
@[simp] lemma H.f_zero (s x) : (0 : H n).f s x = 0 := rfl
@[simp] lemma H.f_smul (c : ℝ) (F : H n) (s x) : (c • F).f s x = c * F.f s x := Complex.real_smul
@[simp] lemma H.f_sum {ι} (t : Finset ι) (F : ι → H n) (s x) : (∑ i ∈ t, F i).f s x = ∑ i ∈ t, (F i).f s x :=
  map_sum (AddMonoidHom.mk' (fun F : H n => F.f s x) fun _ _ => rfl) F t

/-- `f` has total integral `r`. -/
def HasI (f : Spin n → Cfg n → ℝ) (r : ℝ) : Prop := (∀ s, Integrable (f s)) ∧ (∑ s, ∫ x, f s x) / n.factorial = r

lemma HasI.add {f g : Spin n → Cfg n → ℝ} {a b} (h : HasI f a) (k : HasI g b) : HasI (fun s x => f s x + g s x) (a + b) :=
  ⟨fun s => (h.1 s).add (k.1 s), by simp only [fun s => integral_add (h.1 s) (k.1 s), sum_add_distrib, add_div, h.2, k.2]⟩
lemma HasI.mul {f : Spin n → Cfg n → ℝ} {a} (h : HasI f a) (c : ℝ) : HasI (fun s x => c * f s x) (c * a) :=
  ⟨fun s => (h.1 s).const_mul c, by simp only [integral_const_mul, ← mul_sum, mul_div_assoc, h.2]⟩
lemma HasI.sub {f g : Spin n → Cfg n → ℝ} {a b} (h : HasI f a) (k : HasI g b) : HasI (fun s x => f s x - g s x) (a - b) := by
  simpa [sub_eq_add_neg] using h.add (k.mul (-1))
lemma HasI.sum {ι} (t : Finset ι) {f : ι → Spin n → Cfg n → ℝ} {a : ι → ℝ} (h : ∀ i, HasI (f i) (a i)) : HasI (fun s x => ∑ i ∈ t, f i s x) (∑ i ∈ t, a i) := by
  classical
  induction t using Finset.induction with
  --> ⊢ HasI (fun s x => ∑ i ∈ ∅, f i s x) (∑ i ∈ ∅, a i)
  | empty => simp [HasI]
  --> h : ∀ (i : ι), HasI (f i) (a✝ i);  a : ι;  s : Finset ι;  ha : a ∉ s
  --> ih : HasI (fun s_1 x => ∑ i ∈ s, f i s_1 x) (∑ i ∈ s, a✝ i)
  --> ⊢ HasI (fun s_1 x => ∑ i ∈ insert a s, f i s_1 x) (∑ i ∈ insert a s, a✝ i)
  | insert a s ha ih => simpa only [sum_insert ha] using (h a).add ih
lemma HasI.le {f g : Spin n → Cfg n → ℝ} {a b} (h : HasI f a) (k : HasI g b) (l : ∀ s x, f s x ≤ g s x) : a ≤ b := by
  rw [← h.2, ← k.2]; /-> ⊢ (∑ s, ∫ (x : Cfg n), f s x) / ↑n.factorial ≤ (∑ s, ∫ (x : Cfg n), g s x) / ↑n.factorial -/ exact div_le_div_of_nonneg_right (sum_le_sum fun s _ => integral_mono (h.1 s) (k.1 s) (l s)) (by positivity)
lemma HasI.eq {f g : Spin n → Cfg n → ℝ} {a b} (h : HasI f a) (k : HasI g b) (l : ∀ s x, f s x = g s x) : a = b :=
  le_antisymm (h.le k fun s x => (l s x).le) (k.le h fun s x => (l s x).ge)
lemma sum_perm (p : Perm (Fin n)) (f : Spin n → ℝ) : ∑ s : Spin n, f (s ∘ p) = ∑ s, f s := Equiv.sum_comp (p.symm.arrowCongr (.refl _)) f
lemma HasI.perm {f : Spin n → Cfg n → ℝ} {a} (h : HasI f a) (p : Perm (Fin n)) : HasI (fun s x => f (s ∘ p) (x ∘ p)) a :=
  ⟨fun s => (permE_mp p).integrable_comp_of_integrable (h.1 (s ∘ p)), by simp only [integral_perm p (f _)]; /-> ⊢ (∑ x, ∫ (x_1 : Cfg n), f (x ∘ ⇑p) x_1) / ↑n.factorial = a -/ rw [sum_perm p fun s => ∫ x, f s x, h.2]⟩
lemma HasI.cons {f : Spin (n + 1) → Cfg (n + 1) → ℝ} {a} (h : HasI f a) :
    ∃ b : Fin 2 → ℝ, (∀ σ, HasI (fun s x => ∫ y, f (Fin.cons σ s) (Fin.cons y x)) (b σ)) ∧ ∑ σ, b σ = (n + 1) * a := by
  refine ⟨_, fun σ => ⟨fun s => Integrable.integral_prod_right (μ := volume) (ν := volume) (integrable_cons.1 (h.1 (Fin.cons σ s))), rfl⟩, ?_⟩
  --> ⊢ ∑ σ, (∑ s, ∫ (x : Cfg n), … s x) / ↑n.factorial = (↑n + 1) * a
  rw [← h.2, ← (Fin.consEquiv fun _ => Fin 2).sum_comp, Fintype.sum_prod_type, ← sum_div]
  --> ⊢ (∑ i, ∑ s, ∫ (x : Cfg n), (fun s x => ∫ (y : Space), f (Fin.cons i s) (Fin.cons y x)) s x) / ↑n.factorial = (↑n + 1) * ((∑ x, ∑ y, ∫ (x_1 : Cfg (n + 1)), f ((Fin.consEquiv fun x => Fin 2) (x, y)) x_1) / ↑(n + 1).factorial)
  simp only [fun s => integral_cons (h.1 s), Nat.factorial_succ]
  --> ⊢ (∑ x, ∑ x_1, ∫ (x_2 : Cfg n) (y : Space), f (Fin.cons x x_1) (Fin.cons y x_2)) / ↑n.factorial = (↑n + 1) * ((∑ x, ∑ x_1, ∫ (x_2 : Cfg n) (y : Space), f ((Fin.consEquiv fun x => Fin 2) (x, x_1)) (Fin.cons y x_2)) / ↑((n + 1) * n.factorial))
  push_cast; field_simp; /-> ⊢ ∑ x, … = ∑ x, … -/ rfl

lemma inner_c (a b : ℂ) : ⟪a, b⟫ = (conj a * b).re := by simp [mul_comm]
lemma Nice.inn {E} [NormedAddCommGroup E] {f g : E → ℂ} (hf : Nice f) (hg : Nice g) : Nice fun x => ⟪f x, g x⟫ := by
  simpa only [inner_c] using (hf.cj.mul hg).re
def ipH (F G : Fn n) : ℝ := (∑ s, ∫ x, ⟪F s x, G s x⟫) / n.factorial
lemma hasI0 (F G : H n) : HasI (fun s x => ⟪F.f s x, G.f s x⟫) (ipH F.f G.f) := ⟨fun s => ((F.nice s).inn (G.nice s)).int, rfl⟩

@[reducible] def coreH (n) : PreInnerProductSpace.Core ℝ (H n) where
  inner F G := ipH F.f G.f
  conj_inner_symm F G := (hasI0 G F).eq (hasI0 F G) fun _ _ => real_inner_comm _ _
  re_inner_nonneg F := div_nonneg (sum_nonneg fun _ _ => integral_nonneg fun _ => real_inner_self_nonneg) (by positivity)
  add_left F G K := (hasI0 (F + G) K).eq ((hasI0 F K).add (hasI0 G K)) fun _ _ => inner_add_left _ _ _
  smul_left F G r := (hasI0 (r • F) G).eq ((hasI0 F G).mul r) fun _ _ => real_inner_smul_left _ _ _
instance : SeminormedAddCommGroup (H n) := InnerProductSpace.Core.toSeminormedAddCommGroup (c := coreH n)
instance : InnerProductSpace ℝ (H n) := InnerProductSpace.ofCore (coreH n)
lemma hasI (F G : H n) : HasI (fun s x => ⟪F.f s x, G.f s x⟫) ⟪F, G⟫ := hasI0 F G

lemma Nice.slice {F} [NormedAddCommGroup F] {f : Cfg (n + 1) → F} (h : Nice f) (x : Cfg n) : Nice fun y => f (Fin.cons y x) :=
  h.comp (by fun_prop) fun y => by rw [norm_cons]; /-> ⊢ ‖y‖ ≤ ‖(y, x)‖ -/ exact le_max_left _ _

lemma cons_perm {α} (y : α) (x : Fin n → α) (p : Perm (Fin n)) : (Fin.cons y (x ∘ p) : Fin (n + 1) → α) = Fin.cons y x ∘ Perm.decomposeFin.symm (0, p) := by
  ext i; /-> i : Fin (n + 1)  ⊢ Fin.cons y (x ∘ ⇑p) i = (Fin.cons y x ∘ ⇑(Perm.decomposeFin.symm (0, p))) i -/ refine Fin.cases ?_ (fun j => ?_) i <;> simp

def ann0 (σ : Fin 2) (f : V1) (F : H (n + 1)) : H n :=
  ⟨fun s x => ∫ y, conj ((vl f).1 y) * F.f (Fin.cons σ s) (Fin.cons y x), fun s => by
    --> ⊢ Nice ((fun s x => ∫ (y : Space), (starRingEnd ℂ) (↑(vl f) y) * F.f (Fin.cons σ s) (Fin.cons y x)) s)
    obtain ⟨C, h⟩ := (NS.nice (vl f)).bdd
    --> C : ℝ;  h : ∀ (x : Space), ‖↑(vl f) x‖ ≤ C
    have k := (F.nice (Fin.cons σ s)).cons
    --> k : Nice fun p => F.f (Fin.cons σ s) (Fin.cons p.1 p.2)
    exact Nice.part (f := fun p : Space × Cfg n => conj ((vl f).1 p.1) * F.f (Fin.cons σ s) (Fin.cons p.1 p.2)) (k.mono (((NS.nice (vl f)).cj.1.comp continuous_fst).mul k.1) C fun p => by
      --> p : Space × Cfg n
      --> ⊢ ‖(starRingEnd ℂ) (↑(vl f) p.1) * F.f (Fin.cons σ s) (Fin.cons p.1 p.2)‖ ≤ C * ‖F.f (Fin.cons σ s) (Fin.cons p.1 p.2)‖
      rw [norm_mul, Complex.norm_conj]; gcongr; /-> ⊢ ‖↑(vl f) p.1‖ ≤ C -/ exact h _),
    fun p s x => by simp only [cons_perm, H.anti, mul_left_comm _ (sg _ : ℂ), integral_const_mul]; /-> ⊢ ↑(sg (Perm.decomposeFin.symm (0, p))) * ∫ (a : Space), (starRingEnd ℂ) (↑(vl f) a) * F.f (Fin.cons σ s) (Fin.cons a x) = ↑(sg p) * ∫ (y : Space), (starRingEnd ℂ) (↑(vl f) y) * F.f (Fin.cons σ s) (Fin.cons y x) -/ simp [sg]⟩
lemma ann0_f (σ f) (F : H (n + 1)) (s x) : (ann0 σ f F).f s x = ∫ y, conj ((vl f).1 y) * F.f (Fin.cons σ s) (Fin.cons y x) := rfl
lemma ann_int (f : V1) (F : H (n + 1)) (s) (x : Cfg n) : Integrable fun y => conj ((vl f).1 y) * F.f s (Fin.cons y x) :=
  ((NS.nice _).cj.mul ((F.nice s).slice x)).int

def ann (σ : Fin 2) (f : V1) : H (n + 1) →ₗ[ℝ] H n where
  toFun := ann0 σ f
  map_add' F G := by ext s x; simp only [ann0_f, H.f_add, mul_add]; /-> s : Spin n;  x : Cfg n  ⊢ ∫ (y : Space), (starRingEnd ℂ) (↑(vl f) y) * F.f (Fin.cons σ s) (Fin.cons y x) + (starRingEnd ℂ) (↑(vl f) y) * G.f (Fin.cons σ s) (Fin.cons y x) = (∫ (y : Space), (starRingEnd ℂ) (↑(vl f) y) * F.f (Fin.cons σ s) (Fin.cons y x)) + ∫ (y : Space), (starRingEnd ℂ) (↑(vl f) y) * G.f (Fin.cons σ s) (Fin.cons y x) -/ exact integral_add (ann_int ..) (ann_int ..)
  map_smul' c F := by ext s x; /-> s : Spin n;  x : Cfg n  ⊢ (ann0 σ f (c • F)).f s x = ((RingHom.id ℝ) c • ann0 σ f F).f s x -/ simp only [ann0_f, H.f_smul, mul_left_comm _ (c : ℂ), integral_const_mul, RingHom.id_apply]
lemma ann_f (σ f) (F : H (n + 1)) (s x) : (ann σ f F).f s x = ∫ y, conj ((vl f).1 y) * F.f (Fin.cons σ s) (Fin.cons y x) := rfl

def pre (σ : Fin 2) (f : V1) (F : H n) : Fn (n + 1) := fun s x => (if s 0 = σ then 1 else 0) * ((vl f).1 (x 0) * F.f (Fin.tail s) (Fin.tail x))
lemma pre_nice (σ f) (F : H n) (s) : Nice (pre σ f F s) := ((NS.nice (vl f)).tens (F.nice (Fin.tail s))).uncons.cmul _

lemma alt_anti (F : Fn n) (p : Perm (Fin n)) (s : Spin n) (x : Cfg n) :
    ∑ q : Perm (Fin n), (sg q : ℂ) * F ((s ∘ p) ∘ q) ((x ∘ p) ∘ q) = sg p * ∑ q : Perm (Fin n), (sg q : ℂ) * F (s ∘ q) (x ∘ q) := by
  rw [mul_sum]
  --> ⊢ ∑ q, ↑(sg q) * F ((s ∘ ⇑p) ∘ ⇑q) ((x ∘ ⇑p) ∘ ⇑q) = ∑ i, ↑(sg p) * (↑(sg i) * F (s ∘ ⇑i) (x ∘ ⇑i))
  refine Fintype.sum_equiv (Equiv.mulLeft p) _ _ fun q => ?_
  --> q : Perm (Fin n)
  --> ⊢ … = ↑(sg p) * (↑(sg ((Equiv.mulLeft p) q)) * F (s ∘ ⇑((Equiv.mulLeft p) q)) (x ∘ ⇑((Equiv.mulLeft p) q)))
  simp [sg_mul, ← mul_assoc, sg_sqC, Function.comp_assoc]

lemma alt_pre (σ f) (F : H n) (s : Spin (n + 1)) (x : Cfg (n + 1)) : ∑ q : Perm (Fin (n + 1)), (sg q : ℂ) * pre σ f F (s ∘ q) (x ∘ q) =
    n.factorial * ∑ i : Fin (n + 1), (sg (swap 0 i) : ℂ) * pre σ f F (s ∘ swap 0 i) (x ∘ swap 0 i) := by
  rw [← Perm.decomposeFin.symm.sum_comp, Fintype.sum_prod_type, mul_sum]
  --> ⊢ ∑ x_1, ∑ y, ↑(sg (Perm.decomposeFin.symm (x_1, y))) * pre σ f F (s ∘ ⇑(Perm.decomposeFin.symm (x_1, y))) (x ∘ ⇑(Perm.decomposeFin.symm (x_1, y))) = ∑ i, ↑n.factorial * (↑(sg (swap 0 i)) * …)
  refine sum_congr rfl fun i _ => ?_
  --> i : Fin n.succ;  x✝ : i ∈ univ
  --> ⊢ ∑ y, ↑(sg (Perm.decomposeFin.symm (i, y))) * pre σ f F (s ∘ ⇑(Perm.decomposeFin.symm (i, y))) (x ∘ ⇑(Perm.decomposeFin.symm (i, y))) = …
  have t : ∀ {α : Type} (x : Fin (n + 1) → α) (e), Fin.tail (x ∘ Perm.decomposeFin.symm (i, e)) = Fin.tail (x ∘ swap 0 i) ∘ e := fun x e => by
    --> α✝ : Type;  x : Fin (n + 1) → α✝;  e : Perm (Fin n)
    --> ⊢ Fin.tail (x ∘ ⇑(Perm.decomposeFin.symm (i, e))) = Fin.tail (x ∘ ⇑(swap 0 i)) ∘ ⇑e
    ext j; /-> j : Fin n  ⊢ Fin.tail (x ∘ ⇑(Perm.decomposeFin.symm (i, e))) j = (Fin.tail (x ∘ ⇑(swap 0 i)) ∘ ⇑e) j -/ simp [Fin.tail]
  have u : ∀ e : Perm (Fin n), sg (Perm.decomposeFin.symm (i, e)) = sg (swap 0 i) * sg e := fun e => by
    --> e : Perm (Fin n)  ⊢ sg (Perm.decomposeFin.symm (i, e)) = sg (swap 0 i) * sg e
    by_cases h : i = 0 <;> simp [sg, h, eq_comm]
  rw [sum_congr rfl (g := fun _ => (sg (swap 0 i) : ℂ) * pre σ f F (s ∘ swap 0 i) (x ∘ swap 0 i))]
  --> ⊢ ∑ x_1, ↑(sg (swap 0 i)) * … = ↑n.factorial * (↑(sg (swap 0 i)) * pre σ f F (s ∘ ⇑(swap 0 i)) (x ∘ ⇑(swap 0 i)))
  · simp [Fintype.card_perm]
  --> ⊢ ∀ x_1 ∈ univ, ↑(sg (Perm.decomposeFin.symm (i, x_1))) * pre σ f F (s ∘ ⇑(Perm.decomposeFin.symm (i, x_1))) (x ∘ ⇑(Perm.decomposeFin.symm (i, x_1))) = ↑(sg (swap 0 i)) * …
  · intro e _
    --> e : Perm (Fin n);  a✝ : e ∈ univ
    --> ⊢ ↑(sg (Perm.decomposeFin.symm (i, e))) * pre σ f F (s ∘ ⇑(Perm.decomposeFin.symm (i, e))) (x ∘ ⇑(Perm.decomposeFin.symm (i, e))) = …
    simp only [pre, t, u, H.anti, Function.comp_apply, Perm.decomposeFin_symm_apply_zero, swap_apply_left]
    --> ⊢ ↑(sg (swap 0 i) * sg e) * ((if s i = σ then 1 else 0) * (↑(vl f) (x i) * (↑(sg e) * F.f (Fin.tail (s ∘ ⇑(swap 0 i))) (Fin.tail (x ∘ ⇑(swap 0 i)))))) = ↑(sg (swap 0 i)) * ((if s i = σ then 1 else 0) * (↑(vl f) (x i) * F.f (Fin.tail (s ∘ ⇑(swap 0 i))) (Fin.tail (x ∘ ⇑(swap 0 i)))))
    push_cast; have := sg_sqC e; /-> this : ↑(sg e) * ↑(sg e) = 1  ⊢ ↑(sg (swap 0 i)) * ↑(sg e) * … = … -/ grind

def cre0 (σ : Fin 2) (f : V1) (F : H n) : H (n + 1) :=
  ⟨fun s x => ∑ i : Fin (n + 1), (sg (swap 0 i) : ℂ) * pre σ f F (s ∘ swap 0 i) (x ∘ swap 0 i),
    fun s => Nice.sum _ fun i => ((pre_nice σ f F _).perm _).cmul _, fun p s x => by
      --> ⊢ (fun s x => ∑ i, ↑(sg (swap 0 i)) * pre σ f F (s ∘ ⇑(swap 0 i)) (x ∘ ⇑(swap 0 i))) (s ∘ ⇑p) (x ∘ ⇑p) = ↑(sg p) * (fun s x => ∑ i, ↑(sg (swap 0 i)) * pre σ f F (s ∘ ⇑(swap 0 i)) (x ∘ ⇑(swap 0 i))) s x
      have := alt_anti (pre σ f F) p s x
      --> this : ∑ q, ↑(sg q) * pre σ f F ((s ∘ ⇑p) ∘ ⇑q) ((x ∘ ⇑p) ∘ ⇑q) = ↑(sg p) * ∑ q, ↑(sg q) * pre σ f F (s ∘ ⇑q) (x ∘ ⇑q)
      rw [alt_pre, alt_pre, mul_left_comm] at this
      --> this : ↑n.factorial * ∑ i, ↑(sg (swap 0 i)) * pre σ f F ((s ∘ ⇑p) ∘ ⇑(swap 0 i)) ((x ∘ ⇑p) ∘ ⇑(swap 0 i)) = ↑n.factorial * (↑(sg p) * ∑ i, ↑(sg (swap 0 i)) * pre σ f F (s ∘ ⇑(swap 0 i)) (x ∘ ⇑(swap 0 i)))
      exact mul_left_cancel₀ (by exact_mod_cast n.factorial_ne_zero) this⟩
lemma cre0_f (σ f) (F : H n) (s x) : (cre0 σ f F).f s x = ∑ i : Fin (n + 1), (sg (swap 0 i) : ℂ) * pre σ f F (s ∘ swap 0 i) (x ∘ swap 0 i) := rfl
def cre (σ : Fin 2) (f : V1) : H n →ₗ[ℝ] H (n + 1) where
  toFun := cre0 σ f
  map_add' F G := by ext s x; /-> s : Spin (n + 1);  x : Cfg (n + 1)  ⊢ (cre0 σ f (F + G)).f s x = (cre0 σ f F + cre0 σ f G).f s x -/ simp only [cre0_f, pre, H.f_add, mul_add, sum_add_distrib]
  map_smul' c F := by ext s x; /-> s : Spin (n + 1);  x : Cfg (n + 1)  ⊢ (cre0 σ f (c • F)).f s x = ((RingHom.id ℝ) c • cre0 σ f F).f s x -/ simp only [cre0_f, pre, H.f_smul, mul_left_comm _ (c : ℂ), mul_sum, RingHom.id_apply]
lemma cre_f (σ f) (F : H n) (s x) : (cre σ f F).f s x = ∑ i : Fin (n + 1), (sg (swap 0 i) : ℂ) * pre σ f F (s ∘ swap 0 i) (x ∘ swap 0 i) := rfl

lemma cre_adj (σ f) (F : H n) (G : H (n + 1)) : ⟪cre σ f F, G⟫ = ⟪F, ann σ f G⟫ := by
  have h : HasI (fun s x => ⟪pre σ f F s x, G.f s x⟫) (ipH (pre σ f F) G.f) := ⟨fun s => ((pre_nice σ f F s).inn (G.nice s)).int, rfl⟩
  obtain ⟨b, hb, e⟩ := h.cons
  --> b : Fin 2 → ℝ
  --> hb : ∀ (σ_1 : Fin 2), HasI (fun s x => ∫ (y : Space), ⟪pre σ f F (Fin.cons σ_1 s) (Fin.cons y x), G.f (Fin.cons σ_1 s) (Fin.cons y x)⟫) (b σ_1)
  --> e : ∑ σ, b σ = (↑n + 1) * ipH (pre σ f F) G.f
  have e1 := (hasI (cre σ f F) G).eq (HasI.sum univ fun i => h.perm (swap 0 i)) fun s x => by
    --> s : Spin (n + 1);  x : Cfg (n + 1)
    --> ⊢ ⟪((cre σ f) F).f s x, G.f s x⟫ = ∑ i, ⟪pre σ f F (s ∘ ⇑(swap 0 i)) (x ∘ ⇑(swap 0 i)), G.f (s ∘ ⇑(swap 0 i)) (x ∘ ⇑(swap 0 i))⟫
    simp only [cre_f, sum_inner, H.anti, ← Complex.real_smul, real_inner_smul_left, real_inner_smul_right]
  --> e1 : ⟪(cre σ f) F, G⟫ = ∑ i, ipH (pre σ f F) G.f
  have e2 := (hasI F (ann σ f G)).eq (HasI.sum univ hb) fun s x => by
    --> s : Spin n;  x : Cfg n
    --> ⊢ ⟪F.f s x, ((ann σ f) G).f s x⟫ = ∑ i, ∫ (y : Space), ⟪pre σ f F (Fin.cons i s) (Fin.cons y x), G.f (Fin.cons i s) (Fin.cons y x)⟫
    rw [sum_eq_single σ (by intro τ _ h; simp [pre, h]) (by simp), ann_f, ← integral_inner (ann_int ..)]
    --> ⊢ ∫ (x_1 : Space), ⟪F.f s x, (starRingEnd ℂ) (↑(vl f) x_1) * G.f (Fin.cons σ s) (Fin.cons x_1 x)⟫ = ∫ (y : Space), ⟪pre σ f F (Fin.cons σ s) (Fin.cons y x), G.f (Fin.cons σ s) (Fin.cons y x)⟫
    congr 1; ext y; simp only [inner_c]; congr 1; simp [pre]; /-> y : Space  ⊢ (starRingEnd ℂ) (F.f s x) * ((starRingEnd ℂ) (↑(vl f) y) * G.f (Fin.cons σ s) (Fin.cons y x)) = (starRingEnd ℂ) (↑(vl f) y) * (starRingEnd ℂ) (F.f s x) * G.f (Fin.cons σ s) (Fin.cons y x) -/ ring
  --> e2 : ⟪F, (ann σ f) G⟫ = ∑ i, b i
  rw [e1, e2, e]; /-> ⊢ ∑ i, ipH (pre σ f F) G.f = (↑n + 1) * ipH (pre σ f F) G.f -/ simp

lemma car0 (σ τ f g) {r : ℝ} (h : SS f g = r) (F : H 0) : ann σ f (cre τ g F) = (if σ = τ then r else 0) • F := by
  ext s x
  --> s : Spin 0;  x : Cfg 0  ⊢ ((ann σ f) ((cre τ g) F)).f s x = ((if σ = τ then r else 0) • F).f s x
  simp only [SS_def, ipw_apply, Complex.ofReal_one, one_mul] at h
  --> h : ∫ (x : Space), (starRingEnd ℂ) (↑(vl f) x) * ↑(vl g) x = ↑r
  by_cases e : σ = τ <;> simp [ann_f, cre_f, pre, sg, e, ← mul_assoc, integral_mul_const, h]

lemma car (σ τ f g) {r : ℝ} (h : SS f g = r) (F : H (n + 1)) : ann σ f (cre τ g F) = (if σ = τ then r else 0) • F - cre τ g (ann σ f F) := by
  ext s x
  --> s : Spin (n + 1);  x : Cfg (n + 1)
  --> ⊢ ((ann σ f) ((cre τ g) F)).f s x = ((if σ = τ then r else 0) • F - (cre τ g) ((ann σ f) F)).f s x
  simp only [SS_def, ipw_apply, Complex.ofReal_one, one_mul] at h
  --> h : ∫ (x : Space), (starRingEnd ℂ) (↑(vl f) x) * ↑(vl g) x = ↑r
  have t : ∀ {α : Type} (y : α) (x : Fin (n + 1) → α) (i : Fin (n + 1)), Fin.tail ((Fin.cons y x : Fin (n + 2) → α) ∘ swap 0 i.succ) = Fin.cons y (Fin.tail (x ∘ swap 0 i)) ∘ swap 0 i := by
    intro α y x i
    --> α : Type;  y : α;  x : Fin (n + 1) → α;  i : Fin (n + 1)
    ext j
    --> j : Fin (n + 1)
    --> ⊢ Fin.tail (Fin.cons y x ∘ ⇑(swap 0 i.succ)) j = (Fin.cons y (Fin.tail (x ∘ ⇑(swap 0 i))) ∘ ⇑(swap 0 i)) j
    obtain ⟨j, rfl⟩ := (swap 0 i).surjective j
    --> ⊢ Fin.tail (Fin.cons y x ∘ ⇑(swap 0 i.succ)) ((swap 0 i) j) = … ((swap 0 i) j)
    refine Fin.cases ?_ (fun j => ?_) j
    --> ⊢ Fin.tail (Fin.cons y x ∘ ⇑(swap 0 i.succ)) ((swap 0 i) 0) = … ((swap 0 i) 0)
    · simp [Fin.tail]
    --> j : Fin n  ⊢ Fin.tail (Fin.cons y x ∘ ⇑(swap 0 i.succ)) ((swap 0 i) j.succ) = … ((swap 0 i) j.succ)
    · simp only [Fin.tail, Function.comp_apply, swap_apply_self, Fin.cons_succ]
      --> ⊢ Fin.cons y x ((swap 0 i.succ) ((swap 0 i) j.succ).succ) = x ((swap 0 i) j.succ)
      rw [swap_apply_of_ne_of_ne (Fin.succ_ne_zero _) (by simp [swap_apply_eq_iff]), Fin.cons_succ]
  have e : ∀ y, conj ((vl f).1 y) * (cre τ g F).f (Fin.cons σ s) (Fin.cons y x) = (if σ = τ then 1 else 0) * F.f s x * (conj ((vl f).1 y) * (vl g).1 y) -
      ∑ i : Fin (n + 1), (sg (swap 0 i) : ℂ) * (if s i = τ then 1 else 0) * (vl g).1 (x i) * (conj ((vl f).1 y) * F.f (Fin.cons σ (Fin.tail (s ∘ swap 0 i))) (Fin.cons y (Fin.tail (x ∘ swap 0 i)))) := by
    intro y
    --> y : Space
    rw [cre_f, Fin.sum_univ_succ, mul_add, sub_eq_add_neg, mul_sum, ← sum_neg_distrib]
    congr 1
    --> ⊢ (starRingEnd ℂ) (↑(vl f) y) * (↑(sg (swap 0 0)) * pre τ g F (Fin.cons σ s ∘ ⇑(swap 0 0)) (Fin.cons y x ∘ ⇑(swap 0 0))) = …
    · by_cases e : σ = τ <;> simp [pre, sg, e]; /-> e : σ = τ  ⊢ (starRingEnd ℂ) (↑(vl f) y) * (↑(vl g) y * F.f s x) = F.f s x * ((starRingEnd ℂ) (↑(vl f) y) * ↑(vl g) y) -/ ring
    --> ⊢ ∑ i, (starRingEnd ℂ) (↑(vl f) y) * (↑(sg (swap 0 i.succ)) * pre τ g F (Fin.cons σ s ∘ ⇑(swap 0 i.succ)) (Fin.cons y x ∘ ⇑(swap 0 i.succ))) = ∑ x_1, -((↑(sg (swap 0 x_1)) * if s x_1 = τ then 1 else 0) * ↑(vl g) (x x_1) * ((starRingEnd ℂ) (↑(vl f) y) * F.f (Fin.cons σ (Fin.tail (s ∘ ⇑(swap 0 x_1)))) (Fin.cons y (Fin.tail (x ∘ ⇑(swap 0 x_1))))))
    · refine sum_congr rfl fun i _ => ?_
      --> i : Fin (n + 1);  x✝ : i ∈ univ
      --> ⊢ … = -((↑(sg (swap 0 i)) * if s i = τ then 1 else 0) * ↑(vl g) (x i) * ((starRingEnd ℂ) (↑(vl f) y) * F.f (Fin.cons σ (Fin.tail (s ∘ ⇑(swap 0 i)))) (Fin.cons y (Fin.tail (x ∘ ⇑(swap 0 i))))))
      have : sg (swap 0 i.succ) = -1 := by simp [sg, (Fin.succ_ne_zero i).symm]
      simp only [pre, t, this, H.anti, Function.comp_apply, swap_apply_left, Fin.cons_succ]; push_cast; /-> ⊢ (starRingEnd ℂ) (↑(vl f) y) * (-1 * ((if s i = τ then 1 else 0) * (↑(vl g) (x i) * (↑(sg (swap 0 i)) * …)))) = -((↑(sg (swap 0 i)) * if s i = τ then 1 else 0) * ↑(vl g) (x i) * ((starRingEnd ℂ) (↑(vl f) y) * F.f (Fin.cons σ (Fin.tail (s ∘ ⇑(swap 0 i)))) (Fin.cons y (Fin.tail (x ∘ ⇑(swap 0 i)))))) -/ ring
  rw [ann_f]; simp only [e]
  --> ⊢ ∫ (y : Space), (if σ = τ then 1 else 0) * F.f s x * ((starRingEnd ℂ) (↑(vl f) y) * ↑(vl g) y) - ∑ i, (↑(sg (swap 0 i)) * if s i = τ then 1 else 0) * ↑(vl g) (x i) * ((starRingEnd ℂ) (↑(vl f) y) * F.f (Fin.cons σ (Fin.tail (s ∘ ⇑(swap 0 i)))) (Fin.cons y (Fin.tail (x ∘ ⇑(swap 0 i))))) = …
  rw [integral_sub (((NS.nice _).cj.mul (NS.nice _)).cmul _).int (integrable_finsetSum _ fun i _ => (ann_int ..).const_mul _), integral_finsetSum _ fun i _ => (ann_int ..).const_mul _]
  --> ⊢ (∫ (a : Space), (if σ = τ then 1 else 0) * F.f s x * ((starRingEnd ℂ) (↑(vl f) a) * ↑(vl g) a)) - ∑ i, ∫ (a : Space), … * ((starRingEnd ℂ) (↑(vl f) a) * F.f … (Fin.cons a (Fin.tail (x ∘ ⇑(swap 0 i))))) = …
  simp only [integral_const_mul, h, H.f_sub, H.f_smul, cre_f, pre, ann_f, Function.comp_apply, swap_apply_left]
  simp only [mul_assoc]; congr 1
  --> ⊢ (if σ = τ then 1 else 0) * (F.f s x * ↑r) = ↑(if σ = τ then r else 0) * F.f s x
  split_ifs <;> simp [mul_comm]

lemma Nice.slice2 {F} [NormedAddCommGroup F] {f : Cfg (n + 2) → F} (h : Nice f) (x : Cfg n) : Nice fun p : Space × Space => f (Fin.cons p.1 (Fin.cons p.2 x)) :=
  h.comp (by fun_prop) fun y => by simp only [norm_cons, Prod.norm_def]; /-> ⊢ max ‖y.1‖ ‖y.2‖ ≤ max ‖y.1‖ (max ‖y.2‖ ‖x‖) -/ exact max_le_max le_rfl (le_max_left _ _)

def H.sl2 (F : H (n + 2)) (σ τ : Fin 2) (s : Spin n) (x : Cfg n) : V2 := ⟨_, (F.nice (Fin.cons σ (Fin.cons τ s))).slice2 x⟩

lemma sl2_eq (F : H (n + 2)) (σ τ f g s x) : S2 (tp f g) (F.sl2 σ τ s x) = (ann τ g (ann σ f F)).f s x := by
  rw [S2, ipw_apply]
  --> ⊢ ∫ (x_1 : Space × Space), ↑1 * ((starRingEnd ℂ) (↑((tp f) g) x_1) * ↑(F.sl2 σ τ s x) x_1) = ((ann τ g) ((ann σ f) F)).f s x
  refine (integral_prod_symm _ (((NS.nice (tp f g)).cj.mul (NS.nice (F.sl2 σ τ s x))).cmul _).int).trans ?_
  --> ⊢ ∫ (y : Space), ∫ (x_1 : Space), ↑1 * ((starRingEnd ℂ) (↑((tp f) g) (x_1, y)) * ↑(F.sl2 σ τ s x) (x_1, y)) ∂volume ∂volume = ((ann τ g) ((ann σ f) F)).f s x
  simp only [ann_f, ← integral_const_mul]; congr 1; ext y; congr 1; ext z; simp [tp_apply, H.sl2]; /-> y z : Space  ⊢ (starRingEnd ℂ) (↑(vl f) z) * (starRingEnd ℂ) (↑(vl g) y) * F.f (Fin.cons σ (Fin.cons τ s)) (Fin.cons z (Fin.cons y x)) = (starRingEnd ℂ) (↑(vl g) y) * ((starRingEnd ℂ) (↑(vl f) z) * F.f (Fin.cons σ (Fin.cons τ s)) (Fin.cons z (Fin.cons y x))) -/ ring

lemma ann_anti (σ τ f g) (F : H (n + 2)) : ann σ f (ann τ g F) = -ann τ g (ann σ f F) := by
  ext s x
  --> s : Spin n;  x : Cfg n  ⊢ ((ann σ f) ((ann τ g) F)).f s x = (-(ann τ g) ((ann σ f) F)).f s x
  have t : ∀ {α : Type} (y z : α) (x : Fin n → α), (Fin.cons y (Fin.cons z x) : Fin (n + 2) → α) = Fin.cons z (Fin.cons y x) ∘ swap 0 1 :=
    fun y z x => (Matrix.cons_cons_comp_swap_zero_one z y x).symm
  rw [H.f_neg, ← sl2_eq, ← sl2_eq, S2, ipw_apply, ipw_apply, ← integral_neg]
  --> ⊢ ∫ (x_1 : Space × Space), ↑1 * ((starRingEnd ℂ) (↑((tp g) f) x_1) * ↑(F.sl2 τ σ s x) x_1) = ∫ (a : Space × Space), -(↑1 * ((starRingEnd ℂ) (↑((tp f) g) a) * ↑(F.sl2 σ τ s x) a))
  refine (integral_prod_swap (μ := volume) (ν := volume) _).symm.trans (integral_congr_ae (.of_forall fun p => ?_))
  --> p : Space × Space
  --> ⊢ (fun z => ↑1 * ((starRingEnd ℂ) (↑((tp g) f) z.swap) * ↑(F.sl2 τ σ s x) z.swap)) p = (fun a => …) p
  simp only [tp_apply, H.sl2, Prod.fst_swap, Prod.snd_swap]
  --> ⊢ ↑1 * ((starRingEnd ℂ) (↑(vl g) p.2 * ↑(vl f) p.1) * F.f (Fin.cons τ (Fin.cons σ s)) (Fin.cons p.2 (Fin.cons p.1 x))) = -(↑1 * ((starRingEnd ℂ) (↑(vl f) p.1 * ↑(vl g) p.2) * F.f (Fin.cons σ (Fin.cons τ s)) (Fin.cons p.1 (Fin.cons p.2 x))))
  rw [t τ, t p.2, H.anti]; simp [sg, -mul_eq_mul_right_iff]; /-> ⊢ (starRingEnd ℂ) (↑(vl g) p.2) * (starRingEnd ℂ) (↑(vl f) p.1) * … = (starRingEnd ℂ) (↑(vl f) p.1) * (starRingEnd ℂ) (↑(vl g) p.2) * F.f (Fin.cons σ (Fin.cons τ s)) (Fin.cons p.1 (Fin.cons p.2 x)) -/ ring

lemma ann_add (σ f g) (F : H (n + 1)) : ann σ (f + g) F = ann σ f F + ann σ g F := by
  ext s x; simp only [H.f_add, ann_f]; rw [← integral_add (ann_int ..) (ann_int ..)]; /-> s : Spin n;  x : Cfg n  ⊢ ∫ (y : Space), (starRingEnd ℂ) (↑(vl (f + g)) y) * F.f (Fin.cons σ s) (Fin.cons y x) = ∫ (a : Space), (starRingEnd ℂ) (↑(vl f) a) * F.f (Fin.cons σ s) (Fin.cons a x) + (starRingEnd ℂ) (↑(vl g) a) * F.f (Fin.cons σ s) (Fin.cons a x) -/ simp [add_mul]
lemma ann_smul (σ f) (c : ℝ) (F : H (n + 1)) : ann σ ((c : ℂ) • f) F = c • ann σ f F := by
  ext s x; simp only [H.f_smul, ann_f, map_smul]; rw [← integral_const_mul]; /-> s : Spin n;  x : Cfg n  ⊢ ∫ (y : Space), (starRingEnd ℂ) (↑(↑c • vl f) y) * F.f (Fin.cons σ s) (Fin.cons y x) = ∫ (a : Space), ↑c * ((starRingEnd ℂ) (↑(vl f) a) * F.f (Fin.cons σ s) (Fin.cons a x)) -/ simp [mul_assoc]
lemma ann_sum {ι} (t : Finset ι) (σ) (f : ι → V1) (F : H (n + 1)) : ann σ (∑ i ∈ t, f i) F = ∑ i ∈ t, ann σ (f i) F :=
  map_sum (AddMonoidHom.mk' (fun f => ann σ f F) fun _ _ => ann_add ..) f t
lemma ann_sub (σ f g) (F : H (n + 1)) : ann σ (f - g) F = ann σ f F - ann σ g F :=
  map_sub (AddMonoidHom.mk' (fun f => ann σ f F) fun _ _ => ann_add ..) f g

attribute [irreducible] ann cre

end Sol
end

noncomputable section
namespace Sol
open MeasureTheory Finset Equiv
open scoped ComplexConjugate RealInnerProductSpace

/-! The link between the problem's wave functions and Fock space. -/

structure Reg {n} {F} [NormedAddCommGroup F] [NormedSpace ℝ F] (f : Cfg n → F) : Prop where
  n : Nice f
  s : ContDiff ℝ (⊤ : ℕ∞) f
  d : ∀ v, Nice fun x => fderiv ℝ f x v

lemma Reg.diff {n} {F} [NormedAddCommGroup F] [NormedSpace ℝ F] {f : Cfg n → F} (h : Reg f) : Differentiable ℝ f := h.s.differentiable (by simp)
lemma Reg.of_compact {n} {F} [NormedAddCommGroup F] [NormedSpace ℝ F] {f : Cfg n → F} (s : ContDiff ℝ (⊤ : ℕ∞) f) (c : HasCompactSupport f) : Reg f :=
  ⟨.of_compact s.continuous c, s, fun v => .of_compact ((s.continuous_fderiv (by simp)).clm_apply continuous_const) (c.fderiv_apply ℝ v)⟩
lemma Reg.fd {n} {F G} [NormedAddCommGroup F] [NormedSpace ℝ F] [NormedAddCommGroup G] [NormedSpace ℝ G] {f : Cfg n → F} (h : Reg f) (L : F →L[ℝ] G) (x v) :
    fderiv ℝ (fun x => L (f x)) x v = L (fderiv ℝ f x v) := congrArg (· v) (L.hasFDerivAt.comp x (h.diff x).hasFDerivAt).fderiv
lemma Reg.clm {n} {F G} [NormedAddCommGroup F] [NormedSpace ℝ F] [NormedAddCommGroup G] [NormedSpace ℝ G] {f : Cfg n → F} (h : Reg f) (L : F →L[ℝ] G) : Reg fun x => L (f x) :=
  ⟨h.n.mono (L.continuous.comp h.n.1) ‖L‖ fun _ => L.le_opNorm _, L.contDiff.comp h.s, fun v => by
    --> ⊢ Nice fun x => (fderiv ℝ (fun x => L (f x)) x) v
    simp only [h.fd L]; /-> ⊢ Nice fun x => L ((fderiv ℝ f x) v) -/ exact (h.d v).mono (L.continuous.comp (h.d v).1) ‖L‖ fun _ => L.le_opNorm _⟩

lemma Nice.nsq {E} [NormedAddCommGroup E] {f : E → ℂ} (h : Nice f) : Nice fun x => ‖f x‖ ^ 2 := (h.mono h.1.norm 1 (by simp)).sq

def d1 (N : ℕ → Space) (f : Cfg 5 → ℂ) (i : Fin 5) (x : Cfg 5) : ℝ :=
  1 / 2 * ∑ k, ‖fderiv ℝ f x (Pi.single i (ek k))‖ ^ 2 - ∑ n ∈ range 7, 1 / ‖x i - N n‖ * ‖f x‖ ^ 2
def d2 (f : Cfg 5 → ℂ) (i j : Fin 5) (x : Cfg 5) : ℝ := 1 / ‖x i - x j‖ * ‖f x‖ ^ 2
def dens (N : ℕ → Space) (c : ℝ) (f : Cfg 5 → ℂ) (x : Cfg 5) : ℝ := ∑ i, d1 N f i x + 1 / 2 * ∑ i, ∑ j, d2 f i j x + c * ‖f x‖ ^ 2

lemma d1_int (N) {f} (h : Reg f) (i) : Integrable (d1 N f i) :=
  ((Nice.sum _ fun _ => (h.d _).nsq).cmul _).int.sub (integrable_finsetSum _ fun n _ => wt_nuc i (N n) _ h.n.nsq)
lemma d2_int {f} (h : Reg f) (i j) : Integrable (d2 f i j) := by
  unfold d2
  --> ⊢ Integrable (fun x => 1 / ‖x i - x j‖ * ‖f x‖ ^ 2) volume
  by_cases e : i = j
  --> e : i = j
  · simp [e]
  --> e : ¬i = j
  · exact wt_ee i j e _ h.n.nsq

lemma fd_perm {f : Cfg 5 → ℂ} (h : Reg f) (r : ℝ) (p : Perm (Fin 5)) (x : Cfg 5) (i) (v : Space) :
    fderiv ℝ (fun x : Cfg 5 => (r : ℂ) * f (x ∘ p)) x (Pi.single (p i) v) = r * fderiv ℝ f (x ∘ p) (Pi.single i v) := by
  let L : Cfg 5 →L[ℝ] Cfg 5 := .pi fun j => .proj (p j)
  have : HasFDerivAt (fun x : Cfg 5 => (r : ℂ) * f (x ∘ p)) _ x := (((h.diff (L x)).hasFDerivAt).comp x L.hasFDerivAt).const_mul (r : ℂ)
  --> this : HasFDerivAt (fun x => ↑r * f (x ∘ ⇑p)) (↑r • fderiv ℝ f (L x) ∘SL L) x
  have e : L (Pi.single (p i) v) = Pi.single i v := by ext1 j; /-> j : Fin 5  ⊢ L (Pi.single (p i) v) j = Pi.single i v j -/ simp [L, Pi.single_apply]
  rw [this.fderiv, ← e]; /-> ⊢ (↑r • fderiv ℝ f (L x) ∘SL L) (Pi.single (p i) v) = ↑r * (fderiv ℝ f (x ∘ ⇑p)) (L (Pi.single (p i) v)) -/ rfl

lemma d1_perm (N) {f : Cfg 5 → ℂ} (h : Reg f) (r : ℝ) (p : Perm (Fin 5)) (x : Cfg 5) (i) :
    d1 N (fun x : Cfg 5 => (r : ℂ) * f (x ∘ p)) (p i) x = r ^ 2 * d1 N f i (x ∘ p) := by
  simp only [d1, fd_perm h, norm_mul, mul_pow, Complex.norm_real, Real.norm_eq_abs, sq_abs, ← mul_sum, ← sum_mul, Function.comp_apply]; /-> ⊢ 1 / 2 * (r ^ 2 * ∑ i_1, ‖(fderiv ℝ f (x ∘ ⇑p)) (Pi.single i (ek i_1))‖ ^ 2) - (∑ i_1 ∈ range 7, 1 / ‖x (p i) - N i_1‖) * (r ^ 2 * ‖f (x ∘ ⇑p)‖ ^ 2) = r ^ 2 * (1 / 2 * ∑ k, ‖(fderiv ℝ f (x ∘ ⇑p)) (Pi.single i (ek k))‖ ^ 2 - (∑ i_1 ∈ range 7, 1 / ‖x (p i) - N i_1‖) * ‖f (x ∘ ⇑p)‖ ^ 2) -/ ring
lemma d2_perm (f : Cfg 5 → ℂ) (r : ℝ) (p : Perm (Fin 5)) (x : Cfg 5) (i j) :
    d2 (fun x : Cfg 5 => (r : ℂ) * f (x ∘ p)) (p i) (p j) x = r ^ 2 * d2 f i j (x ∘ p) := by
  simp only [d2, norm_mul, mul_pow, Complex.norm_real, Real.norm_eq_abs, sq_abs, Function.comp_apply]; /-> ⊢ 1 / ‖x (p i) - x (p j)‖ * (r ^ 2 * ‖f (x ∘ ⇑p)‖ ^ 2) = r ^ 2 * (1 / ‖x (p i) - x (p j)‖ * ‖f (x ∘ ⇑p)‖ ^ 2) -/ ring
lemma dens_perm (N c) {f : Cfg 5 → ℂ} (h : Reg f) (r : ℝ) (p : Perm (Fin 5)) :
    ∫ x, dens N c (fun x : Cfg 5 => (r : ℂ) * f (x ∘ p)) x = r ^ 2 * ∫ x, dens N c f x := by
  rw [← integral_perm p (dens N c f), ← integral_const_mul]; congr 1; ext x
  --> x : Cfg 5  ⊢ dens N c (fun x => ↑r * f (x ∘ ⇑p)) x = r ^ 2 * dens N c f (x ∘ ⇑p)
  have a : ∀ g : Fin 5 → Fin 5 → ℝ, ∑ i, ∑ j, g i j = ∑ i, ∑ j, g (p i) (p j) := fun g => by
    --> g : Fin 5 → Fin 5 → ℝ  ⊢ ∑ i, ∑ j, g i j = ∑ i, ∑ j, g (p i) (p j)
    rw [← Equiv.sum_comp p]; /-> ⊢ ∑ i, ∑ j, g (p i) j = ∑ i, ∑ j, g (p i) (p j) -/ exact sum_congr rfl fun i _ => (Equiv.sum_comp p _).symm
  rw [dens, a, ← Equiv.sum_comp p fun i => d1 N _ i x]
  --> ⊢ ∑ i, d1 N (fun x => ↑r * f (x ∘ ⇑p)) (p i) x + 1 / 2 * ∑ i, ∑ j, d2 (fun x => ↑r * f (x ∘ ⇑p)) (p i) (p j) x + c * ‖↑r * f (x ∘ ⇑p)‖ ^ 2 = r ^ 2 * dens N c f (x ∘ ⇑p)
  simp only [d1_perm N h, d2_perm, dens, norm_mul, mul_pow, Complex.norm_real, Real.norm_eq_abs, sq_abs, ← mul_sum]; /-> ⊢ r ^ 2 * ∑ i, d1 N f i (x ∘ ⇑p) + 1 / 2 * (r ^ 2 * ∑ i, ∑ i_1, d2 f i i_1 (x ∘ ⇑p)) + c * (r ^ 2 * ‖f (x ∘ ⇑p)‖ ^ 2) = r ^ 2 * (∑ i, d1 N f i (x ∘ ⇑p) + 1 / 2 * ∑ i, ∑ j, d2 f i j (x ∘ ⇑p) + c * ‖f (x ∘ ⇑p)‖ ^ 2) -/ ring

lemma H.eq_perm {n} (F : H n) (s : Spin n) (p : Perm (Fin n)) : F.f s = fun x : Cfg n => (sg p : ℂ) * F.f (s ∘ p) (x ∘ p) := by
  ext x; /-> x : Cfg n  ⊢ F.f s x = ↑(sg p) * F.f (s ∘ ⇑p) (x ∘ ⇑p) -/ rw [H.anti, ← mul_assoc, sg_sqC, one_mul]

lemma fd_cons {f : Cfg 5 → ℂ} (h : Reg f) (x : Cfg 4) (y v : Space) : fderiv ℝ (fun y => f (Fin.cons y x)) y v = fderiv ℝ f (Fin.cons y x) (Pi.single 0 v) := by
  have a := hasFDerivAt_update (𝕜 := ℝ) (i := 0) (Fin.cons y x : Cfg 5) y
  --> a : HasFDerivAt (Function.update (Fin.cons y x) 0) (ContinuousLinearMap.pi (Pi.single 0 (ContinuousLinearMap.id ℝ Space))) y
  have b := ((h.diff _).hasFDerivAt.comp y a).fderiv
  --> b : fderiv ℝ (f ∘ Function.update (Fin.cons y x) 0) y = fderiv ℝ f (Function.update (Fin.cons y x) 0 y) ∘SL ContinuousLinearMap.pi (Pi.single 0 (ContinuousLinearMap.id ℝ Space))
  simp only [Function.comp_def, Fin.update_cons_zero] at b
  --> b : fderiv ℝ (fun x_1 => f (Fin.cons x_1 x)) y = fderiv ℝ f (Fin.cons y x) ∘SL …
  rw [b, ContinuousLinearMap.comp_apply]; congr 1; ext1 j; /-> j : Fin 5  ⊢ (ContinuousLinearMap.pi (Pi.single 0 (ContinuousLinearMap.id ℝ Space))) v j = Pi.single 0 v j -/ by_cases e : j = 0 <;> simp [e]

def Reg.sl {f : Cfg 5 → ℂ} (h : Reg f) (x : Cfg 4) : V1 :=
  ⟨fun y => f (Fin.cons y x), h.n.slice x, h.s.comp (contDiff_pi.2 (Fin.cases contDiff_id fun i => (contDiff_const (c := x i)))), fun k => by
    --> ⊢ Nice fun x_1 => (fderiv ℝ (fun y => f (Fin.cons y x)) x_1) (ek k)
    simp only [fd_cons h]; /-> ⊢ Nice fun x_1 => (fderiv ℝ f (Fin.cons x_1 x)) (Pi.single 0 (ek k)) -/ exact (h.d _).slice x⟩

def hh (N : ℕ → Space) : Form V1 := TT - ∑ n ∈ range 7, KK 0 (N n)
lemma hh_def (N f g) : hh N f g = TT f g - ∑ n ∈ range 7, KK 0 (N n) f g := by simp [hh]

lemma ipw_nsq {E} [NormedAddCommGroup E] [MeasureSpace E] (w : E → ℝ) (hw : Wt w) (f : NS E) : (ipw w hw f f).re = ∫ x, w x * ‖f.1 x‖ ^ 2 := by
  simp only [ipw_re, ← inner_c, real_inner_self_eq_norm_sq]

lemma hh_sl (N) {f : Cfg 5 → ℂ} (h : Reg f) (x : Cfg 4) : (hh N (h.sl x) (h.sl x)).re = ∫ y, d1 N f 0 (Fin.cons y x) := by
  have n1 := fun k => ((h.d (Pi.single 0 (ek k))).slice x).nsq
  --> n1 : ∀ (k : Fin 3), Nice fun x_1 => ‖(fderiv ℝ f (Fin.cons x_1 x)) (Pi.single 0 (ek k))‖ ^ 2
  have n2 := fun n => wt_inv (N n) _ (h.n.slice x).nsq
  --> n2 : ∀ (n : ℕ), Integrable (fun x_1 => (fun x => 1 / ‖x - N n‖) x_1 * ‖f (Fin.cons x_1 x)‖ ^ 2) volume
  simp only [d1, Fin.cons_zero]
  --> ⊢ (((hh N) (h.sl x)) (h.sl x)).re = ∫ (y : Space), 1 / 2 * ∑ k, ‖(fderiv ℝ f (Fin.cons y x)) (Pi.single 0 (ek k))‖ ^ 2 - ∑ x_1 ∈ range 7, 1 / ‖y - N x_1‖ * ‖f (Fin.cons y x)‖ ^ 2
  rw [integral_sub ((Nice.sum _ n1).cmul _).int (integrable_finsetSum _ fun n _ => n2 n), integral_const_mul, integral_finsetSum _ fun k _ => (n1 k).int, integral_finsetSum _ fun n _ => n2 n]
  --> ⊢ (((hh N) (h.sl x)) (h.sl x)).re = 1 / 2 * ∑ i, ∫ (a : Space), ‖(fderiv ℝ f (Fin.cons a x)) (Pi.single 0 (ek i))‖ ^ 2 ∂volume - ∑ i ∈ range 7, ∫ (a : Space), (fun x => 1 / ‖x - N i‖) a * ‖f (Fin.cons a x)‖ ^ 2
  simp only [hh_def, Complex.sub_re, Complex.re_sum, TT_def, KK_def, Complex.div_ofNat_re, ipw_nsq, one_mul, ← fd_cons h, one_div_mul_eq_div (2 : ℝ)]
  --> ⊢ (∑ x_1, ∫ (x_2 : Space), ‖↑((dd x_1) (h.sl x)) x_2‖ ^ 2) / 2 - ∑ x_1 ∈ range 7, ∫ (x_2 : Space), ker 0 (x_2 - N x_1) * ‖↑(vl (h.sl x)) x_2‖ ^ 2 = (∑ x_1, ∫ (a : Space), ‖(fderiv ℝ (fun y => f (Fin.cons y x)) a) (ek x_1)‖ ^ 2 ∂volume) / 2 - ∑ x_1 ∈ range 7, ∫ (a : Space), 1 / ‖a - N x_1‖ * ‖f (Fin.cons a x)‖ ^ 2
  rfl

lemma sl_eq (F : H 5) (h : ∀ s, Reg (F.f s)) (σ s x g) : SS g ((h (Fin.cons σ s)).sl x) = (ann σ g F).f s x := by
  simp only [SS_def, ipw_apply, Complex.ofReal_one, one_mul, ann_f]; /-> ⊢ ∫ (x_1 : Space), (starRingEnd ℂ) (↑(vl g) x_1) * ↑(vl (⋯.sl x)) x_1 = ∫ (y : Space), (starRingEnd ℂ) (↑(vl g) y) * F.f (Fin.cons σ s) (Fin.cons y x) -/ rfl

lemma energy_link (N c) (F : H 5) (h : ∀ s, Reg (F.f s)) : ∃ (a : Fin 2 → ℝ) (b : Fin 2 → Fin 2 → ℝ),
    (∀ σ, HasI (fun s x => (hh N ((h (Fin.cons σ s)).sl x) ((h (Fin.cons σ s)).sl x)).re) (a σ)) ∧
    (∀ σ τ, HasI (fun s x => (K2 0 (F.sl2 σ τ s x) (F.sl2 σ τ s x)).re) (b σ τ)) ∧
    ∑ σ, a σ + 1 / 2 * ∑ σ, ∑ τ, b σ τ + c * ⟪F, F⟫ = (∑ s, ∫ x, dens N c (F.f s) x) / 120 := by
  obtain ⟨e1, h1⟩ : ∃ e, HasI (fun s => d1 N (F.f s) 0) e := ⟨_, fun s => d1_int N (h s) 0, rfl⟩
  obtain ⟨e2, h2⟩ : ∃ e, HasI (fun s => d2 (F.f s) 0 1) e := ⟨_, fun s => d2_int (h s) 0 1, rfl⟩
  have k1 : ∀ i, HasI (fun s x => d1 N (F.f s) i x) e1 := fun i => by
    --> i : Fin 5  ⊢ HasI (fun s x => d1 N (F.f s) i x) e1
    obtain ⟨p, rfl⟩ : ∃ p : Perm (Fin 5), p 0 = i := ⟨swap 0 i, by simp⟩
    --> ⊢ HasI (fun s x => d1 N (F.f s) (p 0) x) e1
    refine (congrArg (HasI · e1) (funext₂ fun s x => ?_)).mp (h1.perm p)
    --> s : Spin 5;  x : Cfg 5  ⊢ d1 N (F.f (s ∘ ⇑p)) 0 (x ∘ ⇑p) = d1 N (F.f s) (p 0) x
    rw [F.eq_perm s p, d1_perm N (h _), sq, sg_sq, one_mul]
  have k2 : ∀ i j, HasI (fun s x => d2 (F.f s) i j x) (if i = j then 0 else e2) := fun i j => by
    --> i j : Fin 5  ⊢ HasI (fun s x => d2 (F.f s) i j x) (if i = j then 0 else e2)
    split_ifs with e
    --> e : i = j  ⊢ HasI (fun s x => d2 (F.f s) i j x) 0
    · simp [e, d2, HasI]
    --> e : ¬i = j  ⊢ HasI (fun s x => d2 (F.f s) i j x) e2
    obtain ⟨p, rfl, rfl⟩ := exists_perm i j e
    --> p : Perm (Fin 5);  e : ¬p 0 = p 1  ⊢ HasI (fun s x => d2 (F.f s) (p 0) (p 1) x) e2
    refine (congrArg (HasI · e2) (funext₂ fun s x => ?_)).mp (h2.perm p)
    --> s : Spin 5;  x : Cfg 5  ⊢ d2 (F.f (s ∘ ⇑p)) 0 1 (x ∘ ⇑p) = d2 (F.f s) (p 0) (p 1) x
    rw [F.eq_perm s p, d2_perm, sq, sg_sq, one_mul]
  have t := (((HasI.sum univ k1).add ((HasI.sum univ fun i => HasI.sum univ (k2 i)).mul (1 / 2))).add ((hasI F F).mul c)).2
  --> t : (∑ s, ∫ (x : Cfg 5), (fun s x => ∑ i, d1 N (F.f s) i x + 1 / 2 * ∑ i, ∑ i_1, d2 (F.f s) i i_1 x + c * ⟪F.f s x, F.f s x⟫) s x) / ↑(Nat.factorial 5) = (∑ i, e1 + 1 / 2 * ∑ i, ∑ i_1, if i = i_1 then 0 else e2) + c * ⟪F, F⟫
  obtain ⟨a, ha, ea⟩ := h1.cons
  --> a : Fin 2 → ℝ
  --> ha : ∀ (σ : Fin 2), HasI (fun s x => ∫ (y : Space), d1 N (F.f (Fin.cons σ s)) 0 (Fin.cons y x)) (a σ)
  --> ea : ∑ σ, a σ = (↑4 + 1) * e1
  obtain ⟨b0, hb0, eb0⟩ := h2.cons
  --> b0 : Fin 2 → ℝ
  --> hb0 : ∀ (σ : Fin 2), HasI (fun s x => ∫ (y : Space), d2 (F.f (Fin.cons σ s)) 0 1 (Fin.cons y x)) (b0 σ)
  --> eb0 : ∑ σ, b0 σ = (↑4 + 1) * e2
  choose b hb eb using fun σ => (hb0 σ).cons
  --> b : Fin 2 → Fin 2 → ℝ
  --> hb : ∀ (σ σ_1 : Fin 2), HasI (fun s x => ∫ (y : Space) (y_1 : Space), d2 (F.f (Fin.cons σ (Fin.cons σ_1 s))) 0 1 (Fin.cons y_1 (Fin.cons y x))) (b σ σ_1)
  --> eb : ∀ (σ : Fin 2), ∑ σ_1, b σ σ_1 = (↑3 + 1) * b0 σ
  refine ⟨a, b, by simpa only [hh_sl] using ha, fun σ τ => ?_, ?_⟩
  --> σ τ : Fin 2  ⊢ HasI (fun s x => (((K2 0) (F.sl2 σ τ s x)) (F.sl2 σ τ s x)).re) (b σ τ)
  · refine (congrArg (HasI · _) (funext₂ fun s x => ?_)).mp (hb σ τ)
    --> s : Spin 3;  x : Cfg 3
    --> ⊢ ∫ (y : Space) (y_1 : Space), d2 (F.f (Fin.cons σ (Fin.cons τ s))) 0 1 (Fin.cons y_1 (Fin.cons y x)) = …
    rw [K2, ipw_nsq]
    --> ⊢ … = ∫ (x_1 : Space × Space), ker 0 (x_1.1 - x_1.2) * ‖↑(F.sl2 σ τ s x) x_1‖ ^ 2
    exact (integral_prod_symm (μ := volume) (ν := volume) _ (wt_ker2 0 _ (NS.nice (F.sl2 σ τ s x)).nsq)).symm
  --> ⊢ ∑ σ, a σ + 1 / 2 * ∑ σ, ∑ τ, b σ τ + c * ⟪F, F⟫ = (∑ s, ∫ (x : Cfg 5), dens N c (F.f s) x) / 120
  · simp only [real_inner_self_eq_norm_sq, show ((5 : ℕ).factorial : ℝ) = 120 by norm_num [Nat.factorial]] at t ⊢
    --> t : (∑ x, ∫ (x_1 : Cfg 5), ∑ i, d1 N (F.f x) i x_1 + 1 / 2 * ∑ i, ∑ i_1, d2 (F.f x) i i_1 x_1 + c * ‖F.f x x_1‖ ^ 2) / 120 = … + c * ‖F‖ ^ 2
    --> ⊢ ∑ σ, a σ + 1 / 2 * ∑ σ, ∑ τ, b σ τ + c * ‖F‖ ^ 2 = (∑ s, ∫ (x : Cfg 5), dens N c (F.f s) x) / 120
    simp only [dens, t, ea, eb, ← mul_sum, eb0]
    --> ⊢ (↑4 + 1) * e1 + 1 / 2 * ((↑3 + 1) * ((↑4 + 1) * e2)) + c * ‖F‖ ^ 2 = (∑ i, e1 + 1 / 2 * ∑ i, ∑ i_1, if i = i_1 then 0 else e2) + c * ‖F‖ ^ 2
    simp [Fin.sum_univ_five]; /-> ⊢ (4 + 1) * e1 + 2⁻¹ * ((3 + 1) * ((4 + 1) * e2)) = 5 * e1 + 2⁻¹ * (e2 + e2 + e2 + e2 + (e2 + e2 + e2 + e2) + (e2 + e2 + e2 + e2) + (e2 + e2 + e2 + e2) + (e2 + e2 + e2 + e2)) -/ ring

def s0 : Spin 5 := fun i => if i.val < 3 then 0 else 1
lemma s0_iff (i j : Fin 5) : s0 i = s0 j ↔ (i.val < 3 ↔ j.val < 3) := by revert i j; /-> ⊢ ∀ (i j : Fin 5), s0 i = s0 j ↔ (↑i < 3 ↔ ↑j < 3) -/ decide
lemma s0_swap {i j} (h : s0 i = s0 j) : s0 ∘ swap i j = s0 := by
  ext1 k; simp only [Function.comp, swap_apply_def]; /-> k : Fin 5  ⊢ s0 (if k = i then j else if k = j then i else k) = s0 k -/ split_ifs <;> simp_all

lemma pauli_perm {ψ : Cfg 5 → ℝ} (h : Pauli 3 ψ) (p : Perm (Fin 5)) (hp : s0 ∘ p = s0) (x : Cfg 5) : sg p * ψ (x ∘ p) = ψ x := by
  induction e : p.support.card using Nat.strong_induction_on generalizing p x with | _ n ih
  --> n : ℕ
  --> ih : ∀ m < n, ∀ (p : Perm (Fin 5)), s0 ∘ ⇑p = s0 → ∀ (x : Cfg 5), #p.support = m → sg p * ψ (x ∘ ⇑p) = ψ x
  --> e : #p.support = n
  by_cases t : ∀ i, p i = i
  --> t : ∀ (i : Fin 5), p i = i
  · obtain rfl : p = 1 := Equiv.ext t
    --> ⊢ sg 1 * ψ (x ∘ ⇑1) = ψ x
    simp [sg]
  --> t : ¬∀ (i : Fin 5), p i = i
  obtain ⟨i, hi⟩ := not_forall.1 t
  --> i : Fin 5;  hi : ¬p i = i
  have q : s0 i = s0 (p i) := (congrFun hp i).symm
  have := ih _ (e ▸ Perm.card_support_swap_mul hi) (swap i (p i) * p) (by rw [Perm.coe_mul, ← Function.comp_assoc, s0_swap q, hp]) (x ∘ swap i (p i)) rfl
  --> this : sg (swap i (p i) * p) * ψ ((x ∘ ⇑(swap i (p i))) ∘ ⇑(swap i (p i) * p)) = ψ (x ∘ ⇑(swap i (p i)))
  rw [h i (p i) (Ne.symm hi) ((s0_iff _ _).1 q)] at this
  --> this : sg (swap i (p i) * p) * ψ ((x ∘ ⇑(swap i (p i))) ∘ ⇑(swap i (p i) * p)) = -ψ x
  simpa [sg, Ne.symm hi, Function.comp_def] using this

abbrev Mol := molecule 5 3 nuclei

section
variable {N : ℕ → Space} (hN : ∀ x : Space, (nuclei.map fun n => n.1 / ‖x - n.2‖).sum = ∑ n ∈ range 7, 1 / ‖x - N n‖)
include hN

lemma pot_wt : Wt Mol.potential := by
  simp only [Mol, molecule, coulomb, hN]
  --> ⊢ Wt fun x => ∑ x_1, (∑ j < x_1, 1 / ‖x x_1 - x j‖ - ∑ n ∈ range 7, 1 / ‖x x_1 - N n‖) + nuclearRepulsion nuclei
  exact (Wt.sum _ fun i _ => (Wt.sum _ fun j hj => wt_ee i j (mem_Iio.1 hj).ne').sub (Wt.sum _ fun n _ => wt_nuc i (N n))).add (wt_const _)

def rd (E : ℝ) (ψ : Cfg 5 → ℝ) (x : Cfg 5) : ℝ := kinetic Mol.mass ψ x + (Mol.potential x - E) * ψ x ^ 2

lemma dens_eq (E : ℝ) {f : Cfg 5 → ℂ} (h : Reg f) (x) : dens N (nuclearRepulsion nuclei - E) f x = rd E (fun x => Complex.reCLM (f x)) x + rd E (fun x => Complex.imCLM (f x)) x := by
  have e : ∀ g : Fin 5 → Fin 5 → ℝ, (∀ i j, g i j = g j i) → (∀ i, g i i = 0) → ∑ i, ∑ j, g i j = 2 * ∑ i, ∑ j ∈ Iio i, g i j := fun g a b => by
    --> g : Fin 5 → Fin 5 → ℝ;  a : ∀ (i j : Fin 5), g i j = g j i;  b : ∀ (i : Fin 5), g i i = 0
    --> ⊢ ∑ i, ∑ j, g i j = 2 * ∑ i, ∑ j < i, g i j
    simp only [← filter_gt_eq_Iio, sum_filter]
    --> ⊢ ∑ i, ∑ j, g i j = 2 * ∑ x, ∑ a, if a < x then g x a else 0
    rw [two_mul]; nth_rw 3 [sum_comm]
    --> ⊢ ∑ i, ∑ j, g i j = (∑ x, ∑ a, if a < x then g x a else 0) + ∑ y, ∑ x, if y < x then g x y else 0
    simp only [← sum_add_distrib]
    --> ⊢ ∑ i, ∑ j, g i j = ∑ x, ∑ x_1, ((if x_1 < x then g x x_1 else 0) + if x < x_1 then g x_1 x else 0)
    refine sum_congr rfl fun i _ => sum_congr rfl fun j _ => ?_
    --> i : Fin 5;  x✝¹ : i ∈ univ;  j : Fin 5;  x✝ : j ∈ univ
    --> ⊢ g i j = (if j < i then g i j else 0) + if i < j then g j i else 0
    rcases lt_trichotomy i j with l | rfl | l <;> grind
  simp only [rd, kinetic, h.fd]
  --> ⊢ … = ∑ x_1, ∑ x_2, Complex.reCLM ((fderiv ℝ f x) (Pi.single x_1 (EuclideanSpace.single x_2 1))) ^ 2 / (2 * Mol.mass x_1) + (Mol.potential x - E) * Complex.reCLM (f x) ^ 2 + (∑ x_1, ∑ x_2, Complex.imCLM ((fderiv ℝ f x) (Pi.single x_1 (EuclideanSpace.single x_2 1))) ^ 2 / (2 * Mol.mass x_1) + (Mol.potential x - E) * Complex.imCLM (f x) ^ 2)
  simp only [dens, d1, d2, ← sum_mul, e (fun i j => 1 / ‖x i - x j‖) (fun i j => by rw [norm_sub_rev]) (by simp), Mol, molecule, coulomb, hN, sum_sub_distrib,
    Complex.sq_norm, Complex.normSq_apply, ← sq, sum_add_distrib, ← mul_sum, ← sum_div, Complex.reCLM_apply, Complex.imCLM_apply, ek]
  ring

omit hN in
lemma kin_nice {ψ : Cfg 5 → ℝ} (h : Reg ψ) : Nice (kinetic Mol.mass ψ) :=
  Nice.sum _ fun i => Nice.sum _ fun k => by simp only [div_eq_inv_mul]; /-> ⊢ Nice fun x => (2 * Mol.mass i)⁻¹ * (fderiv ℝ ψ x) (Pi.single i (EuclideanSpace.single k 1)) ^ 2 -/ exact (h.d _).sq.cmul _
lemma rd_int (E) {ψ : Cfg 5 → ℝ} (h : Reg ψ) : Integrable (rd E ψ) := (kin_nice h).int.add (((pot_wt hN).sub (wt_const E)) _ h.n.sq)
lemma rd_eq (E) {ψ : Cfg 5 → ℝ} (h : Reg ψ) : ∫ x, rd E ψ x = Mol.energy ψ - E * ∫ x, ψ x ^ 2 := by
  rw [Particles.energy, ← integral_const_mul, ← integral_sub ((kin_nice h).int.fun_add (pot_wt hN _ h.n.sq)) (h.n.sq.cmul E).int]
  --> ⊢ ∫ (x : Cfg 5), rd E ψ x = ∫ (a : Fin 5 → Space), kinetic Mol.mass ψ a + Mol.potential a * ψ a ^ 2 - E * ψ a ^ 2 ∂volume
  congr 1; ext x; unfold rd; /-> x : Cfg 5  ⊢ kinetic Mol.mass ψ x + (Mol.potential x - E) * ψ x ^ 2 = kinetic Mol.mass ψ x + Mol.potential x * ψ x ^ 2 - E * ψ x ^ 2 -/ ring

lemma cutoff {ψ : Cfg 5 → ℝ} {E} (h : Reg ψ) (pa : Pauli 3 ψ) (l : ∫ x, rd E ψ x < 0) : ∃ φ, Mol.IsState φ ∧ Mol.energy φ < E := by
  obtain ⟨χ, sm, cs, one, sy⟩ : ∃ χ : Cfg 5 → ℝ, ContDiff ℝ (⊤ : ℕ∞) χ ∧ HasCompactSupport χ ∧ χ 0 = 1 ∧ ∀ (p : Perm (Fin 5)) (x : Cfg 5), χ (x ∘ p) = χ x := by
    let b : ContDiffBump (0 : Space) := ⟨1, 2, one_pos, one_lt_two⟩
    refine ⟨fun x => ∏ i, b (x i), contDiff_prod fun i _ => b.contDiff.comp (contDiff_apply _ _ _), .intro (isCompact_univ_pi fun _ => b.hasCompactSupport) fun x hx => ?_, ?_, fun p x => Equiv.prod_comp p fun i => b (x i)⟩
    --> x : Cfg 5;  hx : x ∉ Set.univ.pi fun x => tsupport ↑b  ⊢ ∏ i, ↑b (x i) = 0
    · obtain ⟨i, hi⟩ := not_forall.1 (Set.mem_univ_pi.not.1 hx)
      --> i : Fin 5;  hi : x i ∉ tsupport ↑b
      exact prod_eq_zero (mem_univ i) (image_eq_zero_of_notMem_tsupport hi)
    --> ⊢ (fun x => ∏ i, ↑b (x i)) 0 = 1
    · exact prod_eq_one fun i _ => b.one_of_mem_closedBall (by simp [b])
  have r := Reg.of_compact sm cs
  --> r : Reg χ
  have fd : ∀ (e : ℝ) x v, fderiv ℝ (fun x => χ (e • x) * ψ x) x v = χ (e • x) * fderiv ℝ ψ x v + e * fderiv ℝ χ (e • x) v * ψ x := fun e x v => by
    --> e : ℝ;  x v : Cfg 5
    --> ⊢ (fderiv ℝ (fun x => χ (e • x) * ψ x) x) v = χ (e • x) * (fderiv ℝ ψ x) v + e * (fderiv ℝ χ (e • x)) v * ψ x
    have : HasFDerivAt (fun x => χ (e • x) * ψ x) _ x := ((r.diff _).hasFDerivAt.comp x ((hasFDerivAt_id x).const_smul e)).mul (h.diff x).hasFDerivAt
    --> this : HasFDerivAt (fun x => χ (e • x) * ψ x) ((χ ∘ (e • id)) x • fderiv ℝ ψ x + ψ x • fderiv ℝ χ ((e • id) x) ∘SL (e • ContinuousLinearMap.id ℝ (Cfg 5))) x
    rw [this.fderiv]; simp; /-> ⊢ ψ x * (e * (fderiv ℝ χ (e • x)) v) = e * (fderiv ℝ χ (e • x)) v * ψ x -/ ring
  have c : ContinuousAt (fun e : ℝ => ∫ x, rd E (fun x => χ (e • x) * ψ x) x) 0 := by
    obtain ⟨C, hC⟩ := r.n.bdd
    --> C : ℝ;  hC : ∀ (x : Cfg 5), ‖χ x‖ ≤ C
    choose D hD using fun v => (r.d v).bdd
    --> D : Cfg 5 → ℝ;  hD : ∀ (v x : Cfg 5), ‖(fderiv ℝ χ x) v‖ ≤ D v
    have c1 := r.n.1
    --> c1 : Continuous χ
    have c2 := h.n.1
    --> c2 : Continuous ψ
    have c3 := sm.continuous_fderiv (by simp)
    --> c3 : Continuous (fderiv ℝ χ)
    have c4 := h.s.continuous_fderiv (by simp)
    --> c4 : Continuous (fderiv ℝ ψ)
    have i := ((pot_wt hN).sub (wt_const E)) _ h.n.sq
    --> i : Integrable (fun x => (fun x => Mol.potential x - E) x * ψ x ^ 2) volume
    have na : ∀ {f : Cfg 5 → ℝ}, Nice f → Nice fun x => ‖f x‖ := fun n => n.mono n.1.norm 1 (by simp)
    have e : ∀ (e : ℝ) x, rd E (fun x => χ (e • x) * ψ x) x = ∑ i, ∑ k, 2⁻¹ * (χ (e • x) * fderiv ℝ ψ x (Pi.single i (ek k)) + e * fderiv ℝ χ (e • x) (Pi.single i (ek k)) * ψ x) ^ 2 + χ (e • x) ^ 2 * ((Mol.potential x - E) * ψ x ^ 2) := fun e x => by
      --> e : ℝ;  x : Cfg 5
      --> ⊢ rd E (fun x => χ (e • x) * ψ x) x = ∑ i, ∑ k, 2⁻¹ * (χ (e • x) * (fderiv ℝ ψ x) (Pi.single i (ek k)) + e * (fderiv ℝ χ (e • x)) (Pi.single i (ek k)) * ψ x) ^ 2 + χ (e • x) ^ 2 * ((Mol.potential x - E) * ψ x ^ 2)
      simp only [rd, kinetic, fd, show ∀ i, Mol.mass i = 1 from fun _ => rfl, mul_one, div_eq_inv_mul, ek]; /-> ⊢ ∑ x_1, ∑ x_2, 2⁻¹ * (χ (e • x) * (fderiv ℝ ψ x) (Pi.single x_1 (EuclideanSpace.single x_2 1)) + e * (fderiv ℝ χ (e • x)) (Pi.single x_1 (EuclideanSpace.single x_2 1)) * ψ x) ^ 2 + (Mol.potential x - E) * (χ (e • x) * ψ x) ^ 2 = ∑ i, ∑ k, 2⁻¹ * (χ (e • x) * (fderiv ℝ ψ x) (Pi.single i (EuclideanSpace.single k 1)) + e * (fderiv ℝ χ (e • x)) (Pi.single i (EuclideanSpace.single k 1)) * ψ x) ^ 2 + … -/ ring
    simp only [e]
    --> ⊢ ContinuousAt (fun e => ∫ (x : Cfg 5), ∑ i, ∑ k, 2⁻¹ * (χ (e • x) * (fderiv ℝ ψ x) (Pi.single i (ek k)) + e * (fderiv ℝ χ (e • x)) (Pi.single i (ek k)) * ψ x) ^ 2 + χ (e • x) ^ 2 * ((Mol.potential x - E) * ψ x ^ 2)) 0
    refine continuousAt_of_dominated (bound := fun x => ∑ i, ∑ k, ‖(2⁻¹ : ℝ)‖ * (C * ‖fderiv ℝ ψ x (Pi.single i (ek k))‖ + 1 * D (Pi.single i (ek k)) * ‖ψ x‖) ^ 2 + C ^ 2 * ‖(Mol.potential x - E) * ψ x ^ 2‖)
      (.of_forall fun e => (Continuous.aestronglyMeasurable (by fun_prop)).add ((Continuous.aestronglyMeasurable (by fun_prop)).mul i.1)) ?_
      ((Nice.sum _ fun i => Nice.sum _ fun k => (((na (h.d _)).cmul _).add ((na h.n).cmul _)).sq.cmul _).int.add (i.norm.const_mul _)) (.of_forall fun x => Continuous.continuousAt (by fun_prop))
    --> ⊢ ∀ᶠ (x : ℝ) in nhds 0, ∀ᵐ (a : Cfg 5), ‖∑ i, ∑ k, 2⁻¹ * (χ (x • a) * (fderiv ℝ ψ a) (Pi.single i (ek k)) + x * (fderiv ℝ χ (x • a)) (Pi.single i (ek k)) * ψ a) ^ 2 + χ (x • a) ^ 2 * ((Mol.potential a - E) * ψ a ^ 2)‖ ≤ ∑ i, ∑ k, ‖2⁻¹‖ * (C * ‖(fderiv ℝ ψ a) (Pi.single i (ek k))‖ + 1 * D (Pi.single i (ek k)) * ‖ψ a‖) ^ 2 + C ^ 2 * ‖(Mol.potential a - E) * ψ a ^ 2‖
    filter_upwards [Metric.closedBall_mem_nhds (0 : ℝ) one_pos] with e he
    --> e : ℝ;  he : e ∈ Metric.closedBall 0 1
    --> ⊢ ∀ᵐ (a : Cfg 5), ‖∑ i, ∑ k, 2⁻¹ * (χ (e • a) * (fderiv ℝ ψ a) (Pi.single i (ek k)) + e * (fderiv ℝ χ (e • a)) (Pi.single i (ek k)) * ψ a) ^ 2 + χ (e • a) ^ 2 * ((Mol.potential a - E) * ψ a ^ 2)‖ ≤ …
    refine .of_forall fun x => norm_add_le_of_le (norm_sum_le_of_le _ fun i _ => norm_sum_le_of_le _ fun k _ => norm_mul_le_of_le le_rfl ?_) (norm_mul_le_of_le ?_ le_rfl) <;> rw [norm_pow] <;> refine pow_le_pow_left₀ (norm_nonneg _) ?_ 2
    --> x : Cfg 5;  i : Fin 5;  x✝¹ : i ∈ univ;  k : Fin 3;  x✝ : k ∈ univ
    --> ⊢ ‖χ (e • x) * (fderiv ℝ ψ x) (Pi.single i (ek k)) + e * (fderiv ℝ χ (e • x)) (Pi.single i (ek k)) * ψ x‖ ≤ C * ‖(fderiv ℝ ψ x) (Pi.single i (ek k))‖ + 1 * D (Pi.single i (ek k)) * ‖ψ x‖
    · exact norm_add_le_of_le (norm_mul_le_of_le (hC _) le_rfl) (norm_mul_le_of_le (norm_mul_le_of_le (mem_closedBall_zero_iff.1 he) (hD _ _)) le_rfl)
    --> x : Cfg 5  ⊢ ‖χ (e • x)‖ ≤ C
    · exact hC _
  obtain ⟨e, e0, le⟩ := (c.eventually_lt (continuousAt_const (y := 0)) (by simpa [one] using l)).exists_gt
  --> e : ℝ;  e0 : 0 < e;  le : ∫ (x : Cfg 5), rd E (fun x => χ (e • x) * ψ x) x < 0
  obtain ⟨φ, sφ, cφ, pφ, lφ⟩ : ∃ φ : Cfg 5 → ℝ, ContDiff ℝ (⊤ : ℕ∞) φ ∧ HasCompactSupport φ ∧ Pauli 3 φ ∧ ∫ x, rd E φ x < 0 :=
    ⟨fun x => χ (e • x) * ψ x, (sm.comp (contDiff_const_smul e)).mul h.s, (cs.comp_smul e0.ne').mul_right, fun i j a b x => by
      --> i j : Fin 5;  a : i ≠ j;  b : ↑i < 3 ↔ ↑j < 3;  x : Fin 5 → Space
      --> ⊢ (fun x => χ (e • x) * ψ x) (x ∘ ⇑(swap i j)) = -(fun x => χ (e • x) * ψ x) x
      dsimp only; rw [pa i j a b, mul_neg, ← sy (swap i j) (e • x)]; rfl, le⟩
  have rφ := Reg.of_compact sφ cφ
  --> rφ : Reg φ
  have pos : 0 < ∫ x, φ x ^ 2 := by
    by_cases z : ∀ x, φ x = 0
    --> z : ∀ (x : Cfg 5), φ x = 0
    · simp [funext z, rd, kinetic] at lφ
    --> z : ¬∀ (x : Cfg 5), φ x = 0
    obtain ⟨x, hx⟩ := not_forall.1 z
    --> x : Cfg 5;  hx : ¬φ x = 0
    exact integral_pos_of_integrable_nonneg_nonzero rφ.n.sq.1 rφ.n.sq.int (fun _ => sq_nonneg _) (pow_ne_zero 2 hx)
  obtain ⟨k, hk⟩ : ∃ k : ℝ, k ^ 2 = (∫ x, φ x ^ 2)⁻¹ := ⟨_, Real.sq_sqrt (by positivity)⟩
  have st : Mol.IsState fun x => k * φ x := ⟨contDiff_const.mul sφ, cφ.mul_left, fun i j a b x => by dsimp only; rw [pφ i j a b, mul_neg], by
    --> ⊢ ∫ (x : Fin 5 → Space), (fun x => k * φ x) x ^ 2 = 1
    simp only [mul_pow, integral_const_mul, hk, inv_mul_cancel₀ pos.ne']⟩
  refine ⟨_, st, ?_⟩
  --> ⊢ (Mol.energy fun x => k * φ x) < E
  have := rd_eq hN E (Reg.of_compact st.1 st.2.1)
  --> this : ∫ (x : Cfg 5), rd E (fun x => k * φ x) x = (Mol.energy fun x => k * φ x) - E * ∫ (x : Cfg 5), (k * φ x) ^ 2
  have e : ∀ x, rd E (fun x => k * φ x) x = k ^ 2 * rd E φ x := fun x => by
    --> x : Cfg 5  ⊢ rd E (fun x => k * φ x) x = k ^ 2 * rd E φ x
    simp only [rd, kinetic, fderiv_const_mul (rφ.diff x)]; simp [mul_pow, mul_div_assoc, ← mul_sum]; /-> ⊢ k ^ 2 * ∑ i, ∑ i_1, (fderiv ℝ φ x) (Pi.single i (EuclideanSpace.single i_1 1)) ^ 2 / (2 * Mol.mass i) + (Mol.potential x - E) * (k ^ 2 * φ x ^ 2) = k ^ 2 * (∑ i, ∑ k, (fderiv ℝ φ x) (Pi.single i (EuclideanSpace.single k 1)) ^ 2 / (2 * Mol.mass i) + (Mol.potential x - E) * φ x ^ 2) -/ ring
  rw [st.2.2.2] at this; simp only [e, integral_const_mul, hk] at this
  --> this : (∫ (x : Cfg 5), φ x ^ 2)⁻¹ * ∫ (a : Cfg 5), rd E φ a = (Mol.energy fun x => k * φ x) - E * 1
  linarith [mul_neg_of_pos_of_neg (inv_pos.2 pos) lφ]

omit hN in
lemma exists_s0 : ∀ s : Spin 5, ∑ i, (s i).val = 2 → ∃ i j : Fin 5, ∀ k, s (swap 3 i (swap 4 j k)) = s0 k := by decide +kernel

lemma of_fock {E} (F : H 5) (h : ∀ s, Reg (F.f s)) (z : ∀ s : Spin 5, ∑ i, (s i).val ≠ 2 → ∀ x, F.f s x = 0)
    (l : ∑ s, ∫ x, dens N (nuclearRepulsion nuclei - E) (F.f s) x < 0) : ∃ φ, Mol.IsState φ ∧ Mol.energy φ < E := by
  obtain ⟨s, -, hs⟩ := exists_lt_of_sum_lt (l.trans_eq (sum_const_zero (s := (univ : Finset (Spin 5)))).symm)
  --> s : Spin 5;  hs : ∫ (x : Cfg 5), dens N (nuclearRepulsion nuclei - E) (F.f s) x < 0
  obtain ⟨i, j, e⟩ := exists_s0 s (by by_contra e; /-> e : ¬∑ i, ↑(s i) = 2  ⊢ False -/ simp [funext (z s e), dens, d1, d2] at hs)
  --> i j : Fin 5;  e : ∀ (k : Fin 5), s ((swap 3 i) ((swap 4 j) k)) = s0 k
  rw [F.eq_perm s (swap 3 i * swap 4 j), dens_perm N _ (h _), show s ∘ (swap 3 i * swap 4 j : Perm (Fin 5)) = s0 from funext e] at hs
  --> hs : sg (swap 3 i * swap 4 j) ^ 2 * ∫ (x : Cfg 5), dens N (nuclearRepulsion nuclei - E) (F.f s0) x < 0
  have hs := neg_of_mul_neg_right hs (sq_nonneg _)
  --> hs : ∫ (x : Cfg 5), dens N (nuclearRepulsion nuclei - E) (F.f s0) x < 0
  simp only [dens_eq hN E (h s0)] at hs
  --> hs : ∫ (x : Cfg 5), rd E (fun x => Complex.reCLM (F.f s0 x)) x + rd E (fun x => Complex.imCLM (F.f s0 x)) x < 0
  rw [integral_add (rd_int hN E ((h s0).clm _)) (rd_int hN E ((h s0).clm _))] at hs
  --> hs : (∫ (a : Cfg 5), rd E (fun x => Complex.reCLM (F.f s0 x)) a) + ∫ (a : Cfg 5), rd E (fun x => Complex.imCLM (F.f s0 x)) a < 0
  have key := fun L : ℂ →L[ℝ] ℝ => cutoff hN (E := E) ((h s0).clm L) fun i j a b x => by
    --> hs✝ : sg (swap 3 i✝ * swap 4 j✝) ^ 2 * ∫ (x : Cfg 5), dens N (nuclearRepulsion nuclei - E) (F.f s0) x < 0
    --> e : ∀ (k : Fin 5), s ((swap 3 i✝) ((swap 4 j✝) k)) = s0 k;  L : ℂ →L[ℝ] ℝ;  a : i ≠ j
    --> b : ↑i < 3 ↔ ↑j < 3;  x : Fin 5 → Space  ⊢ L (F.f s0 (x ∘ ⇑(swap i j))) = -L (F.f s0 x)
    have := F.anti (swap i j) s0 x
    --> this : F.f (s0 ∘ ⇑(swap i j)) (x ∘ ⇑(swap i j)) = ↑(sg (swap i j)) * F.f s0 x
    rw [s0_swap ((s0_iff _ _).2 b)] at this
    --> this : F.f s0 (x ∘ ⇑(swap i j)) = ↑(sg (swap i j)) * F.f s0 x
    simp [this, sg, a]
  --> key : ∀ (L : ℂ →L[ℝ] ℝ), ∫ (x : Cfg 5), rd E (fun x => L (F.f s0 x)) x < 0 → ∃ φ, Mol.IsState φ ∧ Mol.energy φ < E
  by_cases c : ∫ x, rd E (fun x => Complex.reCLM (F.f s0 x)) x < 0
  --> c : ∫ (x : Cfg 5), rd E (fun x => Complex.reCLM (F.f s0 x)) x < 0
  · exact key _ c
  --> c : ¬∫ (x : Cfg 5), rd E (fun x => Complex.reCLM (F.f s0 x)) x < 0
  · exact key Complex.imCLM (by linarith)
end

end Sol
end

noncomputable section
namespace Sol
open MeasureTheory Finset Equiv

lemma to_fock0 (N c) {ψ : Cfg 5 → ℝ} (sm : ContDiff ℝ (⊤ : ℕ∞) ψ) (cs : HasCompactSupport ψ) (pa : Pauli 3 ψ) (ng : ∫ x, dens N c (fun x => (ψ x : ℂ)) x < 0) :
    ∃ F : H 5, (∀ s, Reg (F.f s)) ∧ (∀ f g k, ann 1 f (ann 1 g (ann 1 k F)) = 0) ∧ ∑ s, ∫ x, dens N c (F.f s) x < 0 := by
  have r := Reg.of_compact sm cs
  --> r : Reg ψ
  have rc : Reg fun x => (ψ x : ℂ) := r.clm Complex.ofRealCLM
  let G : Fn 5 := fun s x => (if s = s0 then 1 else 0) * (ψ x : ℂ)
  obtain ⟨F, hF⟩ : ∃ F : H 5, ∀ s x, F.f s x = ∑ q : Perm (Fin 5), (sg q : ℂ) * G (s ∘ q) (x ∘ q) :=
    ⟨⟨fun s x => ∑ q : Perm (Fin 5), (sg q : ℂ) * G (s ∘ q) (x ∘ q), fun s => Nice.sum _ fun q => ((rc.n.perm q).cmul _).cmul _, alt_anti G⟩, fun _ _ => rfl⟩
  obtain ⟨k, kp, hk⟩ : ∃ k : ℝ, 0 < k ∧ ∀ x, F.f s0 x = k * ψ x := by
    refine ⟨∑ q : Perm (Fin 5), if s0 ∘ q = s0 then 1 else 0, sum_pos' (fun _ _ => by positivity) ⟨1, mem_univ _, by simp⟩, fun x => ?_⟩
    --> x : Cfg 5  ⊢ F.f s0 x = ↑(∑ q, if s0 ∘ ⇑q = s0 then 1 else 0) * ↑(ψ x)
    rw [hF, Complex.ofReal_sum, sum_mul]
    --> ⊢ ∑ q, ↑(sg q) * G (s0 ∘ ⇑q) (x ∘ ⇑q) = ∑ i, ↑(if s0 ∘ ⇑i = s0 then 1 else 0) * ↑(ψ x)
    refine sum_congr rfl fun q _ => ?_
    --> q : Perm (Fin 5);  x✝ : q ∈ univ
    --> ⊢ ↑(sg q) * G (s0 ∘ ⇑q) (x ∘ ⇑q) = ↑(if s0 ∘ ⇑q = s0 then 1 else 0) * ↑(ψ x)
    simp only [G]; split_ifs with e
    --> e : s0 ∘ ⇑q = s0  ⊢ ↑(sg q) * (1 * ↑(ψ (x ∘ ⇑q))) = ↑1 * ↑(ψ x)
    · rw [← pauli_perm pa q e x]; /-> ⊢ ↑(sg q) * (1 * ↑(ψ (x ∘ ⇑q))) = ↑1 * ↑(sg q * ψ (x ∘ ⇑q)) -/ simp
    --> e : ¬s0 ∘ ⇑q = s0  ⊢ ↑(sg q) * (0 * ↑(ψ (x ∘ ⇑q))) = ↑0 * ↑(ψ x)
    · simp
  have z : ∀ s : Spin 5, (∀ q : Perm (Fin 5), s ∘ q ≠ s0) → ∀ x, F.f s x = 0 := fun s h x => by simp [hF, G, h]
  have al : ∀ s, ∃ (r : ℝ) (p : Perm (Fin 5)), F.f s = fun x : Cfg 5 => (r : ℂ) * ψ (x ∘ p) := fun s => by
    --> s : Spin 5  ⊢ ∃ r p, F.f s = fun x => ↑r * ↑(ψ (x ∘ ⇑p))
    by_cases e : ∃ q : Perm (Fin 5), s ∘ q = s0
    --> e : ∃ q, s ∘ ⇑q = s0
    · obtain ⟨q, e⟩ := e
      --> q : Perm (Fin 5);  e : s ∘ ⇑q = s0
      exact ⟨sg q * k, q, by rw [F.eq_perm s q, e]; /-> ⊢ (fun x => ↑(sg q) * F.f s0 (x ∘ ⇑q)) = fun x => ↑(sg q * k) * ↑(ψ (x ∘ ⇑q)) -/ simp [hk, mul_assoc]⟩
    --> e : ¬∃ q, s ∘ ⇑q = s0
    · exact ⟨0, 1, by ext x; /-> x : Cfg 5  ⊢ F.f s x = ↑0 * ↑(ψ (x ∘ ⇑1)) -/ simp [z s (not_exists.1 e)]⟩
  refine ⟨F, fun s => ?_, fun f g k => ?_, ?_⟩
  --> s : Spin 5  ⊢ Reg (F.f s)
  · obtain ⟨r, p, e⟩ := al s
    --> r : ℝ;  p : Perm (Fin 5);  e : F.f s = fun x => ↑r * ↑(ψ (x ∘ ⇑p))
    rw [e]
    --> ⊢ Reg fun x => ↑r * ↑(ψ (x ∘ ⇑p))
    refine .of_compact (contDiff_const.mul (rc.s.comp (contDiff_pi.2 fun i => contDiff_apply _ _ _))) ?_
    --> ⊢ HasCompactSupport fun x => ↑r * ↑(ψ (x ∘ ⇑p))
    exact ((cs.comp_left (g := Complex.ofReal) rfl).comp_homeomorph (Homeomorph.piCongrLeft (Y := fun _ => Space) p).symm).mul_left
  --> kp : 0 < k✝;  hk : ∀ (x : Cfg 5), F.f s0 x = ↑k✝ * ↑(ψ x);  f g k : V1
  --> ⊢ (ann 1 f) ((ann 1 g) ((ann 1 k) F)) = 0
  · ext s x
    --> s : Spin 2;  x : Cfg 2  ⊢ ((ann 1 f) ((ann 1 g) ((ann 1 k) F))).f s x = H.f 0 s x
    have := z (Fin.cons 1 (Fin.cons 1 (Fin.cons 1 s))) fun q e => by
      --> q : Perm (Fin 5);  e : Fin.cons 1 (Fin.cons 1 (Fin.cons 1 s)) ∘ ⇑q = s0  ⊢ False
      have a := Equiv.sum_comp q fun i => ((Fin.cons 1 (Fin.cons 1 (Fin.cons 1 s)) : Spin 5) i).val
      --> a : ∑ i, ↑(Fin.cons 1 (Fin.cons 1 (Fin.cons 1 s)) (q i)) = ∑ i, ↑(Fin.cons 1 (Fin.cons 1 (Fin.cons 1 s)) i)
      have b : ∑ i, (s0 i).val = 2 := by decide
      rw [← e] at b
      --> b : ∑ i, ↑((Fin.cons 1 (Fin.cons 1 (Fin.cons 1 s)) ∘ ⇑q) i) = 2
      have := a.symm.trans b
      --> this : ∑ i, ↑(Fin.cons 1 (Fin.cons 1 (Fin.cons 1 s)) i) = 2
      simp only [Fin.sum_univ_succ, Fin.cons_zero, Fin.cons_succ, Fin.val_one] at this; /-> this : 1 + (1 + (1 + (↑(s 0) + (↑(s (Fin.succ 0)) + ∑ i, ↑(s i.succ.succ))))) = 2 -/ omega
    --> this : ∀ (x : Cfg 5), F.f (Fin.cons 1 (Fin.cons 1 (Fin.cons 1 s))) x = 0
    simp only [ann_f, this, mul_zero, integral_zero, H.f_zero]
  --> ⊢ ∑ s, ∫ (x : Cfg 5), dens N c (F.f s) x < 0
  · refine sum_neg' (fun s _ => ?_) ⟨s0, mem_univ _, ?_⟩
    --> s : Spin 5;  x✝ : s ∈ univ  ⊢ ∫ (x : Cfg 5), dens N c (F.f s) x ≤ 0
    · obtain ⟨r, p, e⟩ := al s
      --> r : ℝ;  p : Perm (Fin 5);  e : F.f s = fun x => ↑r * ↑(ψ (x ∘ ⇑p))
      rw [e, dens_perm N _ rc]; /-> ⊢ r ^ 2 * ∫ (x : Cfg 5), dens N c (fun x => ↑(ψ x)) x ≤ 0 -/ exact mul_nonpos_of_nonneg_of_nonpos (sq_nonneg _) ng.le
    --> ⊢ ∫ (x : Cfg 5), dens N c (F.f s0) x < 0
    · rw [show F.f s0 = fun x : Cfg 5 => (k : ℂ) * ψ (x ∘ (1 : Perm (Fin 5))) from funext hk, dens_perm N _ rc]; /-> ⊢ k ^ 2 * ∫ (x : Cfg 5), dens N c (fun x => ↑(ψ x)) x < 0 -/ exact mul_neg_of_pos_of_neg (by positivity) ng

lemma to_fock1 {N : ℕ → Space} (hN : ∀ x : Space, (nuclei.map fun n => n.1 / ‖x - n.2‖).sum = ∑ n ∈ range 7, 1 / ‖x - N n‖) {N' : ℕ → Space} (d : Space) (hd : ∀ n, N' n = N n + d)
    {ψ E} (h : Mol.IsState ψ) (l : Mol.energy ψ < E) : ∃ F : H 5, (∀ s, Reg (F.f s)) ∧ (∀ f g k, ann 1 f (ann 1 g (ann 1 k F)) = 0) ∧
    ∑ s, ∫ x, dens N' (nuclearRepulsion nuclei - E) (F.f s) x < 0 := by
  obtain ⟨sm, cs, pa, nm⟩ := h
  --> sm : ContDiff ℝ (↑⊤) ψ;  cs : HasCompactSupport ψ;  pa : Mol.Allowed ψ
  --> nm : ∫ (x : Fin 5 → Space), ψ x ^ 2 = 1
  have r := Reg.of_compact sm cs
  --> r : Reg ψ
  have rc : Reg fun x => (ψ x : ℂ) := r.clm Complex.ofRealCLM
  have ng : ∫ x, dens N (nuclearRepulsion nuclei - E) (fun x => (ψ x : ℂ)) x < 0 := by
    have : ∀ x, rd E (fun _ => 0) x = 0 := by simp [rd, kinetic]
    --> this : ∀ (x : Cfg 5), rd E (fun x => 0) x = 0
    simpa [dens_eq hN E rc, this, rd_eq hN E r, nm] using l
  refine to_fock0 N' _ (ψ := fun x => ψ (x - fun _ => d)) (sm.comp (contDiff_id.sub contDiff_const)) (cs.comp_homeomorph (Homeomorph.subRight _)) (fun i j a b x => by dsimp only; rw [← pa i j a b (x - fun _ => d)]; rfl) (lt_of_eq_of_lt ?_ ng)
  --> ⊢ ∫ (x : Cfg 5), dens N' (nuclearRepulsion nuclei - E) (fun x => ↑(ψ (x - fun x => d))) x = ∫ (x : Cfg 5), dens N (nuclearRepulsion nuclei - E) (fun x => ↑(ψ x)) x
  rw [← integral_sub_right_eq_self (dens N _ _) fun _ => d]; congr 1; ext x
  --> x : Cfg 5  ⊢ … = dens N (nuclearRepulsion nuclei - E) (fun x => ↑(ψ x)) (x - fun x => d)
  simp only [dens, d1, d2, fderiv_comp_sub (f := fun x => (ψ x : ℂ)), Pi.sub_apply, sub_sub_sub_cancel_right, hd, sub_add_eq_sub_sub_swap]

end Sol
end

noncomputable section
namespace Sol
open Finset
open scoped RealInnerProductSpace

/-! Finite sums and quadratic forms. -/

def PSD {ι} (s : Finset ι) (m : ι → ι → ℝ) : Prop := ∀ x : ι → ℝ, 0 ≤ ∑ i ∈ s, ∑ j ∈ s, x i * m i j * x j

open scoped MatrixOrder in
lemma PSD.schur {ι} {s : Finset ι} {m g : ι → ι → ℝ} (h : PSD s m) (k : PSD s g) (sy : ∀ i j, g i j = g j i) : 0 ≤ ∑ i ∈ s, ∑ j ∈ s, m i j * g i j := …  -- left out, as it's proved elsewhere

section
variable {E : Type*} [SeminormedAddCommGroup E] [InnerProductSpace ℝ E] {ι κ : Type*}
lemma inner_sums (s : Finset ι) (t : Finset κ) (x : ι → ℝ) (y : κ → ℝ) (u : ι → E) (v : κ → E) :
    ⟪∑ i ∈ s, x i • u i, ∑ j ∈ t, y j • v j⟫ = ∑ i ∈ s, ∑ j ∈ t, x i * y j * ⟪u i, v j⟫ := …  -- left out, as it's much like another proof

lemma PSD.op {s : Finset ι} {m : ι → ι → ℝ} (h : PSD s m) (L : E →ₗ[ℝ] E) (sy : ∀ x y, ⟪L x, y⟫ = ⟪x, L y⟫) (p : ∀ x, 0 ≤ ⟪x, L x⟫) (v : ι → E) :
    0 ≤ ∑ i ∈ s, ∑ j ∈ s, m i j * ⟪v i, L (v j)⟫ :=
  h.schur (fun x => by simpa only [map_sum, map_smul, inner_sums, mul_right_comm (x _) (x _)] using p (∑ i ∈ s, x i • v i)) fun i j => by rw [← sy, real_inner_comm]
lemma PSD.inn {s : Finset ι} {m : ι → ι → ℝ} (h : PSD s m) (v : ι → E) : 0 ≤ ∑ i ∈ s, ∑ j ∈ s, m i j * ⟪v i, v j⟫ :=
  h.op .id (fun _ _ => rfl) (fun _ => real_inner_self_nonneg) v

lemma amgm (u v : E) (c : ℝ) {b : ℝ} (hb : 0 < b) : 2 * c * ⟪u, v⟫ ≤ c ^ 2 / b * ⟪u, u⟫ + b * ⟪v, v⟫ := by
  have := real_inner_self_nonneg (x := c • u - b • v)
  --> this : 0 ≤ ⟪c • u - b • v, c • u - b • v⟫
  simp only [inner_sub_left, inner_sub_right, real_inner_smul_left, real_inner_smul_right, real_inner_comm u v] at this
  --> this : 0 ≤ c * (c * ⟪u, u⟫) - c * (b * ⟪u, v⟫) - (b * (c * ⟪u, v⟫) - b * (b * ⟪v, v⟫))
  field_simp; /-> ⊢ 2 * c * ⟪u, v⟫ * b ≤ c ^ 2 * ⟪u, u⟫ + b ^ 2 * ⟪v, v⟫ -/ linarith

lemma frob {s : Finset ι} {m : ι → ι → ℝ} {a b : ℝ} (ha : 0 < a) (h : ∑ i ∈ s, ∑ j ∈ s, m i j ^ 2 ≤ 4 * a * b) (u v : ι → E) :
    0 ≤ ∑ i ∈ s, ∑ j ∈ s, m i j * ⟪u i, v j⟫ + a * ∑ i ∈ s, ⟪u i, u i⟫ + b * ∑ i ∈ s, ⟪v i, v i⟫ := by
  have c := sum_mul_sq_le_sq_mul_sq (s ×ˢ s) (fun p => m p.1 p.2) fun p => ⟪u p.1, v p.2⟫
  --> c : (∑ i ∈ s ×ˢ s, m i.1 i.2 * ⟪u i.1, v i.2⟫) ^ 2 ≤ (∑ i ∈ s ×ˢ s, m i.1 i.2 ^ 2) * ∑ i ∈ s ×ˢ s, ⟪u i.1, v i.2⟫ ^ 2
  simp only [sum_product] at c
  --> c : (∑ x ∈ s, ∑ x_1 ∈ s, m x x_1 * ⟪u x, v x_1⟫) ^ 2 ≤ (∑ x ∈ s, ∑ x_1 ∈ s, m x x_1 ^ 2) * ∑ x ∈ s, ∑ x_1 ∈ s, ⟪u x, v x_1⟫ ^ 2
  have d : ∑ i ∈ s, ∑ j ∈ s, ⟪u i, v j⟫ ^ 2 ≤ (∑ i ∈ s, ⟪u i, u i⟫) * ∑ i ∈ s, ⟪v i, v i⟫ := by
    rw [sum_mul_sum]; /-> ⊢ ∑ i ∈ s, ∑ j ∈ s, ⟪u i, v j⟫ ^ 2 ≤ ∑ i ∈ s, ∑ j ∈ s, ⟪u i, u i⟫ * ⟪v j, v j⟫ -/ exact sum_le_sum fun i _ => sum_le_sum fun j _ => by rw [sq]; /-> i : ι;  x✝¹ : i ∈ s;  j : ι;  x✝ : j ∈ s  ⊢ ⟪u i, v j⟫ * ⟪u i, v j⟫ ≤ ⟪u i, u i⟫ * ⟪v j, v j⟫ -/ exact real_inner_mul_inner_self_le _ _
  have ab : 0 ≤ 4 * a * b := le_trans (by positivity) h
  have hb : 0 ≤ b := by nlinarith
  have c := c.trans (mul_le_mul h d (by positivity) ab)
  --> c : (∑ x ∈ s, ∑ x_1 ∈ s, m x x_1 * ⟪u x, v x_1⟫) ^ 2 ≤ 4 * a * b * ((∑ i ∈ s, ⟪u i, u i⟫) * ∑ i ∈ s, ⟪v i, v i⟫)
  have p1 : 0 ≤ ∑ i ∈ s, ⟪u i, u i⟫ := sum_nonneg fun _ _ => real_inner_self_nonneg
  have p2 : 0 ≤ ∑ i ∈ s, ⟪v i, v i⟫ := sum_nonneg fun _ _ => real_inner_self_nonneg
  generalize ∑ i ∈ s, ⟪u i, u i⟫ = x at *
  --> x : ℝ;  d : ∑ i ∈ s, ∑ j ∈ s, ⟪u i, v j⟫ ^ 2 ≤ x * ∑ i ∈ s, ⟪v i, v i⟫
  --> c : (∑ x ∈ s, ∑ x_1 ∈ s, m x x_1 * ⟪u x, v x_1⟫) ^ 2 ≤ 4 * a * b * (x * ∑ i ∈ s, ⟪v i, v i⟫)
  --> p1 : 0 ≤ x  ⊢ 0 ≤ ∑ i ∈ s, ∑ j ∈ s, m i j * ⟪u i, v j⟫ + a * x + b * ∑ i ∈ s, ⟪v i, v i⟫
  generalize ∑ i ∈ s, ⟪v i, v i⟫ = y at *
  --> y : ℝ;  p2 : 0 ≤ y;  d : ∑ i ∈ s, ∑ j ∈ s, ⟪u i, v j⟫ ^ 2 ≤ x * y
  --> c : (∑ x ∈ s, ∑ x_1 ∈ s, m x x_1 * ⟪u x, v x_1⟫) ^ 2 ≤ 4 * a * b * (x * y)
  --> ⊢ 0 ≤ ∑ i ∈ s, ∑ j ∈ s, m i j * ⟪u i, v j⟫ + a * x + b * y
  have := (abs_le_of_sq_le_sq' (c.trans (by nlinarith [sq_nonneg (a * x - b * y)] : _ ≤ (a * x + b * y) ^ 2)) (by positivity)).1
  --> this : -(a * x + b * y) ≤ ∑ x ∈ s, ∑ x_1 ∈ s, m x x_1 * ⟪u x, v x_1⟫
  linarith
end

macro "scong" x:ident h:ident : tactic => `(tactic| refine Finset.sum_congr rfl fun $x $h => ?_)
macro "scongs" : tactic => `(tactic| repeat (with_reducible refine Finset.sum_congr rfl fun _ _ => ?_))

lemma sum_two {A} [AddCommMonoid A] (n : ℕ) (f : ℕ → A) : ∑ i ∈ range (2 * n), f i = ∑ i ∈ range n, (f (2 * i) + f (2 * i + 1)) := …  -- left out, as it's much like another proof

lemma sum_mulr {A} [AddCommMonoid A] (k n : ℕ) (f : ℕ → ℕ → A) : ∑ i ∈ range (k * n), f (i / k) (i % k) = ∑ i ∈ range n, ∑ j ∈ range k, f i j := by
  induction n with
  | zero => simp
  | succ n ih =>
    rw [Nat.mul_succ, sum_range_add, ih, sum_range_succ]; congr 1; scong j hj
    have := mem_range.1 hj
    rw [Nat.mul_add_div (by omega), Nat.mul_add_mod, Nat.div_eq_of_lt this, Nat.mod_eq_of_lt this, add_zero]

lemma sum_trunc {A} [AddCommMonoid A] {k n : ℕ} (h : k ≤ n) (f : ℕ → A) : ∑ i ∈ range n, (if i < k then f i else 0) = ∑ i ∈ range k, f i := by
  rw [← sum_filter]; congr 1; ext; simp; omega

lemma sum_enum {ι κ A} [AddCommMonoid A] {s : Finset ι} {t : Finset κ} (e : ι → κ) (ix : κ → ι) (f : κ → A) (h1 : ∀ i ∈ s, e i ∈ t ∧ ix (e i) = i)
    (h2 : ∀ k ∈ t, f k ≠ 0 → ix k ∈ s ∧ e (ix k) = k) : ∑ k ∈ t, f k = ∑ i ∈ s, f (e i) :=
  (sum_of_injOn e (fun i hi j hj h => by rw [← (h1 i hi).2, h, (h1 j hj).2]) (fun i hi => (h1 i hi).1) (fun k hk n => by_contra fun c => n ⟨_, h2 k hk c⟩) fun _ _ => rfl).symm

def T2 (n : ℕ) (f : ℕ → ℕ → ℝ) : ℝ := ∑ a ∈ range n, ∑ b ∈ range a, f a b
def T3 (n : ℕ) (f : ℕ → ℕ → ℕ → ℝ) : ℝ := ∑ a ∈ range n, ∑ b ∈ range a, ∑ c ∈ range b, f a b c
def T4 (n : ℕ) (f : ℕ → ℕ → ℕ → ℕ → ℝ) : ℝ := ∑ a ∈ range n, ∑ b ∈ range a, ∑ c ∈ range b, ∑ d ∈ range c, f a b c d
abbrev R5 := ℕ → ℕ → ℕ → ℕ → ℕ → ℝ
def T5 (n : ℕ) (f : R5) : ℝ := ∑ a ∈ range n, ∑ b ∈ range a, ∑ c ∈ range b, ∑ d ∈ range c, ∑ e ∈ range d, f a b c d e

lemma ins1 (n) (f : ℕ → ℕ → ℝ) (h : ∀ a, f a a = 0) : ∑ p ∈ range n, ∑ a ∈ range n, f p a = T2 n fun a b => f a b + f b a := by
  induction n with
  --> ⊢ ∑ p ∈ range 0, ∑ a ∈ range 0, f p a = T2 0 fun a b => f a b + f b a
  | zero => simp [T2]
  --> ih : ∑ p ∈ range n, ∑ a ∈ range n, f p a = T2 n fun a b => f a b + f b a
  --> ⊢ ∑ p ∈ range (n + 1), ∑ a ∈ range (n + 1), f p a = T2 (n + 1) fun a b => f a b + f b a
  | succ n ih => simp only [T2, sum_range_succ, sum_add_distrib, h] at ih ⊢; /-> ih : ∑ p ∈ range n, ∑ a ∈ range n, f p a = ∑ x ∈ range n, ∑ x_1 ∈ range x, f x x_1 + ∑ x ∈ range n, ∑ x_1 ∈ range x, f x_1 x  ⊢ ∑ x ∈ range n, ∑ a ∈ range n, f x a + ∑ a ∈ range n, f n a + (∑ x ∈ range n, f x n + 0) = ∑ x ∈ range n, ∑ x_1 ∈ range x, f x x_1 + ∑ a ∈ range n, f n a + (∑ x ∈ range n, ∑ x_1 ∈ range x, f x_1 x + ∑ x ∈ range n, f x n) -/ linarith
lemma ins2 (n) (f : ℕ → ℕ → ℕ → ℝ) (h : ∀ a b, f a a b = 0 ∧ f b a b = 0) : ∑ p ∈ range n, T2 n (f p) = T3 n fun a b c => f a b c + f b a c + f c a b := by
  induction n with
  --> ⊢ ∑ p ∈ range 0, T2 0 (f p) = T3 0 fun a b c => f a b c + f b a c + f c a b
  | zero => simp [T3]
  | succ n ih =>
    --> ih : ∑ p ∈ range n, T2 n (f p) = T3 n fun a b c => f a b c + f b a c + f c a b
    --> ⊢ ∑ p ∈ range (n + 1), T2 (n + 1) (f p) = T3 (n + 1) fun a b c => f a b c + f b a c + f c a b
    have := ins1 n (fun p => f p n) (by simp [h])
    --> this : ∑ p ∈ range n, ∑ a ∈ range n, f p n a = T2 n fun a b => f a n b + f b n a
    simp only [T2, T3, sum_range_succ, sum_add_distrib, h, sum_const_zero] at ih this ⊢; /-> ih : ∑ p ∈ range n, ∑ a ∈ range n, ∑ b ∈ range a, f p a b = ∑ x ∈ range n, ∑ x_1 ∈ range x, ∑ x_2 ∈ range x_1, f x x_1 x_2 + ∑ x ∈ range n, ∑ x_1 ∈ range x, ∑ x_2 ∈ range x_1, f x_1 x x_2 + ∑ x ∈ range n, ∑ x_1 ∈ range x, ∑ x_2 ∈ range x_1, f x_2 x x_1;  this : … = ∑ x ∈ range n, ∑ x_1 ∈ range x, f x n x_1 + ∑ x ∈ range n, ∑ x_1 ∈ range x, f x_1 n x  ⊢ (long) -/ linarith
lemma ins3 (n) (f : ℕ → ℕ → ℕ → ℕ → ℝ) (h : ∀ a b c, f a a b c = 0 ∧ f b a b c = 0 ∧ f c a b c = 0) :
    ∑ p ∈ range n, T3 n (f p) = T4 n fun a b c d => f a b c d + f b a c d + f c a b d + f d a b c := by
  induction n with
  --> ⊢ ∑ p ∈ range 0, T3 0 (f p) = T4 0 fun a b c d => f a b c d + f b a c d + f c a b d + f d a b c
  | zero => simp [T4]
  | succ n ih =>
    --> ih : ∑ p ∈ range n, T3 n (f p) = T4 n fun a b c d => f a b c d + f b a c d + f c a b d + f d a b c
    --> ⊢ ∑ p ∈ range (n + 1), T3 (n + 1) (f p) = T4 (n + 1) …
    have := ins2 n (fun p => f p n) (by simp [h])
    --> this : ∑ p ∈ range n, T2 n (f p n) = T3 n fun a b c => f a n b c + f b n a c + f c n a b
    simp only [T2, T3, T4, sum_range_succ, sum_add_distrib, h, sum_const_zero] at ih this ⊢; /-> this : ∑ p ∈ range n, ∑ a ∈ range n, ∑ b ∈ range a, f p n a b = ∑ x ∈ range n, ∑ x_1 ∈ range x, ∑ x_2 ∈ range x_1, f x n x_1 x_2 + ∑ x ∈ range n, ∑ x_1 ∈ range x, ∑ x_2 ∈ range x_1, f x_1 n x x_2 + ∑ x ∈ range n, ∑ x_1 ∈ range x, ∑ x_2 ∈ range x_1, f x_2 n x x_1  ⊢ (long) -/ linarith
lemma ins4 (n) (f : R5) (h : ∀ a b c d, f a a b c d = 0 ∧ f b a b c d = 0 ∧ f c a b c d = 0 ∧ f d a b c d = 0) :
    ∑ p ∈ range n, T4 n (f p) = T5 n fun a b c d e => f a b c d e + f b a c d e + f c a b d e + f d a b c e + f e a b c d := by
  induction n with
  --> ⊢ ∑ p ∈ range 0, T4 0 (f p) = T5 0 …
  | zero => simp [T5]
  | succ n ih =>
    --> ih : ∑ p ∈ range n, T4 n (f p) = T5 n fun a b c d e => f a b c d e + f b a c d e + f c a b d e + f d a b c e + f e a b c d
    --> ⊢ ∑ p ∈ range (n + 1), T4 (n + 1) (f p) = T5 (n + 1) …
    have := ins3 n (fun p => f p n) (by simp [h])
    --> this : ∑ p ∈ range n, T3 n (f p n) = T4 n fun a b c d => f a n b c d + f b n a c d + f c n a b d + f d n a b c
    simp only [T5, T3, T4, sum_range_succ, sum_add_distrib, h, sum_const_zero] at ih this ⊢; linarith

structure Anti5 (u : R5) : Prop where
  s1 : ∀ a b c d e, u b a c d e = -u a b c d e
  s2 : ∀ a b c d e, u a c b d e = -u a b c d e
  s3 : ∀ a b c d e, u a b d c e = -u a b c d e
  s4 : ∀ a b c d e, u a b c e d = -u a b c d e

lemma Anti5.z {u} (h : Anti5 u) (a b c d) : u a a b c d = 0 ∧ u a b a c d = 0 ∧ u a b c a d = 0 ∧ u a b c d a = 0 ∧ u b a a c d = 0 ∧ u b a c a d = 0 ∧ u b a c d a = 0 ∧
    u b c a a d = 0 ∧ u b c a d a = 0 ∧ u b c d a a = 0 := by
  have := h.s1 a a b c d; have := h.s2 a a b c d; have := h.s3 a b a c d; have := h.s4 a b c a d
  --> this✝² : u a a b c d = -u a a b c d;  this✝¹ : u a b a c d = -u a a b c d
  --> this✝ : u a b c a d = -u a b a c d;  this : u a b c d a = -u a b c a d
  have := h.s1 a b a c d; have := h.s1 a b c a d; have := h.s1 a b c d a
  --> this✝¹ : u b a a c d = -u a b a c d;  this✝ : u b a c a d = -u a b c a d
  --> this : u b a c d a = -u a b c d a
  have := h.s2 b a c a d; have := h.s2 b a c d a; have := h.s3 b c a d a
  --> this✝¹ : u b c a a d = -u b a c a d;  this✝ : u b c a d a = -u b a c d a
  --> this : u b c d a a = -u b c a d a
  refine ⟨?_, ?_, ?_, ?_, ?_, ?_, ?_, ?_, ?_, ?_⟩ <;> linarith

def al (G : R5) : R5 := fun a b c d e => G a b c d e - G a c b d e + G a d b c e - G a e b c d + G b c a d e - G b d a c e + G b e a c d + G c d a b e - G c e a b d + G d e a b c
def pair (n : ℕ) (G u : R5) : ℝ := T3 n fun a b c => T2 n fun p q => G p q a b c * u p q a b c

lemma T3_sum {ι} (s : Finset ι) (n) (f : ι → ℕ → ℕ → ℕ → ℝ) : (T3 n fun a b c => ∑ i ∈ s, f i a b c) = ∑ i ∈ s, T3 n (f i) := by
  classical
  induction s using Finset.induction with
  --> ⊢ (T3 n fun a b c => ∑ i ∈ ∅, f i a b c) = ∑ i ∈ ∅, T3 n (f i)
  | empty => simp [T3]
  --> a : ι;  ha : a ∉ s;  ih : (T3 n fun a b c => ∑ i ∈ s, f i a b c) = ∑ i ∈ s, T3 n (f i)
  --> ⊢ (T3 n fun a_1 b c => ∑ i ∈ insert a s, f i a_1 b c) = ∑ i ∈ insert a s, T3 n (f i)
  | insert a s ha ih => rw [sum_insert ha, ← ih]; /-> ⊢ (T3 n fun a_1 b c => ∑ i ∈ insert a s, f i a_1 b c) = T3 n (f a) + T3 n fun a b c => ∑ i ∈ s, f i a b c -/ simp only [sum_insert ha, T3, sum_add_distrib]
lemma T5_sum {ι} (s : Finset ι) (n) (f : ι → R5) : (T5 n fun a b c d e => ∑ i ∈ s, f i a b c d e) = ∑ i ∈ s, T5 n (f i) := by
  classical
  induction s using Finset.induction with
  --> ⊢ (T5 n fun a b c d e => ∑ i ∈ ∅, f i a b c d e) = ∑ i ∈ ∅, T5 n (f i)
  | empty => simp [T5]
  --> a : ι;  ha : a ∉ s;  ih : (T5 n fun a b c d e => ∑ i ∈ s, f i a b c d e) = ∑ i ∈ s, T5 n (f i)
  --> ⊢ (T5 n fun a_1 b c d e => ∑ i ∈ insert a s, f i a_1 b c d e) = ∑ i ∈ insert a s, T5 n (f i)
  | insert a s ha ih => rw [sum_insert ha, ← ih]; /-> ⊢ … = T5 n (f a) + T5 n fun a b c d e => ∑ i ∈ s, f i a b c d e -/ simp only [sum_insert ha, T5, sum_add_distrib]
lemma T3_mul (n) (r : ℝ) (f : ℕ → ℕ → ℕ → ℝ) : (T3 n fun a b c => r * f a b c) = r * T3 n f := by simp only [T3, mul_sum]
lemma T5_mul (n) (r : ℝ) (f : R5) : (T5 n fun a b c d e => r * f a b c d e) = r * T5 n f := by simp only [T5, mul_sum]
lemma T5_add (n) (f g : R5) : (T5 n fun a b c d e => f a b c d e + g a b c d e) = T5 n f + T5 n g := by simp only [T5, sum_add_distrib]
lemma T5_le {n} {f g : R5} (h : ∀ a < n, ∀ b < a, ∀ c < b, ∀ d < c, ∀ e < d, f a b c d e ≤ g a b c d e) : T5 n f ≤ T5 n g := by
  unfold T5; gcongr with a ha b hb c hc d hd e he; simp only [mem_range] at *; /-> a b c d e : ℕ;  ha : a < n;  hb : b < a;  hc : c < b;  hd : d < c;  he : e < d  ⊢ f a b c d e ≤ g a b c d e -/ apply h <;> assumption
lemma T3_le {n} {f g : ℕ → ℕ → ℕ → ℝ} (h : ∀ a < n, ∀ b < a, ∀ c < b, f a b c ≤ g a b c) : T3 n f ≤ T3 n g := by
  unfold T3; gcongr with a ha b hb c hc; simp only [mem_range] at *; /-> a b c : ℕ;  ha : a < n;  hb : b < a;  hc : c < b  ⊢ f a b c ≤ g a b c -/ apply h <;> assumption
lemma T3_congr {n} {f g : ℕ → ℕ → ℕ → ℝ} (h : ∀ a < n, ∀ b < a, ∀ c < b, f a b c = g a b c) : T3 n f = T3 n g :=
  le_antisymm (T3_le fun a x b y c z => (h a x b y c z).le) (T3_le fun a x b y c z => (h a x b y c z).ge)

lemma sum_anti (n) (f u : ℕ → ℕ → ℝ) (h : ∀ p q, u q p = -u p q) : ∑ p ∈ range n, ∑ q ∈ range n, f p q * u p q = T2 n fun p q => (f p q - f q p) * u p q := by
  rw [ins1 _ _ fun a => by rw [show u a a = 0 by linarith [h a a], mul_zero]]; congr 1; ext p q; rw [h p q]; /-> p q : ℕ  ⊢ f p q * u p q + f q p * -u p q = (f p q - f q p) * u p q -/ ring

lemma pair_al (n) {G u : R5} (hG : ∀ p q a b c, G q p a b c = -G p q a b c) (h : Anti5 u) : pair n G u = T5 n fun a b c d e => al G a b c d e * u a b c d e := by
  have e : ∀ a b c, (T2 n fun p q => G p q a b c * u p q a b c) = ∑ p ∈ range n, ∑ q ∈ range n, G p q a b c / 2 * u p q a b c := fun a b c => by
    --> a b c : ℕ
    --> ⊢ (T2 n fun p q => G p q a b c * u p q a b c) = ∑ p ∈ range n, ∑ q ∈ range n, G p q a b c / 2 * u p q a b c
    rw [sum_anti _ _ _ fun p q => h.s1 ..]; congr 1; ext p q; rw [hG p q]; /-> p q : ℕ  ⊢ G p q a b c * u p q a b c = (G p q a b c / 2 - -G p q a b c / 2) * u p q a b c -/ ring
  simp only [pair, e, T3_sum]
  --> ⊢ (∑ x ∈ range n, ∑ i ∈ range n, T3 n fun a b c => G x i a b c / 2 * u x i a b c) = …
  rw [sum_congr rfl fun p _ => ins3 n _ (by simp [h.z]), ins4 _ _ (by simp [h.z])]
  congr 1; ext a b c d e
  --> a b c d e : ℕ  ⊢ (long)
  simp only [hG a b, hG a c, hG a d, hG a e, hG b c, hG b d, hG b e, hG c d, hG c e, hG d e,
    h.s1 a b, h.s1 a c, h.s1 a d, h.s1 a e, h.s1 b c, h.s1 b d, h.s1 b e, h.s1 c d, h.s1 c e, h.s1 d e,
    h.s2 _ a c, h.s2 _ a d, h.s2 _ a e, h.s2 _ b c, h.s2 _ b d, h.s3 _ _ b d, h.s3 _ _ b e, h.s3 _ _ c d, h.s3 _ _ c e, h.s2 _ b e, h.s4 _ _ _ c e, h.s4 _ _ _ d e, al]
  ring

lemma sum3_sym (n) (f : ℕ → ℕ → ℕ → ℝ) (h1 : ∀ a b c, f b a c = f a b c) (h2 : ∀ a b c, f a c b = f a b c) (z : ∀ a b, f a a b = 0) :
    ∑ a ∈ range n, ∑ b ∈ range n, ∑ c ∈ range n, f a b c = 6 * T3 n f := by
  have z2 : ∀ a b, f a b a = 0 := fun a b => by rw [h2, z]
  have z3 : ∀ a b, f b a a = 0 := fun a b => by rw [h1, z2]
  rw [sum_congr rfl fun a _ => ins1 n _ fun b => z3 b a, ins2 _ _ (by simp [z, z2]), ← T3_mul]; congr 1; ext a b c
  --> a b c : ℕ  ⊢ f a b c + f a c b + (f b a c + f b c a) + (f c a b + f c b a) = 6 * f a b c
  simp only [h1 a b, h1 a c, h1 b c, h2 _ a c, h2 _ b c]; /-> ⊢ f a b c + f a b c + (f a b c + f a b c) + (f a b c + f a b c) = 6 * f a b c -/ ring

lemma sum5_sq (n) {u} (h : Anti5 u) (w : ℕ → ℝ) : ∑ a ∈ range n, w a * ∑ b ∈ range n, ∑ c ∈ range n, ∑ d ∈ range n, ∑ e ∈ range n, u a b c d e ^ 2 =
    24 * T5 n fun a b c d e => (w a + w b + w c + w d + w e) * u a b c d e ^ 2 := by
  have e1 := fun a b => sum3_sym n (fun c d e => u a b c d e ^ 2) (fun c d e => by rw [h.s3, neg_sq]) (fun c d e => by rw [h.s4, neg_sq]) (by simp [h.z])
  --> e1 : ∀ (a b : ℕ), ∑ a_1 ∈ range n, ∑ b_1 ∈ range n, ∑ c ∈ range n, u a b a_1 b_1 c ^ 2 = 6 * T3 n fun c d e => u a b c d e ^ 2
  have e2 : ∀ a, w a * ∑ b ∈ range n, 6 * (T3 n fun c d e => u a b c d e ^ 2) = T4 n fun b c d e => 24 * w a * u a b c d e ^ 2 := fun a => by
    --> a : ℕ
    --> ⊢ (w a * ∑ b ∈ range n, 6 * T3 n fun c d e => u a b c d e ^ 2) = T4 n fun b c d e => 24 * w a * u a b c d e ^ 2
    rw [← mul_sum, ins3 _ _ (by simp [h.z])]; simp only [T4, mul_sum]; scong b hb; scong c hc; scong d hd; scong e he
    --> b : ℕ;  hb : b ∈ range n;  c : ℕ;  hc : c ∈ range b;  d : ℕ;  hd : d ∈ range c;  e : ℕ
    --> he : e ∈ range d
    --> ⊢ w a * (6 * (u a b c d e ^ 2 + u a c b d e ^ 2 + u a d b c e ^ 2 + u a e b c d ^ 2)) = 24 * w a * u a b c d e ^ 2
    simp only [h.s2 _ b c, h.s2 _ b d, h.s2 _ b e, h.s3 _ _ c d, h.s3 _ _ c e, h.s4 _ _ _ d e]; /-> ⊢ w a * (6 * (u a b c d e ^ 2 + (-u a b c d e) ^ 2 + (- -u a b c d e) ^ 2 + (- - -u a b c d e) ^ 2)) = 24 * w a * u a b c d e ^ 2 -/ ring
  simp only [e1, e2]
  --> ⊢ (∑ x ∈ range n, T4 n fun b c d e => 24 * w x * u x b c d e ^ 2) = …
  rw [ins4 _ _ (by simp [h.z]), ← T5_mul]; congr 1; ext a b c d e
  --> a b c d e : ℕ
  --> ⊢ 24 * w a * u a b c d e ^ 2 + 24 * w b * u b a c d e ^ 2 + 24 * w c * u c a b d e ^ 2 + 24 * w d * u d a b c e ^ 2 + 24 * w e * u e a b c d ^ 2 = 24 * ((w a + w b + w c + w d + w e) * u a b c d e ^ 2)
  simp only [h.s1 a b, h.s1 a c, h.s1 a d, h.s1 a e, h.s2 _ b c, h.s2 _ b d, h.s2 _ b e, h.s3 _ _ c d, h.s3 _ _ c e, h.s4 _ _ _ d e]; /-> ⊢ 24 * w a * u a b c d e ^ 2 + 24 * w b * (-u a b c d e) ^ 2 + 24 * w c * (- -u a b c d e) ^ 2 + 24 * w d * (- - -u a b c d e) ^ 2 + 24 * w e * (- - - -u a b c d e) ^ 2 = … -/ ring

end Sol
end

noncomputable section
namespace Sol
open MeasureTheory Finset Equiv
open scoped ComplexConjugate RealInnerProductSpace

/-! Second quantization in a finite orthonormal set of orbitals. -/

structure Orbs where
  M : ℕ
  φ : ℕ → V1
  on : ∀ p < M, ∀ q < M, SS (φ p) (φ q) = ((if p = q then 1 else 0 : ℝ) : ℂ)

def spin (P : ℕ) : Fin 2 := ⟨P % 2, Nat.mod_lt _ two_pos⟩
lemma sum_spin {A} [AddCommMonoid A] (n : ℕ) (f : ℕ → A) : ∑ i ∈ range (2 * n), f i = ∑ i ∈ range n, ∑ σ : Fin 2, f (2 * i + σ) := by
  simp [sum_two]
@[simp] lemma spin_mk (p) (σ : Fin 2) : spin (2 * p + σ) = σ := by ext; simp only [spin]; /-> ⊢ (2 * p + ↑σ) % 2 = ↑σ -/ omega
@[simp] lemma orb_mk (p : ℕ) (σ : Fin 2) : (2 * p + σ) / 2 = p := by omega
lemma cre_adj' {n} (σ f) (F : H n) (G : H (n + 1)) : ⟪G, cre σ f F⟫ = ⟪ann σ f G, F⟫ := by rw [real_inner_comm, cre_adj, real_inner_comm]

def H.val (F : H 0) : ℂ := F.f ![] ![]
lemma H.f0 (F : H 0) (s x) : F.f s x = F.val := by rw [H.val, Subsingleton.elim s, Subsingleton.elim x]
lemma inner0 (F G : H 0) : ⟪F, G⟫ = ⟪F.val, G.val⟫ := by
  rw [← (hasI F G).2]; simp only [H.f0]; generalize ⟪F.val, G.val⟫ = r; /-> r : ℝ  ⊢ (∑ x, ∫ (x : Cfg 0), r) / ↑(Nat.factorial 0) = r -/ simp [Measure.real, volume_pi]

lemma H.hasI_split {n} (F G : H (n + 1)) {r : Fin 2 → ℝ} (h : ∀ σ, HasI (fun s x => ∫ y, ⟪F.f (Fin.cons σ s) (Fin.cons y x), G.f (Fin.cons σ s) (Fin.cons y x)⟫) (r σ)) :
    (n + 1) * ⟪F, G⟫ = ∑ σ, r σ := by
  obtain ⟨b, hb, e⟩ := (hasI F G).cons
  --> b : Fin 2 → ℝ
  --> hb : ∀ (σ : Fin 2), HasI (fun s x => ∫ (y : Space), ⟪F.f (Fin.cons σ s) (Fin.cons y x), G.f (Fin.cons σ s) (Fin.cons y x)⟫) (b σ)
  --> e : ∑ σ, b σ = (↑n + 1) * ⟪F, G⟫
  rw [← e]; /-> ⊢ ∑ σ, b σ = ∑ σ, r σ -/ exact sum_congr rfl fun σ _ => (hb σ).2.symm.trans (h σ).2

def AntiT {n} (T : (Fin n → ℕ) → ℝ) : Prop := ∀ (p : Perm (Fin n)) (P : Fin n → ℕ), T (P ∘ p) = sg p * T P
lemma AntiT.cons {n} {T : (Fin (n + 1) → ℕ) → ℝ} (h : AntiT T) (a : ℕ) : AntiT fun P => T (Fin.cons a P) := fun p P => by
  --> ⊢ (fun P => T (Fin.cons a P)) (P ∘ ⇑p) = sg p * (fun P => T (Fin.cons a P)) P
  simp only [cons_perm, h _]; /-> ⊢ sg (Perm.decomposeFin.symm (0, p)) * T (Fin.cons a P) = sg p * T (Fin.cons a P) -/ simp [sg]
lemma AntiT.of_adj {n} {T : (Fin (n + 1) → ℕ) → ℝ} (h : ∀ (i : Fin n) (P : Fin (n + 1) → ℕ), T (P ∘ swap i.castSucc i.succ) = -T P) : AntiT T := by
  intro p
  --> p : Perm (Fin (n + 1))  ⊢ ∀ (P : Fin (n + 1) → ℕ), T (P ∘ ⇑p) = sg p * T P
  have m : p ∈ Submonoid.closure (Set.range fun i : Fin n => swap i.castSucc i.succ) := by rw [Perm.mclosure_swap_castSucc_succ]; /-> ⊢ p ∈ ⊤ -/ trivial
  induction m using Submonoid.closure_induction with
  --> x : Perm (Fin (n + 1));  hx : x ∈ Set.range fun i => swap i.castSucc i.succ
  --> ⊢ ∀ (P : Fin (n + 1) → ℕ), T (P ∘ ⇑x) = sg x * T P
  | mem x hx => obtain ⟨i, rfl⟩ := hx; /-> i : Fin n  ⊢ ∀ (P : Fin (n + 1) → ℕ), T (P ∘ ⇑((fun i => swap i.castSucc i.succ) i)) = sg ((fun i => swap i.castSucc i.succ) i) * T P -/ simp [h, sg, (Fin.castSucc_lt_succ (i := i)).ne]
  --> ⊢ ∀ (P : Fin (n + 1) → ℕ), T (P ∘ ⇑1) = sg 1 * T P
  | one => simp [sg]
  --> x y : Perm (Fin (n + 1));  hx✝ : x ∈ Submonoid.closure (Set.range fun i => swap i.castSucc i.succ)
  --> hy✝ : y ∈ Submonoid.closure (Set.range fun i => swap i.castSucc i.succ)
  --> a : ∀ (P : Fin (n + 1) → ℕ), T (P ∘ ⇑x) = sg x * T P
  --> b : ∀ (P : Fin (n + 1) → ℕ), T (P ∘ ⇑y) = sg y * T P
  --> ⊢ ∀ (P : Fin (n + 1) → ℕ), T (P ∘ ⇑(x * y)) = sg (x * y) * T P
  | mul x y _ _ a b => intro P; rw [Perm.coe_mul, ← Function.comp_assoc, b, a, sg_mul]; /-> P : Fin (n + 1) → ℕ  ⊢ sg y * (sg x * T P) = sg x * sg y * T P -/ ring
lemma Anti5.T {u} (h : Anti5 u) : AntiT fun P : Fin 5 → ℕ => u (P 0) (P 1) (P 2) (P 3) (P 4) :=
  .of_adj fun i P => by fin_cases i; /-> ⊢ u ((P ∘ ⇑(swap ((fun i => i) ⟨0, ⋯⟩).castSucc ((fun i => i) ⟨0, ⋯⟩).succ)) 0) ((P ∘ ⇑(swap ((fun i => i) ⟨0, ⋯⟩).castSucc ((fun i => i) ⟨0, ⋯⟩).succ)) 1) ((P ∘ ⇑(swap ((fun i => i) ⟨0, ⋯⟩).castSucc ((fun i => i) ⟨0, ⋯⟩).succ)) 2) ((P ∘ ⇑(swap ((fun i => i) ⟨0, ⋯⟩).castSucc ((fun i => i) ⟨0, ⋯⟩).succ)) 3) ((P ∘ ⇑(swap ((fun i => i) ⟨0, ⋯⟩).castSucc ((fun i => i) ⟨0, ⋯⟩).succ)) 4) = -u (P 0) (P 1) (P 2) (P 3) (P 4) -/ exacts [h.s1 .., h.s2 .., h.s3 .., h.s4 ..]
lemma anti3 {u : ℕ → ℕ → ℕ → ℝ} (h1 : ∀ a b c, u b a c = -u a b c) (h2 : ∀ a b c, u a c b = -u a b c) : AntiT fun P : Fin 3 → ℕ => u (P 0) (P 1) (P 2) :=
  .of_adj fun i P => by fin_cases i; /-> ⊢ u ((P ∘ ⇑(swap ((fun i => i) ⟨0, ⋯⟩).castSucc ((fun i => i) ⟨0, ⋯⟩).succ)) 0) ((P ∘ ⇑(swap ((fun i => i) ⟨0, ⋯⟩).castSucc ((fun i => i) ⟨0, ⋯⟩).succ)) 1) ((P ∘ ⇑(swap ((fun i => i) ⟨0, ⋯⟩).castSucc ((fun i => i) ⟨0, ⋯⟩).succ)) 2) = -u (P 0) (P 1) (P 2) -/ exacts [h1 .., h2 ..]

namespace Orbs
variable (o : Orbs) {n : ℕ}
def a (P : ℕ) : H (n + 1) →ₗ[ℝ] H n := ann (spin P) (o.φ (P / 2))
def c (P : ℕ) : H n →ₗ[ℝ] H (n + 1) := cre (spin P) (o.φ (P / 2))
lemma a_mk (p) (σ : Fin 2) (F : H (n + 1)) : o.a (2 * p + σ) F = ann σ (o.φ p) F := by simp [a]
lemma anti (P Q) (F : H (n + 2)) : o.a P (o.a Q F) = -o.a Q (o.a P F) := ann_anti ..
lemma adj (P) (F : H n) (G) : ⟪o.c P F, G⟫ = ⟪F, o.a P G⟫ := cre_adj ..
lemma adj' (P) (F : H n) (G) : ⟪G, o.c P F⟫ = ⟪o.a P G, F⟫ := cre_adj' ..
lemma delta (P Q : ℕ) : (if spin P = spin Q then (if P / 2 = Q / 2 then 1 else 0 : ℝ) else 0) = if P = Q then 1 else 0 := by
  simp only [spin, Fin.mk.injEq]; /-> ⊢ (if P % 2 = Q % 2 then if P / 2 = Q / 2 then 1 else 0 else 0) = if P = Q then 1 else 0 -/ split_ifs <;> first | rfl | omega

/-- The number of electrons in the first `k` spin orbitals. -/
def num (k : ℕ) : {n : ℕ} → H n →ₗ[ℝ] H n
  | 0 => 0
  | _ + 1 => ∑ P ∈ range k, (o.c P).comp (o.a P)
lemma num_zero (k) (F : H 0) : o.num k F = 0 := rfl
lemma num_succ (k) (F : H (n + 1)) : o.num k F = ∑ P ∈ range k, o.c P (o.a P F) := by simp [num]
lemma num_inner (k) (F G : H (n + 1)) : ⟪F, o.num k G⟫ = ∑ P ∈ range k, ⟪o.a P F, o.a P G⟫ := by simp only [num_succ, inner_sum, adj']
lemma num_symm (k) (F G : H n) : ⟪o.num k F, G⟫ = ⟪F, o.num k G⟫ := by
  cases n
  --> F G : H 0
  · simp [num_zero]
  --> F G : H (n✝ + 1)
  · simp only [num_succ, inner_sum, sum_inner, adj, adj']
lemma a_num {k P} (hk : k ≤ 2 * o.M) (hP : P ∈ range k) (F : H (n + 1)) : o.a P (o.num k F) = o.a P F + o.num k (o.a P F) := by
  have on := fun Q (hQ : Q ∈ range k) => o.on (P / 2) (by grind) (Q / 2) (by grind)
  --> on : ∀ Q ∈ range k, (SS (o.φ (P / 2))) (o.φ (Q / 2)) = ↑(if P / 2 = Q / 2 then 1 else 0)
  rw [num_succ, map_sum]
  --> ⊢ ∑ x ∈ range k, (o.a P) ((o.c x) ((o.a x) F)) = (o.a P) F + (o.num k) ((o.a P) F)
  cases n
  --> F : H (0 + 1)
  · rw [sum_congr rfl fun Q hQ => (show o.a P (o.c Q (o.a Q F)) = _ from car0 _ _ _ _ (on Q hQ) _)]
    --> ⊢ ∑ Q ∈ range k, (if spin P = spin Q then if P / 2 = Q / 2 then 1 else 0 else 0) • (o.a Q) F = (o.a P) F + (o.num k) ((o.a P) F)
    simp only [delta]; /-> ⊢ ∑ x ∈ range k, (if P = x then 1 else 0) • (o.a x) F = (o.a P) F + (o.num k) ((o.a P) F) -/ simp [hP, num_zero, -mem_range]
  --> F : H (n✝ + 1 + 1)
  · rw [sum_congr rfl fun Q hQ => (show o.a P (o.c Q (o.a Q F)) = _ - o.c Q (o.a P _) from car _ _ _ _ (on Q hQ) _)]
    --> ⊢ ∑ Q ∈ range k, ((if spin P = spin Q then if P / 2 = Q / 2 then 1 else 0 else 0) • (o.a Q) F - (o.c Q) ((o.a P) ((o.a Q) F))) = (o.a P) F + (o.num k) ((o.a P) F)
    simp only [delta, num_succ]; /-> ⊢ ∑ x ∈ range k, ((if P = x then 1 else 0) • (o.a x) F - (o.c x) ((o.a P) ((o.a x) F))) = (o.a P) F + ∑ P_1 ∈ range k, (o.c P_1) ((o.a P_1) ((o.a P) F)) -/ simp [hP, o.anti P, sum_add_distrib, -mem_range]
lemma num_sq {k} (hk : k ≤ 2 * o.M) (F G : H (n + 1)) : ∑ P ∈ range k, ⟪o.a P F, o.num k (o.a P G)⟫ = ⟪F, o.num k (o.num k G)⟫ - ⟪F, o.num k G⟫ := by
  rw [num_inner, num_inner, ← sum_sub_distrib]; scong P hP; rw [o.a_num hk hP, inner_add_right]; /-> P : ℕ;  hP : P ∈ range k  ⊢ ⟪(o.a P) F, (o.num k) ((o.a P) G)⟫ = ⟪(o.a P) F, (o.a P) G⟫ + ⟪(o.a P) F, (o.num k) ((o.a P) G)⟫ - ⟪(o.a P) F, (o.a P) G⟫ -/ ring

/-- At most `m` electrons are in the first `k` spin orbitals. -/
def Few (k : ℕ) : {n : ℕ} → H (n + 1) → Prop
  | 0, F => ∀ P < k, (o.a P F).val = 0
  | _ + 1, F => ∀ P < k, Few k (o.a P F)

lemma num_step {k} (hk : k ≤ 2 * o.M) (F : H (n + 1)) {m : ℝ} (hm : 0 ≤ m) (h : ∀ P < k, ⟪o.a P F, o.num k (o.a P F)⟫ ≤ m * ⟪o.a P F, o.a P F⟫) :
    ⟪F, o.num k F⟫ ≤ (m + 1) * ⟪F, F⟫ := by
  have s := sum_le_sum fun P hP => h P (mem_range.1 hP)
  --> s : ∑ i ∈ range k, ⟪(o.a i) F, (o.num k) ((o.a i) F)⟫ ≤ ∑ i ∈ range k, m * ⟪(o.a i) F, (o.a i) F⟫
  rw [o.num_sq hk, ← mul_sum, ← num_inner] at s
  --> s : ⟪F, (o.num k) ((o.num k) F)⟫ - ⟪F, (o.num k) F⟫ ≤ m * ⟪F, (o.num k) F⟫
  have := real_inner_self_nonneg (x := (m + 1) • F - o.num k F)
  --> this : 0 ≤ ⟪(m + 1) • F - (o.num k) F, (m + 1) • F - (o.num k) F⟫
  simp only [inner_sub_left, inner_sub_right, real_inner_smul_left, real_inner_smul_right, num_symm] at this
  --> this : 0 ≤ (m + 1) * ((m + 1) * ⟪F, F⟫) - (m + 1) * ⟪F, (o.num k) F⟫ - ((m + 1) * ⟪F, (o.num k) F⟫ - ⟪F, (o.num k) ((o.num k) F)⟫)
  exact le_of_mul_le_mul_left (by linarith) (by linarith : 0 < m + 1)

lemma num_le {k} (hk : k ≤ 2 * o.M) (F : H n) : ⟪F, o.num k F⟫ ≤ n * ⟪F, F⟫ := by
  induction n with
  --> F : H 0  ⊢ ⟪F, (o.num k) F⟫ ≤ ↑0 * ⟪F, F⟫
  | zero => simp [num_zero]
  --> ih : ∀ (F : H n), ⟪F, (o.num k) F⟫ ≤ ↑n * ⟪F, F⟫;  F : H (n + 1)
  --> ⊢ ⟪F, (o.num k) F⟫ ≤ ↑(n + 1) * ⟪F, F⟫
  | succ n ih => push_cast; /-> ⊢ ⟪F, (o.num k) F⟫ ≤ (↑n + 1) * ⟪F, F⟫ -/ exact o.num_step hk F n.cast_nonneg fun P _ => ih _
lemma num_few {k} (hk : k ≤ 2 * o.M) (F : H (n + 1)) (h : o.Few k F) : ⟪F, o.num k F⟫ ≤ n * ⟪F, F⟫ := by
  induction n with
  --> F : H (0 + 1)  ⊢ ⟪F, (o.num k) F⟫ ≤ ↑0 * ⟪F, F⟫
  | zero => rw [num_inner, sum_eq_zero fun P hP => by rw [inner0, h P (mem_range.1 hP), inner_zero_left]]; /-> ⊢ 0 ≤ ↑0 * ⟪F, F⟫ -/ simp
  --> ih : ∀ (F : H (n + 1)), o.Few k F → ⟪F, (o.num k) F⟫ ≤ ↑n * ⟪F, F⟫;  F : H (n + 1 + 1)
  --> ⊢ ⟪F, (o.num k) F⟫ ≤ ↑(n + 1) * ⟪F, F⟫
  | succ n ih => push_cast; exact o.num_step hk F n.cast_nonneg fun P hP => ih _ (h P hP)

lemma num_two {k} (hk : k ≤ 2 * o.M) (F : H (n + 1)) : 0 ≤ (n + 1) * n * ⟪F, F⟫ - (2 * n + 1) * ⟪F, o.num k F⟫ + ⟪F, o.num k (o.num k F)⟫ := by
  induction n with
  --> F : H (0 + 1)
  --> ⊢ 0 ≤ (↑0 + 1) * ↑0 * ⟪F, F⟫ - (2 * ↑0 + 1) * ⟪F, (o.num k) F⟫ + ⟪F, (o.num k) ((o.num k) F)⟫
  | zero => have := o.num_sq hk F F; simp only [num_zero, inner_zero_right, sum_const_zero] at this; push_cast; /-> this : 0 = ⟪F, (o.num k) ((o.num k) F)⟫ - ⟪F, (o.num k) F⟫  ⊢ 0 ≤ (0 + 1) * 0 * ⟪F, F⟫ - (2 * 0 + 1) * ⟪F, (o.num k) F⟫ + ⟪F, (o.num k) ((o.num k) F)⟫ -/ linarith
  | succ n ih =>
    --> ih : ∀ (F : H (n + 1)), 0 ≤ (↑n + 1) * ↑n * ⟪F, F⟫ - (2 * ↑n + 1) * ⟪F, (o.num k) F⟫ + ⟪F, (o.num k) ((o.num k) F)⟫
    --> F : H (n + 1 + 1)
    --> ⊢ 0 ≤ (↑(n + 1) + 1) * ↑(n + 1) * ⟪F, F⟫ - (2 * ↑(n + 1) + 1) * ⟪F, (o.num k) F⟫ + ⟪F, (o.num k) ((o.num k) F)⟫
    have s := sum_nonneg (s := range k) fun P _ => ih (o.a P F)
    --> s : 0 ≤ ∑ i ∈ range k, ((↑n + 1) * ↑n * ⟪(o.a i) F, (o.a i) F⟫ - (2 * ↑n + 1) * ⟪(o.a i) F, (o.num k) ((o.a i) F)⟫ + ⟪(o.a i) F, (o.num k) ((o.num k) ((o.a i) F))⟫)
    have e : ∑ P ∈ range k, ⟪o.a P F, o.num k (o.num k (o.a P F))⟫ = ∑ P ∈ range k, ⟪o.a P F, o.num k (o.a P (o.num k F - F))⟫ := by
      scong P hP; /-> P : ℕ;  hP : P ∈ range k  ⊢ ⟪(o.a P) F, (o.num k) ((o.num k) ((o.a P) F))⟫ = ⟪(o.a P) F, (o.num k) ((o.a P) ((o.num k) F - F))⟫ -/ rw [map_sub, o.a_num hk hP, add_sub_cancel_left]
    rw [sum_add_distrib, sum_sub_distrib, e, ← mul_sum, ← mul_sum, o.num_sq hk, o.num_sq hk, ← num_inner] at s
    --> s : 0 ≤ (↑n + 1) * ↑n * ⟪F, (o.num k) F⟫ - (2 * ↑n + 1) * (⟪F, (o.num k) ((o.num k) F)⟫ - ⟪F, (o.num k) F⟫) + (⟪F, (o.num k) ((o.num k) ((o.num k) F - F))⟫ - ⟪F, (o.num k) ((o.num k) F - F)⟫)
    have := o.num_le hk ((n + 1 : ℝ) • F - o.num k F)
    --> this : ⟪(↑n + 1) • F - (o.num k) F, (o.num k) ((↑n + 1) • F - (o.num k) F)⟫ ≤ ↑(n + 1 + 1) * ⟪(↑n + 1) • F - (o.num k) F, (↑n + 1) • F - (o.num k) F⟫
    simp only [map_sub, map_smul, inner_sub_left, inner_sub_right, real_inner_smul_left, real_inner_smul_right, num_symm] at this s
    --> this : (↑n + 1) * ((↑n + 1) * ⟪F, (o.num k) F⟫) - (↑n + 1) * ⟪F, (o.num k) ((o.num k) F)⟫ - ((↑n + 1) * ⟪F, (o.num k) ((o.num k) F)⟫ - ⟪F, (o.num k) ((o.num k) ((o.num k) F))⟫) ≤ ↑(n + 1 + 1) * ((↑n + 1) * ((↑n + 1) * ⟪F, F⟫) - (↑n + 1) * ⟪F, (o.num k) F⟫ - ((↑n + 1) * ⟪F, (o.num k) F⟫ - ⟪F, (o.num k) ((o.num k) F)⟫))
    --> s : 0 ≤ … + (⟪F, (o.num k) ((o.num k) ((o.num k) F))⟫ - ⟪F, (o.num k) ((o.num k) F)⟫ - (⟪F, (o.num k) ((o.num k) F)⟫ - ⟪F, (o.num k) F⟫))
    push_cast at this ⊢
    --> this : … ≤ (↑n + 1 + 1) * …
    --> ⊢ 0 ≤ (↑n + 1 + 1) * (↑n + 1) * ⟪F, F⟫ - (2 * (↑n + 1) + 1) * ⟪F, (o.num k) F⟫ + ⟪F, (o.num k) ((o.num k) F)⟫
    exact le_of_mul_le_mul_left (by linarith) (by positivity : (0 : ℝ) < n + 1)

/-- The first electron lies in the span of the orbitals. -/
def InP (F : H (n + 1)) : Prop := ∀ σ s y x, F.f (Fin.cons σ s) (Fin.cons y x) = ∑ p ∈ range o.M, (ann σ (o.φ p) F).f s x * (vl (o.φ p)).1 y

lemma InP.inner {o : Orbs} {F : H (n + 1)} (h : o.InP F) (G) : ⟪F, G⟫ = (∑ P ∈ range (2 * o.M), ⟪o.a P F, o.a P G⟫) / (n + 1) := by
  rw [eq_div_iff (by positivity), mul_comm, sum_spin, sum_comm]
  --> ⊢ (↑n + 1) * ⟪F, G⟫ = ∑ y, ∑ x ∈ range o.M, ⟪(o.a (2 * x + ↑y)) F, (o.a (2 * x + ↑y)) G⟫
  refine F.hasI_split G fun σ => (congrArg (HasI · _) (funext₂ fun s x => ?_)).mp (HasI.sum _ fun p => hasI _ _)
  --> σ : Fin 2;  s : Spin n;  x : Cfg n
  --> ⊢ ∑ i ∈ range o.M, ⟪((o.a (2 * i + ↑σ)) F).f s x, ((o.a (2 * i + ↑σ)) G).f s x⟫ = ∫ (y : Space), ⟪F.f (Fin.cons σ s) (Fin.cons y x), G.f (Fin.cons σ s) (Fin.cons y x)⟫
  have e : ∀ p y, ⟪(ann σ (o.φ p) F).f s x * (vl (o.φ p)).1 y, G.f (Fin.cons σ s) (Fin.cons y x)⟫ = ⟪(ann σ (o.φ p) F).f s x, conj ((vl (o.φ p)).1 y) * G.f (Fin.cons σ s) (Fin.cons y x)⟫ := fun p y => by
    --> p : ℕ;  y : Space
    --> ⊢ ⟪((ann σ (o.φ p)) F).f s x * ↑(vl (o.φ p)) y, G.f (Fin.cons σ s) (Fin.cons y x)⟫ = ⟪((ann σ (o.φ p)) F).f s x, (starRingEnd ℂ) (↑(vl (o.φ p)) y) * G.f (Fin.cons σ s) (Fin.cons y x)⟫
    simp only [inner_c, map_mul, mul_assoc]
  simp only [h σ, sum_inner, a_mk, e]
  --> ⊢ ∑ x_1 ∈ range o.M, ⟪((ann σ (o.φ x_1)) F).f s x, ((ann σ (o.φ x_1)) G).f s x⟫ = ∫ (y : Space), ∑ x_1 ∈ range o.M, ⟪((ann σ (o.φ x_1)) F).f s x, (starRingEnd ℂ) (↑(vl (o.φ x_1)) y) * G.f (Fin.cons σ s) (Fin.cons y x)⟫
  rw [integral_finsetSum _ fun p _ => (ann_int ..).const_inner _]
  --> ⊢ … = ∑ i ∈ range o.M, ∫ (a : Space), ⟪((ann σ (o.φ i)) F).f s x, (starRingEnd ℂ) (↑(vl (o.φ i)) a) * G.f (Fin.cons σ s) (Fin.cons a x)⟫
  scong p hp; /-> p : ℕ;  hp : p ∈ range o.M  ⊢ ⟪((ann σ (o.φ p)) F).f s x, ((ann σ (o.φ p)) G).f s x⟫ = ∫ (a : Space), ⟪((ann σ (o.φ p)) F).f s x, (starRingEnd ℂ) (↑(vl (o.φ p)) a) * G.f (Fin.cons σ s) (Fin.cons a x)⟫ -/ rw [integral_inner (ann_int ..), ← ann_f]

def mkf (T : (Fin n → ℕ) → ℝ) (t : ℂ) : Fn n := fun s x =>
  ∑ P : Fin n → Fin (2 * o.M), (T fun i => P i) * t * ∏ i, (if spin (P i) = s i then (vl (o.φ (P i / 2))).1 (x i) else 0)

lemma mkf_cons (T : (Fin (n + 1) → ℕ) → ℝ) (t σ s y x) : o.mkf T t (Fin.cons σ s) (Fin.cons y x) =
    ∑ p ∈ range o.M, (vl (o.φ p)).1 y * o.mkf (fun P => T (Fin.cons (2 * p + σ) P)) t s x := by
  trans ∑ a ∈ range (2 * o.M), (if spin a = σ then (vl (o.φ (a / 2))).1 y else 0) * o.mkf (fun P => T (Fin.cons a P)) t s x
  --> ⊢ … = ∑ a ∈ range (2 * o.M), (if spin a = σ then ↑(vl (o.φ (a / 2))) y else 0) * o.mkf (fun P => T (Fin.cons a P)) t s x
  · rw [mkf, ← (Fin.consEquiv fun _ => Fin (2 * o.M)).sum_comp, Fintype.sum_prod_type, sum_range]
    --> ⊢ (∑ x_1, ∑ y_1, ↑(T fun i => ↑((Fin.consEquiv fun x => Fin (2 * o.M)) (x_1, y_1) i)) * t * ∏ i, if spin ↑((Fin.consEquiv fun x => Fin (2 * o.M)) (x_1, y_1) i) = Fin.cons σ s i then ↑(vl (o.φ (↑((Fin.consEquiv fun x => Fin (2 * o.M)) (x_1, y_1) i) / 2))) (Fin.cons y x i) else 0) = ∑ i, (if spin ↑i = σ then ↑(vl (o.φ (↑i / 2))) y else 0) * o.mkf (fun P => T (Fin.cons (↑i) P)) t s x
    scong a ha; rw [mkf, mul_sum]; scong P hP
    --> a : Fin (2 * o.M);  ha : a ∈ univ;  P : Fin n → Fin (2 * o.M);  hP : P ∈ univ
    --> ⊢ (↑(T fun i => ↑(… (a, P) i)) * t * ∏ i, if spin ↑(… (a, P) i) = Fin.cons σ s i then ↑(vl (o.φ (↑(… (a, P) i) / 2))) (Fin.cons y x i) else 0) = (if spin ↑a = σ then ↑(vl (o.φ (↑a / 2))) y else 0) * (↑(T (Fin.cons ↑a fun i => ↑(P i))) * t * ∏ i, if spin ↑(P i) = s i then ↑(vl (o.φ (↑(P i) / 2))) (x i) else 0)
    have : (fun i => ((Fin.consEquiv fun _ => Fin (2 * o.M)) (a, P) i : ℕ)) = Fin.cons a.val fun i => (P i).val := by ext i; /-> i : Fin (n + 1)  ⊢ ↑((Fin.consEquiv fun x => Fin (2 * o.M)) (a, P) i) = Fin.cons (↑a) (fun i => ↑(P i)) i -/ refine Fin.cases rfl (fun _ => rfl) i
    --> this : (fun i => ↑((Fin.consEquiv fun x => Fin (2 * o.M)) (a, P) i)) = Fin.cons ↑a fun i => ↑(P i)
    rw [this, Fin.prod_univ_succ, mul_left_comm]; /-> ⊢ (if spin ↑(… (a, P) 0) = Fin.cons σ s 0 then ↑(vl (o.φ (↑(… (a, P) 0) / 2))) (Fin.cons y x 0) else 0) * (… * ∏ i, if spin ↑((Fin.consEquiv fun x => Fin (2 * o.M)) (a, P) i.succ) = Fin.cons σ s i.succ then ↑(vl (o.φ (↑((Fin.consEquiv fun x => Fin (2 * o.M)) (a, P) i.succ) / 2))) (Fin.cons y x i.succ) else 0) = (if spin ↑a = σ then ↑(vl (o.φ (↑a / 2))) y else 0) * (↑(T (Fin.cons ↑a fun i => ↑(P i))) * t * …) -/ rfl
  --> ⊢ ∑ a ∈ range (2 * o.M), (if spin a = σ then ↑(vl (o.φ (a / 2))) y else 0) * o.mkf (fun P => T (Fin.cons a P)) t s x = …
  · simp [sum_spin, -Fin.sum_univ_two]
lemma mkf_succ (T : (Fin (n + 1) → ℕ) → ℝ) (t s) : o.mkf T t s = fun x =>
    ∑ p ∈ range o.M, (vl (o.φ p)).1 (x 0) * o.mkf (fun P => T (Fin.cons (2 * p + s 0) P)) t (Fin.tail s) (Fin.tail x) := by
  ext x; /-> x : Cfg (n + 1)  ⊢ o.mkf T t s x = … -/ rw [← mkf_cons, Fin.cons_self_tail, Fin.cons_self_tail]

lemma mkf_reg (T : (Fin n → ℕ) → ℝ) (t s) : Reg (o.mkf T t s) := by
  induction n with
  --> T : (Fin 0 → ℕ) → ℝ;  s : Spin 0
  | zero => exact .of_compact (by unfold mkf; simpa using contDiff_const) (.of_compactSpace _)
  | succ n ih =>
    --> ih : ∀ (T : (Fin n → ℕ) → ℝ) (s : Spin n), Reg (o.mkf T t s);  T : (Fin (n + 1) → ℕ) → ℝ
    --> s : Spin (n + 1)
    rw [mkf_succ]
    --> ⊢ Reg fun x => ∑ p ∈ range o.M, ↑(vl (o.φ p)) (x 0) * o.mkf (fun P => T (Fin.cons (2 * p + ↑(s 0)) P)) t (Fin.tail s) (Fin.tail x)
    have r := fun p => ih (fun P => T (Fin.cons (2 * p + s 0) P)) (Fin.tail s)
    --> r : ∀ (p : ℕ), Reg (o.mkf (fun P => T (Fin.cons (2 * p + ↑(s 0)) P)) t (Fin.tail s))
    let L : Cfg (n + 1) →L[ℝ] Cfg n := .pi fun j => .proj j.succ
    let K : Cfg (n + 1) →L[ℝ] Space := .proj 0
    refine ⟨Nice.sum _ fun p => ((NS.nice _).tens (r p).n).uncons, ContDiff.sum fun p _ => ((o.φ p).smooth.comp K.contDiff).mul ((r p).s.comp L.contDiff), fun v => ?_⟩
    --> v : Cfg (n + 1)  ⊢ Nice fun x => (fderiv ℝ (fun x => …) x) v
    refine (congrArg Nice (funext fun x => ?_)).mp (Nice.sum (range o.M) fun p => ((NS.nice (vl (o.φ p))).tens ((r p).d (L v))).uncons.add
      ((Nice.sum univ fun k => (NS.nice (dd k (o.φ p))).cmul (v 0 k)).tens (r p).n).uncons)
    --> x : Cfg (n + 1)
    --> ⊢ ∑ i ∈ range o.M, (↑(vl (o.φ i)) (x 0, Fin.tail x).1 * (fderiv ℝ (o.mkf (fun P => T (Fin.cons (2 * i + ↑(s 0)) P)) t (Fin.tail s)) (x 0, Fin.tail x).2) (L v) + (∑ i_1, ↑((v 0).ofLp i_1) * ↑((dd i_1) (o.φ i)) (x 0, Fin.tail x).1) * o.mkf (fun P => T (Fin.cons (2 * i + ↑(s 0)) P)) t (Fin.tail s) (x 0, Fin.tail x).2) = …
    have d := HasFDerivAt.fun_sum (u := range o.M) fun p _ => (((o.φ p).diff _).hasFDerivAt.comp x K.hasFDerivAt).mul (((r p).diff _).hasFDerivAt.comp x L.hasFDerivAt)
    --> d : HasFDerivAt (fun y => ∑ i ∈ range o.M, (↑(vl (o.φ i)) ∘ ⇑K * o.mkf (fun P => T (Fin.cons (2 * i + ↑(s 0)) P)) t (Fin.tail s) ∘ ⇑L) y) (∑ i ∈ range o.M, ((↑(vl (o.φ i)) ∘ ⇑K) x • fderiv ℝ (o.mkf (fun P => T (Fin.cons (2 * i + ↑(s 0)) P)) t (Fin.tail s)) (L x) ∘SL L + (o.mkf (fun P => T (Fin.cons (2 * i + ↑(s 0)) P)) t (Fin.tail s) ∘ ⇑L) x • fderiv ℝ (↑(vl (o.φ i))) (K x) ∘SL K)) x
    refine Eq.trans ?_ (congrArg (· v) d.fderiv).symm
    --> ⊢ … = (∑ i ∈ range o.M, ((↑(vl (o.φ i)) ∘ ⇑K) x • fderiv ℝ (o.mkf (fun P => T (Fin.cons (2 * i + ↑(s 0)) P)) t (Fin.tail s)) (L x) ∘SL L + (o.mkf (fun P => T (Fin.cons (2 * i + ↑(s 0)) P)) t (Fin.tail s) ∘ ⇑L) x • fderiv ℝ (↑(vl (o.φ i))) (K x) ∘SL K)) v
    have e : K v = ∑ k, v 0 k • ek k := by ext k; /-> k : Fin 3  ⊢ (K v).ofLp k = (∑ k, (v 0).ofLp k • ek k).ofLp k -/ fin_cases k <;> simp [K, ek, Fin.sum_univ_three]
    simp only [ContinuousLinearMap.sum_apply]; scong p hp
    --> p : ℕ;  hp : p ∈ range o.M  ⊢ (long)
    simp only [ContinuousLinearMap.add_apply, ContinuousLinearMap.smul_apply, ContinuousLinearMap.comp_apply, e, map_sum, map_smul, Complex.real_smul]
    rw [mul_comm (∑ _, _)]; rfl

def vec {T : (Fin n → ℕ) → ℝ} (h : AntiT T) (t : ℂ) : H n :=
  ⟨o.mkf T t, fun s => (o.mkf_reg T t s).n, fun p s x => by
    --> ⊢ o.mkf T t (s ∘ ⇑p) (x ∘ ⇑p) = ↑(sg p) * o.mkf T t s x
    simp only [mkf, mul_sum]; symm
    --> ⊢ ∑ i, ↑(sg p) * (↑(T fun i_1 => ↑(i i_1)) * t * ∏ i_1, if spin ↑(i i_1) = s i_1 then ↑(vl (o.φ (↑(i i_1) / 2))) (x i_1) else 0) = ∑ P, ↑(T fun i => ↑(P i)) * t * ∏ i, if spin ↑(P i) = (s ∘ ⇑p) i then ↑(vl (o.φ (↑(P i) / 2))) ((x ∘ ⇑p) i) else 0
    refine Fintype.sum_equiv (p.symm.arrowCongr (.refl _)) _ _ fun P => ?_
    --> P : Fin n → Fin (2 * o.M)
    --> ⊢ ↑(sg p) * (↑(T fun i => ↑(P i)) * t * ∏ i, if spin ↑(P i) = s i then ↑(vl (o.φ (↑(P i) / 2))) (x i) else 0) = ↑(T fun i => ↑(((Equiv.symm p).arrowCongr (Equiv.refl (Fin (2 * o.M)))) P i)) * t * ∏ i, if spin ↑(((Equiv.symm p).arrowCongr (Equiv.refl (Fin (2 * o.M)))) P i) = (s ∘ ⇑p) i then ↑(vl (o.φ (↑(((Equiv.symm p).arrowCongr (Equiv.refl (Fin (2 * o.M)))) P i) / 2))) ((x ∘ ⇑p) i) else 0
    have := h p fun i => P i
    --> this : T ((fun i => ↑(P i)) ∘ ⇑p) = sg p * T fun i => ↑(P i)
    simp only [Function.comp_def] at this
    --> this : (T fun x => ↑(P (p x))) = sg p * T fun i => ↑(P i)
    rw [← Equiv.prod_comp p]; /-> ⊢ ↑(sg p) * (↑(T fun i => ↑(P i)) * t * ∏ i, if spin ↑(P (p i)) = s (p i) then ↑(vl (o.φ (↑(P (p i)) / 2))) (x (p i)) else 0) = … -/ simp [this, mul_assoc]⟩
lemma vec_f {T : (Fin n → ℕ) → ℝ} (h : AntiT T) (t) : (o.vec h t).f = o.mkf T t := rfl
lemma vec_val {T : (Fin 0 → ℕ) → ℝ} (h : AntiT T) (t) : (o.vec h t).val = T ![] • t := by
  simp [H.val, vec_f, mkf, Subsingleton.elim _ (![] : Fin 0 → ℕ), -mul_eq_mul_right_iff]

lemma a_vec {T : (Fin (n + 1) → ℕ) → ℝ} (h : AntiT T) (t) {P} (hP : P < 2 * o.M) : o.a P (o.vec h t) = o.vec (h.cons P) t := by
  ext s x
  --> s : Spin n;  x : Cfg n  ⊢ ((o.a P) (o.vec h t)).f s x = (o.vec ⋯ t).f s x
  simp only [a, ann_f, vec_f, mkf_cons, mul_sum, ← mul_assoc]
  --> ⊢ ∫ (y : Space), ∑ x_1 ∈ range o.M, (starRingEnd ℂ) (↑(vl (o.φ (P / 2))) y) * ↑(vl (o.φ x_1)) y * o.mkf (fun P_1 => T (Fin.cons (2 * x_1 + ↑(spin P)) P_1)) t s x = o.mkf (fun P_1 => T (Fin.cons P P_1)) t s x
  rw [integral_finsetSum _ fun p _ => ((NS.nice _).cj.mul (NS.nice _)).int.mul_const _]
  --> ⊢ ∑ i ∈ range o.M, ∫ (a : Space), (starRingEnd ℂ) (↑(vl (o.φ (P / 2))) a) * ↑(vl (o.φ i)) a * o.mkf (fun P_1 => T (Fin.cons (2 * i + ↑(spin P)) P_1)) t s x = …
  have := o.on (P / 2) (by omega)
  --> this : ∀ q < o.M, (SS (o.φ (P / 2))) (o.φ q) = ↑(if P / 2 = q then 1 else 0)
  simp only [SS_def, ipw_apply, Complex.ofReal_one, one_mul] at this
  --> this : ∀ q < o.M, ∫ (x : Space), (starRingEnd ℂ) (↑(vl (o.φ (P / 2))) x) * ↑(vl (o.φ q)) x = ↑(if P / 2 = q then 1 else 0)
  rw [sum_eq_single_of_mem (P / 2) (by grind) fun q hq e => by rw [integral_mul_const, this q (mem_range.1 hq), if_neg e.symm]; simp, integral_mul_const, this _ (by omega)]
  --> ⊢ ↑(if P / 2 = P / 2 then 1 else 0) * o.mkf (fun P_1 => T (Fin.cons (2 * (P / 2) + ↑(spin P)) P_1)) t s x = …
  simp [spin, Nat.div_add_mod]

lemma vec_in {T : (Fin (n + 1) → ℕ) → ℝ} (h : AntiT T) (t) : o.InP (o.vec h t) := fun σ s y x => by
  --> ⊢ (o.vec h t).f (Fin.cons σ s) (Fin.cons y x) = ∑ p ∈ range o.M, ((ann σ (o.φ p)) (o.vec h t)).f s x * ↑(vl (o.φ p)) y
  rw [vec_f, mkf_cons]; scong p hp; rw [← a_mk, o.a_vec h t (by grind), mul_comm]; /-> p : ℕ;  hp : p ∈ range o.M  ⊢ o.mkf (fun P => T (Fin.cons (2 * p + ↑σ) P)) t s x * ↑(vl (o.φ p)) y = (o.vec ⋯ t).f s x * ↑(vl (o.φ p)) y -/ rfl

lemma vec_inner {T : (Fin (n + 1) → ℕ) → ℝ} (h : AntiT T) (t G) : ⟪o.vec h t, G⟫ = (∑ P ∈ range (2 * o.M), ⟪o.vec (h.cons P) t, o.a P G⟫) / (n + 1) := by
  rw [(o.vec_in h t).inner]; congr 1; scong P hP; /-> P : ℕ;  hP : P ∈ range (2 * o.M)  ⊢ ⟪(o.a P) (o.vec h t), (o.a P) G⟫ = ⟪o.vec ⋯ t, (o.a P) G⟫ -/ rw [o.a_vec h t (mem_range.1 hP)]

def co3 (F : H 3) (a b c : ℕ) : ℂ := (o.a c (o.a b (o.a a F))).val
def co (F : H 5) (a b c d e : ℕ) : ℂ := o.co3 (o.a b (o.a a F)) c d e
lemma val_neg (F : H 0) : (-F).val = -F.val := rfl

lemma vec3_inner {u : ℕ → ℕ → ℕ → ℝ} (h1 h2 t) (G : H 3) : ⟪o.vec (anti3 (u := u) h1 h2) t, G⟫ = T3 (2 * o.M) fun a b c => u a b c * ⟪t, o.co3 G a b c⟫ := by
  have := sum3_sym (2 * o.M) (fun a b c => u a b c * ⟪t, o.co3 G a b c⟫) (fun a b c => by simp only [co3, h1 a b, o.anti a b, map_neg, val_neg, inner_neg_right, neg_mul_neg])
    (fun a b c => by simp only [co3, h2 a b c, o.anti b c, map_neg, val_neg, inner_neg_right, neg_mul_neg]) fun a b => by simp [show u a a b = 0 by linarith [h1 a a b]]
  --> this : ∑ a ∈ range (2 * o.M), ∑ b ∈ range (2 * o.M), ∑ c ∈ range (2 * o.M), u a b c * ⟪t, o.co3 G a b c⟫ = 6 * T3 (2 * o.M) fun a b c => u a b c * ⟪t, o.co3 G a b c⟫
  simp only [vec_inner, inner0, vec_val, real_inner_smul_left, ← sum_div]
  --> ⊢ (∑ i ∈ range (2 * o.M), ∑ i_1 ∈ range (2 * o.M), ∑ x ∈ range (2 * o.M), u (Fin.cons i (Fin.cons i_1 (Fin.cons x ![])) 0) (Fin.cons i (Fin.cons i_1 (Fin.cons x ![])) 1) (Fin.cons i (Fin.cons i_1 (Fin.cons x ![])) 2) * ⟪t, ((o.a x) ((o.a i_1) ((o.a i) G))).val⟫) / (↑0 + 1) / (↑1 + 1) / (↑2 + 1) = …
  rw [div_div, div_div, div_eq_iff (by positivity)]
  --> ⊢ ∑ i ∈ range (2 * o.M), … = (T3 (2 * o.M) …) * ((↑0 + 1) * ((↑1 + 1) * (↑2 + 1)))
  refine this.trans ?_; push_cast; /-> ⊢ (6 * T3 (2 * o.M) …) = (T3 (2 * o.M) fun a b c => u a b c * ⟪t, o.co3 G a b c⟫) * ((0 + 1) * ((1 + 1) * (2 + 1))) -/ ring

lemma co_anti (F : H 5) (t : ℂ) : Anti5 fun a b c d e => ⟪t, o.co F a b c d e⟫ := by
  constructor <;> intro a b c d e <;> simp only [co, co3]
  --> a b c d e : ℕ
  --> ⊢ ⟪t, ((o.a e) ((o.a d) ((o.a c) ((o.a a) ((o.a b) F))))).val⟫ = -⟪t, ((o.a e) ((o.a d) ((o.a c) ((o.a b) ((o.a a) F))))).val⟫
  · simp only [o.anti a b, map_neg, val_neg, inner_neg_right]
  --> a b c d e : ℕ
  --> ⊢ ⟪t, ((o.a e) ((o.a d) ((o.a b) ((o.a c) ((o.a a) F))))).val⟫ = -⟪t, ((o.a e) ((o.a d) ((o.a c) ((o.a b) ((o.a a) F))))).val⟫
  · simp only [o.anti b c, map_neg, val_neg, inner_neg_right]
  --> a b c d e : ℕ
  --> ⊢ ⟪t, ((o.a e) ((o.a c) ((o.a d) ((o.a b) ((o.a a) F))))).val⟫ = -⟪t, ((o.a e) ((o.a d) ((o.a c) ((o.a b) ((o.a a) F))))).val⟫
  · simp only [o.anti c d, map_neg, val_neg, inner_neg_right]
  --> a b c d e : ℕ
  --> ⊢ ⟪t, ((o.a d) ((o.a e) ((o.a c) ((o.a b) ((o.a a) F))))).val⟫ = -⟪t, ((o.a e) ((o.a d) ((o.a c) ((o.a b) ((o.a a) F))))).val⟫
  · simp only [o.anti d e, map_neg, val_neg, inner_neg_right]

lemma co_vec {u} (h : Anti5 u) (t) {a b c d e} (ha : a < 2 * o.M) (hb : b < 2 * o.M) (hc : c < 2 * o.M) (hd : d < 2 * o.M) (he : e < 2 * o.M) :
    o.co (o.vec h.T t) a b c d e = u a b c d e • t := by
  simp only [co, co3, a_vec, ha, hb, hc, hd, he, vec_val]; /-> ⊢ u (Fin.cons a (Fin.cons b (Fin.cons c (Fin.cons d (Fin.cons e ![])))) 0) (Fin.cons a (Fin.cons b (Fin.cons c (Fin.cons d (Fin.cons e ![])))) 1) (Fin.cons a (Fin.cons b (Fin.cons c (Fin.cons d (Fin.cons e ![])))) 2) (Fin.cons a (Fin.cons b (Fin.cons c (Fin.cons d (Fin.cons e ![])))) 3) (Fin.cons a (Fin.cons b (Fin.cons c (Fin.cons d (Fin.cons e ![])))) 4) • t = u a b c d e • t -/ rfl

lemma aa_vec {u} (h : Anti5 u) (t) {p q} (hp : p < 2 * o.M) (hq : q < 2 * o.M) (G : H 3) :
    ⟪o.a q (o.a p (o.vec h.T t)), G⟫ = T3 (2 * o.M) fun a b c => u p q a b c * ⟪t, o.co3 G a b c⟫ := by
  rw [o.a_vec _ _ hp, o.a_vec _ _ hq]; /-> ⊢ ⟪o.vec ⋯ t, G⟫ = T3 (2 * o.M) fun a b c => u p q a b c * ⟪t, o.co3 G a b c⟫ -/ exact o.vec3_inner (u := u p q) (h.s3 p q) (h.s4 p q) t G

lemma sum5_co (k) (F : H 5) (w : ℕ → ℝ) : ∑ a ∈ range k, w a * ∑ b ∈ range k, ∑ c ∈ range k, ∑ d ∈ range k, ∑ e ∈ range k, ⟪o.co F a b c d e, o.co F a b c d e⟫ =
    24 * T5 k fun a b c d e => (w a + w b + w c + w d + w e) * ⟪o.co F a b c d e, o.co F a b c d e⟫ := by
  have e : ∀ z : ℂ, ⟪z, z⟫ = ⟪1, z⟫ ^ 2 + ⟪Complex.I, z⟫ ^ 2 := fun z => by simp only [inner_c]; simp; /-> z : ℂ  ⊢ z.re * z.re + z.im * z.im = z.re ^ 2 + z.im ^ 2 -/ ring
  simp only [e, sum_add_distrib, mul_add, T5_add, sum5_sq k (o.co_anti F _)]

lemma bessel5 (F : H 5) (w : ℕ → ℝ) (hw : ∀ P, 0 ≤ w P) :
    (T5 (2 * o.M) fun a b c d e => (w a + w b + w c + w d + w e) * ⟪o.co F a b c d e, o.co F a b c d e⟫) ≤ ∑ P ∈ range (2 * o.M), w P * ⟪o.a P F, o.a P F⟫ := by
  have st : ∀ {n} (G : H (n + 1)) (r : ℝ) {g : ℕ → ℝ}, 0 ≤ r → (∀ P, g P ≤ r * ⟪o.a P G, o.a P G⟫) → ∑ P ∈ range (2 * o.M), g P ≤ (r * (n + 1 : ℕ)) * ⟪G, G⟫ := fun G r g hr h =>
    (sum_le_sum fun P _ => h P).trans (by rw [← mul_sum, ← num_inner, mul_assoc]; /-> n✝ : ℕ;  G : H (n✝ + 1);  r : ℝ;  g : ℕ → ℝ;  hr : 0 ≤ r;  h : ∀ (P : ℕ), g P ≤ r * ⟪(o.a P) G, (o.a P) G⟫  ⊢ r * ⟪G, (o.num (2 * o.M)) G⟫ ≤ r * (↑(n✝ + 1) * ⟪G, G⟫) -/ exact mul_le_mul_of_nonneg_left (o.num_le le_rfl G) hr)
  refine le_of_mul_le_mul_left ?_ (by norm_num : (0 : ℝ) < 24)
  --> ⊢ (24 * T5 (2 * o.M) …) ≤ 24 * …
  rw [← sum5_co, mul_sum]
  --> ⊢ ∑ a ∈ range (2 * o.M), w a * ∑ b ∈ range (2 * o.M), ∑ c ∈ range (2 * o.M), ∑ d ∈ range (2 * o.M), ∑ e ∈ range (2 * o.M), … ≤ ∑ i ∈ range (2 * o.M), 24 * (w i * ⟪(o.a i) F, (o.a i) F⟫)
  refine sum_le_sum fun a _ => ?_
  --> a : ℕ;  x✝ : a ∈ range (2 * o.M)  ⊢ … ≤ 24 * (w a * ⟪(o.a a) F, (o.a a) F⟫)
  rw [mul_left_comm]; refine mul_le_mul_of_nonneg_left ?_ (hw a)
  --> ⊢ … ≤ 24 * ⟪(o.a a) F, (o.a a) F⟫
  refine (st (o.a a F) 6 (by norm_num) fun b => ?_).trans_eq (by norm_num)
  --> b : ℕ  ⊢ … ≤ 6 * ⟪(o.a b) ((o.a a) F), (o.a b) ((o.a a) F)⟫
  refine (st _ 2 (by norm_num) fun c => ?_).trans_eq (by congr 1; /-> ⊢ 2 * ↑(2 + 1) = 6 -/ norm_num)
  --> c : ℕ  ⊢ … ≤ 2 * ⟪(o.a c) ((o.a b) ((o.a a) F)), (o.a c) ((o.a b) ((o.a a) F))⟫
  refine (st _ 1 (by norm_num) fun d => ?_).trans_eq (by congr 1; /-> ⊢ 1 * ↑(1 + 1) = 2 -/ norm_num)
  --> d : ℕ  ⊢ … ≤ 1 * ⟪(o.a d) ((o.a c) ((o.a b) ((o.a a) F))), (o.a d) ((o.a c) ((o.a b) ((o.a a) F)))⟫
  refine (st _ 1 (by norm_num) fun e => ?_).trans_eq (by congr 1; /-> ⊢ 1 * ↑(0 + 1) = 1 -/ norm_num)
  --> e : ℕ
  --> ⊢ … ≤ 1 * ⟪(o.a e) ((o.a d) ((o.a c) ((o.a b) ((o.a a) F)))), (o.a e) ((o.a d) ((o.a c) ((o.a b) ((o.a a) F))))⟫
  rw [one_mul, inner0]; /-> ⊢ … ≤ ⟪((o.a e) …).val, ((o.a e) …).val⟫ -/ rfl

def g1 (F G : H 5) (p q : ℕ) : ℝ := ∑ σ, ⟪ann σ (o.φ p) F, ann σ (o.φ q) G⟫
def aa (σ τ : Fin 2) (F : H 5) (p q : ℕ) : H 3 := ann τ (o.φ q) (ann σ (o.φ p) F)
def g2 (F G : H 5) (p q r s : ℕ) : ℝ := ∑ σ, ∑ τ, ⟪o.aa σ τ F p q, o.aa σ τ G r s⟫
def e1 (A : ℕ → ℕ → ℝ) (F G : H 5) : ℝ := ∑ p ∈ range o.M, ∑ q ∈ range o.M, A p q * o.g1 F G p q
def e2 (X : ℕ → ℕ → ℕ → ℕ → ℝ) (F G : H 5) : ℝ := ∑ p ∈ range o.M, ∑ q ∈ range o.M, ∑ r ∈ range o.M, ∑ s ∈ range o.M, X p q r s * o.g2 F G p q r s
end Orbs

def wd (W : ℕ → ℕ → ℕ → ℕ → ℝ) (p q r s : ℕ) : ℝ := if p % 2 = r % 2 ∧ q % 2 = s % 2 then W (p / 2) (q / 2) (r / 2) (s / 2) else 0
def sigma (n : ℕ) (W : ℕ → ℕ → ℕ → ℕ → ℝ) (u : R5) : R5 := fun p q a b c => T2 n fun r s => (wd W p q r s - wd W p q s r) * u r s a b c

lemma wd_swap {W : ℕ → ℕ → ℕ → ℕ → ℝ} (h : ∀ p q r s, W q p s r = W p q r s) (p q r s) : wd W q p s r = wd W p q r s := by
  unfold wd; rw [h]; /-> ⊢ (if q % 2 = s % 2 ∧ p % 2 = r % 2 then W (p / 2) (q / 2) (r / 2) (s / 2) else 0) = if p % 2 = r % 2 ∧ q % 2 = s % 2 then W (p / 2) (q / 2) (r / 2) (s / 2) else 0 -/ simp only [and_comm]
lemma sigma_anti (n) {W : ℕ → ℕ → ℕ → ℕ → ℝ} (h : ∀ p q r s, W q p s r = W p q r s) (u p q a b c) : sigma n W u q p a b c = -sigma n W u p q a b c := by
  simp only [sigma, T2, ← sum_neg_distrib, wd_swap h p q]; scongs; /-> x✝² : x✝³ ∈ range n;  x✝ : x✝¹ ∈ range x✝³  ⊢ (wd W p q x✝¹ x✝³ - wd W p q x✝³ x✝¹) * u x✝³ x✝¹ a b c = -((wd W p q x✝³ x✝¹ - wd W p q x✝¹ x✝³) * u x✝³ x✝¹ a b c) -/ ring

lemma Orbs.e2_vec (o : Orbs) {W : ℕ → ℕ → ℕ → ℕ → ℝ} (hW : ∀ p q r s, W q p s r = W p q r s) {u} (h : Anti5 u) (t) (F : H 5) :
    o.e2 W F (o.vec h.T t) = pair (2 * o.M) (sigma (2 * o.M) W u) (fun a b c d e => ⟪t, o.co F a b c d e⟫) * 2 := by
  trans ∑ p ∈ range (2 * o.M), ∑ q ∈ range (2 * o.M), ∑ r ∈ range (2 * o.M), ∑ s ∈ range (2 * o.M), wd W p q r s * ⟪o.a q (o.a p F), o.a s (o.a r (o.vec h.T t))⟫
  --> ⊢ o.e2 W F (o.vec ⋯ t) = ∑ p ∈ range (2 * o.M), ∑ q ∈ range (2 * o.M), ∑ r ∈ range (2 * o.M), ∑ s ∈ range (2 * o.M), wd W p q r s * ⟪(o.a q) ((o.a p) F), (o.a s) ((o.a r) (o.vec ⋯ t))⟫
  · simp only [sum_spin, wd, orb_mk, Orbs.a_mk, Nat.mul_add_mod] 
    --> ⊢ o.e2 W F (o.vec ⋯ t) = ∑ x ∈ range o.M, ∑ x_1, ∑ x_2 ∈ range o.M, ∑ x_3, ∑ x_4 ∈ range o.M, ∑ x_5, ∑ x_6 ∈ range o.M, ∑ x_7, (if ↑x_1 % 2 = ↑x_5 % 2 ∧ ↑x_3 % 2 = ↑x_7 % 2 then W x x_2 x_4 x_6 else 0) * ⟪(ann x_3 (o.φ x_2)) ((ann x_1 (o.φ x)) F), (ann x_7 (o.φ x_6)) ((ann x_5 (o.φ x_4)) (o.vec ⋯ t))⟫
    simp [Orbs.e2, Orbs.g2, Orbs.aa, mul_add, sum_add_distrib]
  --> ⊢ ∑ p ∈ range (2 * o.M), ∑ q ∈ range (2 * o.M), ∑ r ∈ range (2 * o.M), ∑ s ∈ range (2 * o.M), wd W p q r s * ⟪(o.a q) ((o.a p) F), (o.a s) ((o.a r) (o.vec ⋯ t))⟫ = …
  trans ∑ p ∈ range (2 * o.M), ∑ q ∈ range (2 * o.M), T3 (2 * o.M) fun a b c => sigma (2 * o.M) W u p q a b c * ⟪t, o.co F p q a b c⟫
  --> ⊢ … = ∑ p ∈ range (2 * o.M), ∑ q ∈ range (2 * o.M), T3 (2 * o.M) fun a b c => sigma (2 * o.M) W u p q a b c * ⟪t, o.co F p q a b c⟫
  · scong p hp; scong q hq
    --> p : ℕ;  hp : p ∈ range (2 * o.M);  q : ℕ;  hq : q ∈ range (2 * o.M)
    --> ⊢ ∑ r ∈ range (2 * o.M), ∑ s ∈ range (2 * o.M), wd W p q r s * ⟪(o.a q) ((o.a p) F), (o.a s) ((o.a r) (o.vec ⋯ t))⟫ = T3 (2 * o.M) fun a b c => sigma (2 * o.M) W u p q a b c * ⟪t, o.co F p q a b c⟫
    simp only [sigma, ← fun a b c => sum_anti (2 * o.M) (wd W p q) (fun r s => u r s a b c) fun _ _ => h.s1 .., sum_mul, T3_sum, mul_assoc, T3_mul]
    --> ⊢ … = ∑ x ∈ range (2 * o.M), ∑ x_1 ∈ range (2 * o.M), wd W p q x x_1 * T3 (2 * o.M) fun a b c => u x x_1 a b c * ⟪t, o.co F p q a b c⟫
    scong r hr; scong s hs
    --> r : ℕ;  hr : r ∈ range (2 * o.M);  s : ℕ;  hs : s ∈ range (2 * o.M)
    --> ⊢ … = wd W p q r s * T3 (2 * o.M) fun a b c => u r s a b c * ⟪t, o.co F p q a b c⟫
    rw [real_inner_comm, o.aa_vec h t (mem_range.1 hr) (mem_range.1 hs)]; /-> ⊢ (wd W p q r s * T3 (2 * o.M) fun a b c => u r s a b c * ⟪t, o.co3 ((o.a q) ((o.a p) F)) a b c⟫) = … -/ rfl
  --> ⊢ (∑ p ∈ range (2 * o.M), ∑ q ∈ range (2 * o.M), T3 (2 * o.M) fun a b c => sigma (2 * o.M) W u p q a b c * ⟪t, o.co F p q a b c⟫) = …
  · simp only [← T3_sum, pair]; rw [mul_comm _ (2 : ℝ), ← T3_mul]; congr 1; ext a b c
    --> a b c : ℕ
    --> ⊢ ∑ i ∈ range (2 * o.M), ∑ i_1 ∈ range (2 * o.M), sigma (2 * o.M) W u i i_1 a b c * ⟪t, o.co F i i_1 a b c⟫ = 2 * T2 (2 * o.M) fun p q => …
    rw [sum_anti _ _ _ fun _ _ => (o.co_anti F t).s1 ..]; simp only [T2, mul_sum]; scong p hp; scong q hq
    --> p : ℕ;  hp : p ∈ range (2 * o.M);  q : ℕ;  hq : q ∈ range p
    --> ⊢ (sigma (2 * o.M) W u p q a b c - sigma (2 * o.M) W u q p a b c) * ⟪t, o.co F p q a b c⟫ = 2 * (sigma (2 * o.M) W u p q a b c * ⟪t, o.co F p q a b c⟫)
    rw [sigma_anti _ hW u p q]; /-> ⊢ (sigma (2 * o.M) W u p q a b c - -sigma (2 * o.M) W u p q a b c) * ⟪t, o.co F p q a b c⟫ = … -/ ring

end Sol
end

noncomputable section
namespace Sol
open MeasureTheory Finset Equiv
open scoped ComplexConjugate RealInnerProductSpace

lemma sum4_comm {α β γ δ A} [AddCommMonoid A] (s : Finset α) (t : Finset β) (u : Finset γ) (v : Finset δ) (f : α → β → γ → δ → A) :
    ∑ a ∈ s, ∑ b ∈ t, ∑ c ∈ u, ∑ d ∈ v, f a b c d = ∑ c ∈ u, ∑ d ∈ v, ∑ a ∈ s, ∑ b ∈ t, f a b c d := by
  rw [sum_comm_cycle]; scong c hc; rw [sum_comm_cycle]
lemma sum_ite_const {α A} [AddCommMonoid A] (s : Finset α) (p : Prop) [Decidable p] (f : α → A) : ∑ a ∈ s, (if p then f a else 0) = if p then ∑ a ∈ s, f a else 0 := by
  split_ifs <;> simp

lemma cre_cre {n} (σ τ f g) {r : ℝ} (h : SS f g = r) (x y : H (n + 1)) :
    ⟪cre σ f x, cre τ g y⟫ = (if σ = τ then r else 0) * ⟪x, y⟫ - ⟪ann τ g x, ann σ f y⟫ := by
  rw [cre_adj, car _ _ _ _ h, inner_sub_right, real_inner_smul_right, cre_adj']

namespace Orbs
variable (o : Orbs)
lemma e1_add (A B F G) : o.e1 (fun p q => A p q + B p q) F G = o.e1 A F G + o.e1 B F G := by simp only [e1, add_mul, sum_add_distrib]
lemma e2_add (A B F G) : o.e2 (fun p q r s => A p q r s + B p q r s) F G = o.e2 A F G + o.e2 B F G := by simp only [e2, add_mul, sum_add_distrib]
lemma e1_mul (c A F G) : o.e1 (fun p q => c * A p q) F G = c * o.e1 A F G := by simp only [e1, mul_sum, mul_assoc]
lemma e2_mul (c A F G) : o.e2 (fun p q r s => c * A p q r s) F G = c * o.e2 A F G := by simp only [e2, mul_sum, mul_assoc]
lemma e1_congr {A B} (h : ∀ p < o.M, ∀ q < o.M, A p q = B p q) (F G) : o.e1 A F G = o.e1 B F G := by
  unfold e1; scongs; /-> x✝³ : ℕ;  x✝² : x✝³ ∈ range o.M;  x✝¹ : ℕ;  x✝ : x✝¹ ∈ range o.M  ⊢ A x✝³ x✝¹ * o.g1 F G x✝³ x✝¹ = B x✝³ x✝¹ * o.g1 F G x✝³ x✝¹ -/ rw [h] <;> rwa [← mem_range]
lemma e2_congr {A B} (h : ∀ p < o.M, ∀ q < o.M, ∀ r < o.M, ∀ s < o.M, A p q r s = B p q r s) (F G) : o.e2 A F G = o.e2 B F G := by
  unfold e2; scongs; /-> x✝⁷ : ℕ;  x✝⁶ : x✝⁷ ∈ range o.M;  x✝⁵ : ℕ;  x✝⁴ : x✝⁵ ∈ range o.M;  x✝³ : ℕ;  x✝² : x✝³ ∈ range o.M;  x✝¹ : ℕ;  x✝ : x✝¹ ∈ range o.M  ⊢ A x✝⁷ x✝⁵ x✝³ x✝¹ * o.g2 F G x✝⁷ x✝⁵ x✝³ x✝¹ = B x✝⁷ x✝⁵ x✝³ x✝¹ * o.g2 F G x✝⁷ x✝⁵ x✝³ x✝¹ -/ rw [h] <;> rwa [← mem_range]
lemma aa_swap (σ τ F p q) : o.aa σ τ F p q = -o.aa τ σ F q p := ann_anti ..
lemma e2_swap (A F G) : o.e2 (fun p q r s => A q p s r) F G = o.e2 A F G := by
  unfold e2 g2; rw [sum_comm]; scong p hp; scong q hq; rw [sum_comm]; scong r hr; scong s hs; rw [sum_comm]
  --> p : ℕ;  hp : p ∈ range o.M;  q : ℕ;  hq : q ∈ range o.M;  r : ℕ;  hr : r ∈ range o.M;  s : ℕ
  --> hs : s ∈ range o.M
  --> ⊢ (fun p q r s => A q p s r) q p s r * ∑ y, ∑ x, ⟪o.aa x y F q p, o.aa x y G s r⟫ = A p q r s * ∑ σ, ∑ τ, ⟪o.aa σ τ F p q, o.aa σ τ G r s⟫
  simp only [o.aa_swap _ _ F q p, o.aa_swap _ _ G s r, inner_neg_neg]
lemma e1_tr (A F G) : o.e1 A F G = o.e1 (fun p q => A q p) G F := by
  unfold e1 g1; rw [sum_comm]; /-> ⊢ ∑ y ∈ range o.M, ∑ x ∈ range o.M, A x y * ∑ σ, ⟪(ann σ (o.φ x)) F, (ann σ (o.φ y)) G⟫ = ∑ p ∈ range o.M, ∑ q ∈ range o.M, (fun p q => A q p) p q * ∑ σ, ⟪(ann σ (o.φ p)) G, (ann σ (o.φ q)) F⟫ -/ simp only [real_inner_comm]
lemma e2_tr (A F G) : o.e2 A F G = o.e2 (fun p q r s => A r s p q) G F := by
  unfold e2 g2; rw [sum4_comm]; /-> ⊢ ∑ c ∈ range o.M, ∑ d ∈ range o.M, ∑ a ∈ range o.M, ∑ b ∈ range o.M, A a b c d * ∑ σ, ∑ τ, ⟪o.aa σ τ F a b, o.aa σ τ G c d⟫ = ∑ p ∈ range o.M, ∑ q ∈ range o.M, ∑ r ∈ range o.M, ∑ s ∈ range o.M, (fun p q r s => A r s p q) p q r s * ∑ σ, ∑ τ, ⟪o.aa σ τ G p q, o.aa σ τ F r s⟫ -/ simp only [real_inner_comm]
lemma num_spin {n} (k) (F G : H (n + 1)) : ⟪F, o.num (2 * k) G⟫ = ∑ p ∈ range k, ∑ σ, ⟪ann σ (o.φ p) F, ann σ (o.φ p) G⟫ := by
  simp only [num_inner, sum_spin, a_mk]
lemma e1_diag (w : ℕ → ℝ) (F G) : o.e1 (fun p q => if p = q then w p else 0) F G = ∑ p ∈ range o.M, w p * o.g1 F G p p := by
  unfold e1; scong p hp; /-> p : ℕ;  hp : p ∈ range o.M  ⊢ ∑ q ∈ range o.M, (fun p q => if p = q then w p else 0) p q * o.g1 F G p q = w p * o.g1 F G p p -/ simp only [ite_mul, zero_mul, sum_ite_eq, hp, if_true]
lemma e1_num {k} (hk : k ≤ o.M) (F G) : o.e1 (fun p q => if p = q then (if p < k then 1 else 0) else 0) F G = ⟪F, o.num (2 * k) G⟫ := by
  simp only [e1_diag, ite_mul, one_mul, zero_mul, sum_trunc hk, num_spin, g1]
lemma e2_num {k} (hk : k ≤ o.M) (B : ℕ → ℕ → ℝ) (F G) : o.e2 (fun p q r s => if q = s then (if q < k then B p r else 0) else 0) F G =
    ∑ σ, ∑ p ∈ range o.M, ∑ r ∈ range o.M, B p r * ⟪ann σ (o.φ p) F, o.num (2 * k) (ann σ (o.φ r) G)⟫ := by
  rw [← sum_comm_cycle]; unfold e2; scong p hp; rw [sum_comm]; scong r hr
  --> p : ℕ;  hp : p ∈ range o.M;  r : ℕ;  hr : r ∈ range o.M
  --> ⊢ ∑ x ∈ range o.M, ∑ s ∈ range o.M, … p x r s * o.g2 F G p x r s = ∑ z, B p r * ⟪(ann z (o.φ p)) F, (o.num (2 * k)) ((ann z (o.φ r)) G)⟫
  simp only [num_spin, ← mul_sum]; rw [sum_comm (s := univ), mul_sum, ← sum_trunc hk]; scong q hq
  --> q : ℕ;  hq : q ∈ range o.M
  --> ⊢ ∑ x ∈ range o.M, (if q = x then if q < k then B p r else 0 else 0) * o.g2 F G p q r x = if q < k then B p r * ∑ x, ∑ σ, ⟪(ann σ (o.φ q)) ((ann x (o.φ p)) F), (ann σ (o.φ q)) ((ann x (o.φ r)) G)⟫ else 0
  simp only [ite_mul, zero_mul, sum_ite_eq, hq, if_true, g2, aa]
lemma e1_spin (B F G) : o.e1 B F G = ∑ σ, ∑ p ∈ range o.M, ∑ r ∈ range o.M, B p r * ⟪ann σ (o.φ p) F, ann σ (o.φ r) G⟫ := by
  rw [← sum_comm_cycle]; /-> ⊢ o.e1 B F G = ∑ x ∈ range o.M, ∑ y ∈ range o.M, ∑ z, B x y * ⟪(ann z (o.φ x)) F, (ann z (o.φ y)) G⟫ -/ simp only [e1, g1, mul_sum]

def ham (c : ℝ) (A : ℕ → ℕ → ℝ) (X : ℕ → ℕ → ℕ → ℕ → ℝ) (F G : H 5) : ℝ := c * ⟪F, G⟫ + o.e1 A F G + o.e2 X F G / 2
lemma ham_add (c A X F G K) : o.ham c A X F (G + K) = o.ham c A X F G + o.ham c A X F K := by
  simp only [ham, e1, e2, g1, g2, aa, map_add, inner_add_right, sum_add_distrib, mul_add]; ring
lemma ham_symm (c) {A X} (hA : ∀ p q, A p q = A q p) (hX : ∀ p < o.M, ∀ q < o.M, ∀ r < o.M, ∀ s < o.M, X p q r s = X r s p q) (F G) :
    o.ham c A X F G = o.ham c A X G F := by
  rw [ham, ham, e1_tr, e2_tr, real_inner_comm, o.e2_congr hX, o.e1_congr (A := A) fun p _ q _ => hA p q]

lemma ham_vec (c A X) {B : ℕ → ℕ → ℝ} {W} (hB : ∀ p q, B p q = (A p q + if p = q then c / 5 else 0) / 4)
    (hW : ∀ p < o.M, ∀ q < o.M, ∀ r < o.M, ∀ s < o.M, W p q r s = X p q r s + (if q = s then B p r else 0) + (if p = r then B q s else 0))
    (sw : ∀ p q r s, W q p s r = W p q r s) {u} (h : Anti5 u) (t F) :
    o.ham c A X F (o.vec h.T t) = pair (2 * o.M) (sigma (2 * o.M) W u) (fun a b c d e => ⟪t, o.co F a b c d e⟫) := by
  have e := o.e2_vec sw h t F
  --> e : o.e2 W F (o.vec ⋯ t) = (pair (2 * o.M) (sigma (2 * o.M) W u) fun a b c d e => ⟪t, o.co F a b c d e⟫) * 2
  have k : o.e2 (fun p q r s => if q = s then B p r else 0) F (o.vec h.T t) = 4 * o.e1 B F (o.vec h.T t) := by
    refine (o.e2_congr (by intro p _ q hq r _ s _; simp only [hq, if_true]) _ _).trans ((o.e2_num le_rfl B _ _).trans ?_)
    --> ⊢ ∑ σ, ∑ p ∈ range o.M, ∑ r ∈ range o.M, B p r * ⟪(ann σ (o.φ p)) F, (o.num (2 * o.M)) ((ann σ (o.φ r)) (o.vec ⋯ t))⟫ = 4 * o.e1 B F (o.vec ⋯ t)
    simp only [e1_spin, mul_sum]; scong σ hσ; scong p hp; scong r hr
    --> σ : Fin 2;  hσ : σ ∈ univ;  p : ℕ;  hp : p ∈ range o.M;  r : ℕ;  hr : r ∈ range o.M
    --> ⊢ … = 4 * (B p r * ⟪(ann σ (o.φ p)) F, (ann σ (o.φ r)) (o.vec ⋯ t)⟫)
    rw [← o.a_mk r, o.a_vec _ _ (by grind), num_inner, real_inner_comm (o.vec _ _), (o.vec_in _ _).inner]
    --> ⊢ B p r * ∑ P ∈ range (2 * o.M), ⟪(o.a P) ((ann σ (o.φ p)) F), (o.a P) (o.vec ⋯ t)⟫ = 4 * (B p r * ((∑ P ∈ range (2 * o.M), ⟪(o.a P) (o.vec ⋯ t), (o.a P) ((ann σ (o.φ p)) F)⟫) / (↑3 + 1)))
    simp only [real_inner_comm]; push_cast; /-> ⊢ B p r * ∑ x ∈ range (2 * o.M), ⟪(o.a x) ((ann σ (o.φ p)) F), (o.a x) (o.vec ⋯ t)⟫ = 4 * (B p r * ((∑ x ∈ range (2 * o.M), ⟪(o.a x) ((ann σ (o.φ p)) F), (o.a x) (o.vec ⋯ t)⟫) / (3 + 1))) -/ ring
  have l : o.e1 B F (o.vec h.T t) = 1 / 4 * o.e1 A F (o.vec h.T t) + c / 20 * ⟪F, o.num (2 * o.M) (o.vec h.T t)⟫ := by
    rw [← o.e1_num le_rfl, ← e1_mul, ← e1_mul, ← e1_add]; refine o.e1_congr (fun p hp q _ => ?_) _ _
    --> p : ℕ;  hp : p < o.M;  q : ℕ;  x✝ : q < o.M
    --> ⊢ B p q = 1 / 4 * A p q + c / 20 * if p = q then if p < o.M then 1 else 0 else 0
    simp only [hB, hp, if_true]; /-> ⊢ (A p q + if p = q then c / 5 else 0) / 4 = 1 / 4 * A p q + c / 20 * if p = q then 1 else 0 -/ split_ifs <;> ring
  rw [o.e2_congr hW, e2_add, e2_add, o.e2_swap fun p q r s => if q = s then B p r else 0, k, l, num_inner] at e
  --> e : o.e2 X F (o.vec ⋯ t) + 4 * (1 / 4 * o.e1 A F (o.vec ⋯ t) + c / 20 * ∑ P ∈ range (2 * o.M), ⟪(o.a P) F, (o.a P) (o.vec ⋯ t)⟫) + 4 * (1 / 4 * o.e1 A F (o.vec ⋯ t) + c / 20 * ∑ P ∈ range (2 * o.M), ⟪(o.a P) F, (o.a P) (o.vec ⋯ t)⟫) = …
  rw [ham, real_inner_comm, (o.vec_in _ _).inner]
  --> ⊢ c * ((∑ P ∈ range (2 * o.M), ⟪(o.a P) (o.vec ⋯ t), (o.a P) F⟫) / (↑4 + 1)) + o.e1 A F (o.vec ⋯ t) + o.e2 X F (o.vec ⋯ t) / 2 = …
  simp only [real_inner_comm (o.a _ F)]; push_cast; /-> ⊢ c * ((∑ x ∈ range (2 * o.M), ⟪(o.a x) F, (o.a x) (o.vec ⋯ t)⟫) / (4 + 1)) + o.e1 A F (o.vec ⋯ t) + o.e2 X F (o.vec ⋯ t) / 2 = … -/ linarith

def Pos (F : H 5) (c : ℝ) (A : ℕ → ℕ → ℝ) (X : ℕ → ℕ → ℕ → ℕ → ℝ) : Prop := 0 ≤ c * ⟪F, F⟫ + o.e1 A F F + o.e2 X F F
variable {o}
lemma Pos.add {F c A X d B Y} (h : o.Pos F c A X) (k : o.Pos F d B Y) : o.Pos F (c + d) (fun p q => A p q + B p q) fun p q r s => X p q r s + Y p q r s := by
  unfold Pos at *; rw [e1_add, e2_add]; /-> h : 0 ≤ c * ⟪F, F⟫ + o.e1 A F F + o.e2 X F F;  k : 0 ≤ d * ⟪F, F⟫ + o.e1 B F F + o.e2 Y F F  ⊢ 0 ≤ (c + d) * ⟪F, F⟫ + (o.e1 A F F + o.e1 B F F) + (o.e2 X F F + o.e2 Y F F) -/ linarith
lemma Pos.mul {F c A X} (h : o.Pos F c A X) {d : ℝ} (hd : 0 ≤ d) : o.Pos F (d * c) (fun p q => d * A p q) fun p q r s => d * X p q r s := by
  unfold Pos at *; rw [e1_mul, e2_mul]; /-> h : 0 ≤ c * ⟪F, F⟫ + o.e1 A F F + o.e2 X F F  ⊢ 0 ≤ d * c * ⟪F, F⟫ + d * o.e1 A F F + d * o.e2 X F F -/ linarith [mul_nonneg hd h]
lemma Pos.sum {F ι} (t : Finset ι) {c : ι → ℝ} {A : ι → ℕ → ℕ → ℝ} {X : ι → ℕ → ℕ → ℕ → ℕ → ℝ} (h : ∀ i, o.Pos F (c i) (A i) (X i)) :
    o.Pos F (∑ i ∈ t, c i) (fun p q => ∑ i ∈ t, A i p q) fun p q r s => ∑ i ∈ t, X i p q r s := by
  classical
  induction t using Finset.induction with
  --> ⊢ o.Pos F (∑ i ∈ ∅, c i) (fun p q => ∑ i ∈ ∅, A i p q) fun p q r s => ∑ i ∈ ∅, X i p q r s
  | empty => simp [Pos, e1, e2]
  --> a : ι;  s : Finset ι;  ha : a ∉ s
  --> ih : o.Pos F (∑ i ∈ s, c i) (fun p q => ∑ i ∈ s, A i p q) fun p q r s_1 => ∑ i ∈ s, X i p q r s_1
  --> ⊢ o.Pos F (∑ i ∈ insert a s, c i) (fun p q => ∑ i ∈ insert a s, A i p q) fun p q r s_1 => ∑ i ∈ insert a s, X i p q r s_1
  | insert a s ha ih => simpa only [sum_insert ha] using (h a).add ih
variable (o)
lemma e1_zero (F G) : o.e1 (fun _ _ => 0) F G = 0 := by simp [e1]
lemma e2_zero (F G) : o.e2 (fun _ _ _ _ => 0) F G = 0 := by simp [e2]

def hop (u : ℕ → ℕ → ℝ) (F : H 5) (σ τ : Fin 2) : H 5 := ∑ p ∈ range o.M, ∑ q ∈ range o.M, u p q • cre σ (o.φ p) (ann τ (o.φ q) F)
lemma hop_hop (u F σ τ σ' τ') : ⟪o.hop u F σ τ, o.hop u F σ' τ'⟫ =
    (if σ = σ' then ∑ q ∈ range o.M, ∑ s ∈ range o.M, (∑ p ∈ range o.M, u p q * u p s) * ⟪ann τ (o.φ q) F, ann τ' (o.φ s) F⟫ else 0) +
    ∑ p ∈ range o.M, ∑ q ∈ range o.M, ∑ r ∈ range o.M, ∑ s ∈ range o.M, u r p * u q s * ⟪o.aa τ σ' F p q, o.aa σ τ' F r s⟫ := by
  simp only [sum_mul]; rw [sum_comm_cycle, sum_comm_cycle (f := fun p q r => ∑ s ∈ range o.M, _), ← sum_ite_const, ← sum_add_distrib, hop, sum_inner]
  --> ⊢ ∑ i ∈ range o.M, ⟪∑ q ∈ range o.M, u i q • (cre σ (o.φ i)) ((ann τ (o.φ q)) F), o.hop u F σ' τ'⟫ = ∑ x ∈ range o.M, ((if σ = σ' then ∑ x_1 ∈ range o.M, ∑ y ∈ range o.M, u x x_1 * u x y * ⟪(ann τ (o.φ x_1)) F, (ann τ' (o.φ y)) F⟫ else 0) + ∑ x_1 ∈ range o.M, ∑ y ∈ range o.M, ∑ s ∈ range o.M, u x x_1 * u y s * ⟪o.aa τ σ' F x_1 y, o.aa σ τ' F x s⟫)
  scong r hr; rw [← sum_ite_const, ← sum_add_distrib, sum_inner]; scong p hp
  --> r : ℕ;  hr : r ∈ range o.M;  p : ℕ;  hp : p ∈ range o.M
  --> ⊢ ⟪u r p • (cre σ (o.φ r)) ((ann τ (o.φ p)) F), o.hop u F σ' τ'⟫ = (if σ = σ' then ∑ y ∈ range o.M, u r p * u r y * ⟪(ann τ (o.φ p)) F, (ann τ' (o.φ y)) F⟫ else 0) + ∑ y ∈ range o.M, ∑ s ∈ range o.M, u r p * u y s * ⟪o.aa τ σ' F p y, o.aa σ τ' F r s⟫
  simp only [hop, inner_sum, real_inner_smul_left, real_inner_smul_right]
  --> ⊢ ∑ x ∈ range o.M, ∑ x_1 ∈ range o.M, u x x_1 * (u r p * ⟪(cre σ (o.φ r)) ((ann τ (o.φ p)) F), (cre σ' (o.φ x)) ((ann τ' (o.φ x_1)) F)⟫) = …
  trans ∑ q ∈ range o.M, ((if r = q then (if σ = σ' then ∑ s ∈ range o.M, u r p * u q s * ⟪ann τ (o.φ p) F, ann τ' (o.φ s) F⟫ else 0) else 0) + ∑ s ∈ range o.M, u r p * u q s * ⟪o.aa τ σ' F p q, o.aa σ τ' F r s⟫)
  --> ⊢ … = ∑ q ∈ range o.M, ((if r = q then if σ = σ' then ∑ s ∈ range o.M, u r p * u q s * ⟪(ann τ (o.φ p)) F, (ann τ' (o.φ s)) F⟫ else 0 else 0) + ∑ s ∈ range o.M, u r p * u q s * ⟪o.aa τ σ' F p q, o.aa σ τ' F r s⟫)
  · scong q hq; simp only [← sum_ite_const, ← sum_add_distrib]; scong s hs
    --> q : ℕ;  hq : q ∈ range o.M;  s : ℕ;  hs : s ∈ range o.M
    --> ⊢ u q s * (u r p * ⟪(cre σ (o.φ r)) ((ann τ (o.φ p)) F), (cre σ' (o.φ q)) ((ann τ' (o.φ s)) F)⟫) = (if r = q then if σ = σ' then … else 0 else 0) + …
    rw [cre_cre _ _ _ _ (o.on r (mem_range.1 hr) q (mem_range.1 hq)), o.aa_swap σ τ', inner_neg_right]; unfold aa; /-> ⊢ u q s * (u r p * ((if σ = σ' then if r = q then 1 else 0 else 0) * … - ⟪(ann σ' (o.φ q)) ((ann τ (o.φ p)) F), (ann σ (o.φ r)) ((ann τ' (o.φ s)) F)⟫)) = (if r = q then if σ = σ' then u r p * u q s * ⟪(ann τ (o.φ p)) F, (ann τ' (o.φ s)) F⟫ else 0 else 0) + u r p * u q s * -⟪(ann σ' (o.φ q)) ((ann τ (o.φ p)) F), (ann σ (o.φ r)) ((ann τ' (o.φ s)) F)⟫ -/ split_ifs <;> ring
  --> ⊢ ∑ q ∈ range o.M, ((if r = q then if σ = σ' then ∑ s ∈ range o.M, u r p * u q s * ⟪(ann τ (o.φ p)) F, (ann τ' (o.φ s)) F⟫ else 0 else 0) + ∑ s ∈ range o.M, u r p * u q s * ⟪o.aa τ σ' F p q, o.aa σ τ' F r s⟫) = …
  · rw [sum_add_distrib, sum_ite_eq, if_pos hr]

lemma pos_S (F) (u : ℕ → ℕ → ℝ) (l : ℝ) : o.Pos F (l ^ 2) (fun q s => ∑ p ∈ range o.M, u p q * u p s + 2 * (l * u q s)) fun p q r s => u r p * u q s := by
  have := real_inner_self_nonneg (x := l • F + (o.hop u F 0 0 + o.hop u F 1 1))
  --> this : 0 ≤ ⟪l • F + (o.hop u F 0 0 + o.hop u F 1 1), l • F + (o.hop u F 0 0 + o.hop u F 1 1)⟫
  have e : ∀ σ, ⟪F, o.hop u F σ σ⟫ = ∑ p ∈ range o.M, ∑ r ∈ range o.M, u p r * ⟪ann σ (o.φ p) F, ann σ (o.φ r) F⟫ := fun σ => by
    --> σ : Fin 2
    --> ⊢ ⟪F, o.hop u F σ σ⟫ = ∑ p ∈ range o.M, ∑ r ∈ range o.M, u p r * ⟪(ann σ (o.φ p)) F, (ann σ (o.φ r)) F⟫
    simp only [hop, inner_sum, real_inner_smul_right, cre_adj']
  rw [real_inner_add_add_self] at this
  --> this : 0 ≤ ⟪l • F, l • F⟫ + 2 * ⟪l • F, o.hop u F 0 0 + o.hop u F 1 1⟫ + ⟪o.hop u F 0 0 + o.hop u F 1 1, o.hop u F 0 0 + o.hop u F 1 1⟫
  simp only [inner_add_left, inner_add_right, real_inner_smul_left, real_inner_smul_right, hop_hop, e, if_true, zero_ne_one, one_ne_zero, if_false] at this
  simp only [Pos, e1_add, e1_mul]; simp only [e1_spin, e2, g2, Fin.sum_univ_two, mul_add, sum_add_distrib]
  linarith

lemma pos_T (F) (u : ℕ → ℕ → ℝ) : o.Pos F 0 (fun q s => 3 / 2 * ∑ p ∈ range o.M, u p q * u p s) fun p q r s => -1 * (u s p * u q r) + -1 / 2 * (u r p * u q s) := by
  have a := real_inner_self_nonneg (x := o.hop u F 0 0 - o.hop u F 1 1)
  --> a : 0 ≤ ⟪o.hop u F 0 0 - o.hop u F 1 1, o.hop u F 0 0 - o.hop u F 1 1⟫
  have b := real_inner_self_nonneg (x := o.hop u F 0 1)
  --> b : 0 ≤ ⟪o.hop u F 0 1, o.hop u F 0 1⟫
  have c := real_inner_self_nonneg (x := o.hop u F 1 0)
  --> c : 0 ≤ ⟪o.hop u F 1 0, o.hop u F 1 0⟫
  have e : o.e2 (fun p q r s => u s p * u q r) F F = -∑ p ∈ range o.M, ∑ q ∈ range o.M, ∑ r ∈ range o.M, ∑ s ∈ range o.M, u r p * u q s * ∑ σ, ∑ τ, ⟪o.aa σ τ F p q, o.aa τ σ F r s⟫ := by
    simp only [e2, ← sum_neg_distrib]; scong p hp; scong q hq; rw [sum_comm]; scong r hr; scong s hs
    --> p : ℕ;  hp : p ∈ range o.M;  q : ℕ;  hq : q ∈ range o.M;  r : ℕ;  hr : r ∈ range o.M;  s : ℕ
    --> hs : s ∈ range o.M
    --> ⊢ u r p * u q s * o.g2 F F p q s r = -(u r p * u q s * ∑ σ, ∑ τ, ⟪o.aa σ τ F p q, o.aa τ σ F r s⟫)
    simp only [g2, o.aa_swap _ _ F s r, inner_neg_right, sum_neg_distrib, mul_neg]
  simp only [inner_sub_left, inner_sub_right, hop_hop, if_true, zero_ne_one, one_ne_zero, if_false] at a b c
  --> b : 0 ≤ ∑ q ∈ range o.M, ∑ s ∈ range o.M, (∑ p ∈ range o.M, u p q * u p s) * ⟪(ann 1 (o.φ q)) F, (ann 1 (o.φ s)) F⟫ + ∑ p ∈ range o.M, ∑ q ∈ range o.M, ∑ r ∈ range o.M, ∑ s ∈ range o.M, u r p * u q s * ⟪o.aa 1 0 F p q, o.aa 0 1 F r s⟫
  --> c : 0 ≤ ∑ q ∈ range o.M, ∑ s ∈ range o.M, (∑ p ∈ range o.M, u p q * u p s) * ⟪(ann 0 (o.φ q)) F, (ann 0 (o.φ s)) F⟫ + ∑ p ∈ range o.M, ∑ q ∈ range o.M, ∑ r ∈ range o.M, ∑ s ∈ range o.M, u r p * u q s * ⟪o.aa 0 1 F p q, o.aa 1 0 F r s⟫
  simp only [Pos, e2_add, e1_mul, e2_mul, e]; simp only [e1_spin, e2, g2, Fin.sum_univ_two, mul_add, sum_add_distrib]
  linarith

lemma pos_C (F) {L} (h : PSD (range o.M) L) : o.Pos F 0 (fun p q => 4 * L p q) fun p q r s => -1 * if q = s then (if q < o.M then L p r else 0) else 0 := by
  have := sum_nonneg (s := univ) fun σ _ => h.op ((4 : ℝ) • LinearMap.id - o.num (2 * o.M) : H 4 →ₗ[ℝ] H 4)
    (fun x y => by simp only [LinearMap.sub_apply, LinearMap.smul_apply, LinearMap.id_apply, inner_sub_left, inner_sub_right, real_inner_smul_left, real_inner_smul_right, num_symm])
    (fun x => by simpa only [LinearMap.sub_apply, LinearMap.smul_apply, LinearMap.id_apply, inner_sub_right, real_inner_smul_right, sub_nonneg, Nat.cast_ofNat] using o.num_le le_rfl x) fun p => ann σ (o.φ p) F
  --> this : 0 ≤ ∑ i, ∑ i_1 ∈ range o.M, ∑ j ∈ range o.M, L i_1 j * ⟪(ann i (o.φ i_1)) F, (4 • LinearMap.id - o.num (2 * o.M)) ((ann i (o.φ j)) F)⟫
  simp only [LinearMap.sub_apply, LinearMap.smul_apply, LinearMap.id_apply, inner_sub_right, real_inner_smul_right, mul_sub, sum_sub_distrib, mul_left_comm _ (4 : ℝ), ← mul_sum] at this
  --> this : 0 ≤ 4 * ∑ i, ∑ i_1 ∈ range o.M, ∑ i_2 ∈ range o.M, L i_1 i_2 * ⟪(ann i (o.φ i_1)) F, (ann i (o.φ i_2)) F⟫ - ∑ x, ∑ x_1 ∈ range o.M, ∑ x_2 ∈ range o.M, L x_1 x_2 * ⟪(ann x (o.φ x_1)) F, (o.num (2 * o.M)) ((ann x (o.φ x_2)) F)⟫
  rw [Pos, e1_mul, e2_mul, o.e2_num le_rfl, e1_spin]; /-> ⊢ 0 ≤ 0 * ⟪F, F⟫ + 4 * ∑ σ, ∑ p ∈ range o.M, ∑ r ∈ range o.M, L p r * ⟪(ann σ (o.φ p)) F, (ann σ (o.φ r)) F⟫ + -1 * ∑ σ, ∑ p ∈ range o.M, ∑ r ∈ range o.M, L p r * ⟪(ann σ (o.φ p)) F, (o.num (2 * o.M)) ((ann σ (o.φ r)) F)⟫ -/ linarith

lemma pos_N5 (F) : o.Pos F 5 (fun p q => -1 * if p = q then (if p < o.M then 1 else 0) else 0) fun _ _ _ _ => 0 := by
  have := o.num_le le_rfl F
  --> this : ⟪F, (o.num (2 * o.M)) F⟫ ≤ ↑5 * ⟪F, F⟫
  rw [Pos, e1_mul, o.e1_num le_rfl, e2_zero]; push_cast at this; /-> this : ⟪F, (o.num (2 * o.M)) F⟫ ≤ 5 * ⟪F, F⟫  ⊢ 0 ≤ 5 * ⟪F, F⟫ + -1 * ⟪F, (o.num (2 * o.M)) F⟫ + 0 -/ linarith
lemma pos_N4 {F} (hM : 3 ≤ o.M) (h : o.Few (2 * 3) F) : o.Pos F 4 (fun p q => -1 * if p = q then (if p < 3 then 1 else 0) else 0) fun _ _ _ _ => 0 := by
  have := o.num_few (by omega) F h
  --> this : ⟪F, (o.num (2 * 3)) F⟫ ≤ ↑4 * ⟪F, F⟫
  rw [Pos, e1_mul, o.e1_num hM, e2_zero]; rw [Nat.cast_ofNat] at this; /-> this : ⟪F, (o.num (2 * 3)) F⟫ ≤ 4 * ⟪F, F⟫  ⊢ 0 ≤ 4 * ⟪F, F⟫ + -1 * ⟪F, (o.num (2 * 3)) F⟫ + 0 -/ linarith
lemma diag_sum (n) (w : ℕ → ℝ) (f : ℕ → ℕ → ℝ) : ∑ p ∈ range n, ∑ q ∈ range n, (if p = q then w p else 0) * f p q = ∑ p ∈ range n, w p * f p p := by
  scong p hp; /-> p : ℕ;  hp : p ∈ range n  ⊢ ∑ q ∈ range n, (if p = q then w p else 0) * f p q = w p * f p p -/ simp only [ite_mul, zero_mul, sum_ite_eq, hp, if_true]
lemma pos_NN (F) : o.Pos F 20 (fun p q => -8 * if p = q then (if p < o.M then 1 else 0) else 0) fun p q r s => if q = s then (if q < o.M then (if p = r then 1 else 0) else 0) else 0 := by
  have a := o.num_two le_rfl F
  --> a : 0 ≤ (↑4 + 1) * ↑4 * ⟪F, F⟫ - (2 * ↑4 + 1) * ⟪F, (o.num (2 * o.M)) F⟫ + ⟪F, (o.num (2 * o.M)) ((o.num (2 * o.M)) F)⟫
  have b := o.num_sq le_rfl F F
  --> b : ∑ P ∈ range (2 * o.M), ⟪(o.a P) F, (o.num (2 * o.M)) ((o.a P) F)⟫ = ⟪F, (o.num (2 * o.M)) ((o.num (2 * o.M)) F)⟫ - ⟪F, (o.num (2 * o.M)) F⟫
  rw [sum_spin, sum_comm] at b; simp only [a_mk] at b
  --> b : ∑ x, ∑ x_1 ∈ range o.M, ⟪(ann x (o.φ x_1)) F, (o.num (2 * o.M)) ((ann x (o.φ x_1)) F)⟫ = …
  rw [Pos, e1_mul, o.e1_num le_rfl, o.e2_num le_rfl]; simp only [diag_sum, one_mul]; rw [Nat.cast_ofNat] at a; /-> a : 0 ≤ (4 + 1) * 4 * ⟪F, F⟫ - (2 * 4 + 1) * ⟪F, (o.num (2 * o.M)) F⟫ + …  ⊢ 0 ≤ 20 * ⟪F, F⟫ + -8 * ⟪F, (o.num (2 * o.M)) F⟫ + ∑ x, ∑ x_1 ∈ range o.M, ⟪(ann x (o.φ x_1)) F, (o.num (2 * o.M)) ((ann x (o.φ x_1)) F)⟫ -/ linarith
lemma pos_N3 {F} (hM : 3 ≤ o.M) (h : o.Few (2 * 3) F) {w : ℕ → ℝ} (hw : ∀ p, 0 ≤ w p) :
    o.Pos F 0 (fun p q => 3 * if p = q then (if p < 3 then w p else 0) else 0) fun p q r s => -1 * if q = s then (if q < 3 then (if p = r then (if p < 3 then w p else 0) else 0) else 0) else 0 := by
  rw [Pos, e1_mul, e2_mul, o.e2_num hM, e1_spin]; simp only [diag_sum]; simp only [zero_mul, zero_add, mul_sum, ← sum_add_distrib]
  --> ⊢ 0 ≤ ∑ x, ∑ x_1 ∈ range o.M, (3 * ((if x_1 < 3 then w x_1 else 0) * ⟪(ann x (o.φ x_1)) F, (ann x (o.φ x_1)) F⟫) + -1 * ((if x_1 < 3 then w x_1 else 0) * ⟪(ann x (o.φ x_1)) F, (o.num (2 * 3)) ((ann x (o.φ x_1)) F)⟫))
  refine sum_nonneg fun σ _ => sum_nonneg fun p _ => ?_
  --> σ : Fin 2;  x✝¹ : σ ∈ univ;  p : ℕ;  x✝ : p ∈ range o.M
  --> ⊢ 0 ≤ 3 * ((if p < 3 then w p else 0) * ⟪(ann σ (o.φ p)) F, (ann σ (o.φ p)) F⟫) + -1 * ((if p < 3 then w p else 0) * ⟪(ann σ (o.φ p)) F, (o.num (2 * 3)) ((ann σ (o.φ p)) F)⟫)
  split_ifs with l
  --> l : p < 3  ⊢ 0 ≤ 3 * (w p * …) + -1 * (w p * …)
  · have := mul_le_mul_of_nonneg_left (o.num_few (by omega) _ (h (2 * p + σ) (by omega))) (hw p)
    --> this : w p * ⟪(o.a (2 * p + ↑σ)) F, (o.num (2 * 3)) ((o.a (2 * p + ↑σ)) F)⟫ ≤ w p * (↑3 * ⟪(o.a (2 * p + ↑σ)) F, (o.a (2 * p + ↑σ)) F⟫)
    rw [a_mk] at this; /-> this : w p * ⟪(ann σ (o.φ p)) F, (o.num (2 * 3)) ((ann σ (o.φ p)) F)⟫ ≤ w p * (↑3 * ⟪(ann σ (o.φ p)) F, (ann σ (o.φ p)) F⟫) -/ linarith [show _ ≤ w p * ((3 : ℝ) * _) from this]
  --> l : ¬p < 3  ⊢ 0 ≤ 3 * (0 * …) + -1 * (0 * …)
  · simp

lemma coarse {F} (hM : 3 ≤ o.M) (h : o.Few (2 * 3) F) {ι} (T : Finset ι) (u : ℕ → ι → ℕ → ℕ → ℝ) (l : ι → ℝ) {nu mu : ℕ → ℝ} (hn : ∀ k, 0 ≤ nu k) {c g : ℝ} {A L ZL : ℕ → ℕ → ℝ} {X B : ℕ → ℕ → ℕ → ℕ → ℝ} {Z : R5}
    (hZ : ∀ t p q r s, ∑ i ∈ T, u t i p q * u t i r s = Z t p q r s) (hl : ∀ p q, ∑ i ∈ T, l i * u 0 i p q = ZL p q)
    (hL : ∀ q s, L q s = (A q s - ∑ p ∈ range o.M, (Z 0 p q p s + 1.5 * Z 1 p q p s) - 2 * ZL q s + (if q = s then nu 4 + 8 * nu 5 - mu q + (if q < 3 then nu 3 - 3 * nu q else 0) else 0)) / 4)
    (hB : ∀ p q r s, B p q r s = X p q r s / 2 - (Z 0 r p q s - Z 1 s p q r - Z 1 r p q s / 2) + (if q = s then L p r - (if p = r then nu 5 - (if p < 3 ∧ q < 3 then nu p else 0) else 0) else 0))
    (pL : PSD (range o.M) L) (pB : 0 ≤ o.e2 (fun p q r s => B p q r s + B q p s r) F F) (pc : 0 ≤ c - g - ∑ i ∈ T, l i ^ 2 - 4 * nu 3 - 5 * nu 4 - 20 * nu 5) :
    g * ⟪F, F⟫ + ∑ P ∈ range (2 * o.M), mu (P / 2) * ⟪o.a P F, o.a P F⟫ ≤ o.ham c A X F F := by
  have p0 : o.Pos F (c - g - ∑ i ∈ T, l i ^ 2 - 4 * nu 3 - 5 * nu 4 - 20 * nu 5) (fun _ _ => 0) B := by
    rw [e2_add, o.e2_swap B] at pB; rw [Pos, e1_zero]; /-> pB : 0 ≤ o.e2 B F F + o.e2 B F F  ⊢ 0 ≤ (c - g - ∑ i ∈ T, l i ^ 2 - 4 * nu 3 - 5 * nu 4 - 20 * nu 5) * ⟪F, F⟫ + 0 + o.e2 B F F -/ linarith [mul_nonneg pc (real_inner_self_nonneg (x := F))]
  --> p0 : o.Pos F (c - g - ∑ i ∈ T, l i ^ 2 - 4 * nu 3 - 5 * nu 4 - 20 * nu 5) (fun x x_1 => 0) B
  have k := ((((((p0.add (Pos.sum T fun i => o.pos_S F (u 0 i) (l i))).add (Pos.sum T fun i => o.pos_T F (u 1 i))).add (o.pos_C F pL)).add ((o.pos_N5 F).mul (hn 4))).add
    ((o.pos_N4 hM h).mul (hn 3))).add ((o.pos_NN F).mul (hn 5))).add (o.pos_N3 hM h hn)
  rw [Pos, o.e1_congr (B := fun p q => A p q + -1 * if p = q then mu p else 0), o.e2_congr (B := fun p q r s => 1 / 2 * X p q r s), e1_add, e1_mul, e2_mul, e1_diag] at k
  --> k : 0 ≤ (c - g - ∑ i ∈ T, l i ^ 2 - 4 * nu 3 - 5 * nu 4 - 20 * nu 5 + ∑ i ∈ T, l i ^ 2 + ∑ i ∈ T, 0 + 0 + nu 4 * 5 + nu 3 * 4 + nu 5 * 20 + 0) * ⟪F, F⟫ + (o.e1 A F F + -1 * ∑ p ∈ range o.M, mu p * o.g1 F F p p) + 1 / 2 * o.e2 X F F
  · simp only [sum_spin, orb_mk, a_mk, ham]; simp only [g1, mul_sum univ, sum_const_zero] at k; /-> k : 0 ≤ (… + 0 + 0 + nu 4 * 5 + nu 3 * 4 + nu 5 * 20 + 0) * ⟪F, F⟫ + (o.e1 A F F + -1 * ∑ p ∈ range o.M, ∑ i, mu p * ⟪(ann i (o.φ p)) F, (ann i (o.φ p)) F⟫) + 1 / 2 * o.e2 X F F  ⊢ g * ⟪F, F⟫ + ∑ x ∈ range o.M, ∑ x_1, mu x * ⟪(ann x_1 (o.φ x)) F, (ann x_1 (o.φ x)) F⟫ ≤ c * ⟪F, F⟫ + o.e1 A F F + o.e2 X F F / 2 -/ linarith
  · intro p hp q hq r hr s hs
    --> p : ℕ;  hp : p < o.M;  q : ℕ;  hq : q < o.M;  r : ℕ;  hr : r < o.M;  s : ℕ;  hs : s < o.M
    --> ⊢ (((B p q r s + ∑ i ∈ T, u 0 i r p * u 0 i q s + ∑ i ∈ T, (-1 * (u 1 i s p * u 1 i q r) + -1 / 2 * (u 1 i r p * u 1 i q s)) + -1 * if q = s then if q < o.M then L p r else 0 else 0) + nu 4 * 0 + nu 3 * 0 + nu 5 * if q = s then if q < o.M then if p = r then 1 else 0 else 0 else 0) + -1 * if q = s then if q < 3 then if p = r then if p < 3 then nu p else 0 else 0 else 0 else 0) = 1 / 2 * X p q r s
    simp only [sum_add_distrib, ← mul_sum, hZ, hB, hq, if_true, ite_and]; /-> ⊢ ((((X p q r s / 2 - (Z 0 r p q s - Z 1 s p q r - Z 1 r p q s / 2) + if q = s then L p r - if p = r then nu 5 - if p < 3 then if q < 3 then nu p else 0 else 0 else 0 else 0) + Z 0 r p q s + (-1 * Z 1 s p q r + -1 / 2 * Z 1 r p q s) + -1 * if q = s then L p r else 0) + nu 4 * 0 + nu 3 * 0 + nu 5 * if q = s then if p = r then 1 else 0 else 0) + …) = 1 / 2 * X p q r s -/ split_ifs <;> ring
  · intro p hp q hq
    --> p : ℕ;  hp : p < o.M;  q : ℕ;  hq : q < o.M  ⊢ (long)
    simp only [sum_add_distrib, ← mul_sum, sum_comm (s := T), hZ, hl, hL, hp, if_true]; split_ifs <;> norm_num <;> ring

lemma few_of (F : H 5) (h : ∀ a < 6, ∀ b < a, ∀ c < b, ∀ d < c, ∀ e < d, o.co F a b c d e = 0) : o.Few (2 * 3) F := by
  have s := o.sum5_co 6 F fun _ => 1
  --> s : ∑ a ∈ range 6, 1 * ∑ b ∈ range 6, ∑ c ∈ range 6, ∑ d ∈ range 6, ∑ e ∈ range 6, ⟪o.co F a b c d e, o.co F a b c d e⟫ = 24 * T5 6 fun a b c d e => (1 + 1 + 1 + 1 + 1) * ⟪o.co F a b c d e, o.co F a b c d e⟫
  have z := T5_le (n := 6) (f := fun a b c d e => (1 + 1 + 1 + 1 + 1) * ⟪o.co F a b c d e, o.co F a b c d e⟫) (g := fun _ _ _ _ _ => 0) fun a ha b hb c hc d hd e he => by
    --> a : ℕ;  ha : a < 6;  b : ℕ;  hb : b < a;  c : ℕ;  hc : c < b;  d : ℕ;  hd : d < c;  e : ℕ;  he : e < d
    --> ⊢ (1 + 1 + 1 + 1 + 1) * ⟪o.co F a b c d e, o.co F a b c d e⟫ ≤ 0
    simp [h a ha b hb c hc d hd e he]
  --> z : (T5 6 fun a b c d e => (1 + 1 + 1 + 1 + 1) * ⟪o.co F a b c d e, o.co F a b c d e⟫) ≤ T5 6 fun x x_1 x_2 x_3 x_4 => 0
  have z0 : T5 6 (fun _ _ _ _ _ => 0) = 0 := by simp only [T5, sum_const_zero]
  --> z0 : (T5 6 fun x x_1 x_2 x_3 x_4 => 0) = 0
  have s := s.le.trans (by linarith : _ ≤ (0 : ℝ))
  --> s : ∑ a ∈ range 6, 1 * ∑ b ∈ range 6, ∑ c ∈ range 6, ∑ d ∈ range 6, ∑ e ∈ range 6, ⟪o.co F a b c d e, o.co F a b c d e⟫ ≤ 0
  simp only [one_mul, real_inner_self_eq_norm_sq] at s
  --> s : ∑ x ∈ range 6, ∑ x_1 ∈ range 6, ∑ x_2 ∈ range 6, ∑ x_3 ∈ range 6, ∑ x_4 ∈ range 6, ‖o.co F x x_1 x_2 x_3 x_4‖ ^ 2 ≤ 0
  have st : ∀ {f : ℕ → ℝ} {a}, ∑ i ∈ range 6, f i ≤ 0 → a < 2 * 3 → (∀ i, 0 ≤ f i) → f a ≤ 0 := fun h a p => (single_le_sum (fun i _ => p i) (mem_range.2 a)).trans h
  intro a ha b hb c hc d hd e he
  --> a : ℕ;  ha : a < 2 * 3;  b : ℕ;  hb : b < 2 * 3;  c : ℕ;  hc : c < 2 * 3;  d : ℕ;  hd : d < 2 * 3
  --> e : ℕ;  he : e < 2 * 3  ⊢ ((o.a e) ((o.a d) ((o.a c) ((o.a b) ((o.a a) F))))).val = 0
  have s := st s ha fun _ => sum_nonneg fun _ _ => sum_nonneg fun _ _ => sum_nonneg fun _ _ => sum_nonneg fun _ _ => sq_nonneg _
  --> s : ∑ x ∈ range 6, ∑ x_1 ∈ range 6, ∑ x_2 ∈ range 6, ∑ x_3 ∈ range 6, ‖o.co F a x x_1 x_2 x_3‖ ^ 2 ≤ 0
  have s := st s hb fun _ => sum_nonneg fun _ _ => sum_nonneg fun _ _ => sum_nonneg fun _ _ => sq_nonneg _
  --> s : ∑ x ∈ range 6, ∑ x_1 ∈ range 6, ∑ x_2 ∈ range 6, ‖o.co F a b x x_1 x_2‖ ^ 2 ≤ 0
  have s := st s hc fun _ => sum_nonneg fun _ _ => sum_nonneg fun _ _ => sq_nonneg _
  --> s : ∑ x ∈ range 6, ∑ x_1 ∈ range 6, ‖o.co F a b c x x_1‖ ^ 2 ≤ 0
  have s := st s hd fun _ => sum_nonneg fun _ _ => sq_nonneg _
  --> s : ∑ x ∈ range 6, ‖o.co F a b c d x‖ ^ 2 ≤ 0
  have s := st s he fun _ => sq_nonneg _
  --> s : ‖o.co F a b c d e‖ ^ 2 ≤ 0
  exact norm_eq_zero.1 (sq_nonpos_iff _ |>.1 s)

lemma co_add (F G a b c d e) : o.co (F + G) a b c d e = o.co F a b c d e + o.co G a b c d e := by simp only [co, co3, map_add]; /-> ⊢ ((o.a e) ((o.a d) ((o.a c) ((o.a b) ((o.a a) F)))) + (o.a e) ((o.a d) ((o.a c) ((o.a b) ((o.a a) G))))).val = ((o.a e) ((o.a d) ((o.a c) ((o.a b) ((o.a a) F))))).val + ((o.a e) ((o.a d) ((o.a c) ((o.a b) ((o.a a) G))))).val -/ rfl
lemma co_sum {ι} (t : Finset ι) (F : ι → H 5) (a b c d e) : o.co (∑ i ∈ t, F i) a b c d e = ∑ i ∈ t, o.co (F i) a b c d e :=
  map_sum (AddMonoidHom.mk' (fun F => o.co F a b c d e) fun _ _ => o.co_add ..) F t

/-- Temple's inequality, with weights. -/
lemma temple (Hf : H 5 → H 5 → ℝ) (sy : ∀ F G, Hf F G = Hf G F) (ad : ∀ F G K, Hf F (G + K) = Hf F G + Hf F K)
    (u G ξ : ℕ → R5) (hu : ∀ s, Anti5 (u s)) (Γ : ℕ → ℝ) {g : ℝ} (hg : 0 < g) {w : ℕ → ℝ} (hw : ∀ P, 0 ≤ w P)
    (hG : ∀ s t F, Hf F (o.vec (hu s).T t) = T5 (2 * o.M) fun a b c d e => G s a b c d e * ⟪t, o.co F a b c d e⟫)
    (gap : ∀ F, o.Few (2 * 3) F → g * ⟪F, F⟫ + ∑ P ∈ range (2 * o.M), w P * ⟪o.a P F, o.a P F⟫ ≤ Hf F F)
    (sec : ∀ a b c d e, ∃ s < 3, ∀ r < 3, r ≠ s → u r a b c d e = 0 ∧ G r a b c d e = 0 ∧ ξ r a b c d e = 0)
    (num : ∀ s < 3, (T5 (2 * o.M) fun a b c d e => if a < 6 then 0 else (G s a b c d e + ξ s a b c d e) ^ 2 / (g + (w a + w b + w c + w d + w e))) + Γ s ≤
      T5 (2 * o.M) fun a b c d e => (G s a b c d e + 2 * ξ s a b c d e) * u s a b c d e)
    (hM : 3 ≤ o.M) (F : H 5) (t : ℕ → ℂ) (ht : ∀ a < 6, ∀ b < a, ∀ c < b, ∀ d < c, ∀ e < d, o.co F a b c d e = ∑ s ∈ range 3, u s a b c d e • t s) :
    ∑ s ∈ range 3, Γ s * ⟪t s, t s⟫ ≤ Hf F F + 2 * ∑ s ∈ range 3, T5 (2 * o.M) fun a b c d e => ξ s a b c d e * ⟪t s, o.co F a b c d e⟫ := by
  obtain ⟨K, hK⟩ : ∃ K, F = K + ∑ s ∈ range 3, o.vec (hu s).T (t s) := ⟨_, (sub_add_cancel _ _).symm⟩
  have cf : ∀ a < 2 * o.M, ∀ b < a, ∀ c < b, ∀ d < c, ∀ e < d, o.co F a b c d e = o.co K a b c d e + ∑ s ∈ range 3, u s a b c d e • t s := fun a _ b _ c _ d _ e _ => by
    --> a : ℕ;  x✝⁴ : a < 2 * o.M;  b : ℕ;  x✝³ : b < a;  c : ℕ;  x✝² : c < b;  d : ℕ;  x✝¹ : d < c;  e : ℕ
    --> x✝ : e < d  ⊢ o.co F a b c d e = o.co K a b c d e + ∑ s ∈ range 3, u s a b c d e • t s
    rw [hK, co_add, co_sum]; congr 1; scong s hs; /-> s : ℕ;  hs : s ∈ range 3  ⊢ o.co (o.vec ⋯ (t s)) a b c d e = u s a b c d e • t s -/ apply o.co_vec (hu s) <;> omega
  have g1 := gap K (o.few_of K fun a ha b hb c hc d hd e he => by
    --> a : ℕ;  ha : a < 6;  b : ℕ;  hb : b < a;  c : ℕ;  hc : c < b;  d : ℕ;  hd : d < c;  e : ℕ;  he : e < d
    --> ⊢ o.co K a b c d e = 0
    simpa using (cf a (by omega) b hb c hc d hd e he).symm.trans (ht a ha b hb c hc d hd e he))
  --> g1 : g * ⟪K, K⟫ + ∑ P ∈ range (2 * o.M), w P * ⟪(o.a P) K, (o.a P) K⟫ ≤ Hf K K
  have g2 := o.bessel5 K (fun P => g / 5 + w P) fun P => by have := hw P; /-> P : ℕ;  this : 0 ≤ w P  ⊢ 0 ≤ g / 5 + w P -/ positivity
  --> g2 : (T5 (2 * o.M) fun a b c d e => (g / 5 + w a + (g / 5 + w b) + (g / 5 + w c) + (g / 5 + w d) + (g / 5 + w e)) * ⟪o.co K a b c d e, o.co K a b c d e⟫) ≤ ∑ P ∈ range (2 * o.M), (g / 5 + w P) * ⟪(o.a P) K, (o.a P) K⟫
  have g3 := mul_le_mul_of_nonneg_left (o.num_le le_rfl K) hg.le
  --> g3 : g * ⟪K, (o.num (2 * o.M)) K⟫ ≤ g * (↑5 * ⟪K, K⟫)
  conv_rhs at g2 => simp only [add_mul, sum_add_distrib, ← mul_sum, ← num_inner]
  --> g2 : … ≤ g / 5 * ⟪K, (o.num (2 * o.M)) K⟫ + ∑ x ∈ range (2 * o.M), w x * ⟪(o.a x) K, (o.a x) K⟫
  have hs : ∀ L, Hf L F = Hf L K + ∑ s ∈ range 3, Hf L (o.vec (hu s).T (t s)) := fun L => by
    --> L : H 5  ⊢ Hf L F = Hf L K + ∑ s ∈ range 3, Hf L (o.vec ⋯ (t s))
    rw [hK, ad]; congr 1; /-> ⊢ Hf L (∑ s ∈ range 3, o.vec ⋯ (t s)) = ∑ s ∈ range 3, Hf L (o.vec ⋯ (t s)) -/ exact map_sum (AddMonoidHom.mk' _ (ad L)) _ _
  have g4 := sum_le_sum (s := range 3) fun s hs => mul_le_mul_of_nonneg_left (num s (mem_range.1 hs)) (real_inner_self_nonneg (x := t s))
  --> g4 : ∑ i ∈ range 3, ⟪t i, t i⟫ * ((T5 (2 * o.M) fun a b c d e => if a < 6 then 0 else (G i a b c d e + ξ i a b c d e) ^ 2 / (g + (w a + w b + w c + w d + w e))) + Γ i) ≤ ∑ i ∈ range 3, ⟪t i, t i⟫ * T5 (2 * o.M) fun a b c d e => (G i a b c d e + 2 * ξ i a b c d e) * u i a b c d e
  have key : ∑ s ∈ range 3, ⟪t s, t s⟫ * (T5 (2 * o.M) fun a b c d e => (G s a b c d e + 2 * ξ s a b c d e) * u s a b c d e) ≤
      (T5 (2 * o.M) fun a b c d e => (g / 5 + w a + (g / 5 + w b) + (g / 5 + w c) + (g / 5 + w d) + (g / 5 + w e)) * ⟪o.co K a b c d e, o.co K a b c d e⟫) +
      ∑ s ∈ range 3, (⟪t s, t s⟫ * (T5 (2 * o.M) fun a b c d e => if a < 6 then 0 else (G s a b c d e + ξ s a b c d e) ^ 2 / (g + (w a + w b + w c + w d + w e))) +
        Hf K (o.vec (hu s).T (t s)) + Hf F (o.vec (hu s).T (t s)) + 2 * T5 (2 * o.M) fun a b c d e => ξ s a b c d e * ⟪t s, o.co F a b c d e⟫) := by
    simp only [hG, ← T5_mul, ← T5_add, ← T5_sum]
    --> ⊢ (T5 (2 * o.M) fun a b c d e => ∑ i ∈ range 3, ⟪t i, t i⟫ * ((G i a b c d e + 2 * ξ i a b c d e) * u i a b c d e)) ≤ T5 (2 * o.M) fun a b c d e => … + ∑ i ∈ range 3, ((⟪t i, t i⟫ * if a < 6 then 0 else (G i a b c d e + ξ i a b c d e) ^ 2 / (g + (w a + w b + w c + w d + w e))) + G i a b c d e * ⟪t i, o.co K a b c d e⟫ + G i a b c d e * ⟪t i, o.co F a b c d e⟫ + 2 * (ξ i a b c d e * ⟪t i, o.co F a b c d e⟫))
    refine T5_le fun a ha b hb c hc d hd e he => ?_
    --> a : ℕ;  ha : a < 2 * o.M;  b : ℕ;  hb : b < a;  c : ℕ;  hc : c < b;  d : ℕ;  hd : d < c;  e : ℕ
    --> he : e < d  ⊢ (long)
    obtain ⟨s, l, z⟩ := sec a b c d e
    --> s : ℕ;  l : s < 3;  z : ∀ r < 3, r ≠ s → u r a b c d e = 0 ∧ G r a b c d e = 0 ∧ ξ r a b c d e = 0
    --> ⊢ (long)
    rw [cf a ha b hb c hc d hd e he]
    --> ⊢ … ≤ … + ∑ i ∈ range 3, (… + G i a b c d e * ⟪t i, o.co K a b c d e + ∑ s ∈ range 3, u s a b c d e • t s⟫ + 2 * (ξ i a b c d e * ⟪t i, o.co K a b c d e + ∑ s ∈ range 3, u s a b c d e • t s⟫))
    iterate 3 rw [sum_eq_single_of_mem s (mem_range.2 l) fun r hr n => by simp only [z r (mem_range.1 hr) n]; simp]
    --> ⊢ ⟪t s, t s⟫ * ((G s a b c d e + 2 * ξ s a b c d e) * u s a b c d e) ≤ … + ((⟪t s, t s⟫ * if a < 6 then 0 else (G s a b c d e + ξ s a b c d e) ^ 2 / (g + (w a + w b + w c + w d + w e))) + G s a b c d e * ⟪t s, o.co K a b c d e⟫ + G s a b c d e * ⟪t s, o.co K a b c d e + u s a b c d e • t s⟫ + 2 * (ξ s a b c d e * ⟪t s, o.co K a b c d e + u s a b c d e • t s⟫))
    have := amgm (t s) (o.co K a b c d e) (-(G s a b c d e + ξ s a b c d e)) (b := g + (w a + w b + w c + w d + w e)) (by linarith [hw a, hw b, hw c, hw d, hw e])
    --> this : 2 * -(G s a b c d e + ξ s a b c d e) * ⟪t s, o.co K a b c d e⟫ ≤ (-(G s a b c d e + ξ s a b c d e)) ^ 2 / (g + (w a + w b + w c + w d + w e)) * ⟪t s, t s⟫ + (g + (w a + w b + w c + w d + w e)) * ⟪o.co K a b c d e, o.co K a b c d e⟫
    rw [neg_sq] at this
    --> this : … ≤ (G s a b c d e + ξ s a b c d e) ^ 2 / (g + (w a + w b + w c + w d + w e)) * ⟪t s, t s⟫ + …
    rw [inner_add_right, real_inner_smul_right]; split_ifs with k
    --> k : a < 6
    --> ⊢ … ≤ … + (⟪t s, t s⟫ * 0 + … + G s a b c d e * (⟪t s, o.co K a b c d e⟫ + u s a b c d e * ⟪t s, t s⟫) + 2 * (ξ s a b c d e * (⟪t s, o.co K a b c d e⟫ + u s a b c d e * ⟪t s, t s⟫)))
    · have z : o.co K a b c d e = 0 := by simpa using (cf a ha b hb c hc d hd e he).symm.trans (ht a k b hb c hc d hd e he)
      simp only [z, inner_zero_right]; apply le_of_eq; /-> ⊢ … = … * 0 + (⟪t s, t s⟫ * 0 + G s a b c d e * 0 + G s a b c d e * (0 + u s a b c d e * ⟪t s, t s⟫) + 2 * (ξ s a b c d e * (0 + u s a b c d e * ⟪t s, t s⟫))) -/ ring
    --> k : ¬a < 6
    --> ⊢ … ≤ … + (⟪t s, t s⟫ * ((G s a b c d e + ξ s a b c d e) ^ 2 / (g + (w a + w b + w c + w d + w e))) + … + G s a b c d e * (⟪t s, o.co K a b c d e⟫ + u s a b c d e * ⟪t s, t s⟫) + 2 * (ξ s a b c d e * (⟪t s, o.co K a b c d e⟫ + u s a b c d e * ⟪t s, t s⟫)))
    · linarith
  rw [hs F, sy F K, hs K]
  --> ⊢ ∑ s ∈ range 3, Γ s * ⟪t s, t s⟫ ≤ Hf K K + ∑ s ∈ range 3, Hf K (o.vec ⋯ (t s)) + ∑ s ∈ range 3, Hf F (o.vec ⋯ (t s)) + …
  simp only [sum_add_distrib, mul_add ⟪t _, t _⟫, ← mul_sum, mul_comm (Γ _), Nat.cast_ofNat] at key g4 g3 ⊢
  --> g3 : g * ⟪K, (o.num (2 * o.M)) K⟫ ≤ g * (5 * ⟪K, K⟫)
  --> key : … ≤ … + ((∑ x ∈ range 3, ⟪t x, t x⟫ * T5 (2 * o.M) fun a b c d e => if a < 6 then 0 else (G x a b c d e + ξ x a b c d e) ^ 2 / (g + (w a + w b + w c + w d + w e))) + ∑ x ∈ range 3, Hf K (o.vec ⋯ (t x)) + ∑ x ∈ range 3, Hf F (o.vec ⋯ (t x)) + 2 * ∑ i ∈ range 3, T5 (2 * o.M) fun a b c d e => ξ i a b c d e * ⟪t i, o.co F a b c d e⟫)
  --> g4 : (∑ x ∈ range 3, ⟪t x, t x⟫ * T5 (2 * o.M) fun a b c d e => if a < 6 then 0 else (G x a b c d e + ξ x a b c d e) ^ 2 / (g + (w a + w b + w c + w d + w e))) + ∑ x ∈ range 3, ⟪t x, t x⟫ * Γ x ≤ …
  --> ⊢ ∑ x ∈ range 3, ⟪t x, t x⟫ * Γ x ≤ …
  linarith

end Orbs
end Sol
end

noncomputable section
namespace Sol
open MeasureTheory Finset Equiv
open scoped ComplexConjugate RealInnerProductSpace

macro_rules | `(tactic| scongs) => `(tactic| repeat (with_reducible_and_instances refine Finset.sum_congr rfl fun _ _ => ?_))

section
variable {V} [AddCommGroup V] [Module ℂ V] (B : Form V) {ι κ : Type*}
lemma form_l (s : Finset ι) (c : ι → ℂ) (f : ι → V) (g : V) : B (∑ i ∈ s, c i • f i) g = ∑ i ∈ s, conj (c i) * B (f i) g := by simp
lemma form_r (s : Finset ι) (c : ι → ℂ) (f : ι → V) (g : V) : B g (∑ i ∈ s, c i • f i) = ∑ i ∈ s, c i * B g (f i) := by simp
lemma form_lr (s : Finset ι) (t : Finset κ) (c : ι → ℂ) (d : κ → ℂ) (f : ι → V) (g : κ → V) :
    B (∑ i ∈ s, c i • f i) (∑ j ∈ t, d j • g j) = ∑ i ∈ s, ∑ j ∈ t, B (f i) (g j) * (conj (c i) * d j) := by
  rw [form_l]; simp only [form_r, mul_sum]; scongs; /-> x✝³ : ι;  x✝² : x✝³ ∈ s;  x✝¹ : κ;  x✝ : x✝¹ ∈ t  ⊢ (starRingEnd ℂ) (c x✝³) * (d x✝¹ * (B (f x✝³)) (g x✝¹)) = (B (f x✝³)) (g x✝¹) * ((starRingEnd ℂ) (c x✝³) * d x✝¹) -/ ring
lemma form_re (s : Finset ι) (t : Finset κ) (c : ι → ℂ) (d : κ → ℂ) {f : ι → V} {g : κ → V} {m : ι → κ → ℝ} (h : ∀ i ∈ s, ∀ j ∈ t, B (f i) (g j) = m i j) :
    (B (∑ i ∈ s, c i • f i) (∑ j ∈ t, d j • g j)).re = ∑ i ∈ s, ∑ j ∈ t, m i j * ⟪c i, d j⟫ := by
  simp only [form_lr, Complex.re_sum]; scong i hi; scong j hj; /-> i : ι;  hi : i ∈ s;  j : κ;  hj : j ∈ t  ⊢ ((B (f i)) (g j) * ((starRingEnd ℂ) (c i) * d j)).re = m i j * ⟪c i, d j⟫ -/ rw [h i hi j hj, Complex.re_ofReal_mul, inner_c]
lemma form_lre (s : Finset ι) (c : ι → ℂ) (f : ι → V) (g : V) : (B (∑ i ∈ s, c i • f i) g).re = ∑ i ∈ s, ⟪c i, B (f i) g⟫ := by
  simp only [form_l, Complex.re_sum, inner_c]
end

lemma ipw_swap (k) {f g f' g' : V2} (h : ∀ p : Space × Space, conj (f.1 p.swap) * g.1 p.swap = conj (f'.1 p) * g'.1 p) : K2 k f g = K2 k f' g' := by
  rw [K2, ipw_apply, ipw_apply]
  --> ⊢ ∫ (x : Space × Space), ↑(ker k (x.1 - x.2)) * ((starRingEnd ℂ) (↑f x) * ↑g x) = ∫ (x : Space × Space), ↑(ker k (x.1 - x.2)) * ((starRingEnd ℂ) (↑f' x) * ↑g' x)
  refine (integral_prod_swap (μ := volume) (ν := volume) _).symm.trans (integral_congr_ae (.of_forall fun p => ?_))
  --> p : Space × Space
  --> ⊢ (fun z => ↑(ker k (z.swap.1 - z.swap.2)) * ((starRingEnd ℂ) (↑f z.swap) * ↑g z.swap)) p = (fun x => …) p
  simp only [h, ker, Prod.fst_swap, Prod.snd_swap, norm_sub_rev p.2]
lemma K2_swap (k a b c d) : K2 k (tp a b) (tp c d) = K2 k (tp b a) (tp d c) :=
  ipw_swap k fun p => by simp only [tp_apply, Prod.fst_swap, Prod.snd_swap, map_mul]; /-> ⊢ (starRingEnd ℂ) (↑(vl a) p.2) * (starRingEnd ℂ) (↑(vl b) p.1) * (↑(vl c) p.2 * ↑(vl d) p.1) = (starRingEnd ℂ) (↑(vl b) p.1) * (starRingEnd ℂ) (↑(vl a) p.2) * (↑(vl d) p.1 * ↑(vl c) p.2) -/ ring
lemma sl2_swap (F : H 5) (σ τ s x) : K2 0 (F.sl2 σ τ s x) (F.sl2 σ τ s x) = K2 0 (F.sl2 τ σ s x) (F.sl2 τ σ s x) := by
  have t : ∀ {α : Type} (y z : α) (x : Fin 3 → α), (Fin.cons y (Fin.cons z x) : Fin 5 → α) = Fin.cons z (Fin.cons y x) ∘ swap 0 1 :=
    fun y z x => (Matrix.cons_cons_comp_swap_zero_one z y x).symm
  refine ipw_swap 0 fun p => ?_
  --> p : Space × Space
  --> ⊢ (starRingEnd ℂ) (↑(F.sl2 σ τ s x) p.swap) * ↑(F.sl2 σ τ s x) p.swap = (starRingEnd ℂ) (↑(F.sl2 τ σ s x) p) * ↑(F.sl2 τ σ s x) p
  simp only [H.sl2, Prod.fst_swap, Prod.snd_swap]
  --> ⊢ (starRingEnd ℂ) (F.f (Fin.cons σ (Fin.cons τ s)) (Fin.cons p.2 (Fin.cons p.1 x))) * F.f (Fin.cons σ (Fin.cons τ s)) (Fin.cons p.2 (Fin.cons p.1 x)) = (starRingEnd ℂ) (F.f (Fin.cons τ (Fin.cons σ s)) (Fin.cons p.1 (Fin.cons p.2 x))) * F.f (Fin.cons τ (Fin.cons σ s)) (Fin.cons p.1 (Fin.cons p.2 x))
  rw [t σ, t p.2, H.anti]; /-> ⊢ (starRingEnd ℂ) (↑(sg (swap 0 1)) * …) * (↑(sg (swap 0 1)) * F.f (Fin.cons τ (Fin.cons σ s)) (Fin.cons p.1 (Fin.cons p.2 x))) = (starRingEnd ℂ) (F.f (Fin.cons τ (Fin.cons σ s)) (Fin.cons p.1 (Fin.cons p.2 x))) * F.f (Fin.cons τ (Fin.cons σ s)) (Fin.cons p.1 (Fin.cons p.2 x)) -/ simp [sg]

namespace Orbs
variable (o : Orbs)
lemma InP.sum {o : Orbs} {n ι} (t : Finset ι) {F : ι → H (n + 1)} (h : ∀ i, o.InP (F i)) : o.InP (∑ i ∈ t, F i) := fun σ s y x => by
  --> ⊢ (∑ i ∈ t, F i).f (Fin.cons σ s) (Fin.cons y x) = ∑ p ∈ range o.M, ((ann σ (o.φ p)) (∑ i ∈ t, F i)).f s x * ↑(vl (o.φ p)) y
  simp only [map_sum, H.f_sum, h _ σ, sum_mul]; /-> ⊢ ∑ x_1 ∈ t, ∑ p ∈ range o.M, ((ann σ (o.φ p)) (F x_1)).f s x * ↑(vl (o.φ p)) y = ∑ x_1 ∈ range o.M, ∑ i ∈ t, ((ann σ (o.φ x_1)) (F i)).f s x * ↑(vl (o.φ x_1)) y -/ exact sum_comm
lemma InP.ann {o : Orbs} {n} {F : H (n + 1)} (h : o.InP F) (σ) {f} {r : ℕ → ℝ} (hr : ∀ p < o.M, SS f (o.φ p) = r p) :
    ann σ f F = ∑ p ∈ range o.M, r p • ann σ (o.φ p) F := by
  ext s x
  --> s : Spin n;  x : Cfg n
  --> ⊢ ((Sol.ann σ f) F).f s x = (∑ p ∈ range o.M, r p • (Sol.ann σ (o.φ p)) F).f s x
  rw [ann_f]; simp only [h σ, mul_sum, mul_left_comm (conj _), H.f_sum, H.f_smul]
  --> ⊢ ∫ (y : Space), ∑ x_1 ∈ range o.M, ((Sol.ann σ (o.φ x_1)) F).f s x * ((starRingEnd ℂ) (↑(vl f) y) * ↑(vl (o.φ x_1)) y) = ∑ x_1 ∈ range o.M, ↑(r x_1) * ((Sol.ann σ (o.φ x_1)) F).f s x
  rw [integral_finsetSum _ fun p _ => (((NS.nice _).cj.mul (NS.nice _)).cmul _).int]
  --> ⊢ ∑ i ∈ range o.M, ∫ (a : Space), ((Sol.ann σ (o.φ i)) F).f s x * ((starRingEnd ℂ) (↑(vl f) a) * ↑(vl (o.φ i)) a) = …
  scong p hp; rw [← hr p (mem_range.1 hp), integral_const_mul, mul_comm]; /-> p : ℕ;  hp : p ∈ range o.M  ⊢ (∫ (a : Space), (starRingEnd ℂ) (↑(vl f) a) * ↑(vl (o.φ p)) a) * ((Sol.ann σ (o.φ p)) F).f s x = (SS f) (o.φ p) * ((Sol.ann σ (o.φ p)) F).f s x -/ simp only [SS_def, ipw_apply, Complex.ofReal_one, one_mul]

lemma exchange (σ) (S U : Finset ℕ) {K : ℕ → ℕ → ℝ} (hK : PSD S K) {κ : ℕ → H 3} (hκ : ∀ u, o.InP (κ u)) {W : ℕ → ℕ → V1} {G : ℕ → ℕ → ℕ → ℕ → ℝ} {r : ℕ → ℕ → ℕ → ℝ}
    (hG : ∀ i j u v, SS (W i u) (W j v) = G i j u v) (hr : ∀ i u, ∀ p < o.M, SS (W i u) (o.φ p) = r i u p) :
    ∑ i ∈ S, ∑ j ∈ S, K i j * ⟪∑ u ∈ U, cre σ (W i u) (κ u), ∑ u ∈ U, cre σ (W j u) (κ u)⟫ ≤
      ∑ u ∈ U, ∑ v ∈ U, (∑ i ∈ S, ∑ j ∈ S, K i j * (G i j u v + 3 * ∑ p ∈ range o.M, r i u p * r j v p)) * ⟪κ u, κ v⟫ := by
  let y : ℕ → ℕ → H 3 := fun p i => ∑ u ∈ U, r i u p • κ u
  let Q : ℕ → ℕ → ℕ → ℕ → ℝ := fun a b c d => ∑ i ∈ S, ∑ j ∈ S, K i j * ⟪ann σ (o.φ a) (y b i), ann σ (o.φ c) (y d j)⟫
  have e1 : ∀ i j, ⟪∑ u ∈ U, cre σ (W i u) (κ u), ∑ u ∈ U, cre σ (W j u) (κ u)⟫ = ∑ u ∈ U, ∑ v ∈ U, G i j u v * ⟪κ u, κ v⟫ -
      ∑ p ∈ range o.M, ∑ q ∈ range o.M, ⟪ann σ (o.φ p) (y q i), ann σ (o.φ q) (y p j)⟫ := fun i j => by
    --> i j : ℕ
    --> ⊢ … = ∑ u ∈ U, ∑ v ∈ U, G i j u v * ⟪κ u, κ v⟫ - ∑ p ∈ range o.M, ∑ q ∈ range o.M, ⟪(ann σ (o.φ p)) (y q i), (ann σ (o.φ q)) (y p j)⟫
    simp only [y, map_sum, map_smul, inner_sums]; rw [sum4_comm (range o.M), sum_inner]; simp only [inner_sum, ← sum_sub_distrib]
    --> ⊢ ∑ x ∈ U, ∑ i_1 ∈ U, ⟪(cre σ (W i x)) (κ x), (cre σ (W j i_1)) (κ i_1)⟫ = ∑ x ∈ U, ∑ x_1 ∈ U, (G i j x x_1 * ⟪κ x, κ x_1⟫ - ∑ a ∈ range o.M, ∑ b ∈ range o.M, r i x b * r j x_1 a * ⟪(ann σ (o.φ a)) (κ x), (ann σ (o.φ b)) (κ x_1)⟫)
    scong u hu; scong v hv
    --> u : ℕ;  hu : u ∈ U;  v : ℕ;  hv : v ∈ U
    --> ⊢ ⟪(cre σ (W i u)) (κ u), (cre σ (W j v)) (κ v)⟫ = G i j u v * ⟪κ u, κ v⟫ - ∑ a ∈ range o.M, ∑ b ∈ range o.M, r i u b * r j v a * ⟪(ann σ (o.φ a)) (κ u), (ann σ (o.φ b)) (κ v)⟫
    rw [cre_cre _ _ _ _ (hG ..), if_pos rfl, (hκ u).ann σ (hr j v), (hκ v).ann σ (hr i u), inner_sums]; /-> ⊢ G i j u v * ⟪κ u, κ v⟫ - ∑ i_1 ∈ range o.M, ∑ j_1 ∈ range o.M, r j v i_1 * r i u j_1 * ⟪(ann σ (o.φ i_1)) (κ u), (ann σ (o.φ j_1)) (κ v)⟫ = … -/ simp only [mul_comm (r j _ _)]
  have e2 : ∀ i j, ∑ u ∈ U, ∑ v ∈ U, (∑ p ∈ range o.M, r i u p * r j v p) * ⟪κ u, κ v⟫ = ∑ p ∈ range o.M, ⟪y p i, y p j⟫ := fun i j => by
    --> i j : ℕ
    --> ⊢ ∑ u ∈ U, ∑ v ∈ U, (∑ p ∈ range o.M, r i u p * r j v p) * ⟪κ u, κ v⟫ = ∑ p ∈ range o.M, ⟪y p i, y p j⟫
    simp only [y, inner_sums, sum_mul]; /-> ⊢ ∑ x ∈ U, ∑ x_1 ∈ U, ∑ i_1 ∈ range o.M, r i x i_1 * r j x_1 i_1 * ⟪κ x, κ x_1⟫ = ∑ x ∈ range o.M, ∑ i_1 ∈ U, ∑ j_1 ∈ U, r i i_1 x * r j j_1 x * ⟪κ i_1, κ j_1⟫ -/ exact sum_comm_cycle
  have a : ∀ p q, 0 ≤ Q p q p q + Q p q q p + Q q p p q + Q q p q p := fun p q => by
    --> p q : ℕ  ⊢ 0 ≤ Q p q p q + Q p q q p + Q q p p q + Q q p q p
    have := hK.inn fun i => ann σ (o.φ p) (y q i) + ann σ (o.φ q) (y p i)
    --> this : 0 ≤ ∑ i ∈ S, ∑ j ∈ S, K i j * ⟪(ann σ (o.φ p)) (y q i) + (ann σ (o.φ q)) (y p i), (ann σ (o.φ p)) (y q j) + (ann σ (o.φ q)) (y p j)⟫
    simp only [inner_add_left, inner_add_right, mul_add, sum_add_distrib] at this; simp only [Q]; linarith
  have a := sum_nonneg (s := range o.M) fun p _ => sum_nonneg (s := range o.M) fun q _ => a p q
  --> a : 0 ≤ ∑ i ∈ range o.M, ∑ i_1 ∈ range o.M, (Q i i_1 i i_1 + Q i i_1 i_1 i + Q i_1 i i i_1 + Q i_1 i i_1 i)
  simp only [sum_add_distrib] at a
  --> a : 0 ≤ ∑ x ∈ range o.M, ∑ x_1 ∈ range o.M, Q x x_1 x x_1 + ∑ x ∈ range o.M, ∑ x_1 ∈ range o.M, Q x x_1 x_1 x + ∑ x ∈ range o.M, ∑ x_1 ∈ range o.M, Q x_1 x x x_1 + ∑ x ∈ range o.M, ∑ x_1 ∈ range o.M, Q x_1 x x_1 x
  rw [sum_comm (f := fun p q => Q p q p q), sum_comm (f := fun p q => Q q p p q)] at a
  --> a : 0 ≤ ∑ y ∈ range o.M, ∑ x ∈ range o.M, Q x y x y + … + ∑ y ∈ range o.M, ∑ x ∈ range o.M, Q y x x y + …
  have b : ∀ p, ∑ q ∈ range o.M, Q q p q p ≤ 3 * ∑ i ∈ S, ∑ j ∈ S, K i j * ⟪y p i, y p j⟫ := fun p => by
    --> p : ℕ  ⊢ ∑ q ∈ range o.M, Q q p q p ≤ 3 * ∑ i ∈ S, ∑ j ∈ S, K i j * ⟪y p i, y p j⟫
    have := hK.op ((3 : ℝ) • LinearMap.id - o.num (2 * o.M) : H 3 →ₗ[ℝ] H 3)
      (fun x y => by simp only [LinearMap.sub_apply, LinearMap.smul_apply, LinearMap.id_apply, inner_sub_left, inner_sub_right, real_inner_smul_left, real_inner_smul_right, num_symm])
      (fun x => by simpa only [LinearMap.sub_apply, LinearMap.smul_apply, LinearMap.id_apply, inner_sub_right, real_inner_smul_right, sub_nonneg, Nat.cast_ofNat] using o.num_le le_rfl x) (y p)
    --> this : 0 ≤ ∑ i ∈ S, ∑ j ∈ S, K i j * ⟪y p i, (3 • LinearMap.id - o.num (2 * o.M)) (y p j)⟫
    simp only [LinearMap.sub_apply, LinearMap.smul_apply, LinearMap.id_apply, inner_sub_right, real_inner_smul_right, mul_sub, sum_sub_distrib, mul_left_comm _ (3 : ℝ), ← mul_sum, sub_nonneg] at this
    --> this : ∑ x ∈ S, ∑ x_1 ∈ S, K x x_1 * ⟪y p x, (o.num (2 * o.M)) (y p x_1)⟫ ≤ 3 * ∑ i ∈ S, ∑ i_1 ∈ S, K i i_1 * ⟪y p i, y p i_1⟫
    refine le_trans ?_ this
    --> ⊢ ∑ q ∈ range o.M, Q q p q p ≤ ∑ x ∈ S, ∑ x_1 ∈ S, K x x_1 * ⟪y p x, (o.num (2 * o.M)) (y p x_1)⟫
    simp only [num_spin, mul_sum]; rw [sum4_comm]
    --> ⊢ ∑ q ∈ range o.M, Q q p q p ≤ ∑ c ∈ range o.M, ∑ d, ∑ a ∈ S, ∑ b ∈ S, K a b * ⟪(ann d (o.φ c)) (y p a), (ann d (o.φ c)) (y p b)⟫
    exact sum_le_sum fun q _ => single_le_sum (f := fun σ => ∑ i ∈ S, ∑ j ∈ S, K i j * ⟪ann σ (o.φ q) (y p i), ann σ (o.φ q) (y p j)⟫) (fun τ _ => hK.inn _) (mem_univ σ)
  have b := sum_le_sum (s := range o.M) fun p _ => b p
  --> b : ∑ i ∈ range o.M, ∑ q ∈ range o.M, Q q i q i ≤ ∑ i ∈ range o.M, 3 * ∑ i_1 ∈ S, ∑ j ∈ S, K i_1 j * ⟪y i i_1, y i j⟫
  rw [← mul_sum] at b
  --> b : … ≤ 3 * ∑ i ∈ range o.M, …
  conv_rhs at b => rw [← sum_comm_cycle]
  --> b : … ≤ 3 * ∑ x ∈ S, ∑ y_1 ∈ S, ∑ z ∈ range o.M, K x y_1 * ⟪y z x, y z y_1⟫
  simp only [sum_mul S]; rw [sum4_comm U]
  --> ⊢ … ≤ ∑ c ∈ S, ∑ d ∈ S, ∑ a ∈ U, ∑ b ∈ U, K c d * (G c d a b + 3 * ∑ p ∈ range o.M, r c a p * r d b p) * ⟪κ a, κ b⟫
  simp only [e1, mul_assoc, ← mul_sum, add_mul, sum_add_distrib, e2]
  --> ⊢ ∑ x ∈ S, ∑ x_1 ∈ S, K x x_1 * (∑ u ∈ U, ∑ v ∈ U, G x x_1 u v * ⟪κ u, κ v⟫ - ∑ p ∈ range o.M, ∑ q ∈ range o.M, ⟪(ann σ (o.φ p)) (y q x), (ann σ (o.φ q)) (y p x_1)⟫) ≤ ∑ x ∈ S, ∑ x_1 ∈ S, K x x_1 * (∑ x_2 ∈ U, ∑ x_3 ∈ U, G x x_1 x_2 x_3 * ⟪κ x_2, κ x_3⟫ + 3 * ∑ p ∈ range o.M, ⟪y p x, y p x_1⟫)
  simp only [mul_sub, mul_add, sum_add_distrib, sum_sub_distrib, mul_left_comm _ (3 : ℝ), ← mul_sum S]
  --> ⊢ ∑ x ∈ S, ∑ x_1 ∈ S, K x x_1 * … - ∑ x ∈ S, ∑ x_1 ∈ S, K x x_1 * … ≤ ∑ x ∈ S, ∑ x_1 ∈ S, K x x_1 * … + 3 * ∑ i ∈ S, ∑ i_1 ∈ S, K i i_1 * ∑ p ∈ range o.M, ⟪y p i, y p i_1⟫
  simp only [mul_sum (range o.M)]; rw [sum4_comm S S (range o.M)]
  --> ⊢ … - ∑ c ∈ range o.M, ∑ d ∈ range o.M, ∑ a ∈ S, ∑ b ∈ S, K a b * ⟪(ann σ (o.φ c)) (y d a), (ann σ (o.φ d)) (y c b)⟫ ≤ … + 3 * ∑ x ∈ S, ∑ x_1 ∈ S, ∑ i ∈ range o.M, K x x_1 * ⟪y i x, y i x_1⟫
  simp only [Q] at a b; /-> b : ∑ x ∈ range o.M, ∑ x_1 ∈ range o.M, ∑ i ∈ S, ∑ j ∈ S, K i j * ⟪(ann σ (o.φ x_1)) (y x i), (ann σ (o.φ x_1)) (y x j)⟫ ≤ … -/ linarith

def OneBody (N : ℕ → Space) (kap : ℝ) (A : ℕ → ℕ → ℝ) (nH : ℕ) (NH : ℕ → ℕ → ℝ) (S : Finset ℕ) (q : ℕ → ℕ → V1) (K : ℕ → ℕ → ℕ → ℝ) : Prop :=
  ∀ (f : V1) (z : ℕ → ℕ → ℂ), ∑ p ∈ range o.M, ∑ r ∈ range o.M, A p r * ⟪SS (o.φ p) f, SS (o.φ r) f⟫ - ∑ j ∈ range nH, ∑ p ∈ range o.M, ∑ r ∈ range o.M, NH j p * NH j r * ⟪SS (o.φ p) f, SS (o.φ r) f⟫
    + ∑ m ∈ range 14, (2 * ∑ i ∈ S, ⟪z m i, SS (q m i) f⟫ - ∑ i ∈ S, ∑ j ∈ S, K m i j * ⟪z m i, z m j⟫) ≤ (hh N f f).re + kap * (SS f f).re

def TwoBody (X : ℕ → ℕ → ℕ → ℕ → ℝ) (U : Finset ℕ) (η : ℕ → V2) (XR : ℕ → ℕ → ℕ → ℝ) (G : ℕ → ℕ → ℝ) : Prop :=
  ∀ (f : V2) (k : ℕ → ℂ), ∑ p ∈ range o.M, ∑ q ∈ range o.M, ∑ r ∈ range o.M, ∑ s ∈ range o.M, X p q r s * ⟪S2 (tp (o.φ p) (o.φ q)) f, S2 (tp (o.φ r) (o.φ s)) f⟫
    + 2 * ∑ u ∈ U, (⟪k u, S2 (η u) f⟫ - ∑ p ∈ range o.M, ∑ q ∈ range o.M, XR u p q * ⟪k u, S2 (tp (o.φ p) (o.φ q)) f⟫) - ∑ u ∈ U, ∑ v ∈ U, G u v * ⟪k u, k v⟫ ≤ (K2 0 f f).re

lemma hole (F : H 5) (σ) (v : ℕ → ℝ) : ∑ p ∈ range o.M, ∑ r ∈ range o.M, v p * v r * ⟪ann σ (o.φ p) F, ann σ (o.φ r) F⟫ ≤ (∑ p ∈ range o.M, v p ^ 2) * ⟪F, F⟫ := by
  have e : SS (∑ p ∈ range o.M, (v p : ℂ) • o.φ p) (∑ p ∈ range o.M, (v p : ℂ) • o.φ p) = (∑ p ∈ range o.M, v p ^ 2 : ℝ) := by
    rw [form_lr, Complex.ofReal_sum]; scong p hp
    --> p : ℕ;  hp : p ∈ range o.M
    --> ⊢ ∑ j ∈ range o.M, (SS (o.φ p)) (o.φ j) * ((starRingEnd ℂ) ↑(v p) * ↑(v j)) = ↑(v p ^ 2)
    rw [sum_eq_single_of_mem p hp fun q hq n => by rw [o.on p (mem_range.1 hp) q (mem_range.1 hq), if_neg n.symm]; simp, o.on p (mem_range.1 hp) p (mem_range.1 hp)]; /-> ⊢ ↑(if p = p then 1 else 0) * ((starRingEnd ℂ) ↑(v p) * ↑(v p)) = ↑(v p ^ 2) -/ simp [sq]
  have := real_inner_self_nonneg.trans (cre_cre σ σ _ _ e F F).le
  --> this : 0 ≤ (if σ = σ then ∑ p ∈ range o.M, v p ^ 2 else 0) * ⟪F, F⟫ - ⟪(ann σ (∑ p ∈ range o.M, ↑(v p) • o.φ p)) F, (ann σ (∑ p ∈ range o.M, ↑(v p) • o.φ p)) F⟫
  simpa only [if_true, ann_sum, ann_smul, inner_sums, sub_nonneg] using this

lemma lift {N kap A nH NH S q K X U η XR G} (ob : o.OneBody N kap A nH NH S q K) (tb : o.TwoBody X U η XR G) (sw : ∀ p < o.M, ∀ q < o.M, ∀ r < o.M, ∀ s < o.M, X q p s r = X p q r s) (κ : ℕ → H 3) {W : ℕ → ℕ → ℕ → V1} {P NN : ℕ → ℕ → ℕ → ℝ}
    (hη : ∀ u, η u = ∑ p ∈ range o.M, ∑ r ∈ range o.M, (P u p r : ℂ) • tp (o.φ p) (o.φ r) + ∑ m ∈ range 14, ∑ i ∈ S, (tp (q m i) (W m i u) + tp (W m i u) (q m i)))
    (ex : ∀ σ, ∀ m ∈ range 14, ∑ i ∈ S, ∑ j ∈ S, K m i j * ⟪∑ u ∈ U, cre σ (W m i u) (κ u), ∑ u ∈ U, cre σ (W m j u) (κ u)⟫ ≤ ∑ u ∈ U, ∑ v ∈ U, NN m u v * ⟪κ u, κ v⟫)
    {c c0 : ℝ} (hc : c0 + 2 * ∑ j ∈ range nH, ∑ p ∈ range o.M, NH j p ^ 2 + 5 * kap ≤ c) (F : H 5) (h : ∀ s, Reg (F.f s)) :
    o.ham c0 A X F F + 2 * ∑ u ∈ U, ∑ p ∈ range o.M, ∑ r ∈ range o.M, (P u p r - XR u p r) * ⟪κ u, o.aa 0 1 F p r⟫
      - ∑ u ∈ U, ∑ v ∈ U, (G u v + 2 * ∑ m ∈ range 14, NN m u v) * ⟪κ u, κ v⟫ ≤ (∑ s, ∫ x, dens N c (F.f s) x) / 120 := by
  obtain ⟨a, b, ha, hb, e⟩ := energy_link N c F h
  --> a : Fin 2 → ℝ;  b : Fin 2 → Fin 2 → ℝ
  --> ha : ∀ (σ : Fin 2), HasI (fun s x => (((hh N) (⋯.sl x)) (⋯.sl x)).re) (a σ)
  --> hb : ∀ (σ τ : Fin 2), HasI (fun s x => (((K2 0) (F.sl2 σ τ s x)) (F.sl2 σ τ s x)).re) (b σ τ)
  --> e : ∑ σ, a σ + 1 / 2 * ∑ σ, ∑ τ, b σ τ + c * ⟪F, F⟫ = (∑ s, ∫ (x : Cfg 5), dens N c (F.f s) x) / 120
  obtain ⟨n, hn, en⟩ := (hasI F F).cons
  --> n : Fin 2 → ℝ
  --> hn : ∀ (σ : Fin 2), HasI (fun s x => ∫ (y : Space), ⟪F.f (Fin.cons σ s) (Fin.cons y x), F.f (Fin.cons σ s) (Fin.cons y x)⟫) (n σ)
  --> en : ∑ σ, n σ = (↑4 + 1) * ⟪F, F⟫
  have qf : ∀ {n} (s t : Finset ℕ) (m : ℕ → ℕ → ℝ) (u v : ℕ → ℕ → H n), HasI (fun σ x => ∑ i ∈ s, ∑ j ∈ t, m i j * ⟪(u i j).f σ x, (v i j).f σ x⟫) (∑ i ∈ s, ∑ j ∈ t, m i j * ⟪u i j, v i j⟫) :=
    fun s t m u v => .sum _ fun i => .sum _ fun j => (hasI _ _).mul _
  have one := fun (σ : Fin 2) (z : ℕ → ℕ → H 4) => HasI.le (((qf (range o.M) (range o.M) A (fun p _ => ann σ (o.φ p) F) fun _ p => ann σ (o.φ p) F).sub
    (.sum (range nH) fun j => qf (range o.M) (range o.M) (fun p r => NH j p * NH j r) (fun p _ => ann σ (o.φ p) F) fun _ p => ann σ (o.φ p) F)).add
    (.sum (range 14) fun m => ((HasI.sum S fun i => hasI (z m i) (ann σ (q m i) F)).mul 2).sub (qf S S (K m) (fun i _ => z m i) fun _ i => z m i))) ((ha σ).add ((hn σ).mul kap)) fun s x => by
      --> σ : Fin 2;  z : ℕ → ℕ → H 4;  s : Spin 4;  x : Cfg 4  ⊢ (long)
      have := ob ((h (Fin.cons σ s)).sl x) fun m i => (z m i).f s x
      --> this : ∑ p ∈ range o.M, ∑ r ∈ range o.M, A p r * ⟪(SS (o.φ p)) (⋯.sl x), (SS (o.φ r)) (⋯.sl x)⟫ - ∑ j ∈ range nH, ∑ p ∈ range o.M, ∑ r ∈ range o.M, NH j p * NH j r * ⟪(SS (o.φ p)) (⋯.sl x), (SS (o.φ r)) (⋯.sl x)⟫ + ∑ m ∈ range 14, (2 * ∑ i ∈ S, ⟪(z m i).f s x, (SS (q m i)) (⋯.sl x)⟫ - ∑ i ∈ S, ∑ j ∈ S, K m i j * ⟪(z m i).f s x, (z m j).f s x⟫) ≤ (((hh N) (⋯.sl x)) (⋯.sl x)).re + kap * ((SS (⋯.sl x)) (⋯.sl x)).re
      --> ⊢ (long)
      rw [SS_def (Reg.sl _ _), ipw_nsq] at this
      --> this : … ≤ (((hh N) (⋯.sl x)) (⋯.sl x)).re + kap * ∫ (x_1 : Space), 1 * ‖↑(vl (⋯.sl x)) x_1‖ ^ 2
      --> ⊢ (long)
      simp only [sl_eq F h, one_mul, ← real_inner_self_eq_norm_sq] at this; exact this
  --> one : ∀ (σ : Fin 2) (z : ℕ → ℕ → H 4), ∑ i ∈ range o.M, ∑ j ∈ range o.M, A i j * ⟪(ann σ (o.φ i)) F, (ann σ (o.φ j)) F⟫ - ∑ i ∈ range nH, ∑ i_1 ∈ range o.M, ∑ j ∈ range o.M, NH i i_1 * NH i j * ⟪(ann σ (o.φ i_1)) F, (ann σ (o.φ j)) F⟫ + ∑ i ∈ range 14, (2 * ∑ i_1 ∈ S, ⟪z i i_1, (ann σ (q i i_1)) F⟫ - ∑ i_1 ∈ S, ∑ j ∈ S, K i i_1 j * ⟪z i i_1, z i j⟫) ≤ a σ + kap * n σ
  let B : Fin 2 → Fin 2 → ℕ → H 3 := fun σ τ u => ∑ p ∈ range o.M, ∑ r ∈ range o.M, P u p r • o.aa σ τ F p r + ∑ m ∈ range 14, ∑ i ∈ S, (ann τ (W m i u) (ann σ (q m i) F) + ann τ (q m i) (ann σ (W m i u) F))
  have two := fun (σ τ : Fin 2) (k : ℕ → H 3) => HasI.le (((HasI.sum (range o.M) fun p => .sum (range o.M) fun q => qf (range o.M) (range o.M) (X p q) (fun _ _ => o.aa σ τ F p q) (o.aa σ τ F)).add
    ((HasI.sum U fun u => (hasI (k u) (B σ τ u)).sub (qf (range o.M) (range o.M) (XR u) (fun _ _ => k u) (o.aa σ τ F))).mul 2)).sub (qf U U G (fun u _ => k u) fun _ u => k u)) (hb σ τ) fun s x => by
      --> σ τ : Fin 2;  k : ℕ → H 3;  s : Spin 3;  x : Cfg 3
      --> ⊢ ∑ i ∈ range o.M, ∑ i_1 ∈ range o.M, ∑ i_2 ∈ range o.M, ∑ j ∈ range o.M, X i i_1 i_2 j * ⟪(o.aa σ τ F i i_1).f s x, (o.aa σ τ F i_2 j).f s x⟫ + 2 * ∑ i ∈ U, (⟪(k i).f s x, (B σ τ i).f s x⟫ - ∑ i_1 ∈ range o.M, ∑ j ∈ range o.M, XR i i_1 j * ⟪(k i).f s x, (o.aa σ τ F i_1 j).f s x⟫) - ∑ i ∈ U, ∑ j ∈ U, G i j * ⟪(k i).f s x, (k j).f s x⟫ ≤ (((K2 0) (F.sl2 σ τ s x)) (F.sl2 σ τ s x)).re
      have := tb (F.sl2 σ τ s x) fun u => (k u).f s x
      simpa only [hη, map_add, map_sum, LinearMap.map_smulₛₗ, LinearMap.add_apply, LinearMap.sum_apply, LinearMap.smul_apply, Complex.conj_ofReal, smul_eq_mul, sl2_eq, B, aa, H.f_add, H.f_sum, H.f_smul] using this
  --> two : ∀ (σ τ : Fin 2) (k : ℕ → H 3), ∑ i ∈ range o.M, ∑ i_1 ∈ range o.M, ∑ i_2 ∈ range o.M, ∑ j ∈ range o.M, X i i_1 i_2 j * ⟪o.aa σ τ F i i_1, o.aa σ τ F i_2 j⟫ + 2 * ∑ i ∈ U, (⟪k i, B σ τ i⟫ - ∑ i_1 ∈ range o.M, ∑ j ∈ range o.M, XR i i_1 j * ⟪k i, o.aa σ τ F i_1 j⟫) - ∑ i ∈ U, ∑ j ∈ U, G i j * ⟪k i, k j⟫ ≤ b σ τ
  have b10 : b 1 0 = b 0 1 := (hb 1 0).eq (hb 0 1) fun s x => by rw [sl2_swap]
  have t00 := two 0 0 fun _ => 0
  --> t00 : ∑ i ∈ range o.M, ∑ i_1 ∈ range o.M, ∑ i_2 ∈ range o.M, ∑ j ∈ range o.M, X i i_1 i_2 j * ⟪o.aa 0 0 F i i_1, o.aa 0 0 F i_2 j⟫ + 2 * ∑ i ∈ U, (⟪0, B 0 0 i⟫ - ∑ i_1 ∈ range o.M, ∑ j ∈ range o.M, XR i i_1 j * ⟪0, o.aa 0 0 F i_1 j⟫) - ∑ i ∈ U, ∑ j ∈ U, G i j * ⟪0, 0⟫ ≤ b 0 0
  have t11 := two 1 1 fun _ => 0
  --> t11 : ∑ i ∈ range o.M, ∑ i_1 ∈ range o.M, ∑ i_2 ∈ range o.M, ∑ j ∈ range o.M, X i i_1 i_2 j * ⟪o.aa 1 1 F i i_1, o.aa 1 1 F i_2 j⟫ + 2 * ∑ i ∈ U, (⟪0, B 1 1 i⟫ - ∑ i_1 ∈ range o.M, ∑ j ∈ range o.M, XR i i_1 j * ⟪0, o.aa 1 1 F i_1 j⟫) - ∑ i ∈ U, ∑ j ∈ U, G i j * ⟪0, 0⟫ ≤ b 1 1
  have t01 := two 0 1 κ
  --> t01 : ∑ i ∈ range o.M, ∑ i_1 ∈ range o.M, ∑ i_2 ∈ range o.M, ∑ j ∈ range o.M, X i i_1 i_2 j * ⟪o.aa 0 1 F i i_1, o.aa 0 1 F i_2 j⟫ + 2 * ∑ i ∈ U, (⟪κ i, B 0 1 i⟫ - ∑ i_1 ∈ range o.M, ∑ j ∈ range o.M, XR i i_1 j * ⟪κ i, o.aa 0 1 F i_1 j⟫) - ∑ i ∈ U, ∑ j ∈ U, G i j * ⟪κ i, κ j⟫ ≤ b 0 1
  have o0 := one 0 fun m i => -∑ u ∈ U, cre 1 (W m i u) (κ u)
  --> o0 : ∑ i ∈ range o.M, ∑ j ∈ range o.M, A i j * ⟪(ann 0 (o.φ i)) F, (ann 0 (o.φ j)) F⟫ - ∑ i ∈ range nH, ∑ i_1 ∈ range o.M, ∑ j ∈ range o.M, NH i i_1 * NH i j * ⟪(ann 0 (o.φ i_1)) F, (ann 0 (o.φ j)) F⟫ + ∑ i ∈ range 14, (2 * ∑ i_1 ∈ S, ⟪-∑ u ∈ U, (cre 1 (W i i_1 u)) (κ u), (ann 0 (q i i_1)) F⟫ - ∑ i_1 ∈ S, ∑ j ∈ S, K i i_1 j * ⟪-∑ u ∈ U, (cre 1 (W i i_1 u)) (κ u), -∑ u ∈ U, (cre 1 (W i j u)) (κ u)⟫) ≤ a 0 + kap * n 0
  have o1 := one 1 fun m i => ∑ u ∈ U, cre 0 (W m i u) (κ u)
  --> o1 : ∑ i ∈ range o.M, ∑ j ∈ range o.M, A i j * ⟪(ann 1 (o.φ i)) F, (ann 1 (o.φ j)) F⟫ - ∑ i ∈ range nH, ∑ i_1 ∈ range o.M, ∑ j ∈ range o.M, NH i i_1 * NH i j * ⟪(ann 1 (o.φ i_1)) F, (ann 1 (o.φ j)) F⟫ + ∑ i ∈ range 14, (2 * ∑ i_1 ∈ S, ⟪∑ u ∈ U, (cre 0 (W i i_1 u)) (κ u), (ann 1 (q i i_1)) F⟫ - ∑ i_1 ∈ S, ∑ j ∈ S, K i i_1 j * ⟪∑ u ∈ U, (cre 0 (W i i_1 u)) (κ u), ∑ u ∈ U, (cre 0 (W i j u)) (κ u)⟫) ≤ a 1 + kap * n 1
  have x0 := sum_le_sum (ex 0)
  --> x0 : ∑ i ∈ range 14, ∑ i_1 ∈ S, ∑ j ∈ S, K i i_1 j * ⟪∑ u ∈ U, (cre 0 (W i i_1 u)) (κ u), ∑ u ∈ U, (cre 0 (W i j u)) (κ u)⟫ ≤ ∑ i ∈ range 14, ∑ u ∈ U, ∑ v ∈ U, NN i u v * ⟪κ u, κ v⟫
  have x1 := sum_le_sum (ex 1)
  --> x1 : ∑ i ∈ range 14, ∑ i_1 ∈ S, ∑ j ∈ S, K i i_1 j * ⟪∑ u ∈ U, (cre 1 (W i i_1 u)) (κ u), ∑ u ∈ U, (cre 1 (W i j u)) (κ u)⟫ ≤ ∑ i ∈ range 14, ∑ u ∈ U, ∑ v ∈ U, NN i u v * ⟪κ u, κ v⟫
  have h0 := sum_le_sum (s := range nH) fun j _ => o.hole F 0 (NH j)
  --> h0 : ∑ i ∈ range nH, ∑ p ∈ range o.M, ∑ r ∈ range o.M, NH i p * NH i r * ⟪(ann 0 (o.φ p)) F, (ann 0 (o.φ r)) F⟫ ≤ ∑ i ∈ range nH, (∑ p ∈ range o.M, NH i p ^ 2) * ⟪F, F⟫
  have h1 := sum_le_sum (s := range nH) fun j _ => o.hole F 1 (NH j)
  --> h1 : ∑ i ∈ range nH, ∑ p ∈ range o.M, ∑ r ∈ range o.M, NH i p * NH i r * ⟪(ann 1 (o.φ p)) F, (ann 1 (o.φ r)) F⟫ ≤ ∑ i ∈ range nH, (∑ p ∈ range o.M, NH i p ^ 2) * ⟪F, F⟫
  have eB : ∑ u ∈ U, ⟪κ u, B 0 1 u⟫ = ∑ u ∈ U, ∑ p ∈ range o.M, ∑ r ∈ range o.M, P u p r * ⟪κ u, o.aa 0 1 F p r⟫ +
      ∑ m ∈ range 14, ∑ i ∈ S, ⟪∑ u ∈ U, cre 1 (W m i u) (κ u), ann 0 (q m i) F⟫ - ∑ m ∈ range 14, ∑ i ∈ S, ⟪∑ u ∈ U, cre 0 (W m i u) (κ u), ann 1 (q m i) F⟫ := by
    simp only [sum_inner, cre_adj, sum_comm (t := U)]
    --> ⊢ ∑ u ∈ U, ⟪κ u, B 0 1 u⟫ = … + ∑ y ∈ U, ∑ x ∈ range 14, ∑ x_1 ∈ S, ⟪κ y, (ann 1 (W x x_1 y)) ((ann 0 (q x x_1)) F)⟫ - ∑ y ∈ U, ∑ x ∈ range 14, ∑ x_1 ∈ S, ⟪κ y, (ann 0 (W x x_1 y)) ((ann 1 (q x x_1)) F)⟫
    simp only [B, inner_add_right, inner_sum, real_inner_smul_right, ann_anti 1 0 (q _ _), inner_neg_right, sum_add_distrib, sum_neg_distrib]; /-> ⊢ ∑ x ∈ U, ∑ x_1 ∈ range o.M, ∑ x_2 ∈ range o.M, P x x_1 x_2 * ⟪κ x, o.aa 0 1 F x_1 x_2⟫ + (∑ x ∈ U, ∑ x_1 ∈ range 14, ∑ i ∈ S, ⟪κ x, (ann 1 (W x_1 i x)) ((ann 0 (q x_1 i)) F)⟫ + -∑ x ∈ U, ∑ x_1 ∈ range 14, ∑ i ∈ S, ⟪κ x, (ann 0 (W x_1 i x)) ((ann 1 (q x_1 i)) F)⟫) = … -/ ring
  have eX : o.e2 X F F = ∑ σ, ∑ τ, ∑ p ∈ range o.M, ∑ q ∈ range o.M, ∑ r ∈ range o.M, ∑ s ∈ range o.M, X p q r s * ⟪o.aa σ τ F p q, o.aa σ τ F r s⟫ := by
    simp only [e2, g2, Fin.sum_univ_two, mul_add, sum_add_distrib]
  have sX : ∑ p ∈ range o.M, ∑ q ∈ range o.M, ∑ r ∈ range o.M, ∑ s ∈ range o.M, X p q r s * ⟪o.aa 1 0 F p q, o.aa 1 0 F r s⟫ =
      ∑ p ∈ range o.M, ∑ q ∈ range o.M, ∑ r ∈ range o.M, ∑ s ∈ range o.M, X p q r s * ⟪o.aa 0 1 F p q, o.aa 0 1 F r s⟫ := by
    rw [sum_comm]; scong p hp; scong q hq; rw [sum_comm]; scong r hr; scong s hs
    --> ob : o.OneBody N kap A nH NH S q✝ K
    --> hη : ∀ (u : ℕ), η u = … + ∑ m ∈ range 14, ∑ i ∈ S, ((tp (q✝ m i)) (W m i u) + (tp (W m i u)) (q✝ m i))
    --> one : ∀ (σ : Fin 2) (z : ℕ → ℕ → H 4), … + ∑ i ∈ range 14, (2 * ∑ i_1 ∈ S, ⟪z i i_1, (ann σ (q✝ i i_1)) F⟫ - …) ≤ a σ + kap * n σ
    --> o0 : … + ∑ i ∈ range 14, (2 * ∑ i_1 ∈ S, ⟪-∑ u ∈ U, (cre 1 (W i i_1 u)) (κ u), (ann 0 (q✝ i i_1)) F⟫ - …) ≤ a 0 + kap * n 0
    --> o1 : … + ∑ i ∈ range 14, (2 * ∑ i_1 ∈ S, ⟪∑ u ∈ U, (cre 0 (W i i_1 u)) (κ u), (ann 1 (q✝ i i_1)) F⟫ - …) ≤ a 1 + kap * n 1
    --> eB : ∑ u ∈ U, ⟪κ u, B 0 1 u⟫ = … + ∑ m ∈ range 14, ∑ i ∈ S, ⟪∑ u ∈ U, (cre 1 (W m i u)) (κ u), (ann 0 (q✝ m i)) F⟫ - ∑ m ∈ range 14, ∑ i ∈ S, ⟪∑ u ∈ U, (cre 0 (W m i u)) (κ u), (ann 1 (q✝ m i)) F⟫
    --> p : ℕ;  hp : p ∈ range o.M;  q : ℕ;  hq : q ∈ range o.M;  r : ℕ;  hr : r ∈ range o.M;  s : ℕ
    --> hs : s ∈ range o.M
    --> ⊢ X q p s r * ⟪o.aa 1 0 F q p, o.aa 1 0 F s r⟫ = X p q r s * ⟪o.aa 0 1 F p q, o.aa 0 1 F r s⟫
    simp only [o.aa_swap 1 0, inner_neg_neg, sw p (mem_range.1 hp) q (mem_range.1 hq) r (mem_range.1 hr) s (mem_range.1 hs)]
  have eN : ∑ u ∈ U, ∑ v ∈ U, (∑ m ∈ range 14, NN m u v) * ⟪κ u, κ v⟫ = ∑ m ∈ range 14, ∑ u ∈ U, ∑ v ∈ U, NN m u v * ⟪κ u, κ v⟫ := by
    simp only [sum_mul]; /-> ⊢ ∑ x ∈ U, ∑ x_1 ∈ U, ∑ i ∈ range 14, NN i x x_1 * ⟪κ x, κ x_1⟫ = … -/ exact sum_comm_cycle
  have hc := mul_le_mul_of_nonneg_right hc (real_inner_self_nonneg (x := F))
  --> hc : (c0 + 2 * ∑ j ∈ range nH, ∑ p ∈ range o.M, NH j p ^ 2 + 5 * kap) * ⟪F, F⟫ ≤ c * ⟪F, F⟫
  have en := congrArg (kap * ·) en
  --> en : kap * ∑ σ, n σ = kap * ((↑4 + 1) * ⟪F, F⟫)
  rw [← e, ham, eX, e1_spin]
  --> ⊢ c0 * ⟪F, F⟫ + ∑ σ, ∑ p ∈ range o.M, ∑ r ∈ range o.M, A p r * ⟪(ann σ (o.φ p)) F, (ann σ (o.φ r)) F⟫ + (∑ σ, ∑ τ, ∑ p ∈ range o.M, ∑ q ∈ range o.M, ∑ r ∈ range o.M, ∑ s ∈ range o.M, X p q r s * ⟪o.aa σ τ F p q, o.aa σ τ F r s⟫) / 2 + … - … ≤ ∑ σ, a σ + 1 / 2 * ∑ σ, ∑ τ, b σ τ + c * ⟪F, F⟫
  clear one two qf ha hb hn ob tb ex hη
  simp only [inner_zero_left, mul_zero, sum_const_zero, sub_self, inner_neg_neg] at t00 t11 o0
  --> t00 : … + 0 - 0 ≤ b 0 0;  t11 : … + 0 - 0 ≤ b 1 1
  --> o0 : … + ∑ x ∈ range 14, (2 * ∑ i ∈ S, ⟪-∑ u ∈ U, (cre 1 (W x i u)) (κ u), (ann 0 (q x i)) F⟫ - ∑ x_1 ∈ S, ∑ x_2 ∈ S, K x x_1 x_2 * ⟪∑ u ∈ U, (cre 1 (W x x_1 u)) (κ u), ∑ u ∈ U, (cre 1 (W x x_2 u)) (κ u)⟫) ≤ a 0 + kap * n 0
  simp only [sum_sub_distrib, ← mul_sum, ← sum_mul, inner_neg_left, sum_neg_distrib, Fin.sum_univ_two, Nat.cast_ofNat] at t01 o0 o1 h0 h1 en
  --> t01 : … + 2 * (∑ x ∈ U, ⟪κ x, B 0 1 x⟫ - ∑ x ∈ U, ∑ i ∈ range o.M, ∑ j ∈ range o.M, XR x i j * ⟪κ x, o.aa 0 1 F i j⟫) - … ≤ b 0 1
  --> o0 : … + (2 * -∑ x ∈ range 14, ∑ x_1 ∈ S, ⟪∑ u ∈ U, (cre 1 (W x x_1 u)) (κ u), (ann 0 (q x x_1)) F⟫ - ∑ x ∈ range 14, …) ≤ a 0 + kap * n 0
  --> o1 : … + (2 * ∑ i ∈ range 14, … - ∑ x ∈ range 14, ∑ i ∈ S, ∑ j ∈ S, K x i j * ⟪∑ u ∈ U, (cre 0 (W x i u)) (κ u), ∑ u ∈ U, (cre 0 (W x j u)) (κ u)⟫) ≤ a 1 + kap * n 1
  --> h0 : … ≤ (∑ i ∈ range nH, ∑ p ∈ range o.M, NH i p ^ 2) * ⟪F, F⟫
  --> h1 : … ≤ (∑ i ∈ range nH, ∑ p ∈ range o.M, NH i p ^ 2) * ⟪F, F⟫
  --> en : kap * (n 0 + n 1) = kap * ((4 + 1) * ⟪F, F⟫)
  simp only [Fin.sum_univ_two, sub_mul, add_mul, sum_sub_distrib, sum_add_distrib, mul_assoc (2 : ℝ), ← mul_sum, eN]
  linarith

lemma V1.ext {f g : V1} (h : ∀ x, (vl f).1 x = (vl g).1 x) : f = g := Subtype.ext (funext h)

lemma vec_I {n} {T U : (Fin n → ℕ) → ℝ} (h : AntiT T) (k : AntiT U) : ⟪o.vec h Complex.I, o.vec k 1⟫ = 0 := by
  induction n with
  --> T U : (Fin 0 → ℕ) → ℝ
  | zero => simp [inner0, vec_val]
  --> ih : ∀ {T U : (Fin n → ℕ) → ℝ} (h : AntiT T) (k : AntiT U), ⟪o.vec h Complex.I, o.vec k 1⟫ = 0
  --> T U : (Fin (n + 1) → ℕ) → ℝ
  | succ n ih => rw [vec_inner, sum_eq_zero fun P hP => by rw [o.a_vec _ _ (mem_range.1 hP), ih], zero_div]

lemma upper_energy (N c) {u} (h : Anti5 u) {X : ℕ → ℕ → ℕ → ℕ → ℝ} (hX : ∀ p q r s, K2 0 (tp (o.φ p) (o.φ q)) (tp (o.φ r) (o.φ s)) = X p q r s) :
    (∑ s, ∫ x, dens N c ((o.vec h.T 1).f s) x) / 120 = o.ham c (fun p q => (hh N (o.φ p) (o.φ q)).re) X (o.vec h.T 1) (o.vec h.T 1) := by
  have rg : ∀ s, Reg ((o.vec h.T 1).f s) := fun s => by rw [vec_f]; /-> s : Spin 5  ⊢ Reg (o.mkf (fun P => u (P 0) (P 1) (P 2) (P 3) (P 4)) 1 s) -/ exact o.mkf_reg _ _ s
  have i1 := o.vec_in h.T 1
  --> i1 : o.InP (o.vec ⋯ 1)
  have i2 : ∀ σ, ∀ p ∈ range o.M, o.InP (ann σ (o.φ p) (o.vec h.T 1)) := fun σ p hp => by rw [← a_mk, o.a_vec _ _ (by grind)]; /-> σ : Fin 2;  p : ℕ;  hp : p ∈ range o.M  ⊢ o.InP (o.vec ⋯ 1) -/ exact o.vec_in _ _
  have i3 : ∀ (σ : Fin 2) p, ∃ G : H 4, p ∈ range o.M → (∀ s x, G.f s x = Complex.I * (ann σ (o.φ p) (o.vec h.T 1)).f s x) ∧ ∀ q ∈ range o.M, ⟪G, ann σ (o.φ q) (o.vec h.T 1)⟫ = 0 := fun σ p =>
    ⟨o.vec (h.T.cons (2 * p + σ)) Complex.I, fun hp => ⟨fun s x => by rw [← a_mk, o.a_vec _ _ (by grind)]; simp only [vec_f, mkf, mul_sum]; scongs; ring, fun q hq => by rw [← a_mk, o.a_vec _ _ (by grind), vec_I]⟩⟩
  generalize o.vec h.T 1 = F at *
  --> F : H 5;  rg : ∀ (s : Spin 5), Reg (F.f s);  i1 : o.InP F
  --> i2 : ∀ (σ : Fin 2), ∀ p ∈ range o.M, o.InP ((ann σ (o.φ p)) F)
  --> i3 : ∀ (σ : Fin 2) (p : ℕ), ∃ G, p ∈ range o.M → (∀ (s : Spin 4) (x : Cfg 4), G.f s x = Complex.I * ((ann σ (o.φ p)) F).f s x) ∧ ∀ q ∈ range o.M, ⟪G, (ann σ (o.φ q)) F⟫ = 0
  --> ⊢ (∑ s, ∫ (x : Cfg 5), dens N c (F.f s) x) / 120 = o.ham c (fun p q => (((hh N) (o.φ p)) (o.φ q)).re) X F F
  choose G hG using i3
  --> G : Fin 2 → ℕ → H 4
  --> hG : ∀ (σ : Fin 2), ∀ p ∈ range o.M, (∀ (s : Spin 4) (x : Cfg 4), (G σ p).f s x = Complex.I * ((ann σ (o.φ p)) F).f s x) ∧ ∀ q ∈ range o.M, ⟪G σ p, (ann σ (o.φ q)) F⟫ = 0
  obtain ⟨a, b, ha, hb, e⟩ := energy_link N c F rg
  --> a : Fin 2 → ℝ;  b : Fin 2 → Fin 2 → ℝ
  --> ha : ∀ (σ : Fin 2), HasI (fun s x => (((hh N) (⋯.sl x)) (⋯.sl x)).re) (a σ)
  --> hb : ∀ (σ τ : Fin 2), HasI (fun s x => (((K2 0) (F.sl2 σ τ s x)) (F.sl2 σ τ s x)).re) (b σ τ)
  --> e : ∑ σ, a σ + 1 / 2 * ∑ σ, ∑ τ, b σ τ + c * ⟪F, F⟫ = (∑ s, ∫ (x : Cfg 5), dens N c (F.f s) x) / 120
  have ea : ∀ σ, a σ = ∑ p ∈ range o.M, ∑ q ∈ range o.M, (hh N (o.φ p) (o.φ q)).re * ⟪ann σ (o.φ p) F, ann σ (o.φ q) F⟫ := fun σ => by
    --> σ : Fin 2
    --> ⊢ a σ = ∑ p ∈ range o.M, ∑ q ∈ range o.M, (((hh N) (o.φ p)) (o.φ q)).re * ⟪(ann σ (o.φ p)) F, (ann σ (o.φ q)) F⟫
    refine ((ha σ).eq (.sum (range o.M) fun p => .sum (range o.M) fun q => ((hasI (ann σ (o.φ p) F) (ann σ (o.φ q) F)).mul (hh N (o.φ p) (o.φ q)).re).sub
      ((hasI (G σ p) (ann σ (o.φ q) F)).mul (hh N (o.φ p) (o.φ q)).im)) fun s x => ?_).trans ?_
    --> s : Spin 4;  x : Cfg 4
    --> ⊢ (((hh N) (⋯.sl x)) (⋯.sl x)).re = ∑ i ∈ range o.M, ∑ i_1 ∈ range o.M, ((((hh N) (o.φ i)) (o.φ i_1)).re * ⟪((ann σ (o.φ i)) F).f s x, ((ann σ (o.φ i_1)) F).f s x⟫ - (((hh N) (o.φ i)) (o.φ i_1)).im * ⟪(G σ i).f s x, ((ann σ (o.φ i_1)) F).f s x⟫)
    · have : (rg (Fin.cons σ s)).sl x = ∑ p ∈ range o.M, (ann σ (o.φ p) F).f s x • o.φ p := V1.ext fun y => (i1 σ s y x).trans (by simp)
      rw [this, form_lr]; simp only [Complex.re_sum]; scong p hp; scong q hq
      --> p : ℕ;  hp : p ∈ range o.M;  q : ℕ;  hq : q ∈ range o.M
      --> ⊢ (((hh N) (o.φ p)) (o.φ q) * ((starRingEnd ℂ) (((ann σ (o.φ p)) F).f s x) * ((ann σ (o.φ q)) F).f s x)).re = (((hh N) (o.φ p)) (o.φ q)).re * ⟪((ann σ (o.φ p)) F).f s x, ((ann σ (o.φ q)) F).f s x⟫ - (((hh N) (o.φ p)) (o.φ q)).im * ⟪(G σ p).f s x, ((ann σ (o.φ q)) F).f s x⟫
      simp only [inner_c, (hG σ p hp).1]; simp [-mul_eq_mul_left_iff]; /-> ⊢ (((hh N) (o.φ p)) (o.φ q)).im * ((((ann σ (o.φ p)) F).f s x).re * (((ann σ (o.φ q)) F).f s x).im + -((((ann σ (o.φ p)) F).f s x).im * (((ann σ (o.φ q)) F).f s x).re)) = (((hh N) (o.φ p)) (o.φ q)).im * ((((ann σ (o.φ p)) F).f s x).re * (((ann σ (o.φ q)) F).f s x).im - (((ann σ (o.φ p)) F).f s x).im * (((ann σ (o.φ q)) F).f s x).re) -/ ring
    --> ⊢ ∑ i ∈ range o.M, ∑ i_1 ∈ range o.M, ((((hh N) (o.φ i)) (o.φ i_1)).re * ⟪(ann σ (o.φ i)) F, (ann σ (o.φ i_1)) F⟫ - (((hh N) (o.φ i)) (o.φ i_1)).im * ⟪G σ i, (ann σ (o.φ i_1)) F⟫) = …
    · scong p hp; scong q hq; rw [(hG σ p hp).2 q hq]; /-> p : ℕ;  hp : p ∈ range o.M;  q : ℕ;  hq : q ∈ range o.M  ⊢ … - (((hh N) (o.φ p)) (o.φ q)).im * 0 = (((hh N) (o.φ p)) (o.φ q)).re * ⟪(ann σ (o.φ p)) F, (ann σ (o.φ q)) F⟫ -/ ring
  have eb : ∀ σ τ, b σ τ = ∑ p ∈ range o.M, ∑ q ∈ range o.M, ∑ r ∈ range o.M, ∑ s ∈ range o.M, X p q r s * ⟪o.aa σ τ F p q, o.aa σ τ F r s⟫ := fun σ τ => by
    --> σ τ : Fin 2
    --> ⊢ b σ τ = ∑ p ∈ range o.M, ∑ q ∈ range o.M, ∑ r ∈ range o.M, ∑ s ∈ range o.M, X p q r s * ⟪o.aa σ τ F p q, o.aa σ τ F r s⟫
    refine (hb σ τ).eq (.sum _ fun p => .sum _ fun q => .sum _ fun r => .sum _ fun s => (hasI _ _).mul _) fun s x => ?_
    --> s : Spin 3;  x : Cfg 3
    --> ⊢ (((K2 0) (F.sl2 σ τ s x)) (F.sl2 σ τ s x)).re = ∑ i ∈ range o.M, ∑ i_1 ∈ range o.M, ∑ i_2 ∈ range o.M, ∑ i_3 ∈ range o.M, X i i_1 i_2 i_3 * ⟪(o.aa σ τ F i i_1).f s x, (o.aa σ τ F i_2 i_3).f s x⟫
    have : F.sl2 σ τ s x = ∑ p ∈ range o.M ×ˢ range o.M, (o.aa σ τ F p.1 p.2).f s x • tp (o.φ p.1) (o.φ p.2) := by
      ext y; simp only [H.sl2, i1 σ, sum_product, Submodule.coe_sum, Finset.sum_apply, Submodule.coe_smul, Pi.smul_apply, tp_apply, smul_eq_mul]
      --> y : Space × Space
      --> ⊢ ∑ p ∈ range o.M, ((ann σ (o.φ p)) F).f (Fin.cons τ s) (Fin.cons y.2 x) * ↑(vl (o.φ p)) y.1 = ∑ c ∈ range o.M, ∑ c_1 ∈ range o.M, (o.aa σ τ F c c_1).f s x * (↑(vl (o.φ c)) y.1 * ↑(vl (o.φ c_1)) y.2)
      scong p hp; rw [i2 σ p hp, sum_mul]; scongs; unfold aa; /-> p : ℕ;  hp : p ∈ range o.M;  x✝¹ : ℕ;  x✝ : x✝¹ ∈ range o.M  ⊢ ((ann τ (o.φ x✝¹)) ((ann σ (o.φ p)) F)).f s x * ↑(vl (o.φ x✝¹)) y.2 * ↑(vl (o.φ p)) y.1 = ((ann τ (o.φ x✝¹)) ((ann σ (o.φ p)) F)).f s x * (↑(vl (o.φ p)) y.1 * ↑(vl (o.φ x✝¹)) y.2) -/ ring
    rw [this, form_re _ _ _ _ _ fun i _ j _ => hX i.1 i.2 j.1 j.2]; /-> ⊢ ∑ i ∈ range o.M ×ˢ range o.M, ∑ j ∈ range o.M ×ˢ range o.M, X i.1 i.2 j.1 j.2 * ⟪(o.aa σ τ F i.1 i.2).f s x, (o.aa σ τ F j.1 j.2).f s x⟫ = … -/ simp only [sum_product]
  rw [← e]; simp only [ea, eb, ham, e1_spin, e2, g2, Fin.sum_univ_two, mul_add, sum_add_distrib]; ring

end Orbs
end Sol
end

namespace Sol
noncomputable def ELO : ℝ := -2.798
noncomputable def EUP : ℝ := -2.79054

-- Left out here: 36 repetitive declarations (f_shell, f_orb, f_orb1, …, f_fin).
end Sol
noncomputable section
namespace Sol
open Finset Numerics
open scoped ComplexConjugate RealInnerProductSpace

def zz (n : ZMod 28) : ℂ := ZMod.stdAddChar n
lemma zz_add (a b) : zz (a + b) = zz a * zz b := AddChar.map_add_eq_mul ..
@[simp] lemma zz_zero : zz 0 = 1 := AddChar.map_zero_eq_one _
lemma zz_neg (a) : zz (-a) = conj (zz a) := AddChar.map_neg_eq_conj ..
lemma zz_nat (n : ℕ) : zz n = Complex.exp ((Real.pi * n / 14 : ℝ) * Complex.I) := by
  have := ZMod.stdAddChar_coe (N := 28) n
  --> this : ZMod.stdAddChar ↑↑n = Complex.exp (2 * ↑Real.pi * Complex.I * ↑↑n / ↑28)
  push_cast at this ⊢; rw [zz, this]; congr 1; /-> this : ZMod.stdAddChar ↑n = Complex.exp (2 * ↑Real.pi * Complex.I * ↑n / 28)  ⊢ 2 * ↑Real.pi * Complex.I * ↑n / 28 = ↑Real.pi * ↑n / 14 * Complex.I -/ ring
lemma zz_7 : zz 7 = Complex.I := by
  refine (zz_nat 7).trans (Eq.trans ?_ Complex.exp_pi_div_two_mul_I); push_cast; congr 1; /-> ⊢ ↑Real.pi * 7 / 14 * Complex.I = ↑Real.pi / 2 * Complex.I -/ ring
lemma zz_14 : zz 14 = -1 := by rw [show (14 : ZMod 28) = 7 + 7 from rfl, zz_add, zz_7]; /-> ⊢ Complex.I * Complex.I = -1 -/ simp
lemma zz_21 : zz 21 = -Complex.I := by rw [show (21 : ZMod 28) = 14 + 7 from rfl, zz_add, zz_7, zz_14]; /-> ⊢ -1 * Complex.I = -Complex.I -/ simp
lemma cs_eq (n : ℕ) : cs n = (zz n).re := by rw [← ZMod.natCast_mod n 28, zz_nat, Complex.exp_ofReal_mul_I_re]; /-> ⊢ cs n = Real.cos (Real.pi * ↑(n % 28) / 14) -/ rfl
lemma z28 : (28 : ZMod 28) = 0 := rfl
attribute [irreducible] zz

def pt (r : ℕ) (w : ℂ) : ℝ := (w * zz (21 * r)).re
lemma pt0 (w) : pt 0 w = w.re := by simp [pt]
lemma pt1 (w) : pt 1 w = w.im := by simp [pt, zz_21]
lemma pt_sum {ι} (r) (s : Finset ι) (f : ι → ℂ) : pt r (∑ i ∈ s, f i) = ∑ i ∈ s, pt r (f i) := by simp only [pt, sum_mul, Complex.re_sum]
lemma pt_real (r w) (x : ℝ) : pt r (w * x) = pt r w * x := by rw [pt, mul_right_comm, Complex.re_mul_ofReal, pt]
lemma pt_mul (r a b) : pt r (a * b) = pt r a * pt 0 b + pt (r + 3) a * pt 1 b := by
  rw [pt0, pt1]; simp only [pt, Nat.cast_add, mul_add, zz_add, show (21 : ZMod 28) * (3 : ℕ) = 7 from rfl, zz_7]; simp; /-> ⊢ (a.re * b.re - a.im * b.im) * (zz (21 * ↑r)).re - (a.re * b.im + a.im * b.re) * (zz (21 * ↑r)).im = (a.re * (zz (21 * ↑r)).re - a.im * (zz (21 * ↑r)).im) * b.re + (-(a.re * (zz (21 * ↑r)).im) - a.im * (zz (21 * ↑r)).re) * b.im -/ ring

def mv3 (a b c : ZMod 28) (x : Space) : Space :=
  !₂[(zz a).re * x 0 - (zz a).im * ((zz b).re * x 1), (zz a).im * x 0 + (zz a).re * ((zz b).re * x 1), (zz c).re * x 2]
def mv (g : ℕ) : Space → Space := mv3 (4 * g) (14 * (g / 14 : ℕ)) (14 * g)
def rot := mv3 4 0 14
def mir := mv3 0 14 0
def rr (g : ℕ) := (g + 1) % 14 + 14 * (g / 14)
def mm (g : ℕ) := (14 - g % 14) % 14 + 14 * (1 - g / 14)
lemma mov_eq (x : Space) (g) : mov (x 0) (x 1) (x 2) g 0 = mv g x 0 ∧ mov (x 0) (x 1) (x 2) g 1 = mv g x 1 ∧ mov (x 0) (x 1) (x 2) g 2 = mv g x 2 := by
  simp [mov, cs_eq, mv, mv3, zz_add, zz_21]
lemma mv_zero (x) : mv 0 x = x := by ext k; /-> k : Fin 3  ⊢ (mv 0 x).ofLp k = x.ofLp k -/ fin_cases k <;> simp [mv, mv3]
lemma rot_mv {g} (h : g < 28) (x) : rot (mv g x) = mv (rr g) x := by
  obtain ⟨a, b, c⟩ : (4 * rr g : ZMod 28) = 4 * g + 4 ∧ rr g / 14 = g / 14 ∧ (14 * rr g : ZMod 28) = 14 * g + 14 := by revert g; /-> ⊢ ∀ {g : ℕ}, g < 28 → 4 * ↑(rr g) = 4 * ↑g + 4 ∧ rr g / 14 = g / 14 ∧ 14 * ↑(rr g) = 14 * ↑g + 14 -/ decide
  rw [mv, mv, a, b, c]; ext k; /-> k : Fin 3  ⊢ (rot (mv3 (4 * ↑g) (14 * ↑(g / 14)) (14 * ↑g) x)).ofLp k = (mv3 (4 * ↑g + 4) (14 * ↑(g / 14)) (14 * ↑g + 14) x).ofLp k -/ fin_cases k <;> simp [rot, mv3, zz_add, zz_14] <;> ring
lemma mir_mv {g} (h : g < 28) (x) : mir (mv g x) = mv (mm g) x := by
  obtain ⟨a, b, c⟩ : (4 * mm g : ZMod 28) = -(4 * g) ∧ (14 * (mm g / 14 : ℕ) : ZMod 28) = 14 * (g / 14 : ℕ) + 14 ∧ (14 * mm g : ZMod 28) = 14 * g := by revert g; /-> ⊢ ∀ {g : ℕ}, g < 28 → 4 * ↑(mm g) = -(4 * ↑g) ∧ 14 * ↑(mm g / 14) = 14 * ↑(g / 14) + 14 ∧ 14 * ↑(mm g) = 14 * ↑g -/ decide
  rw [mv, mv, a, b, c]; ext k; /-> k : Fin 3  ⊢ (mir (mv3 (4 * ↑g) (14 * ↑(g / 14)) (14 * ↑g) x)).ofLp k = (mv3 (-(4 * ↑g)) (14 * ↑(g / 14) + 14) (14 * ↑g) x).ofLp k -/ fin_cases k <;> simp [mir, mv3, zz_add, zz_14, zz_neg] <;> ring
lemma rot_dist (x y) : ‖rot x - rot y‖ = ‖x - y‖ := by
  have : (zz 4 * conj (zz 4)).re = 1 := by rw [← zz_neg, ← zz_add]; /-> ⊢ (zz (4 + -4)).re = 1 -/ simp
  rw [← sq_eq_sq₀ (norm_nonneg _) (norm_nonneg _), nsq, nsq]; simp [rot, mv3, zz_14] at this ⊢
  --> this : (zz 4).re * (zz 4).re + (zz 4).im * (zz 4).im = 1
  --> ⊢ ((zz 4).re * x.ofLp 0 - (zz 4).im * x.ofLp 1 - ((zz 4).re * y.ofLp 0 - (zz 4).im * y.ofLp 1)) ^ 2 + ((zz 4).im * x.ofLp 0 + (zz 4).re * x.ofLp 1 - ((zz 4).im * y.ofLp 0 + (zz 4).re * y.ofLp 1)) ^ 2 + (-x.ofLp 2 + y.ofLp 2) ^ 2 = (x.ofLp 0 - y.ofLp 0) ^ 2 + (x.ofLp 1 - y.ofLp 1) ^ 2 + (x.ofLp 2 - y.ofLp 2) ^ 2
  linear_combination ((x 0 - y 0) ^ 2 + (x 1 - y 1) ^ 2) * this
lemma mir_dist (x y) : ‖mir x - mir y‖ = ‖x - y‖ := by
  rw [← sq_eq_sq₀ (norm_nonneg _) (norm_nonneg _), nsq, nsq]; simp [mir, mv3, zz_14]; /-> ⊢ (-x.ofLp 1 + y.ofLp 1) ^ 2 = (x.ofLp 1 - y.ofLp 1) ^ 2 -/ ring
lemma mv3_mid (a b c p q x y) : mid p q (mv3 a b c x) (mv3 a b c y) = mv3 a b c (mid p q x y) := by
  ext k; /-> k : Fin 3  ⊢ (mid p q (mv3 a b c x) (mv3 a b c y)).ofLp k = (mv3 a b c (mid p q x y)).ofLp k -/ fin_cases k <;> simp [mid, mv3] <;> ring
lemma rot_mid (p q x y) : mid p q (rot x) (rot y) = rot (mid p q x y) := mv3_mid ..
lemma mir_mid (p q x y) : mid p q (mir x) (mir y) = mir (mid p q x y) := mv3_mid ..
lemma sum_rr {A} [AddCommMonoid A] (f : ℕ → A) : ∑ g ∈ range 28, f g = ∑ g ∈ range 28, f (rr g) :=
  sum_enum rr (fun g => mm (rr (mm g))) f (by decide) fun k h _ => (by decide : ∀ k ∈ range 28, mm (rr (mm k)) ∈ range 28 ∧ rr (mm (rr (mm k))) = k) k h
lemma sum_mm {A} [AddCommMonoid A] (f : ℕ → A) : ∑ g ∈ range 28, f g = ∑ g ∈ range 28, f (mm g) :=
  sum_enum mm mm f (by decide) fun k h _ => (by decide : ∀ k ∈ range 28, mm k ∈ range 28 ∧ mm (mm k) = k) k h
lemma grp_ind {P : ℕ → Prop} (h0 : P 0) (hr : ∀ g < 28, P g → P (rr g)) (hm : P 0 → P (mm 0)) : ∀ g < 28, P g := by
  intro g
  --> g : ℕ  ⊢ g < 28 → P g
  induction g with
  --> ⊢ 0 < 28 → P 0
  | zero => exact fun _ => h0
  | succ g ih =>
    --> ih : g < 28 → P g  ⊢ g + 1 < 28 → P (g + 1)
    intro l
    --> l : g + 1 < 28
    by_cases e : g = 13
    --> e : g = 13
    · subst e; /-> ih : 13 < 28 → P 13;  l : 13 + 1 < 28  ⊢ P (13 + 1) -/ exact hm h0
    --> e : ¬g = 13
    · have : rr g = g + 1 := by unfold rr; /-> ⊢ (g + 1) % 14 + 14 * (g / 14) = g + 1 -/ omega
      exact this ▸ hr g (by omega) (ih (by omega))

def Prim.rot (p : Prim) : Prim := ⟨p.a, Sol.rot p.A, p.h⟩
def Prim.mir (p : Prim) : Prim := ⟨p.a, Sol.mir p.A, p.h⟩
lemma AL_pos (s) : 0 < AL s := lt_max_of_lt_right (by norm_num)
def pos (s g : ℕ) : Space := mv g !₂[SH s 0, SH s 1, SH s 2]
def pr (s g : ℕ) : Prim := ⟨AL s, pos s g, AL_pos s⟩
lemma POS_eq (s g) : POS s g 0 = pos s g 0 ∧ POS s g 1 = pos s g 1 ∧ POS s g 2 = pos s g 2 := mov_eq !₂[SH s 0, SH s 1, SH s 2] g
lemma pr_rr (s) {g} (h : g < 28) : pr s (rr g) = (pr s g).rot := by simp only [pr, Prim.rot, pos, rot_mv h]
lemma pr_mm (s) {g} (h : g < 28) : pr s (mm g) = (pr s g).mir := by simp only [pr, Prim.mir, pos, mir_mv h]

def ph (m u : ZMod 28) (g : ℕ) : ZMod 28 := 2 * m * g + u * (7 + 14 * (g / 14 : ℕ))
lemma ph_rr (m u) {g} (h : g < 28) : ph m u (rr g) = ph m u g + 2 * m := by
  obtain ⟨a, b⟩ : (2 * rr g : ZMod 28) = 2 * g + 2 ∧ rr g / 14 = g / 14 := by revert g; /-> ⊢ ∀ {g : ℕ}, g < 28 → 2 * ↑(rr g) = 2 * ↑g + 2 ∧ rr g / 14 = g / 14 -/ decide
  rw [ph, ph, b]; /-> ⊢ 2 * m * ↑(rr g) + u * (7 + 14 * ↑(g / 14)) = 2 * m * ↑g + u * (7 + 14 * ↑(g / 14)) + 2 * m -/ linear_combination m * a
lemma ph_mm (m u) {g} (h : g < 28) : ph m u (mm g) = -ph m u g := by
  obtain ⟨a, b⟩ : (2 * mm g : ZMod 28) = -(2 * g) ∧ (7 + 14 * (mm g / 14 : ℕ) : ZMod 28) = -(7 + 14 * (g / 14 : ℕ)) := by revert g; /-> ⊢ ∀ {g : ℕ}, g < 28 → 2 * ↑(mm g) = -(2 * ↑g) ∧ 7 + 14 * ↑(mm g / 14) = -(7 + 14 * ↑(g / 14)) -/ decide
  rw [ph, ph, b]; /-> ⊢ 2 * m * ↑(mm g) + u * -(7 + 14 * ↑(g / 14)) = -(2 * m * ↑g + u * (7 + 14 * ↑(g / 14))) -/ linear_combination m * a
lemma phs_eq (a m g) : (phs a m g : ZMod 28) = ph m (a % 2 : ℕ) g := by simp only [phs, ph, Nat.cast_add, Nat.cast_mul, Nat.cast_ofNat]
lemma ph_conj (m u g) : conj (zz (ph m u g)) = zz (ph (-m) (-u) g) := by rw [← zz_neg]; congr 1; unfold ph; /-> ⊢ -(2 * m * ↑g + u * (7 + 14 * ↑(g / 14))) = 2 * -m * ↑g + -u * (7 + 14 * ↑(g / 14)) -/ ring

def Lam (s : ℕ) (m u : ZMod 28) (F : Prim → ℂ) : ℂ := ∑ g ∈ range 28, zz (ph m u g) * F (pr s g)
lemma Lam_rot {s m u m'} {F F' : Prim → ℂ} (h : ∀ p, F' p.rot = zz (2 * m') * F p) : Lam s m u F' = zz (2 * (m + m')) * Lam s m u F := by
  rw [Lam, sum_rr, Lam, mul_sum]; scong g hg
  --> g : ℕ;  hg : g ∈ range 28
  --> ⊢ zz (ph m u (rr g)) * F' (pr s (rr g)) = zz (2 * (m + m')) * (zz (ph m u g) * F (pr s g))
  simp only [pr_rr s (mem_range.1 hg), ph_rr m u (mem_range.1 hg), h, mul_add, zz_add]; /-> ⊢ zz (ph m u g) * zz (2 * m) * (zz (2 * m') * F (pr s g)) = zz (2 * m) * zz (2 * m') * (zz (ph m u g) * F (pr s g)) -/ ring
lemma Lam_mir {s m u} {F F' : Prim → ℂ} (h : ∀ p, F' p.mir = conj (F p)) : Lam s m u F' = conj (Lam s m u F) := by
  rw [Lam, sum_mm, Lam, map_sum]; scong g hg
  --> g : ℕ;  hg : g ∈ range 28
  --> ⊢ zz (ph m u (mm g)) * F' (pr s (mm g)) = (starRingEnd ℂ) (zz (ph m u g) * F (pr s g))
  simp only [pr_mm s (mem_range.1 hg), ph_mm m u (mem_range.1 hg), h, map_mul, zz_neg]
lemma Lam_red (s m u) {m'} {F : Prim → ℂ} (hr : ∀ p, F p.rot = zz (2 * m') * F p) (hm : ∀ p, F p.mir = conj (F p)) :
    Lam s m u F = (if 2 * (m + m') = 0 then 28 * (F (pr s 0) * zz (7 * u)).re else 0 : ℝ) := by
  split_ifs with e
  --> e : 2 * (m + m') = 0  ⊢ Lam s m u F = ↑(28 * (F (pr s 0) * zz (7 * u)).re)
  · rw [← Complex.conj_eq_iff_re.1 (Lam_mir hm).symm, Lam, Complex.re_sum, sum_congr rfl (g := fun _ => (F (pr s 0) * zz (7 * u)).re)]
    --> ⊢ ↑(∑ x ∈ range 28, (F (pr s 0) * zz (7 * u)).re) = ↑(28 * (F (pr s 0) * zz (7 * u)).re)
    · rw [sum_const, card_range, nsmul_eq_mul, Nat.cast_ofNat]
    --> ⊢ ∀ x ∈ range 28, (zz (ph m u x) * F (pr s x)).re = (F (pr s 0) * zz (7 * u)).re
    simp only [mem_range]
    --> ⊢ ∀ x < 28, (zz (ph m u x) * F (pr s x)).re = (F (pr s 0) * zz (7 * u)).re
    refine grp_ind (by simp [ph, mul_comm]) (fun g hg h => ?_) fun h => ?_ <;> rw [← h]
    --> g : ℕ;  hg : g < 28;  h : (zz (ph m u g) * F (pr s g)).re = (F (pr s 0) * zz (7 * u)).re
    --> ⊢ (zz (ph m u (rr g)) * F (pr s (rr g))).re = (zz (ph m u g) * F (pr s g)).re
    · rw [pr_rr s hg, ph_rr m u hg, hr, ← mul_assoc, ← zz_add, add_assoc, ← mul_add, e, add_zero]
    --> h : (zz (ph m u 0) * F (pr s 0)).re = (F (pr s 0) * zz (7 * u)).re
    --> ⊢ (zz (ph m u (mm 0)) * F (pr s (mm 0))).re = (zz (ph m u 0) * F (pr s 0)).re
    · rw [pr_mm s (by omega), ph_mm m u (by omega), hm, zz_neg, ← map_mul, Complex.conj_re]
  --> e : ¬2 * (m + m') = 0  ⊢ Lam s m u F = ↑0
  · by_contra n
    --> n : ¬Lam s m u F = ↑0  ⊢ False
    refine e (ZMod.injective_stdAddChar ?_)
    --> ⊢ ZMod.stdAddChar (2 * (m + m')) = ZMod.stdAddChar 0
    have := ((mul_eq_right₀ n).1 (Lam_rot hr).symm).trans zz_zero.symm
    --> this : zz (2 * (m + m')) = zz 0
    unfold zz at this; /-> this : ZMod.stdAddChar (2 * (m + m')) = ZMod.stdAddChar 0 -/ exact this
lemma Lam_comm (s m u t k v) (F : Prim → Prim → ℂ) : (Lam s m u fun p => Lam t k v fun q => F p q) = Lam t k v fun q => Lam s m u fun p => F p q := by
  simp only [Lam, mul_sum]; rw [sum_comm]; scongs; /-> x✝² : x✝³ ∈ range 28;  x✝ : x✝¹ ∈ range 28  ⊢ zz (ph m u x✝¹) * (zz (ph k v x✝³) * F (pr s x✝¹) (pr t x✝³)) = zz (ph k v x✝³) * (zz (ph m u x✝¹) * F (pr s x✝¹) (pr t x✝³)) -/ ring
def Lm (a m : ℕ) := Lam (a / 2) m (a % 2 : ℕ)
def Lc (a m : ℕ) := Lam (a / 2) (-m) (-(a % 2 : ℕ))
lemma two_eq (a b : ℕ) : 2 * ((b : ZMod 28) - a) = 0 ↔ a % 14 = b % 14 := by
  rw [mul_sub, sub_eq_zero]; norm_cast; rw [ZMod.natCast_eq_natCast_iff']; /-> ⊢ 2 * b % 28 = 2 * a % 28 ↔ a % 14 = b % 14 -/ omega
lemma Lc_red (a m) {m' : ℕ} {k} {F : Prim → ℂ} (hr : ∀ p, F p.rot = zz (2 * k) * F p) (hm : ∀ p, F p.mir = conj (F p)) (hk : k = m') :
    Lc a m F = (if m % 14 = m' % 14 then 28 * pt (a % 2) (F (pr (a / 2) 0)) else 0 : ℝ) := by
  rw [Lc, Lam_red _ _ _ hr hm, hk, neg_add_eq_sub, pt, show (7 * -((a % 2 : ℕ) : ZMod 28)) = 21 * (a % 2 : ℕ) by linear_combination (-((a % 2 : ℕ) : ZMod 28)) * z28]
  --> ⊢ ↑(if 2 * (↑m' - ↑m) = 0 then 28 * (F (pr (a / 2) 0) * zz (21 * ↑(a % 2))).re else 0) = ↑(if m % 14 = m' % 14 then 28 * (F (pr (a / 2) 0) * zz (21 * ↑(a % 2))).re else 0)
  simp only [two_eq]

section
variable {V : Type*} [AddCommGroup V] [Module ℂ V]
def sy (b : Prim → V) (a m : ℕ) : V := ∑ g ∈ range 28, zz (ph m (a % 2 : ℕ) g) • b (pr (a / 2) g)
lemma sy_r (B : Form V) (b a m f) : B f (sy b a m) = Lm a m fun p => B f (b p) := form_r ..
lemma sy_l (B : Form V) (b a m f) : B (sy b a m) f = Lc a m fun p => B (b p) f := by simp only [sy, form_l, ph_conj, Lc, Lam]
lemma sy_map {W} [AddCommGroup W] [Module ℂ W] (L : V →ₗ[ℂ] W) (b a m) : L (sy b a m) = sy (fun p => L (b p)) a m := by simp only [sy, map_sum, map_smul]

lemma b0_eq (x : ℝ) : b0 x = F0 x := by
  simp only [b0]; split_ifs with h
  --> h : x < 1e-3  ⊢ boys 0 x = F0 x
  · simp [boys, F0]
  --> h : ¬x < 1e-3  ⊢ SPI / 2 * erf √x / √x = F0 x
  have p : 0 < x := by linarith [show (0 : ℝ) < 0.001 by norm_num]
  have q := Real.sqrt_pos.2 p
  --> q : 0 < √x
  have r := Real.sqrt_pos.2 Real.pi_pos
  --> r : 0 < √Real.pi
  have := intervalIntegral.integral_comp_mul_left (fun t => Real.exp (-t ^ 2)) (a := 0) (b := 1) q.ne'
  --> this : ∫ (x_1 : ℝ) in 0..1, Real.exp (-(√x * x_1) ^ 2) = (√x)⁻¹ • ∫ (x : ℝ) in √x * 0..√x * 1, Real.exp (-x ^ 2)
  simp only [mul_pow, Real.sq_sqrt p.le, mul_zero, mul_one, smul_eq_mul] at this
  --> this : ∫ (x_1 : ℝ) in 0..1, Real.exp (-(x * x_1 ^ 2)) = (√x)⁻¹ * ∫ (x : ℝ) in 0..√x, Real.exp (-x ^ 2)
  simp only [F0, neg_mul, this, SPI, Numerics.erf]; field_simp
lemma ovl_eq (a b d) : ovl a b d = ov a b d := rfl
lemma potn_eq (k a d) : potn k a d = pot k a d := by simp only [potn, b0_eq, pot, PI]
lemma sq3_eq (x y : Space) : sq3 (x 0 - y 0) (x 1 - y 1) (x 2 - y 2) = ‖x - y‖ ^ 2 := by simp only [sq3, nsq, PiLp.sub_apply]; ring
lemma dsq_eq (s g t h) : dsq s g t h = ‖pos s g - pos t h‖ ^ 2 := by simp only [dsq, POS_eq, sq3_eq]

/-- The form `B` has the `k`-th kernel on the Gaussians `b`. -/
def HasK (B : Form V) (b : Prim → V) (k : ℕ) : Prop := ∀ p q, B (b p) (b q) = kfun k p.a q.a (‖p.A - q.A‖ ^ 2)

lemma HasK.sy {B : Form V} {b k} (h : HasK B b k) (a c) {m m'} (hm : m < 14) (hm' : m' < 14) : B (sy b a m) (sy b c m') = (if m = m' then BK k m a c else 0 : ℝ) := by
  rw [sy_l]; simp only [sy_r, h _ _, Lm]
  --> ⊢ (Lc a m fun p => Lam (c / 2) ↑m' ↑(c % 2) fun p_1 => ↑(kfun k p.a p_1.a (‖p.A - p_1.A‖ ^ 2))) = ↑(if m = m' then BK k m a c else 0)
  rw [Lc_red (m' := m') a m (fun p => Lam_rot (m' := 0) fun q => by simp [Prim.rot, rot_dist]) (fun p => Lam_mir fun q => by simp [Prim.mir, mir_dist]) (add_zero _), Nat.mod_eq_of_lt hm, Nat.mod_eq_of_lt hm']
  --> ⊢ ↑(if m = m' then 28 * pt (a % 2) (Lam (c / 2) ↑m' ↑(c % 2) fun p => ↑(kfun k (pr (a / 2) 0).a p.a (‖(pr (a / 2) 0).A - p.A‖ ^ 2))) else 0) = ↑(if m = m' then BK k m a c else 0)
  split_ifs with e
  --> e : m = m'  ⊢ ↑(28 * …) = ↑(BK k m a c)
  · simp only [Lam, pt_sum, pt_real, BK, KPs, kerP, dsq_eq, cs_eq, Nat.cast_add, Nat.cast_mul, Nat.cast_ofNat, phs_eq, zz_add, e]; /-> ⊢ ↑(28 * ∑ x ∈ range 28, pt (a % 2) (zz (ph (↑m') (↑(c % 2)) x)) * kfun k (pr (a / 2) 0).a (pr (c / 2) x).a (‖(pr (a / 2) 0).A - (pr (c / 2) x).A‖ ^ 2)) = ↑(28 * ∑ x ∈ range 28, (zz (ph (↑m') (↑(c % 2)) x) * zz (21 * ↑(a % 2))).re * kfun k (AL (a / 2)) (AL (c / 2)) (‖pos (a / 2) 0 - pos (c / 2) x‖ ^ 2)) -/ rfl
  --> e : ¬m = m'  ⊢ ↑0 = ↑0
  · rfl

def cmb (b : Prim → V) (n : ℕ) (I : ℕ → ℕ) (m : ℕ) (C : ℕ → ℝ) : V := ∑ a ∈ range n, (C a : ℂ) • sy b (I a) m
lemma cmb_map {W} [AddCommGroup W] [Module ℂ W] (L : V →ₗ[ℂ] W) (b n I m C) : L (cmb b n I m C) = cmb (fun p => L (b p)) n I m C := by simp only [cmb, map_sum, map_smul, sy_map]
lemma HasK.cs {B : Form V} {b k} (h : HasK B b k) (n I C c) {m m'} (hm : m < 14) (hm' : m' < 14) :
    B (cmb b n I m C) (Sol.sy b c m') = (if m = m' then ∑ a ∈ range n, C a * BK k m (I a) c else 0 : ℝ) := by
  simp only [cmb, form_l, h.sy _ _ hm hm']; /-> ⊢ ∑ x ∈ range n, (starRingEnd ℂ) ↑(C x) * ↑(if m = m' then BK k m (I x) c else 0) = … -/ split_ifs <;> simp
lemma HasK.sc {B : Form V} {b k} (h : HasK B b k) (n I C c) {m m'} (hm : m < 14) (hm' : m' < 14) :
    B (Sol.sy b c m) (cmb b n I m' C) = (if m = m' then ∑ a ∈ range n, C a * BK k m c (I a) else 0 : ℝ) := by
  simp only [cmb, form_r, h.sy _ _ hm hm']; /-> ⊢ ∑ x ∈ range n, ↑(C x) * ↑(if m = m' then BK k m c (I x) else 0) = … -/ split_ifs <;> simp
lemma HasK.cc {B : Form V} {b k} (h : HasK B b k) (n I C n' J D) {m m'} (hm : m < 14) (hm' : m' < 14) :
    B (cmb b n I m C) (cmb b n' J m' D) = (if m = m' then ∑ a ∈ range n, C a * ∑ c ∈ range n', D c * BK k m (I a) (J c) else 0 : ℝ) := by
  rw [cmb, form_l]; simp only [h.sc _ _ _ _ hm hm']; /-> ⊢ ∑ x ∈ range n, (starRingEnd ℂ) ↑(C x) * ↑(if m = m' then ∑ a ∈ range n', D a * BK k m (I x) (J a) else 0) = … -/ split_ifs <;> simp
end

abbrev FPr := Prim →₀ ℂ
def fs (p : Prim) : FPr := Finsupp.single p 1
def ev : FPr →ₗ[ℂ] V1 := Finsupp.linearCombination ℂ Prim.v
lemma ev_fs : (fun p => ev (fs p)) = Prim.v := by ext1; /-> x✝ : Prim  ⊢ ev (fs x✝) = x✝.v -/ simp [ev, fs]
def DD : Form FPr := Finsupp.lsum ℕ fun p => (LinearMap.toSpanSingleton ℂ _ (Finsupp.linearCombination ℂ fun q => (p.nw q : ℂ))).comp (starLinearEquiv ℂ (A := ℂ)).toLinearMap
lemma DD_fs (p q) : DD (fs p) (fs q) = p.nw q := by simp [DD, fs]
lemma newtonF (r : FPr) (f : V1) : 2 * (SS (ev r) f).re ≤ (TT f f).re + (DD r r).re := by
  have e : r = ∑ p ∈ r.support, r p • fs p := by simp only [fs, Finsupp.smul_single_one]; /-> ⊢ r = ∑ p ∈ r.support, fun₀ | p => r p -/ exact r.sum_single.symm
  generalize r.support = s, ⇑r = c at e
  --> s : Finset Prim;  c : Prim → ℂ;  e : r = ∑ p ∈ s, c p • fs p
  rw [e, form_lr, map_sum]; simp only [DD_fs, map_smul ev, congrFun ev_fs, mul_comm (Prim.nw _ _ : ℂ)]
  --> ⊢ 2 * ((SS (∑ x ∈ s, c x • x.v)) f).re ≤ ((TT f) f).re + (∑ x ∈ s, ∑ x_1 ∈ s, (starRingEnd ℂ) (c x) * c x_1 * ↑(x.nw x_1)).re
  exact newtonC s c id f
def gg (p : Prim) : V2 := tp p.v p.v
lemma kS : HasK SS Prim.v 0 := fun p q => SS_prim p q
lemma kT : HasK TT Prim.v 1 := fun p q => TT_prim p q
lemma kD : HasK DD fs 2 := fun p q => by rw [DD_fs]; congr 1; /-> ⊢ p.nw q = kfun 2 p.a q.a (‖p.A - q.A‖ ^ 2) -/ simp [kfun, Prim.nw, newt, b0_eq, PI, SPI]
lemma kR : HasK (K2 1) gg 3 := fun p q => by rw [gg, gg, K2_prim]; congr 1; /-> ⊢ eri 1 p.a q.a p.a q.a p.A q.A p.A q.A = kfun 3 p.a q.a (‖p.A - q.A‖ ^ 2) -/ simp [kfun, eri, ovl_eq, potn_eq]
attribute [irreducible] DD

lemma midp_eq (s g t h) : midp s g t h 0 = mid (AL s) (AL t) (pos s g) (pos t h) 0 ∧ midp s g t h 1 = mid (AL s) (AL t) (pos s g) (pos t h) 1 ∧
    midp s g t h 2 = mid (AL s) (AL t) (pos s g) (pos t h) 2 ∧ midp s g t h 3 = ov (AL s) (AL t) (‖pos s g - pos t h‖ ^ 2) ∧ midp s g t h 4 = AL s + AL t := by
  simp [midp, POS_eq, mid, ovl_eq, dsq_eq]
def Nuc (bs n : ℕ) : Space := !₂[NXS bs n, NY n, 0]
lemma nucP_eq (bs k n s g t h) : KK k (Nuc bs n) (pr s g).v (pr t h).v = nucP bs k n s g t h := by
  rw [KK_prim]; congr 1; simp only [nucP, midp_eq, potn_eq, ← sq3_eq (mid ..)]; simp [Nuc, pr]

def wg (a m j : ℕ) : ℂ := ∑ g ∈ range 28, if LJ (a / 2) g = j then zz (ph m (a % 2 : ℕ) g) else 0
lemma WG_eq (a m j r) : WG a m j r = pt r (wg a m j) := by
  rw [WG, wg, pt_sum]; scong g hg; split_ifs
  --> g : ℕ;  hg : g ∈ range 28;  h✝ : LJ (a / 2) g = j
  --> ⊢ cs (phs a m g + 21 * r) = pt r (zz (ph (↑m) (↑(a % 2)) g))
  · simp only [cs_eq, Nat.cast_add, Nat.cast_mul, Nat.cast_ofNat, phs_eq, zz_add, pt]
  --> g : ℕ;  hg : g ∈ range 28;  h✝ : ¬LJ (a / 2) g = j  ⊢ 0 = pt r 0
  · simp [pt]

lemma sy_short (H : Facts) {V} [AddCommGroup V] [Module ℂ V] (b : Prim → V) {a} (ha : a < 2 * nS) (m) :
    sy b a m = ∑ j ∈ range (NG (a / 2)), wg a m j • b (pr (a / 2) (GJ (a / 2) j)) := by
  simp only [wg, sum_smul, ite_smul, zero_smul]; rw [sum_comm, sy]; scong g hg
  --> g : ℕ;  hg : g ∈ range 28
  --> ⊢ zz (ph (↑m) (↑(a % 2)) g) • b (pr (a / 2) g) = ∑ x ∈ range (NG (a / 2)), if LJ (a / 2) g = x then zz (ph (↑m) (↑(a % 2)) g) • b (pr (a / 2) (GJ (a / 2) x)) else 0
  obtain ⟨l, e7, ey, ez⟩ := (f_shell H).2 (a / 2) (by omega) g (mem_range.1 hg)
  --> l : LJ (a / 2) g < NG (a / 2);  e7 : GJ (a / 2) (LJ (a / 2) g) % 7 = g % 7
  --> ey : SH (a / 2) 1 = 0 ∨ GJ (a / 2) (LJ (a / 2) g) / 14 = g / 14
  --> ez : SH (a / 2) 2 = 0 ∨ GJ (a / 2) (LJ (a / 2) g) % 2 = g % 2
  rw [sum_ite_eq, if_pos (mem_range.2 l)]
  --> ⊢ … = zz (ph (↑m) (↑(a % 2)) g) • b (pr (a / 2) (GJ (a / 2) (LJ (a / 2) g)))
  generalize GJ _ _ = k at *
  --> k : ℕ;  e7 : k % 7 = g % 7;  ey : SH (a / 2) 1 = 0 ∨ k / 14 = g / 14
  --> ez : SH (a / 2) 2 = 0 ∨ k % 2 = g % 2
  --> ⊢ zz (ph (↑m) (↑(a % 2)) g) • b (pr (a / 2) g) = zz (ph (↑m) (↑(a % 2)) g) • b (pr (a / 2) k)
  have e : (4 * k : ZMod 28) = 4 * g := by norm_cast; rw [ZMod.natCast_eq_natCast_iff']; /-> ⊢ 4 * k % 28 = 4 * g % 28 -/ omega
  have y : (zz (14 * (k / 14 : ℕ))).re * SH (a / 2) 1 = (zz (14 * (g / 14 : ℕ))).re * SH (a / 2) 1 := by rcases ey with h | h <;> simp [h]
  have z : (zz (14 * k)).re * SH (a / 2) 2 = (zz (14 * g)).re * SH (a / 2) 2 := by
    rcases ez with h | h
    --> h : SH (a / 2) 2 = 0
    · simp [h]
    --> h : k % 2 = g % 2
    · rw [show (14 * k : ZMod 28) = 14 * g by norm_cast; rw [ZMod.natCast_eq_natCast_iff']; /-> ⊢ 14 * k % 28 = 14 * g % 28 -/ omega]
  have : pos (a / 2) k = pos (a / 2) g := by ext i; /-> i : Fin 3  ⊢ (pos (a / 2) k).ofLp i = (pos (a / 2) g).ofLp i -/ fin_cases i <;> simp [pos, mv, mv3, e, y, z]
  simp only [pr, this]
lemma Lm_short (H : Facts) {a} (ha : a < 2 * nS) (m F) : Lm a m F = ∑ j ∈ range (NG (a / 2)), wg a m j * F (pr (a / 2) (GJ (a / 2) j)) := sy_short H F ha m

lemma LAB_lt (bs p) : LAB bs p < 14 := Nat.mod_lt _ (by omega)
lemma PF_lt (H : Facts) (bs a) : PF bs a < 2 * nS := Nat.mod_lt _ (by have := (f_shell H).1; /-> this : 0 < nS  ⊢ 0 < 2 * nS -/ omega)
def orb (bs m i : ℕ) : V1 := cmb Prim.v (NF bs m) (PF bs) m (CO bs m i)
def phi (bs p : ℕ) : V1 := orb bs (LAB bs p) (IX bs p)

lemma orb_on (H : Facts) {bs m} (hb : bs < 2) (hm : m < 14) : ∀ n ≤ NF bs m, ∀ i < n, ∀ j < n, SS (orb bs m i) (orb bs m j) = if i = j then 1 else 0 := by
  intro n
  --> n : ℕ  ⊢ n ≤ NF bs m → ∀ i < n, ∀ j < n, (SS (orb bs m i)) (orb bs m j) = if i = j then 1 else 0
  induction n with
  --> ⊢ 0 ≤ NF bs m → ∀ i < 0, ∀ j < 0, (SS (orb bs m i)) (orb bs m j) = if i = j then 1 else 0
  | zero => omega
  | succ n ih =>
    --> ih : n ≤ NF bs m → ∀ i < n, ∀ j < n, (SS (orb bs m i)) (orb bs m j) = if i = j then 1 else 0
    --> ⊢ n + 1 ≤ NF bs m → ∀ i < n + 1, ∀ j < n + 1, (SS (orb bs m i)) (orb bs m j) = if i = j then 1 else 0
    intro l
    --> l : n + 1 ≤ NF bs m
    have ih := ih (by omega)
    --> ih : ∀ i < n, ∀ j < n, (SS (orb bs m i)) (orb bs m j) = if i = j then 1 else 0
    have p := f_gs H bs hb m hm n l
    --> p : 0 < ∑ b ∈ range (NF bs m), CD bs m n b * SD bs m n b - ∑ j ∈ range n, (∑ b ∈ range (NF bs m), CO bs m j b * SD bs m n b) ^ 2
    let d := cmb Prim.v (NF bs m) (PF bs) m (CD bs m n)
    have dd : SS d d = (∑ b ∈ range (NF bs m), CD bs m n b * SD bs m n b : ℝ) := by rw [kS.cc _ _ _ _ _ _ hm hm, if_pos rfl]; /-> ⊢ ↑(∑ a ∈ range (NF bs m), CD bs m n a * ∑ c ∈ range (NF bs m), CD bs m n c * BK 0 m (PF bs a) (PF bs c)) = … -/ rfl
    have td : ∀ j, SS (orb bs m j) d = (∑ b ∈ range (NF bs m), CO bs m j b * SD bs m n b : ℝ) := fun j => by rw [orb, kS.cc _ _ _ _ _ _ hm hm, if_pos rfl]; /-> j : ℕ  ⊢ ↑(∑ a ∈ range (NF bs m), CO bs m j a * ∑ c ∈ range (NF bs m), CD bs m n c * BK 0 m (PF bs a) (PF bs c)) = ↑(∑ b ∈ range (NF bs m), CO bs m j b * SD bs m n b) -/ rfl
    have eq := CO.eq_1 bs m n
    --> eq : ∀ (a : ℕ), CO bs m n a = (CD bs m n a - ∑ j ∈ range n, (∑ b ∈ range (NF bs m), CO bs m j b * SD bs m n b) * CO bs m j a) / √(∑ b ∈ range (NF bs m), CD bs m n b * SD bs m n b - ∑ j ∈ range n, (∑ b ∈ range (NF bs m), CO bs m j b * SD bs m n b) ^ 2)
    obtain ⟨t, ht⟩ : ∃ t : ℕ → ℝ, ∀ j, ∑ b ∈ range (NF bs m), CO bs m j b * SD bs m n b = t j := ⟨_, fun _ => rfl⟩
    simp only [ht] at p td eq
    --> p : 0 < ∑ b ∈ range (NF bs m), CD bs m n b * SD bs m n b - ∑ x ∈ range n, t x ^ 2
    --> td : ∀ (j : ℕ), (SS (orb bs m j)) d = ↑(t j)
    --> eq : ∀ (a : ℕ), CO bs m n a = (CD bs m n a - ∑ x ∈ range n, t x * CO bs m x a) / √(… - ∑ x ∈ range n, t x ^ 2)
    generalize ∑ b ∈ range (NF bs m), CD bs m n b * SD bs m n b = D at *
    --> D : ℝ;  dd : (SS d) d = ↑D;  p : 0 < D - ∑ x ∈ range n, t x ^ 2
    --> eq : ∀ (a : ℕ), CO bs m n a = (CD bs m n a - ∑ x ∈ range n, t x * CO bs m x a) / √(D - ∑ x ∈ range n, t x ^ 2)
    have sq := Real.sq_sqrt p.le
    --> sq : √(D - ∑ x ∈ range n, t x ^ 2) ^ 2 = D - ∑ x ∈ range n, t x ^ 2
    have ps := Real.sqrt_pos.2 p
    --> ps : 0 < √(D - ∑ x ∈ range n, t x ^ 2)
    generalize √(D - _) = r at *
    --> r : ℝ;  eq : ∀ (a : ℕ), CO bs m n a = (CD bs m n a - ∑ x ∈ range n, t x * CO bs m x a) / r
    --> sq : r ^ 2 = D - ∑ x ∈ range n, t x ^ 2;  ps : 0 < r
    have r0 : (r : ℂ) ≠ 0 := by exact_mod_cast ps.ne'
    have e : (r : ℂ) • orb bs m n = d - ∑ j ∈ range n, (t j : ℂ) • orb bs m j := by
      simp only [orb, d, cmb, smul_sum, smul_smul]; rw [sum_comm, ← sum_sub_distrib]; scong a ha
      --> a : ℕ;  ha : a ∈ range (NF bs m)
      --> ⊢ (↑r * ↑(CO bs m n a)) • sy Prim.v (PF bs a) m = ↑(CD bs m n a) • sy Prim.v (PF bs a) m - ∑ x ∈ range n, (↑(t x) * ↑(CO bs m x a)) • sy Prim.v (PF bs a) m
      rw [← sum_smul, ← sub_smul, eq]; congr 1; push_cast; /-> ⊢ ↑r * ((↑(CD bs m n a) - ∑ x ∈ range n, ↑(t x) * ↑(CO bs m x a)) / ↑r) = ↑(CD bs m n a) - ∑ i ∈ range n, ↑(t i) * ↑(CO bs m i a) -/ field_simp
    have z : ∀ i < n, SS (orb bs m i) (orb bs m n) = 0 := fun i hi => by
      --> i : ℕ;  hi : i < n  ⊢ (SS (orb bs m i)) (orb bs m n) = 0
      have := congrArg (SS (orb bs m i)) e
      --> this : (SS (orb bs m i)) (↑r • orb bs m n) = (SS (orb bs m i)) (d - ∑ j ∈ range n, ↑(t j) • orb bs m j)
      rw [map_sub, form_r, sum_congr rfl fun j hj => by rw [ih i hi j (mem_range.1 hj)]] at this
      --> this : (SS (orb bs m i)) (↑r • orb bs m n) = (SS (orb bs m i)) d - ∑ j ∈ range n, ↑(t j) * if i = j then 1 else 0
      simpa [td, hi, r0] using this
    have z' : ∀ i < n, SS (orb bs m n) (orb bs m i) = 0 := fun i hi => by rw [SS_symm, z i hi, map_zero]
    have x : SS (orb bs m n) d = r := by
      have := congrArg (SS · d) e
      --> this : (SS (↑r • orb bs m n)) d = (SS (d - ∑ j ∈ range n, ↑(t j) • orb bs m j)) d
      simp only [map_sub, LinearMap.sub_apply, form_l, dd, LinearMap.map_smulₛₗ₂, Complex.conj_ofReal, smul_eq_mul] at this
      --> this : ↑r * (SS (orb bs m n)) d = ↑D - ∑ x ∈ range n, ↑(t x) * (SS (orb bs m x)) d
      refine mul_left_cancel₀ r0 (this.trans ?_)
      --> ⊢ ↑D - ∑ x ∈ range n, ↑(t x) * (SS (orb bs m x)) d = ↑r * ↑r
      simp only [td, ← pow_two]; /-> ⊢ ↑D - ∑ x ∈ range n, ↑(t x) ^ 2 = ↑r ^ 2 -/ exact_mod_cast sq.symm
    have o : SS (orb bs m n) (orb bs m n) = 1 := by
      have := congrArg (SS (orb bs m n)) e
      --> this : (SS (orb bs m n)) (↑r • orb bs m n) = (SS (orb bs m n)) (d - ∑ j ∈ range n, ↑(t j) • orb bs m j)
      rw [map_sub, form_r, sum_congr rfl fun j hj => by rw [z' j (mem_range.1 hj)]] at this
      --> this : (SS (orb bs m n)) (↑r • orb bs m n) = (SS (orb bs m n)) d - ∑ j ∈ range n, ↑(t j) * 0
      simpa [x, r0] using this
    intro i hi j hj
    --> i : ℕ;  hi : i < n + 1;  j : ℕ;  hj : j < n + 1
    rcases Nat.lt_succ_iff_lt_or_eq.1 hi with a | a <;> rcases Nat.lt_succ_iff_lt_or_eq.1 hj with b | b
    --> a : i < n;  b : j < n
    · exact ih i a j b
    --> a : i < n;  b : j = n
    · rw [b, z i a, if_neg a.ne]
    --> a : i = n;  b : j < n
    · rw [a, z' j b, if_neg b.ne']
    --> a : i = n;  b : j = n
    · rw [a, b, o, if_pos rfl]

def OO (H : Facts) (bs : ℕ) (hb : bs < 2) (n : ℕ) (hn : n ≤ MM bs) : Orbs := ⟨n, phi bs, fun p hp q hq => by
  --> ⊢ (SS (phi bs p)) (phi bs q) = ↑(if p = q then 1 else 0)
  have a := f_orb H bs hb p (by omega)
  --> a : IX bs p < NF bs (LAB bs p) ∧ ORB bs (LAB bs p) (IX bs p) = p
  have b := f_orb H bs hb q (by omega)
  --> b : IX bs q < NF bs (LAB bs q) ∧ ORB bs (LAB bs q) (IX bs q) = q
  by_cases e : LAB bs p = LAB bs q
  --> e : LAB bs p = LAB bs q
  · rw [e] at a
    --> a : IX bs p < NF bs (LAB bs q) ∧ ORB bs (LAB bs q) (IX bs p) = p
    rw [phi, phi, e, orb_on H hb (LAB_lt ..) _ le_rfl _ a.1 _ b.1]
    --> ⊢ (if IX bs p = IX bs q then 1 else 0) = ↑(if p = q then 1 else 0)
    have : IX bs p = IX bs q ↔ p = q := ⟨fun h => by rw [← a.2, h, b.2], fun h => by rw [h]⟩
    simp only [this]; /-> ⊢ (if p = q then 1 else 0) = ↑(if p = q then 1 else 0) -/ split_ifs <;> simp
  --> e : ¬LAB bs p = LAB bs q
  · rw [phi, phi, orb, orb, kS.cc _ _ _ _ _ _ (LAB_lt ..) (LAB_lt ..), if_neg e, if_neg (by rintro rfl; /-> hq : p < n;  b : IX bs p < NF bs (LAB bs p) ∧ ORB bs (LAB bs p) (IX bs p) = p;  e : ¬LAB bs p = LAB bs p  ⊢ False -/ exact e rfl)]⟩

end Sol
end

noncomputable section
namespace Sol
open Finset Numerics
open scoped ComplexConjugate RealInnerProductSpace

/-! The two-electron integrals. -/

lemma pt_s1 (r) (s : Finset ℕ) (a : ℕ → ℂ) (x : ℕ → ℝ) : ∑ i ∈ s, pt r (a i) * x i = pt r (∑ i ∈ s, a i * x i) := by simp only [pt_sum, pt_real]
lemma pt_s2 (r) (s : Finset ℕ) (a b : ℕ → ℂ) : ∑ i ∈ s, (pt r (a i) * pt 0 (b i) + pt (r + 3) (a i) * pt 1 (b i)) = pt r (∑ i ∈ s, a i * b i) := by simp only [pt_sum, pt_mul]
def eP (k : ℕ) (p q r s : Prim) : ℝ := eri k p.a q.a r.a s.a p.A q.A r.A s.A
lemma eP_rot (k) (p q r s : Prim) : eP k p.rot q.rot r.rot s.rot = eP k p q r s := by simp only [eP, eri, Prim.rot, rot_mid, rot_dist]
lemma eP_mir (k) (p q r s : Prim) : eP k p.mir q.mir r.mir s.mir = eP k p q r s := by simp only [eP, eri, Prim.mir, mir_mid, mir_dist]
lemma eP_12 (k) (p q r s : Prim) : eP k p q r s = eP k q p r s := by
  simp only [eP, eri, mid, add_comm q.a p.a, norm_sub_rev q.A, ov, mul_comm q.a p.a, add_comm (_ • q.A) (_ • p.A)]
lemma eP_sw (k) (p q r s : Prim) : eP k p q r s = eP k r s p q := by
  unfold eP eri; /-> ⊢ ov p.a q.a (‖p.A - q.A‖ ^ 2) * ov r.a s.a (‖r.A - s.A‖ ^ 2) * pot k ((p.a + q.a) * (r.a + s.a) / (p.a + q.a + (r.a + s.a))) (‖mid p.a q.a p.A q.A - mid r.a s.a r.A s.A‖ ^ 2) = ov r.a s.a (‖r.A - s.A‖ ^ 2) * ov p.a q.a (‖p.A - q.A‖ ^ 2) * pot k ((r.a + s.a) * (p.a + q.a) / (r.a + s.a + (p.a + q.a))) (‖mid r.a s.a r.A s.A - mid p.a q.a p.A q.A‖ ^ 2) -/ rw [mul_comm (ov ..), mul_comm (p.a + q.a), add_comm (p.a + q.a), norm_sub_rev (mid ..)]
def L4 (bs a b c d i j k l : ℕ) : ℂ := Lm (PF bs a) i fun p => Lm (PF bs b) j fun q => Lm (PF bs c) k fun r => Lm (PF bs d) l fun s => eP bs p q r s
lemma L4_12 (bs a b c d i j k l) : L4 bs a b c d i j k l = L4 bs b a c d j i k l := by
  unfold L4 Lm; rw [Lam_comm]; congr 1; ext p; congr 1; ext q; /-> p q : Prim  ⊢ (Lam (PF bs c / 2) ↑k ↑(PF bs c % 2) fun r => Lam (PF bs d / 2) ↑l ↑(PF bs d % 2) fun s => ↑(eP bs q p r s)) = Lam (PF bs c / 2) ↑k ↑(PF bs c % 2) fun r => Lam (PF bs d / 2) ↑l ↑(PF bs d % 2) fun s => ↑(eP bs p q r s) -/ simp only [eP_12 bs q p]
lemma L4_sw (bs a b c d i j k l) : L4 bs a b c d i j k l = L4 bs c d a b k l i j := by
  simp only [L4, Lm, Lam, mul_sum]; rw [sum4_comm]; scongs; rw [eP_sw]; /-> x✝⁶ : x✝⁷ ∈ range 28;  x✝⁴ : x✝⁵ ∈ range 28;  x✝² : x✝³ ∈ range 28;  x✝ : x✝¹ ∈ range 28  ⊢ (long) -/ ring
lemma L4_red (bs a b c d i j k l) : L4 bs a b c d i j k l = (if (i + j + k + l) % 14 = 0 then 28 * pt (3 * (PF bs a % 2))
    (Lm (PF bs b) j fun q => Lm (PF bs c) k fun r => Lm (PF bs d) l fun s => eP bs (pr (PF bs a / 2) 0) q r s) else 0 : ℝ) := by
  unfold L4 Lm
  --> ⊢ (Lam (PF bs a / 2) ↑i ↑(PF bs a % 2) fun p => Lam (PF bs b / 2) ↑j ↑(PF bs b % 2) fun q => Lam (PF bs c / 2) ↑k ↑(PF bs c % 2) fun r => Lam (PF bs d / 2) ↑l ↑(PF bs d % 2) fun s => ↑(eP bs p q r s)) = ↑(if (i + j + k + l) % 14 = 0 then 28 * pt (3 * (PF bs a % 2)) (Lam (PF bs b / 2) ↑j ↑(PF bs b % 2) fun q => Lam (PF bs c / 2) ↑k ↑(PF bs c % 2) fun r => Lam (PF bs d / 2) ↑l ↑(PF bs d % 2) …) else 0)
  rw [Lam_red _ _ _ (fun p => Lam_rot fun q => Lam_rot fun r => Lam_rot (m' := 0) fun s => by simp [eP_rot]) fun p => Lam_mir fun q => Lam_mir fun r => Lam_mir fun s => by simp [eP_mir]]
  --> ⊢ ↑(if 2 * (↑i + (↑j + (↑k + (↑l + 0)))) = 0 then 28 * (… * zz (7 * ↑(PF bs a % 2))).re else 0) = ↑(if (i + j + k + l) % 14 = 0 then 28 * pt (3 * (PF bs a % 2)) (Lam (PF bs b / 2) ↑j ↑(PF bs b % 2) fun q => Lam (PF bs c / 2) ↑k ↑(PF bs c % 2) fun r => Lam (PF bs d / 2) ↑l ↑(PF bs d % 2) fun s => ↑(eP bs (pr (PF bs a / 2) 0) q r s)) else 0)
  rw [pt, show (21 * ((3 * (PF bs a % 2) : ℕ) : ZMod 28)) = 7 * (PF bs a % 2 : ℕ) by rw [Nat.cast_mul, ← mul_assoc]; /-> ⊢ 21 * ↑3 * ↑(PF bs a % 2) = 7 * ↑(PF bs a % 2) -/ rfl,
    show (i + (j + (k + (l + 0))) : ZMod 28) = (i + j + k + l : ℕ) - (0 : ℕ) by push_cast; /-> ⊢ ↑i + (↑j + (↑k + (↑l + 0))) = ↑i + ↑j + ↑k + ↑l - 0 -/ ring]
  --> ⊢ ↑(if 2 * (↑(i + j + k + l) - ↑0) = 0 then … else 0) = ↑(if (i + j + k + l) % 14 = 0 then 28 * (… * zz (7 * ↑(PF bs a % 2))).re else 0)
  simp only [two_eq, Nat.zero_mod, eq_comm (a := 0)]

lemma Lc_eq (a m F) : Lc a m F = cs (14 * (a % 2)) * Lm a (13 * m % 14) F := by
  simp only [Lc, Lm, Lam, mul_sum, ← mul_assoc]; scong g hg; congr 1
  --> g : ℕ;  hg : g ∈ range 28
  --> ⊢ zz (ph (-↑m) (-↑(a % 2)) g) = ↑(cs (14 * (a % 2))) * zz (ph (↑(13 * m % 14)) (↑(a % 2)) g)
  have e := (two_eq (13 * m % 14) (13 * m)).2 (by omega)
  --> e : 2 * (↑(13 * m) - ↑(13 * m % 14)) = 0
  generalize 13 * m % 14 = k at *
  --> k : ℕ;  e : 2 * (↑(13 * m) - ↑k) = 0
  --> ⊢ zz (ph (-↑m) (-↑(a % 2)) g) = ↑(cs (14 * (a % 2))) * zz (ph (↑k) (↑(a % 2)) g)
  push_cast at e
  --> e : 2 * (13 * ↑m - ↑k) = 0
  rcases Nat.mod_two_eq_zero_or_one a with h | h <;> rw [h]
  --> h : a % 2 = 0  ⊢ zz (ph (-↑m) (-↑0) g) = ↑(cs (14 * 0)) * zz (ph (↑k) (↑0) g)
  · simp [cs_eq]; congr 1; unfold ph; /-> ⊢ 2 * -↑m * ↑g + 0 * (7 + 14 * ↑(g / 14)) = 2 * ↑k * ↑g + 0 * (7 + 14 * ↑(g / 14)) -/ linear_combination g * e - (m * g : ZMod 28) * z28
  --> h : a % 2 = 1  ⊢ zz (ph (-↑m) (-↑1) g) = ↑(cs (14 * 1)) * zz (ph (↑k) (↑1) g)
  · rw [show (cs (14 * 1) : ℂ) = zz 14 by simp [cs_eq, zz_14], ← zz_add]; congr 1; unfold ph; push_cast
    --> ⊢ 2 * -↑m * ↑g + -1 * (7 + 14 * ↑(g / 14)) = 14 + (2 * ↑k * ↑g + 1 * (7 + 14 * ↑(g / 14)))
    linear_combination g * e - (m * g + 1 + (g / 14 : ℕ) : ZMod 28) * z28

lemma tp_sy (a m c k) : tp (sy Prim.v a m) (sy Prim.v c k) = sy (fun p => sy (fun q => tp p.v q.v) c k) a m := by
  rw [← tp.flip_apply, sy_map]; /-> ⊢ sy (fun p => (tp.flip (sy Prim.v c k)) p.v) a m = sy (fun p => sy (fun q => (tp p.v) q.v) c k) a m -/ simp only [LinearMap.flip_apply, sy_map (tp _)]

lemma K2_sy (bs a b c d i j k l) : K2 bs (tp (sy Prim.v (PF bs a) i) (sy Prim.v (PF bs b) j)) (tp (sy Prim.v (PF bs c) k) (sy Prim.v (PF bs d) l)) =
    cs (14 * (PF bs a % 2)) * cs (14 * (PF bs b % 2)) * L4 bs a c b d (13 * i % 14) k (13 * j % 14) l := by
  rw [tp_sy]; simp only [sy_l]; simp only [tp_sy, sy_r, K2_prim, Lc_eq, L4]
  --> ⊢ (↑(cs (14 * (PF bs a % 2))) * Lm (PF bs a) (13 * i % 14) fun p => ↑(cs (14 * (PF bs b % 2))) * Lm (PF bs b) (13 * j % 14) fun p_1 => Lm (PF bs c) k fun p_2 => Lm (PF bs d) l fun p_3 => ↑(eri bs p.a p_2.a p_1.a p_3.a p.A p_2.A p_1.A p_3.A)) = … * Lm (PF bs a) (13 * i % 14) fun p => Lm (PF bs c) k fun q => Lm (PF bs b) (13 * j % 14) fun r => Lm (PF bs d) l fun s => ↑(eP bs p q r s)
  simp only [Lm, Lam, mul_sum]; scong g hg; rw [sum_comm]; scongs; unfold eP; /-> g : ℕ;  hg : g ∈ range 28;  x✝⁴ : x✝⁵ ∈ range 28;  x✝² : x✝³ ∈ range 28;  x✝ : x✝¹ ∈ range 28  ⊢ (long) -/ ring

lemma tp_sums (s t : Finset ℕ) (c d : ℕ → ℂ) (f g : ℕ → V1) : tp (∑ i ∈ s, c i • f i) (∑ j ∈ t, d j • g j) = ∑ i ∈ s, c i • ∑ j ∈ t, d j • tp (f i) (g j) := by
  rw [map_sum tp, LinearMap.sum_apply]; scongs; rw [map_smul, LinearMap.smul_apply]; /-> x✝¹ : ℕ;  x✝ : x✝¹ ∈ s  ⊢ c x✝¹ • (tp (f x✝¹)) (∑ j ∈ t, d j • g j) = c x✝¹ • ∑ j ∈ t, d j • (tp (f x✝¹)) (g j) -/ simp only [map_sum, map_smul]

abbrev R8 := ℕ → ℕ → ℕ → ℕ → ℕ → ℕ → ℕ → ℕ → ℝ
abbrev R4 := ℕ → ℕ → ℕ → ℕ → ℝ
lemma memo {α : Type} (f : ℕ → ℕ → ℕ → ℕ → ℕ → ℕ → ℕ → ℕ → α) {a b c d i j k l a' b' c' d' i' j' k' l' : ℕ} :
    (if a' = a ∧ b' = b ∧ c' = c ∧ d' = d ∧ i' = i ∧ j' = j ∧ k' = k ∧ l' = l then f a' b' c' d' i' j' k' l' else f a b c d i j k l) = f a b c d i j k l := by
  split_ifs with h <;> simp only [h]

lemma pr_GJ (H : Facts) {s g} (hs : s < nS) (hg : g < 28) : pr s (GJ s (LJ s g)) = pr s g := by
  obtain ⟨l, e7, ey, ez⟩ := (f_shell H).2 s hs g hg
  --> l : LJ s g < NG s;  e7 : GJ s (LJ s g) % 7 = g % 7;  ey : SH s 1 = 0 ∨ GJ s (LJ s g) / 14 = g / 14
  --> ez : SH s 2 = 0 ∨ GJ s (LJ s g) % 2 = g % 2
  generalize GJ _ _ = k at *
  --> k : ℕ;  e7 : k % 7 = g % 7;  ey : SH s 1 = 0 ∨ k / 14 = g / 14;  ez : SH s 2 = 0 ∨ k % 2 = g % 2
  --> ⊢ pr s k = pr s g
  have e : (4 * k : ZMod 28) = 4 * g := by norm_cast; rw [ZMod.natCast_eq_natCast_iff']; omega
  have y : (zz (14 * (k / 14 : ℕ))).re * SH s 1 = (zz (14 * (g / 14 : ℕ))).re * SH s 1 := by rcases ey with h | h <;> simp [h]
  have z : (zz (14 * k)).re * SH s 2 = (zz (14 * g)).re * SH s 2 := by
    rcases ez with h | h
    --> h : SH s 2 = 0
    · simp [h]
    --> h : k % 2 = g % 2
    · rw [show (14 * k : ZMod 28) = 14 * g by norm_cast; rw [ZMod.natCast_eq_natCast_iff']; omega]
  have : pos s k = pos s g := by ext i; /-> i : Fin 3  ⊢ (pos s k).ofLp i = (pos s g).ofLp i -/ fin_cases i <;> simp [pos, mv, mv3, e, y, z]
  simp only [pr, this]

lemma sgp_pow (n) : sgp n = (-1) ^ n := by rw [neg_one_pow_eq_pow_mod_two, sgp]; rcases Nat.mod_two_eq_zero_or_one n with h | h <;> simp [h]
lemma sgp_add (a b) : sgp (a + b) = sgp a * sgp b := by simp only [sgp_pow, pow_add]
lemma sgp_sq (n) : sgp n ^ 2 = 1 := by unfold sgp; split_ifs <;> norm_num
lemma ph_bar (a m g : ℕ) : conj (zz (ph m (a % 2 : ℕ) g)) = sgp a * zz (ph (13 * m % 14 : ℕ) (a % 2 : ℕ) g) := by
  have e := (two_eq (13 * m % 14) (13 * m)).2 (by omega)
  --> e : 2 * (↑(13 * m) - ↑(13 * m % 14)) = 0
  generalize 13 * m % 14 = k at *
  --> k : ℕ;  e : 2 * (↑(13 * m) - ↑k) = 0
  --> ⊢ (starRingEnd ℂ) (zz (ph (↑m) (↑(a % 2)) g)) = ↑(sgp a) * zz (ph (↑k) (↑(a % 2)) g)
  push_cast at e
  --> e : 2 * (13 * ↑m - ↑k) = 0
  rw [ph_conj, sgp]
  --> ⊢ zz (ph (-↑m) (-↑(a % 2)) g) = ↑(if a % 2 = 0 then 1 else -1) * zz (ph (↑k) (↑(a % 2)) g)
  rcases Nat.mod_two_eq_zero_or_one a with h | h <;> rw [h]
  --> h : a % 2 = 0  ⊢ zz (ph (-↑m) (-↑0) g) = ↑(if 0 = 0 then 1 else -1) * zz (ph (↑k) (↑0) g)
  · simp; congr 1; unfold ph; linear_combination g * e - (m * g : ZMod 28) * z28
  --> h : a % 2 = 1  ⊢ zz (ph (-↑m) (-↑1) g) = ↑(if 1 = 0 then 1 else -1) * zz (ph (↑k) (↑1) g)
  · rw [if_neg one_ne_zero, show ((-1 : ℝ) : ℂ) = zz 14 by simp [zz_14], ← zz_add]; congr 1; unfold ph; push_cast
    --> ⊢ 2 * -↑m * ↑g + -1 * (7 + 14 * ↑(g / 14)) = 14 + (2 * ↑k * ↑g + 1 * (7 + 14 * ↑(g / 14)))
    linear_combination g * e - (m * g + 1 + (g / 14 : ℕ) : ZMod 28) * z28
lemma Lm_conj (a m F) : conj (Lm a m F) = sgp a * Lm a (13 * m % 14) fun p => conj (F p) := by
  simp only [Lm, Lam, map_sum, map_mul, ph_bar a m, mul_sum, mul_assoc]
lemma Lm_mul (a m c) (F : Prim → ℂ) : (Lm a m fun p => c * F p) = c * Lm a m F := by simp only [Lm, Lam, mul_sum, mul_left_comm c]
lemma BK_bar (k m a b) : BK k m a b = sgp a * sgp b * BK k (13 * m % 14) a b := by
  simp only [BK, mul_sum]; scong g hg
  --> g : ℕ;  hg : g ∈ range 28
  --> ⊢ 28 * (cs (phs b m g + 21 * (a % 2)) * KPs k (a / 2) (b / 2) g) = sgp a * sgp b * (28 * (cs (phs b (13 * m % 14) g + 21 * (a % 2)) * KPs k (a / 2) (b / 2) g))
  simp only [cs_eq, Nat.cast_add, phs_eq, zz_add]
  --> ⊢ 28 * ((zz (ph (↑m) (↑(b % 2)) g) * zz ↑(21 * (a % 2))).re * KPs k (a / 2) (b / 2) g) = sgp a * sgp b * (28 * ((zz (ph (↑(13 * m % 14)) (↑(b % 2)) g) * zz ↑(21 * (a % 2))).re * KPs k (a / 2) (b / 2) g))
  rw [← Complex.conj_conj (zz (ph m _ g)), ph_bar]
  --> ⊢ 28 * (((starRingEnd ℂ) (↑(sgp b) * …) * zz ↑(21 * (a % 2))).re * KPs k (a / 2) (b / 2) g) = sgp a * sgp b * (28 * ((zz (ph (↑(13 * m % 14)) (↑(b % 2)) g) * zz ↑(21 * (a % 2))).re * KPs k (a / 2) (b / 2) g))
  generalize zz (ph _ _ g) = z, sgp b = y
  --> z : ℂ;  y : ℝ
  --> ⊢ 28 * (((starRingEnd ℂ) (↑y * z) * zz ↑(21 * (a % 2))).re * KPs k (a / 2) (b / 2) g) = sgp a * y * (28 * ((z * zz ↑(21 * (a % 2))).re * KPs k (a / 2) (b / 2) g))
  rcases Nat.mod_two_eq_zero_or_one a with h | h <;> simp [sgp, h, zz_21] <;> ring

lemma CO_bar (H : Facts) {bs m} (hb : bs < 2) (hm : m < 14) (i) : i < NF bs m → ∀ a ∈ range (NF bs m), CO bs (13 * m % 14) i a = sgp (EPS bs m i) * sgp (PF bs a) * CO bs m i a := by
  obtain ⟨nf, cd⟩ := f_cd H bs hb m hm
  --> nf : NF bs (13 * m % 14) = NF bs m
  --> cd : ∀ i < NF bs m, ∀ a < NF bs m, CD bs (13 * m % 14) i a = sgp (EPS bs m i) * sgp (PF bs a) * CD bs m i a
  have bk := BK_bar 0 m
  --> bk : ∀ (a b : ℕ), BK 0 m a b = sgp a * sgp b * BK 0 (13 * m % 14) a b
  generalize 13 * m % 14 = k at *
  --> k : ℕ;  nf : NF bs k = NF bs m
  --> cd : ∀ i < NF bs m, ∀ a < NF bs m, CD bs k i a = sgp (EPS bs m i) * sgp (PF bs a) * CD bs m i a
  --> bk : ∀ (a b : ℕ), BK 0 m a b = sgp a * sgp b * BK 0 k a b
  --> ⊢ i < NF bs m → ∀ a ∈ range (NF bs m), CO bs k i a = sgp (EPS bs m i) * sgp (PF bs a) * CO bs m i a
  induction i using Nat.strong_induction_on with | _ i ih
  --> ih : ∀ m_1 < i, m_1 < NF bs m → ∀ a ∈ range (NF bs m), CO bs k m_1 a = sgp (EPS bs m m_1) * sgp (PF bs a) * CO bs m m_1 a
  intro hi a ha
  --> hi : i < NF bs m;  a : ℕ;  ha : a ∈ range (NF bs m)
  have cd := fun a (ha : a ∈ range (NF bs m)) => cd i hi a (mem_range.1 ha)
  --> cd : ∀ a ∈ range (NF bs m), CD bs k i a = sgp (EPS bs m i) * sgp (PF bs a) * CD bs m i a
  have sd : ∀ a, sgp (PF bs a) * SD bs k i a = sgp (EPS bs m i) * SD bs m i a := fun a => by simp only [SD, nf, mul_sum]; scong b hb; rw [cd b hb, bk]; /-> ha : a✝ ∈ range (NF bs m);  b : ℕ;  hb : b ∈ range (NF bs m)  ⊢ sgp (PF bs a) * (sgp (EPS bs m i) * sgp (PF bs b) * CD bs m i b * BK 0 k (PF bs a) (PF bs b)) = sgp (EPS bs m i) * (CD bs m i b * (sgp (PF bs a) * sgp (PF bs b) * BK 0 k (PF bs a) (PF bs b))) -/ ring
  have t : ∀ j ∈ range i, ∑ b ∈ range (NF bs m), CO bs k j b * SD bs k i b = sgp (EPS bs m j) * sgp (EPS bs m i) * ∑ b ∈ range (NF bs m), CO bs m j b * SD bs m i b := fun j hj => by
    --> j : ℕ;  hj : j ∈ range i
    --> ⊢ ∑ b ∈ range (NF bs m), CO bs k j b * SD bs k i b = sgp (EPS bs m j) * sgp (EPS bs m i) * ∑ b ∈ range (NF bs m), CO bs m j b * SD bs m i b
    rw [mul_sum]; scong b hb; rw [ih j (mem_range.1 hj) ((mem_range.1 hj).trans hi) b hb]; /-> b : ℕ;  hb : b ∈ range (NF bs m)  ⊢ sgp (EPS bs m j) * sgp (PF bs b) * CO bs m j b * SD bs k i b = sgp (EPS bs m j) * sgp (EPS bs m i) * (CO bs m j b * SD bs m i b) -/ linear_combination sgp (EPS bs m j) * CO bs m j b * sd b
  rw [CO.eq_1 bs k, CO.eq_1 bs m, nf, ← mul_div_assoc, mul_sub, mul_sum]
  refine congrArg₂ _ (congrArg₂ _ (cd a ha) ?_) (congrArg _ (congrArg₂ _ ?_ ?_))
  --> ⊢ ∑ j ∈ range i, (∑ b ∈ range (NF bs m), CO bs k j b * SD bs k i b) * CO bs k j a = ∑ i_1 ∈ range i, sgp (EPS bs m i) * sgp (PF bs a) * ((∑ b ∈ range (NF bs m), CO bs m i_1 b * SD bs m i b) * CO bs m i_1 a)
  · scong j hj; rw [t j hj, ih j (mem_range.1 hj) ((mem_range.1 hj).trans hi) a ha]
    --> j : ℕ;  hj : j ∈ range i
    --> ⊢ (sgp (EPS bs m j) * sgp (EPS bs m i) * ∑ b ∈ range (NF bs m), CO bs m j b * SD bs m i b) * (sgp (EPS bs m j) * sgp (PF bs a) * CO bs m j a) = sgp (EPS bs m i) * sgp (PF bs a) * ((∑ b ∈ range (NF bs m), CO bs m j b * SD bs m i b) * CO bs m j a)
    linear_combination sgp (EPS bs m i) * sgp (PF bs a) * (∑ b ∈ range (NF bs m), CO bs m j b * SD bs m i b) * CO bs m j a * sgp_sq (EPS bs m j)
  --> ⊢ ∑ b ∈ range (NF bs m), CD bs k i b * SD bs k i b = ∑ b ∈ range (NF bs m), CD bs m i b * SD bs m i b
  · scong b hb; rw [cd b hb]; /-> b : ℕ;  hb : b ∈ range (NF bs m)  ⊢ sgp (EPS bs m i) * sgp (PF bs b) * CD bs m i b * SD bs k i b = CD bs m i b * SD bs m i b -/ linear_combination sgp (EPS bs m i) * CD bs m i b * sd b + CD bs m i b * SD bs m i b * sgp_sq (EPS bs m i)
  --> ⊢ ∑ j ∈ range i, (∑ b ∈ range (NF bs m), CO bs k j b * SD bs k i b) ^ 2 = ∑ j ∈ range i, (∑ b ∈ range (NF bs m), CO bs m j b * SD bs m i b) ^ 2
  · scong j hj; /-> j : ℕ;  hj : j ∈ range i  ⊢ (∑ b ∈ range (NF bs m), CO bs k j b * SD bs k i b) ^ 2 = (∑ b ∈ range (NF bs m), CO bs m j b * SD bs m i b) ^ 2 -/ simp only [t j hj, mul_pow, sgp_sq, one_mul]

def Of (bs m i : ℕ) (F : Prim → ℂ) : ℂ := ∑ a ∈ range (NF bs m), CO bs m i a * Lm (PF bs a) m F
lemma Of_mul (bs m i c) (F : Prim → ℂ) : (Of bs m i fun p => c * F p) = c * Of bs m i F := by simp only [Of, Lm_mul, mul_sum, mul_left_comm c]
lemma Lm_sum (a m) (s : Finset ℕ) (F : ℕ → Prim → ℂ) : (Lm a m fun p => ∑ i ∈ s, F i p) = ∑ i ∈ s, Lm a m (F i) := by simp only [Lm, Lam, mul_sum]; /-> ⊢ ∑ x ∈ range 28, ∑ i ∈ s, zz (ph (↑m) (↑(a % 2)) x) * F i (pr (a / 2) x) = ∑ i ∈ s, ∑ g ∈ range 28, zz (ph (↑m) (↑(a % 2)) g) * F i (pr (a / 2) g) -/ exact sum_comm
lemma Of_comm (bs m i k j) (F : Prim → Prim → ℂ) : (Of bs m i fun p => Of bs k j fun q => F p q) = Of bs k j fun q => Of bs m i fun p => F p q := by
  simp only [Of, Lm_sum, Lm_mul, mul_sum]; rw [sum_comm]; scong a ha; scong b hb; rw [mul_left_comm]; unfold Lm; /-> a : ℕ;  ha : a ∈ range (NF bs k);  b : ℕ;  hb : b ∈ range (NF bs m)  ⊢ ↑(CO bs k j a) * (↑(CO bs m i b) * Lam (PF bs b / 2) ↑m ↑(PF bs b % 2) fun p => Lam (PF bs a / 2) ↑k ↑(PF bs a % 2) fun q => F p q) = ↑(CO bs k j a) * (↑(CO bs m i b) * Lam (PF bs a / 2) ↑k ↑(PF bs a % 2) fun p => Lam (PF bs b / 2) ↑m ↑(PF bs b % 2) fun p_1 => F p_1 p) -/ rw [Lam_comm]
def Ok (bs m i : ℕ) : Prop := bs < 2 ∧ m < 14 ∧ i < NF bs m
lemma Ok.bar (H : Facts) {bs m i} (h : Ok bs m i) : Ok bs (13 * m % 14) i := ⟨h.1, by omega, (f_cd H bs h.1 m h.2.1).1 ▸ h.2.2⟩
lemma Of_conj (H : Facts) {bs m i} (h : Ok bs m i) (F) : conj (Of bs m i F) = sgp (EPS bs m i) * Of bs (13 * m % 14) i fun p => conj (F p) := by
  simp only [Of, map_sum, map_mul, Complex.conj_ofReal, Lm_conj _ m, mul_sum, (f_cd H bs h.1 m h.2.1).1]; scong a ha
  --> a : ℕ;  ha : a ∈ range (NF bs m)
  --> ⊢ ↑(CO bs m i a) * (↑(sgp (PF bs a)) * Lm (PF bs a) (13 * m % 14) fun p => (starRingEnd ℂ) (F p)) = ↑(sgp (EPS bs m i)) * (↑(CO bs (13 * m % 14) i a) * Lm (PF bs a) (13 * m % 14) fun p => (starRingEnd ℂ) (F p))
  simp only [← mul_assoc, ← Complex.ofReal_mul, CO_bar H h.1 h.2.1 i h.2.2 a ha, ← sq, sgp_sq, one_mul, mul_comm (CO bs m i a)]
def G8 (bs a b c d i j k l : ℕ) : ℂ := Of bs a i fun p => Of bs b j fun q => Of bs c k fun r => Of bs d l fun s => eP bs p q r s
lemma G8_12 (bs a b c d i j k l) : G8 bs a b c d i j k l = G8 bs b a c d j i k l := by
  unfold G8; rw [Of_comm]; refine congrArg _ (funext fun p => congrArg _ (funext fun q => ?_)); /-> p q : Prim  ⊢ (Of bs c k fun r => Of bs d l fun s => ↑(eP bs q p r s)) = Of bs c k fun r => Of bs d l fun s => ↑(eP bs p q r s) -/ simp only [eP_12 bs q p]
lemma G8_eq (bs a b c d i j k l) : G8 bs a b c d i j k l = ∑ w ∈ range (NF bs a), CO bs a i w * ∑ x ∈ range (NF bs b), CO bs b j x * ∑ y ∈ range (NF bs c), CO bs c k y * ∑ z ∈ range (NF bs d), CO bs d l z * L4 bs w x y z a b c d := by
  simp only [G8, Of, Lm_sum, Lm_mul, L4]
lemma G8_sw (bs a b c d i j k l) : G8 bs a b c d i j k l = G8 bs c d a b k l i j := by
  simp only [G8_eq, mul_sum]; rw [sum4_comm]; scongs; rw [L4_sw]; /-> x✝⁶ : x✝⁷ ∈ range (NF bs c);  x✝⁴ : x✝⁵ ∈ range (NF bs d);  x✝² : x✝³ ∈ range (NF bs a);  x✝ : x✝¹ ∈ range (NF bs b)  ⊢ ↑(CO bs a i x✝³) * (↑(CO bs b j x✝¹) * (↑(CO bs c k x✝⁷) * (↑(CO bs d l x✝⁵) * L4 bs x✝⁷ x✝⁵ x✝³ x✝¹ c d a b))) = ↑(CO bs c k x✝⁷) * (↑(CO bs d l x✝⁵) * (↑(CO bs a i x✝³) * (↑(CO bs b j x✝¹) * L4 bs x✝⁷ x✝⁵ x✝³ x✝¹ c d a b))) -/ ring
lemma L4_real (bs a b c d i j k l) : conj (L4 bs a b c d i j k l) = L4 bs a b c d i j k l := by rw [L4_red, Complex.conj_ofReal]
lemma G8_real (bs a b c d i j k l) : conj (G8 bs a b c d i j k l) = G8 bs a b c d i j k l := by simp only [G8_eq, map_sum, map_mul, Complex.conj_ofReal, L4_real]

lemma K2_orb (H : Facts) {bs a b i j} (ha : Ok bs a i) (hb : Ok bs b j) (c d k l) : K2 bs (tp (orb bs a i) (orb bs b j)) (tp (orb bs c k) (orb bs d l)) =
    sgp (EPS bs a i + EPS bs b j) * G8 bs (13 * a % 14) c (13 * b % 14) d i k j l := by
  have e : ∀ f c d k l, K2 bs f (tp (orb bs c k) (orb bs d l)) = Of bs c k fun p => Of bs d l fun q => K2 bs f (tp p.v q.v) := by
    intros; /-> f✝ : ↥V2  ⊢ ((K2 bs) f✝) ((tp (orb bs c✝ k✝)) (orb bs d✝ l✝)) = Of bs c✝ k✝ fun p => Of bs d✝ l✝ fun q => ((K2 bs) f✝) ((tp p.v) q.v) -/ simp only [orb, cmb, tp_sums, form_r, tp_sy, sy_r, Of, Lm_sum, Lm_mul]
  rw [K2_symm, e, Of_conj H ha]; simp only [Of_conj H hb, ← K2_symm, e, K2_prim, Of_mul, sgp_add, Complex.ofReal_mul, mul_assoc, G8, eP]
  --> ⊢ ↑(sgp (EPS bs a i)) * (↑(sgp (EPS bs b j)) * Of bs (13 * a % 14) i fun p => Of bs (13 * b % 14) j fun p_1 => Of bs c k fun p_2 => Of bs d l fun q => ↑(eri bs p.a p_2.a p_1.a q.a p.A p_2.A p_1.A q.A)) = ↑(sgp (EPS bs a i)) * (↑(sgp (EPS bs b j)) * Of bs (13 * a % 14) i fun p => Of bs c k fun q => Of bs (13 * b % 14) j fun r => Of bs d l fun s => ↑(eri bs p.a q.a r.a s.a p.A q.A r.A s.A))
  refine congrArg _ (congrArg _ (congrArg _ (funext fun p => Of_comm ..)))

def ET (bs p q r s : ℕ) : ℝ := (K2 bs (tp (phi bs p) (phi bs q)) (tp (phi bs r) (phi bs s))).re
lemma ok_lab (H : Facts) {bs p} (hb : bs < 2) (hp : p < MM bs) : Ok bs (LAB bs p) (IX bs p) := ⟨hb, LAB_lt .., (f_orb H bs hb p hp).1⟩
lemma two_real (bs p q r s) : K2 bs (tp (phi bs p) (phi bs q)) (tp (phi bs r) (phi bs s)) =
    (if (LAB bs p + LAB bs q) % 14 = (LAB bs r + LAB bs s) % 14 then ET bs p q r s else 0 : ℝ) := by
  split_ifs with h
  --> h : (LAB bs p + LAB bs q) % 14 = (LAB bs r + LAB bs s) % 14
  --> ⊢ ((K2 bs) ((tp (phi bs p)) (phi bs q))) ((tp (phi bs r)) (phi bs s)) = ↑(ET bs p q r s)
  · refine (Complex.conj_eq_iff_re.1 ?_).symm
    --> ⊢ (starRingEnd ℂ) (… ((tp (phi bs r)) (phi bs s))) = ((K2 bs) ((tp (phi bs p)) (phi bs q))) ((tp (phi bs r)) (phi bs s))
    simp only [phi, orb, cmb, tp_sums, form_l]; simp only [form_r, K2_sy]; simp only [map_sum, map_mul, Complex.conj_ofReal, L4_real]
  --> h : ¬(LAB bs p + LAB bs q) % 14 = (LAB bs r + LAB bs s) % 14
  --> ⊢ ((K2 bs) ((tp (phi bs p)) (phi bs q))) ((tp (phi bs r)) (phi bs s)) = ↑0
  · simp only [phi, orb, cmb, tp_sums, form_l]; simp only [form_r, K2_sy]
    simp only [L4_red, if_neg (show ¬(13 * LAB bs p % 14 + LAB bs r + 13 * LAB bs q % 14 + LAB bs s) % 14 = 0 by omega)]; /-> ⊢ ∑ x ∈ range (NF bs (LAB bs p)), (starRingEnd ℂ) ↑(CO bs (LAB bs p) (IX bs p) x) * ∑ x_1 ∈ range (NF bs (LAB bs q)), (starRingEnd ℂ) ↑(CO bs (LAB bs q) (IX bs q) x_1) * ∑ x_2 ∈ range (NF bs (LAB bs r)), ↑(CO bs (LAB bs r) (IX bs r) x_2) * ∑ x_3 ∈ range (NF bs (LAB bs s)), ↑(CO bs (LAB bs s) (IX bs s) x_3) * (↑(cs (14 * (PF bs x % 2))) * ↑(cs (14 * (PF bs x_1 % 2))) * ↑0) = ↑0 -/ simp

def Ap (n : ℕ) (x : ℝ) : Prop := n ≠ 0 → |(n : ℝ) - 8589934592 - x| ≤ 0.51
lemma ap_fix (x) : Ap (Numerics.fix x) x := by
  unfold Numerics.fix; extract_lets n; clear_value n; split_ifs with h
  --> n : ℕ;  h : |↑n - 8589934592 - x| ≤ 0.51  ⊢ Ap n x
  exacts [fun _ => h, fun h => (h rfl).elim]
lemma Ap.neg {n c} {z : ℂ} (h : Ap n (c * z.re)) (e) : Ap (negIf e n) (c * (sgp e * z).re) := by
  rw [Complex.re_ofReal_mul]; unfold negIf sgp
  --> ⊢ Ap (if e % 2 = 0 ∨ n = 0 then n else 17179869184 - n) (c * ((if e % 2 = 0 then 1 else -1) * z.re))
  by_cases a : e % 2 = 0
  --> a : e % 2 = 0
  · simpa [a] using h
  --> a : ¬e % 2 = 0
  by_cases b : n = 0
  --> b : n = 0
  · simp [b, Ap]
  --> b : ¬n = 0
  rw [if_neg (not_or.2 ⟨a, b⟩), if_neg a]; intro k
  --> k : 17179869184 - n ≠ 0  ⊢ |↑(17179869184 - n) - 8589934592 - c * (-1 * z.re)| ≤ 0.51
  rw [Nat.cast_sub (by omega), ← abs_neg]; refine le_of_eq_of_le (congrArg _ ?_) (h b); push_cast; /-> ⊢ -(17179869184 - ↑n - 8589934592 - c * (-1 * z.re)) = ↑n - 8589934592 - c * z.re -/ ring

def FixOK (bs : ℕ) (sc : ℝ) (E : ℕ → ℕ → ℕ → ℕ → ℕ) : Prop := ∀ p < MM bs, ∀ q < MM bs, ∀ r < MM bs, ∀ s < MM bs,
  (LAB bs p + LAB bs q) % 14 = (LAB bs r + LAB bs s) % 14 → Ap (E p q r s) (sc * ET bs p q r s)

lemma two_ok (H : Facts) (bs) (hb : bs < 2) (sc : ℝ) (Sa Sb Sc Sd Ta Tb Tc Qa Qb Qc : R8) (Sz Qz : ℕ → ℕ → ℕ → R4) (Td Na Nb Nc Nd : ℕ → ℕ → ℕ → ℕ → ℕ → ℕ → ℕ → ℕ → ℕ) (EN)
    (hSa : ∀ a b c d i j k l, Sa a b c d i j k l = if mirrored bs a b c d j k l = 0 then eriP bs a b (GP bs b j) c (GP bs c k) d (GP bs d l) else 0)
    (hSb : ∀ a b c d i j k l, Sb a b c d i j k l = ∑ x ∈ range (NG (PF bs d / 2)), WG (PF bs d) l x i * Sz a b c (AF bs d) j k x)
    (hSc : ∀ a b c d i j k l, Sc a b c d i j k l = ∑ x ∈ range (NG (PF bs c / 2)), (WG (PF bs c) k x i * Sb a b (AF bs c) d 0 j x l + WG (PF bs c) k x (i + 3) * Sb a b (AF bs c) d 1 j x l))
    (hSd : ∀ a b c d i j k l, Sd a b c d i j k l = 28 * ∑ x ∈ range (NG (PF bs b / 2)), (WG (PF bs b) j x (3 * (PF bs a % 2)) * Sc (AF bs a) (AF bs b) c d 0 x k l + WG (PF bs b) j x (3 * (PF bs a % 2) + 3) * Sc (AF bs a) (AF bs b) c d 1 x k l))
    (hTa : ∀ a b c d i j k l, Ta a b c d i j k l = ∑ x ∈ range (NF bs d), CO bs d l x * Qc i j k x a b c d)
    (hTb : ∀ a b c d i j k l, Tb a b c d i j k l = ∑ x ∈ range (NF bs c), CO bs c k x * Ta a b c d i j x l)
    (hTc : ∀ a b c d i j k l, Tc a b c d i j k l = ∑ x ∈ range (NF bs b), CO bs b j x * Tb a b c d i x k l)
    (hTd : ∀ a b c d i j k l, Td a b c d i j k l = Numerics.fix (sc * ∑ x ∈ range (NF bs a), CO bs a i x * Tc a b c d x j k l))
    (hSz : ∀ a b c d j k l, Sz a b c d j k l = if mirrored bs a b c d j k l = 0 then Sa a b c d 0 j k l else
      if mirrored bs a b c d (MJ bs b j) (MJ bs c k) (MJ bs d l) = 0 then Sa a b c d 0 (MJ bs b j) (MJ bs c k) (MJ bs d l) else eriP bs a b (GP bs b j) c (GP bs c k) d (GP bs d l))
    (hQz : ∀ a b c d j k l, Qz a b c d j k l = if l ≤ 7 then Sd a b c d 0 j k l else
      if (PF bs a + PF bs b + PF bs c + PF bs d) % 2 = 0 then Sd a b c d 0 (13 * j % 14) (13 * k % 14) (13 * l % 14) else -Sd a b c d 0 (13 * j % 14) (13 * k % 14) (13 * l % 14))
    (hQa : ∀ a b c d i j k l, Qa a b c d i j k l = if a ≤ c then Qz a b c d j k l else Qz c d a b l i j)
    (hQb : ∀ a b c d i j k l, Qb a b c d i j k l = if c ≤ d then Qa a b c d i j k l else Qa a b d c i j l k)
    (hQc : ∀ a b c d i j k l, Qc a b c d i j k l = if a ≤ b then Qb a b c d i j k l else Qb b a c d j i k l)
    (hNa : ∀ a b c d i j k l, Na a b c d i j k l = if 14 * a + b ≤ 14 * c + d then Td a b c d i j k l else Td c d a b k l i j)
    (hNb : ∀ a b c d i j k l, Nb a b c d i j k l = if c ≤ d then Na a b c d i j k l else Na a b d c i j l k)
    (hNc : ∀ a b c d i j k l, Nc a b c d i j k l = if a ≤ b then Nb a b c d i j k l else Nb b a c d j i k l)
    (hNd : ∀ a b c d i j k l, Nd a b c d i j k l = if KEEP a b c = 1 then Nc a b c d i j k l else
      negIf (EPS bs a i + EPS bs b j + EPS bs c k + EPS bs d l) (Nc (13 * a % 14) (13 * b % 14) (13 * c % 14) (13 * d % 14) i j k l))
    (hEN : ∀ p q r s, EN p q r s = negIf (EPS bs (LAB bs p) (IX bs p) + EPS bs (LAB bs q) (IX bs q))
      (Nd (13 * LAB bs p % 14) (LAB bs r) (13 * LAB bs q % 14) (LAB bs s) (IX bs p) (IX bs r) (IX bs q) (IX bs s))) : FixOK bs sc EN := by
  have e0 : ∀ a b g c h d f, eriP bs a b g c h d f = eP bs (pr (PF bs a / 2) 0) (pr (PF bs b / 2) g) (pr (PF bs c / 2) h) (pr (PF bs d / 2) f) := by
    intros; /-> ⊢ eriP bs a✝ b✝ g✝ c✝ h✝ d✝ f✝ = eP bs (pr (PF bs a✝ / 2) 0) (pr (PF bs b✝ / 2) g✝) (pr (PF bs c✝ / 2) h✝) (pr (PF bs d✝ / 2) f✝) -/ simp only [eriP, PT, midp_eq, potn_eq, sq3_eq, eP, eri, pr]
  have ns : ∀ a, PF bs a / 2 < nS := fun a => Nat.div_lt_of_lt_mul (PF_lt H bs a)
  have af : ∀ a, PF bs (AF bs a) / 2 = PF bs a / 2 := fun a => by unfold AF; split_ifs with h; /-> a : ℕ;  h : PF bs (a - 1) / 2 = PF bs a / 2  ⊢ PF bs (a - 1) / 2 = PF bs a / 2 -/ exacts [h, rfl]
  have mj : ∀ {b j}, GP bs b j < 28 → pr (PF bs b / 2) (GP bs b (MJ bs b j)) = (pr (PF bs b / 2) (GP bs b j)).mir := fun {b j} h =>
    (pr_GJ H (ns b) (g := mm (GP bs b j)) (by unfold mm; omega)).trans (pr_mm _ h)
  have ez : ∀ a b c d j k l, Sz a b c d j k l = eriP bs a b (GP bs b j) c (GP bs c k) d (GP bs d l) := fun a b c d j k l => by
    --> a b c d j k l : ℕ  ⊢ Sz a b c d j k l = eriP bs a b (GP bs b j) c (GP bs c k) d (GP bs d l)
    rw [hSz]; split_ifs with x y
    --> x : mirrored bs a b c d j k l = 0
    --> ⊢ Sa a b c d 0 j k l = eriP bs a b (GP bs b j) c (GP bs c k) d (GP bs d l)
    · rw [hSa, if_pos x]
    --> x : ¬mirrored bs a b c d j k l = 0;  y : mirrored bs a b c d (MJ bs b j) (MJ bs c k) (MJ bs d l) = 0
    --> ⊢ Sa a b c d 0 (MJ bs b j) (MJ bs c k) (MJ bs d l) = eriP bs a b (GP bs b j) c (GP bs c k) d (GP bs d l)
    · obtain ⟨m0, m1, m2, m3, -⟩ := (ite_ne_right_iff.1 x).1
      --> m0 : LJ (PF bs a / 2) 14 = LJ (PF bs a / 2) 0;  m1 : GP bs b j < 28;  m2 : GP bs c k < 28
      --> m3 : GP bs d l < 28
      have : pr (PF bs a / 2) 0 = (pr (PF bs a / 2) 0).mir := by
        rw [← pr_mm _ (by omega), ← pr_GJ H (ns a) (g := 0) (by omega), ← m0]; /-> ⊢ pr (PF bs a / 2) (GJ (PF bs a / 2) (LJ (PF bs a / 2) 14)) = pr (PF bs a / 2) (mm 0) -/ exact pr_GJ H (ns a) (by omega)
      rw [hSa, if_pos y, e0, this, mj m1, mj m2, mj m3, eP_mir, e0]
    --> x : ¬mirrored bs a b c d j k l = 0;  y : ¬mirrored bs a b c d (MJ bs b j) (MJ bs c k) (MJ bs d l) = 0
    --> ⊢ eriP bs a b (GP bs b j) c (GP bs c k) d (GP bs d l) = eriP bs a b (GP bs b j) c (GP bs c k) d (GP bs d l)
    · rfl
  have e1 : ∀ a b c d i j k l, (i + j + k + l) % 14 = 0 → L4 bs a b c d i j k l = Sd a b c d 0 j k l := fun a b c d i j k l h => by
    --> a b c d i j k l : ℕ;  h : (i + j + k + l) % 14 = 0  ⊢ L4 bs a b c d i j k l = ↑(Sd a b c d 0 j k l)
    rw [L4_red, if_pos h, hSd]; /-> ⊢ ↑(28 * pt (3 * (PF bs a % 2)) (Lm (PF bs b) j fun q => Lm (PF bs c) k fun r => Lm (PF bs d) l fun s => ↑(eP bs (pr (PF bs a / 2) 0) q r s))) = ↑(28 * ∑ x ∈ range (NG (PF bs b / 2)), (WG (PF bs b) j x (3 * (PF bs a % 2)) * Sc (AF bs a) (AF bs b) c d 0 x k l + WG (PF bs b) j x (3 * (PF bs a % 2) + 3) * Sc (AF bs a) (AF bs b) c d 1 x k l)) -/ simp only [hSc, hSb, ez, e0, GP, af, WG_eq, pt_s1, pt_s2, Lm_short H (PF_lt H _ _)]
  have ng : ∀ {i j k l : ℕ}, (i + j + k + l) % 14 = 0 → (13 * i % 14 + 13 * j % 14 + 13 * k % 14 + 13 * l % 14) % 14 = 0 := by intros; /-> a✝ : (i✝ + j✝ + k✝ + l✝) % 14 = 0  ⊢ (13 * i✝ % 14 + 13 * j✝ % 14 + 13 * k✝ % 14 + 13 * l✝ % 14) % 14 = 0 -/ omega
  have e1 : ∀ a b c d i j k l, (i + j + k + l) % 14 = 0 → L4 bs a b c d i j k l = Qz a b c d j k l := fun a b c d i j k l h => by
    --> a b c d i j k l : ℕ;  h : (i + j + k + l) % 14 = 0  ⊢ L4 bs a b c d i j k l = ↑(Qz a b c d j k l)
    rw [hQz]; by_cases x : l ≤ 7
    --> x : l ≤ 7
    --> ⊢ L4 bs a b c d i j k l = ↑(if l ≤ 7 then Sd a b c d 0 j k l else if (PF bs a + PF bs b + PF bs c + PF bs d) % 2 = 0 then Sd a b c d 0 (13 * j % 14) (13 * k % 14) (13 * l % 14) else -Sd a b c d 0 (13 * j % 14) (13 * k % 14) (13 * l % 14))
    · rw [if_pos x]; apply e1; /-> ⊢ (i + j + k + l) % 14 = 0 -/ exact h
    --> x : ¬l ≤ 7
    --> ⊢ L4 bs a b c d i j k l = ↑(if l ≤ 7 then Sd a b c d 0 j k l else if (PF bs a + PF bs b + PF bs c + PF bs d) % 2 = 0 then Sd a b c d 0 (13 * j % 14) (13 * k % 14) (13 * l % 14) else -Sd a b c d 0 (13 * j % 14) (13 * k % 14) (13 * l % 14))
    trans sgp (PF bs a + PF bs b + PF bs c + PF bs d) * L4 bs a b c d (13 * i % 14) (13 * j % 14) (13 * k % 14) (13 * l % 14)
    --> ⊢ L4 bs a b c d i j k l = ↑(sgp …) * L4 bs a b c d (13 * i % 14) (13 * j % 14) (13 * k % 14) (13 * l % 14)
    · rw [← L4_real]; /-> ⊢ (starRingEnd ℂ) (L4 bs a b c d i j k l) = … -/ simp only [L4, Lm_conj, Lm_mul, Complex.conj_ofReal, sgp_add, Complex.ofReal_mul, mul_assoc]
    --> ⊢ ↑(sgp …) * L4 bs a b c d (13 * i % 14) (13 * j % 14) (13 * k % 14) (13 * l % 14) = ↑(if l ≤ 7 then Sd a b c d 0 j k l else if (PF bs a + PF bs b + PF bs c + PF bs d) % 2 = 0 then … else …)
    · rw [e1 _ _ _ _ _ _ _ _ (ng h), if_neg x, sgp]; /-> ⊢ ↑(if … then 1 else -1) * ↑(Sd a b c d 0 (13 * j % 14) (13 * k % 14) (13 * l % 14)) = ↑(if (PF bs a + PF bs b + PF bs c + PF bs d) % 2 = 0 then … else …) -/ split_ifs <;> simp
  have e2 : ∀ a b c d i j k l, (i + j + k + l) % 14 = 0 → L4 bs a b c d i j k l = Qa a b c d i j k l := fun a b c d i j k l h => by
    --> a b c d i j k l : ℕ;  h : (i + j + k + l) % 14 = 0  ⊢ L4 bs a b c d i j k l = ↑(Qa a b c d i j k l)
    rw [hQa]; split_ifs
    --> h✝ : a ≤ c  ⊢ L4 bs a b c d i j k l = ↑(Qz a b c d j k l)
    · apply e1; exact h
    --> h✝ : ¬a ≤ c  ⊢ L4 bs a b c d i j k l = ↑(Qz c d a b l i j)
    · rw [L4_sw]; apply e1; /-> ⊢ (k + l + i + j) % 14 = 0 -/ omega
  have e3 : ∀ a b c d i j k l, (i + j + k + l) % 14 = 0 → L4 bs a b c d i j k l = Qb a b c d i j k l := fun a b c d i j k l h => by
    --> a b c d i j k l : ℕ;  h : (i + j + k + l) % 14 = 0  ⊢ L4 bs a b c d i j k l = ↑(Qb a b c d i j k l)
    rw [hQb]; split_ifs
    --> h✝ : c ≤ d  ⊢ L4 bs a b c d i j k l = ↑(Qa a b c d i j k l)
    · apply e2; exact h
    --> h✝ : ¬c ≤ d  ⊢ L4 bs a b c d i j k l = ↑(Qa a b d c i j l k)
    · rw [L4_sw, L4_12, L4_sw]; apply e2; /-> ⊢ (i + j + l + k) % 14 = 0 -/ omega
  have e4 : ∀ a b c d i j k l, (i + j + k + l) % 14 = 0 → L4 bs a b c d i j k l = Qc a b c d i j k l := fun a b c d i j k l h => by
    --> a b c d i j k l : ℕ;  h : (i + j + k + l) % 14 = 0  ⊢ L4 bs a b c d i j k l = ↑(Qc a b c d i j k l)
    rw [hQc]; split_ifs
    --> h✝ : a ≤ b  ⊢ L4 bs a b c d i j k l = ↑(Qb a b c d i j k l)
    · apply e3; exact h
    --> h✝ : ¬a ≤ b  ⊢ L4 bs a b c d i j k l = ↑(Qb b a c d j i k l)
    · rw [L4_12]; apply e3; /-> ⊢ (j + i + k + l) % 14 = 0 -/ omega
  have n1 : ∀ a b c d i j k l, (a + b + c + d) % 14 = 0 → Ap (Td a b c d i j k l) (sc * (G8 bs a b c d i j k l).re) := fun a b c d i j k l h => by
    --> a b c d i j k l : ℕ;  h : (a + b + c + d) % 14 = 0
    --> ⊢ Ap (Td a b c d i j k l) (sc * (G8 bs a b c d i j k l).re)
    simp only [G8_eq, e4 _ _ _ _ _ _ _ _ h, Complex.re_sum, Complex.re_ofReal_mul, Complex.ofReal_re, hTd, hTc, hTb, hTa]; /-> ⊢ Ap (fix (sc * ∑ x ∈ range (NF bs a), CO bs a i x * ∑ x_1 ∈ range (NF bs b), CO bs b j x_1 * ∑ x_2 ∈ range (NF bs c), CO bs c k x_2 * ∑ x_3 ∈ range (NF bs d), CO bs d l x_3 * Qc x x_1 x_2 x_3 a b c d)) (sc * ∑ x ∈ range (NF bs a), CO bs a i x * ∑ x_1 ∈ range (NF bs b), CO bs b j x_1 * ∑ x_2 ∈ range (NF bs c), CO bs c k x_2 * ∑ x_3 ∈ range (NF bs d), CO bs d l x_3 * Qc x x_1 x_2 x_3 a b c d) -/ exact ap_fix _
  have n2 : ∀ a b c d i j k l, (a + b + c + d) % 14 = 0 → Ap (Na a b c d i j k l) (sc * (G8 bs a b c d i j k l).re) := fun a b c d i j k l h => by
    --> a b c d i j k l : ℕ;  h : (a + b + c + d) % 14 = 0
    --> ⊢ Ap (Na a b c d i j k l) (sc * (G8 bs a b c d i j k l).re)
    rw [hNa]; split_ifs
    --> h✝ : 14 * a + b ≤ 14 * c + d  ⊢ Ap (Td a b c d i j k l) (sc * (G8 bs a b c d i j k l).re)
    · apply n1; /-> ⊢ (a + b + c + d) % 14 = 0 -/ exact h
    --> h✝ : ¬14 * a + b ≤ 14 * c + d  ⊢ Ap (Td c d a b k l i j) (sc * (G8 bs a b c d i j k l).re)
    · rw [G8_sw]; apply n1; /-> ⊢ (c + d + a + b) % 14 = 0 -/ omega
  have n3 : ∀ a b c d i j k l, (a + b + c + d) % 14 = 0 → Ap (Nb a b c d i j k l) (sc * (G8 bs a b c d i j k l).re) := fun a b c d i j k l h => by
    --> a b c d i j k l : ℕ;  h : (a + b + c + d) % 14 = 0
    --> ⊢ Ap (Nb a b c d i j k l) (sc * (G8 bs a b c d i j k l).re)
    rw [hNb]; split_ifs
    --> h✝ : c ≤ d  ⊢ Ap (Na a b c d i j k l) (sc * (G8 bs a b c d i j k l).re)
    · apply n2; exact h
    --> h✝ : ¬c ≤ d  ⊢ Ap (Na a b d c i j l k) (sc * (G8 bs a b c d i j k l).re)
    · rw [G8_sw, G8_12, G8_sw]; apply n2; /-> ⊢ (a + b + d + c) % 14 = 0 -/ omega
  have n4 : ∀ a b c d i j k l, (a + b + c + d) % 14 = 0 → Ap (Nc a b c d i j k l) (sc * (G8 bs a b c d i j k l).re) := fun a b c d i j k l h => by
    --> a b c d i j k l : ℕ;  h : (a + b + c + d) % 14 = 0
    --> ⊢ Ap (Nc a b c d i j k l) (sc * (G8 bs a b c d i j k l).re)
    rw [hNc]; split_ifs
    --> h✝ : a ≤ b  ⊢ Ap (Nb a b c d i j k l) (sc * (G8 bs a b c d i j k l).re)
    · apply n3; exact h
    --> h✝ : ¬a ≤ b  ⊢ Ap (Nb b a c d j i k l) (sc * (G8 bs a b c d i j k l).re)
    · rw [G8_12]; apply n3; /-> ⊢ (b + a + c + d) % 14 = 0 -/ omega
  have n5 : ∀ {a b c d i j k l}, (a + b + c + d) % 14 = 0 → Ok bs a i → Ok bs b j → Ok bs c k → Ok bs d l → Ap (Nd a b c d i j k l) (sc * (G8 bs a b c d i j k l).re) := fun {a b c d i j k l} h w x y z => by
    --> a b c d i j k l : ℕ;  h : (a + b + c + d) % 14 = 0;  w : Ok bs a i;  x : Ok bs b j;  y : Ok bs c k
    --> z : Ok bs d l  ⊢ Ap (Nd a b c d i j k l) (sc * (G8 bs a b c d i j k l).re)
    rw [hNd]; split_ifs
    --> h✝ : KEEP a b c = 1  ⊢ Ap (Nc a b c d i j k l) (sc * (G8 bs a b c d i j k l).re)
    · apply n4; exact h
    --> h✝ : ¬KEEP a b c = 1
    --> ⊢ Ap (negIf (EPS bs a i + EPS bs b j + EPS bs c k + EPS bs d l) (Nc (13 * a % 14) (13 * b % 14) (13 * c % 14) (13 * d % 14) i j k l)) (sc * (G8 bs a b c d i j k l).re)
    refine (congrArg (fun t : ℂ => Ap _ (sc * t.re)) ?_).mpr ((n4 _ _ _ _ i j k l (ng h)).neg _)
    --> ⊢ G8 bs a b c d i j k l = ↑(sgp …) * G8 bs (13 * a % 14) (13 * b % 14) (13 * c % 14) (13 * d % 14) i j k l
    rw [← G8_real]; /-> ⊢ (starRingEnd ℂ) (G8 bs a b c d i j k l) = … -/ simp only [G8, Of_conj H w, Of_conj H x, Of_conj H y, Of_conj H z, Of_mul, Complex.conj_ofReal, sgp_add, Complex.ofReal_mul, mul_assoc]
  intro p hp q hq r hr s hs e
  --> p : ℕ;  hp : p < MM bs;  q : ℕ;  hq : q < MM bs;  r : ℕ;  hr : r < MM bs;  s : ℕ;  hs : s < MM bs
  --> e : (LAB bs p + LAB bs q) % 14 = (LAB bs r + LAB bs s) % 14  ⊢ Ap (EN p q r s) (sc * ET bs p q r s)
  have o := fun {p} => ok_lab H hb (p := p)
  --> o : ∀ {p : ℕ}, p < MM bs → Ok bs (LAB bs p) (IX bs p)
  simp only [ET, phi, K2_orb H (o hp) (o hq), hEN]
  --> ⊢ Ap (negIf (EPS bs (LAB bs p) (IX bs p) + EPS bs (LAB bs q) (IX bs q)) (Nd (13 * LAB bs p % 14) (LAB bs r) (13 * LAB bs q % 14) (LAB bs s) (IX bs p) (IX bs r) (IX bs q) (IX bs s))) (sc * (↑(sgp (EPS bs (LAB bs p) (IX bs p) + EPS bs (LAB bs q) (IX bs q))) * G8 bs (13 * LAB bs p % 14) (LAB bs r) (13 * LAB bs q % 14) (LAB bs s) (IX bs p) (IX bs r) (IX bs q) (IX bs s)).re)
  exact (n5 (by clear * - e; omega) ((o hp).bar H) (o hr) ((o hq).bar H) (o hs)).neg _

section
attribute [local irreducible] keyOf slotOf dig Numerics.fix
lemma fixL (H : Facts) : FixOK 1 268435456 ENL :=
  two_ok H 1 one_lt_two _ SaL SbL ScL SdL TaL TbL TcL QaL QbL QcL SzL QzL TdL NaL NbL NcL NdL ENL (by intros; exact memo SafL) (by intros; exact memo SbfL) (by intros; exact memo ScfL) (by intros; /-> a✝ b✝ c✝ d✝ i✝ j✝ k✝ l✝ : ℕ  ⊢ SdL a✝ b✝ c✝ d✝ i✝ j✝ k✝ l✝ = 28 * ∑ x ∈ range (NG (PF 1 b✝ / 2)), (WG (PF 1 b✝) j✝ x (3 * (PF 1 a✝ % 2)) * ScL (AF 1 a✝) (AF 1 b✝) c✝ d✝ 0 x k✝ l✝ + WG (PF 1 b✝) j✝ x (3 * (PF 1 a✝ % 2) + 3) * ScL (AF 1 a✝) (AF 1 b✝) c✝ d✝ 1 x k✝ l✝) -/ exact memo SdfL)
    (by intros; exact memo TafL) (by intros; exact memo TbfL) (by intros; exact memo TcfL) (by intros; exact memo TdfL) SzL.eq_1 QzL.eq_1 QaL.eq_1 QbL.eq_1 QcL.eq_1 NaL.eq_1 NbL.eq_1 NcL.eq_1 NdL.eq_1 ENL.eq_1
end

lemma rmix_ok {c x y t u v} (hx : Ap x (268435456 * u)) (hy : Ap y (268435456 * v)) (n : rmix c x y t ≠ 0) : |(rmix c x y t : ℝ) - t - 16777216 * (2 * pm c u v)| ≤ 0.63 := by
  have z := (ite_ne_left_iff.1 n).1
  --> z : ¬(x = 0 ∨ y = 0)
  obtain ⟨_, _⟩ := abs_le.1 (hx (not_or.1 z).1)
  --> left✝ : -0.51 ≤ ↑x - 8589934592 - 268435456 * u;  right✝ : ↑x - 8589934592 - 268435456 * u ≤ 0.51
  obtain ⟨_, _⟩ := abs_le.1 (hy (not_or.1 z).2)
  --> left✝ : -0.51 ≤ ↑y - 8589934592 - 268435456 * v;  right✝ : ↑y - 8589934592 - 268435456 * v ≤ 0.51
  have e : rmix c x y t = _ := if_neg z
  --> e : rmix c x y t = if c % 2 = 0 then (x + y + 8 * t + 4 - 17179869184) / 8 else (x + 8 * t + 4 - y) / 8
  generalize rmix c x y t = k at *
  --> k : ℕ;  n : k ≠ 0
  --> e : k = if c % 2 = 0 then (x + y + 8 * t + 4 - 17179869184) / 8 else (x + 8 * t + 4 - y) / 8
  --> ⊢ |↑k - ↑t - 16777216 * (2 * pm c u v)| ≤ 0.63
  unfold pm; split_ifs at e ⊢
  --> h✝ : c % 2 = 0;  e : k = (x + y + 8 * t + 4 - 17179869184) / 8
  --> ⊢ |↑k - ↑t - 16777216 * (2 * (u + v))| ≤ 0.63
  · have : (8 * k + 17179869184 : ℝ) ≤ x + y + 8 * t + 4 ∧ (x + y + 8 * t : ℝ) ≤ 8 * k + 17179869184 + 4 := by norm_cast; /-> ⊢ 8 * k + 17179869184 ≤ x + y + 8 * t + 4 ∧ x + y + 8 * t ≤ 8 * k + 17179869184 + 4 -/ omega
    exact abs_le.2 ⟨by linarith, by linarith⟩
  --> h✝ : ¬c % 2 = 0;  e : k = (x + 8 * t + 4 - y) / 8  ⊢ |↑k - ↑t - 16777216 * (2 * (u - v))| ≤ 0.63
  · have : (8 * k + y : ℝ) ≤ x + 8 * t + 4 ∧ (x + 8 * t : ℝ) ≤ 8 * k + y + 4 := by norm_cast; /-> ⊢ 8 * k + y ≤ x + 8 * t + 4 ∧ x + 8 * t ≤ 8 * k + y + 4 -/ omega
    exact abs_le.2 ⟨by linarith, by linarith⟩

lemma rn_ok (H : Facts) {c} (hc : c < 28) : ∑ i ∈ range (CN c), ∑ j ∈ range (CN c), (((RN c i j : ℝ) - RO) / 16777216 -
    (2 * pm c (ET 1 (CP c i) (CQ c i) (CP c j) (CQ c j)) (ET 1 (CP c i) (CQ c i) (CQ c j) (CP c j)) + if i = j then (RA : ℝ) / 16777216 + RB / 16777216 else 0)) ^ 2 ≤ ((RA : ℝ) / 16777216) ^ 2 := by
  obtain ⟨l, n⟩ := f_rn H c hc
  --> l : ↑(CN c) * 0.63 ≤ ↑RA;  n : ∀ i < CN c, ∀ j < CN c, RN c i j ≠ 0
  trans ∑ i ∈ range (CN c), ∑ j ∈ range (CN c), (0.63 / 16777216 : ℝ) ^ 2
  --> ⊢ … ≤ ∑ i ∈ range (CN c), ∑ j ∈ range (CN c), (0.63 / 16777216) ^ 2
  · refine sum_le_sum fun i hi => sum_le_sum fun j hj => ?_
    --> i : ℕ;  hi : i ∈ range (CN c);  j : ℕ;  hj : j ∈ range (CN c)  ⊢ … ≤ (0.63 / 16777216) ^ 2
    rw [mem_range] at hi hj
    --> hi : i < CN c;  hj : j < CN c
    obtain ⟨a1, a2, a3, -⟩ := f_ch1 H c hc i hi
    --> a1 : CP c i + c % 2 ≤ CQ c i;  a2 : CQ c i < M;  a3 : chOf (c % 2) (CP c i) (CQ c i) = c
    obtain ⟨b1, b2, b3, -⟩ := f_ch1 H c hc j hj
    --> b1 : CP c j + c % 2 ≤ CQ c j;  b2 : CQ c j < M;  b3 : chOf (c % 2) (CP c j) (CQ c j) = c
    unfold chOf at a3 b3; unfold M at a2 b2
    --> a2 : CQ c i < MM 1;  a3 : 2 * ((LAB 1 (CP c i) + LAB 1 (CQ c i)) % 14) + c % 2 = c
    --> b2 : CQ c j < MM 1;  b3 : 2 * ((LAB 1 (CP c j) + LAB 1 (CQ c j)) % 14) + c % 2 = c
    have n := n i hi j hj
    --> n : RN c i j ≠ 0
    rw [RN, if_pos ⟨hi, hj⟩] at n ⊢
    --> n : rmix c (ENL (CP c i) (CQ c i) (CP c j) (CQ c j)) (ENL (CP c i) (CQ c i) (CQ c j) (CP c j)) (RO + if i = j then RA + RB else 0) ≠ 0
    --> ⊢ ((↑(rmix c (ENL (CP c i) (CQ c i) (CP c j) (CQ c j)) (ENL (CP c i) (CQ c i) (CQ c j) (CP c j)) (RO + if i = j then RA + RB else 0)) - ↑RO) / 16777216 - …) ^ 2 ≤ (0.63 / 16777216) ^ 2
    have k := abs_le.1 (rmix_ok (fixL H _ (by omega) _ a2 _ (by omega) _ b2 (by omega)) (fixL H _ (by omega) _ a2 _ b2 _ (by omega) (by omega)) n)
    generalize rmix _ _ _ _ = r at k ⊢
    --> r : ℕ
    --> k : -0.63 ≤ ↑r - ↑(RO + if i = j then RA + RB else 0) - 16777216 * (2 * pm c (ET 1 (CP c i) (CQ c i) (CP c j) (CQ c j)) (ET 1 (CP c i) (CQ c i) (CQ c j) (CP c j))) ∧ ↑r - ↑(RO + if i = j then RA + RB else 0) - 16777216 * (2 * pm c (ET 1 (CP c i) (CQ c i) (CP c j) (CQ c j)) (ET 1 (CP c i) (CQ c i) (CQ c j) (CP c j))) ≤ 0.63
    --> ⊢ ((↑r - ↑RO) / 16777216 - …) ^ 2 ≤ (0.63 / 16777216) ^ 2
    split_ifs at k ⊢ <;> push_cast at k <;> exact sq_le_sq' (by linarith [k.1]) (by linarith [k.2])
  --> ⊢ ∑ i ∈ range (CN c), ∑ j ∈ range (CN c), (0.63 / 16777216) ^ 2 ≤ (↑RA / 16777216) ^ 2
  · simp only [sum_const, card_range, nsmul_eq_mul]; /-> ⊢ ↑(CN c) * (↑(CN c) * (0.63 / 16777216) ^ 2) ≤ (↑RA / 16777216) ^ 2 -/ linarith [pow_le_pow_left₀ (by positivity) l 2]

/-! Pair channels. -/

def sn (c : ℕ) : ℝ := if c % 2 = 0 then 1 else -1
lemma pm_eq (c x y) : pm c x y = x + sn c * y := by unfold pm sn; split_ifs <;> ring

def Cons (B : R4) : Prop := ∀ p < M, ∀ q < M, ∀ r < M, ∀ s < M, B q p s r = B p q r s ∧ ((LAB 1 p + LAB 1 q) % 14 ≠ (LAB 1 r + LAB 1 s) % 14 → B p q r s = 0)
def dw (c i : ℕ) : ℝ := if CP c i = CQ c i then 2 else 1

lemma chan_sum (H : Facts) {c} (hc : c < 28) (f : ℕ → ℕ → ℝ) (sy : ∀ p < M, ∀ q < M, f q p = f p q) (z : c % 2 = 1 → ∀ p, f p p = 0) :
    ∑ i ∈ range (CN c), f (CP c i) (CQ c i) / dw c i = ∑ p ∈ range M, ∑ q ∈ range M, if (LAB 1 p + LAB 1 q) % 14 = c / 2 then f p q / 2 else 0 := by
  let g : ℕ → ℕ → ℝ := fun p q => if p + c % 2 ≤ q ∧ (LAB 1 p + LAB 1 q) % 14 = c / 2 then f p q / (if p = q then 2 else 1) else 0
  have e := sum_enum (s := range (CN c)) (t := range M ×ˢ range M) (fun i => (CP c i, CQ c i)) (fun p => CIDX (c % 2) p.1 p.2) (fun p => g p.1 p.2)
    (fun i hi => by have := f_ch1 H c hc i (mem_range.1 hi); simp only [mem_product, mem_range]; /-> i : ℕ;  hi : i ∈ range (CN c);  this : CP c i + c % 2 ≤ CQ c i ∧ CQ c i < M ∧ chOf (c % 2) (CP c i) (CQ c i) = c ∧ CIDX (c % 2) (CP c i) (CQ c i) = i  ⊢ (CP c i < M ∧ CQ c i < M) ∧ CIDX (c % 2) (CP c i) (CQ c i) = i -/ omega)
    (fun ⟨p, q⟩ m n => by
      --> x✝ : ℕ × ℕ;  p q : ℕ;  m : (p, q) ∈ range M ×ˢ range M;  n : g (p, q).1 (p, q).2 ≠ 0
      --> ⊢ CIDX (c % 2) (p, q).1 (p, q).2 ∈ range (CN c) ∧ (CP c (CIDX (c % 2) (p, q).1 (p, q).2), CQ c (CIDX (c % 2) (p, q).1 (p, q).2)) = (p, q)
      simp only [mem_product, mem_range] at m
      --> m : p < M ∧ q < M
      have k := (ite_ne_right_iff.1 n).1
      --> k : (p, q).1 + c % 2 ≤ (p, q).2 ∧ (LAB 1 (p, q).1 + LAB 1 (p, q).2) % 14 = c / 2
      dsimp only at k
      --> k : p + c % 2 ≤ q ∧ (LAB 1 p + LAB 1 q) % 14 = c / 2
      have := f_ch2 H (c % 2) (by omega) p m.1 q m.2
      --> this : q < p + c % 2 ∨ CIDX (c % 2) p q < CN (chOf (c % 2) p q) ∧ CP (chOf (c % 2) p q) (CIDX (c % 2) p q) = p ∧ CQ (chOf (c % 2) p q) (CIDX (c % 2) p q) = q
      rw [show chOf (c % 2) p q = c by unfold chOf; omega] at this
      --> this : q < p + c % 2 ∨ CIDX (c % 2) p q < CN c ∧ CP c (CIDX (c % 2) p q) = p ∧ CQ c (CIDX (c % 2) p q) = q
      simp only [mem_range, Prod.mk.injEq]; /-> ⊢ CIDX (c % 2) p q < CN c ∧ CP c (CIDX (c % 2) p q) = p ∧ CQ c (CIDX (c % 2) p q) = q -/ omega)
  --> e : ∑ k ∈ range M ×ˢ range M, g k.1 k.2 = ∑ i ∈ range (CN c), g (CP c i, CQ c i).1 (CP c i, CQ c i).2
  rw [sum_product] at e
  --> e : ∑ x ∈ range M, ∑ y ∈ range M, g (x, y).1 (x, y).2 = …
  refine Eq.trans ?_ (e.symm.trans ?_)
  --> ⊢ ∑ i ∈ range (CN c), f (CP c i) (CQ c i) / dw c i = ∑ i ∈ range (CN c), g (CP c i, CQ c i).1 (CP c i, CQ c i).2
  · scong i hi
    --> i : ℕ;  hi : i ∈ range (CN c)
    --> ⊢ f (CP c i) (CQ c i) / dw c i = g (CP c i, CQ c i).1 (CP c i, CQ c i).2
    have := f_ch1 H c hc i (mem_range.1 hi)
    --> this : CP c i + c % 2 ≤ CQ c i ∧ CQ c i < M ∧ chOf (c % 2) (CP c i) (CQ c i) = c ∧ CIDX (c % 2) (CP c i) (CQ c i) = i
    exact (if_pos (by unfold chOf at this; dsimp only; omega)).symm
  --> ⊢ ∑ x ∈ range M, ∑ y ∈ range M, g (x, y).1 (x, y).2 = …
  · apply mul_left_cancel₀ (two_ne_zero)
    --> ⊢ 2 * ∑ x ∈ range M, ∑ y ∈ range M, g (x, y).1 (x, y).2 = 2 * ∑ p ∈ range M, ∑ q ∈ range M, if (LAB 1 p + LAB 1 q) % 14 = c / 2 then f p q / 2 else 0
    rw [two_mul]; nth_rw 2 [sum_comm]; simp only [mul_sum, ← sum_add_distrib]; scong p hp; scong q hq
    --> p : ℕ;  hp : p ∈ range M;  q : ℕ;  hq : q ∈ range M
    --> ⊢ g p q + g q p = 2 * if (LAB 1 p + LAB 1 q) % 14 = c / 2 then f p q / 2 else 0
    have := sy p (mem_range.1 hp) q (mem_range.1 hq)
    --> this : f q p = f p q
    have := fun h => z h p
    --> this : c % 2 = 1 → f p p = 0
    simp only [g, add_comm (LAB 1 q)]; clear e sy z; /-> ⊢ ((if p + c % 2 ≤ q ∧ (LAB 1 p + LAB 1 q) % 14 = c / 2 then f p q / if p = q then 2 else 1 else 0) + if q + c % 2 ≤ p ∧ (LAB 1 p + LAB 1 q) % 14 = c / 2 then f q p / if q = p then 2 else 1 else 0) = … -/ grind

lemma chan (H : Facts) {E} [SeminormedAddCommGroup E] [InnerProductSpace ℝ E] {B} (hB : Cons B) (x : ℕ → ℕ → E) :
    ∑ c ∈ range 28, ∑ i ∈ range (CN c), ∑ j ∈ range (CN c), pm c (B (CP c i) (CQ c i) (CP c j) (CQ c j)) (B (CP c i) (CQ c i) (CQ c j) (CP c j)) / cwt c i j *
      ⟪x (CP c i) (CQ c i) + sn c • x (CQ c i) (CP c i), x (CP c j) (CQ c j) + sn c • x (CQ c j) (CP c j)⟫ =
    ∑ p ∈ range M, ∑ q ∈ range M, ∑ r ∈ range M, ∑ s ∈ range M, B p q r s * ⟪x p q, x r s⟫ := by
  obtain ⟨d, hd⟩ : ∃ d : ℕ → ℕ → ℕ → E, ∀ c p q, x p q + sn c • x q p = d c p q := ⟨_, fun _ _ _ => rfl⟩
  have ss : ∀ c, sn c * sn c = 1 := fun c => by unfold sn; /-> c : ℕ  ⊢ ((if c % 2 = 0 then 1 else -1) * if c % 2 = 0 then 1 else -1) = 1 -/ split_ifs <;> ring
  have ds : ∀ c p q, d c q p = sn c • d c p q := fun c p q => by rw [← hd, ← hd, smul_add, smul_smul, ss, one_smul, add_comm]
  have dz : ∀ c, c % 2 = 1 → ∀ p, d c p p = 0 := fun c h p => by simp [← hd, sn, h]
  trans ∑ c ∈ range (2 * 14), ∑ p ∈ range M, ∑ q ∈ range M, if (LAB 1 p + LAB 1 q) % 14 = c / 2 then (∑ r ∈ range M, ∑ s ∈ range M, B p q r s * ⟪d c p q, d c r s⟫) / 2 / 2 else 0
  --> ⊢ … = ∑ c ∈ range (2 * 14), ∑ p ∈ range M, ∑ q ∈ range M, if (LAB 1 p + LAB 1 q) % 14 = c / 2 then (∑ r ∈ range M, ∑ s ∈ range M, B p q r s * ⟪d c p q, d c r s⟫) / 2 / 2 else 0
  · refine sum_congr rfl fun c hc => ?_
    --> c : ℕ;  hc : c ∈ range (2 * 14)
    --> ⊢ ∑ i ∈ range (CN c), ∑ j ∈ range (CN c), pm c (B (CP c i) (CQ c i) (CP c j) (CQ c j)) (B (CP c i) (CQ c i) (CQ c j) (CP c j)) / ↑(cwt c i j) * ⟪x (CP c i) (CQ c i) + sn c • x (CQ c i) (CP c i), x (CP c j) (CQ c j) + sn c • x (CQ c j) (CP c j)⟫ = ∑ p ∈ range M, ∑ q ∈ range M, if (LAB 1 p + LAB 1 q) % 14 = c / 2 then (∑ r ∈ range M, ∑ s ∈ range M, B p q r s * ⟪d c p q, d c r s⟫) / 2 / 2 else 0
    have hc := mem_range.1 hc
    --> hc : c < 2 * 14
    rw [← chan_sum H hc _ (fun p hp q hq => ?_) fun h p => by simp [dz c h]]
    swap
    --> p : ℕ;  hp : p < M;  q : ℕ;  hq : q < M
    --> ⊢ (∑ r ∈ range M, ∑ s ∈ range M, B q p r s * ⟪d c q p, d c r s⟫) / 2 = …
    · rw [sum_comm]; congr 1; scong r hr; scong s hs
      --> r : ℕ;  hr : r ∈ range M;  s : ℕ;  hs : s ∈ range M
      --> ⊢ B q p s r * ⟪d c q p, d c s r⟫ = B p q r s * ⟪d c p q, d c r s⟫
      rw [(hB p hp q hq r (mem_range.1 hr) s (mem_range.1 hs)).1, ds c p q, ds c r s, real_inner_smul_left, real_inner_smul_right, ← mul_assoc (sn c), ss, one_mul]
    --> ⊢ … = ∑ i ∈ range (CN c), (∑ r ∈ range M, ∑ s ∈ range M, B (CP c i) (CQ c i) r s * ⟪d c (CP c i) (CQ c i), d c r s⟫) / 2 / dw c i
    scong i hi
    --> i : ℕ;  hi : i ∈ range (CN c)
    --> ⊢ ∑ j ∈ range (CN c), pm c (B (CP c i) (CQ c i) (CP c j) (CQ c j)) (B (CP c i) (CQ c i) (CQ c j) (CP c j)) / ↑(cwt c i j) * ⟪x (CP c i) (CQ c i) + sn c • x (CQ c i) (CP c i), x (CP c j) (CQ c j) + sn c • x (CQ c j) (CP c j)⟫ = (∑ r ∈ range M, ∑ s ∈ range M, B (CP c i) (CQ c i) r s * ⟪d c (CP c i) (CQ c i), d c r s⟫) / 2 / dw c i
    obtain ⟨a1, a2, a3, -⟩ := f_ch1 H c hc i (mem_range.1 hi)
    --> a1 : CP c i + c % 2 ≤ CQ c i;  a2 : CQ c i < M;  a3 : chOf (c % 2) (CP c i) (CQ c i) = c
    have hB := hB (CP c i) (by omega) _ a2
    --> hB : ∀ r < M, ∀ s < M, B (CQ c i) (CP c i) s r = B (CP c i) (CQ c i) r s ∧ ((LAB 1 (CP c i) + LAB 1 (CQ c i)) % 14 ≠ (LAB 1 r + LAB 1 s) % 14 → B (CP c i) (CQ c i) r s = 0)
    have := chan_sum H hc (fun r s => B (CP c i) (CQ c i) r s * ⟪d c (CP c i) (CQ c i), d c r s⟫ + B (CP c i) (CQ c i) s r * ⟪d c (CP c i) (CQ c i), d c s r⟫)
      (fun _ _ _ _ => add_comm _ _) fun h p => by simp [dz c h]
    refine Eq.trans ?_ ((congrArg (· / 2 / dw c i) this).trans ?_)
    --> ⊢ … = (∑ i_1 ∈ range (CN c), (B (CP c i) (CQ c i) (CP c i_1) (CQ c i_1) * ⟪d c (CP c i) (CQ c i), d c (CP c i_1) (CQ c i_1)⟫ + B (CP c i) (CQ c i) (CQ c i_1) (CP c i_1) * ⟪d c (CP c i) (CQ c i), d c (CQ c i_1) (CP c i_1)⟫) / dw c i_1) / 2 / dw c i
    · simp only [sum_div]; scong j hj
      --> j : ℕ;  hj : j ∈ range (CN c)
      --> ⊢ … = (B (CP c i) (CQ c i) (CP c j) (CQ c j) * ⟪d c (CP c i) (CQ c i), d c (CP c j) (CQ c j)⟫ + B (CP c i) (CQ c i) (CQ c j) (CP c j) * ⟪d c (CP c i) (CQ c i), d c (CQ c j) (CP c j)⟫) / dw c j / 2 / dw c i
      simp only [hd, pm_eq, ds c (CP c j) (CQ c j), real_inner_smul_right, show (cwt c i j : ℝ) = 2 * dw c i * dw c j by unfold cwt dw; push_cast; rfl]; /-> ⊢ (… + sn c * …) / (2 * dw c i * dw c j) * ⟪d c (CP c i) (CQ c i), d c (CP c j) (CQ c j)⟫ = (B (CP c i) (CQ c i) (CP c j) (CQ c j) * ⟪d c (CP c i) (CQ c i), d c (CP c j) (CQ c j)⟫ + B (CP c i) (CQ c i) (CQ c j) (CP c j) * (sn c * ⟪d c (CP c i) (CQ c i), d c (CP c j) (CQ c j)⟫)) / dw c j / 2 / dw c i -/ ring
    --> ⊢ (∑ p ∈ range M, ∑ q ∈ range M, if (LAB 1 p + LAB 1 q) % 14 = c / 2 then (B (CP c i) (CQ c i) p q * ⟪d c (CP c i) (CQ c i), d c p q⟫ + B (CP c i) (CQ c i) q p * ⟪d c (CP c i) (CQ c i), d c q p⟫) / 2 else 0) / 2 / dw c i = …
    · congr 2
      --> ⊢ … = ∑ r ∈ range M, …
      trans ∑ r ∈ range M, ∑ s ∈ range M, (B (CP c i) (CQ c i) r s * ⟪d c (CP c i) (CQ c i), d c r s⟫ + B (CP c i) (CQ c i) s r * ⟪d c (CP c i) (CQ c i), d c s r⟫) / 2
      --> ⊢ … = ∑ r ∈ range M, ∑ s ∈ range M, (… + B (CP c i) (CQ c i) s r * ⟪d c (CP c i) (CQ c i), d c s r⟫) / 2
      · scong r hr; scong s hs
        --> r : ℕ;  hr : r ∈ range M;  s : ℕ;  hs : s ∈ range M
        --> ⊢ (if (LAB 1 r + LAB 1 s) % 14 = c / 2 then … else 0) = (B (CP c i) (CQ c i) r s * ⟪d c (CP c i) (CQ c i), d c r s⟫ + B (CP c i) (CQ c i) s r * ⟪d c (CP c i) (CQ c i), d c s r⟫) / 2
        rw [mem_range] at hr hs; unfold chOf at a3
        --> a3 : 2 * ((LAB 1 (CP c i) + LAB 1 (CQ c i)) % 14) + c % 2 = c;  hr : r < M;  hs : s < M
        split_ifs with e
        --> e : (LAB 1 r + LAB 1 s) % 14 = c / 2
        --> ⊢ (B (CP c i) (CQ c i) r s * ⟪d c (CP c i) (CQ c i), d c r s⟫ + B (CP c i) (CQ c i) s r * ⟪d c (CP c i) (CQ c i), d c s r⟫) / 2 = (B (CP c i) (CQ c i) r s * ⟪d c (CP c i) (CQ c i), d c r s⟫ + B (CP c i) (CQ c i) s r * ⟪d c (CP c i) (CQ c i), d c s r⟫) / 2
        · rfl
        --> e : ¬(LAB 1 r + LAB 1 s) % 14 = c / 2
        --> ⊢ 0 = (B (CP c i) (CQ c i) r s * ⟪d c (CP c i) (CQ c i), d c r s⟫ + B (CP c i) (CQ c i) s r * ⟪d c (CP c i) (CQ c i), d c s r⟫) / 2
        · rw [(hB r hr s hs).2 (by omega), (hB s hs r hr).2 (by omega)]; /-> ⊢ 0 = (0 * ⟪d c (CP c i) (CQ c i), d c r s⟫ + 0 * ⟪d c (CP c i) (CQ c i), d c s r⟫) / 2 -/ ring
      --> ⊢ ∑ r ∈ range M, ∑ s ∈ range M, (… + B (CP c i) (CQ c i) s r * ⟪d c (CP c i) (CQ c i), d c s r⟫) / 2 = ∑ r ∈ range M, ∑ s ∈ range M, B (CP c i) (CQ c i) r s * ⟪d c (CP c i) (CQ c i), d c r s⟫
      · simp only [← sum_div, sum_add_distrib]; nth_rw 2 [sum_comm]; /-> ⊢ (∑ x ∈ range M, ∑ x_1 ∈ range M, B (CP c i) (CQ c i) x x_1 * ⟪d c (CP c i) (CQ c i), d c x x_1⟫ + ∑ y ∈ range M, ∑ x ∈ range M, B (CP c i) (CQ c i) y x * ⟪d c (CP c i) (CQ c i), d c y x⟫) / 2 = … -/ ring
  --> ⊢ (∑ c ∈ range (2 * 14), ∑ p ∈ range M, ∑ q ∈ range M, if (LAB 1 p + LAB 1 q) % 14 = c / 2 then (∑ r ∈ range M, ∑ s ∈ range M, B p q r s * ⟪d c p q, d c r s⟫) / 2 / 2 else 0) = …
  trans ∑ p ∈ range M, ∑ q ∈ range M, ∑ r ∈ range M, ∑ s ∈ range M, (B p q r s * ⟪x p q, x r s⟫ + B q p s r * ⟪x q p, x s r⟫) / 2
  --> ⊢ … = ∑ p ∈ range M, ∑ q ∈ range M, ∑ r ∈ range M, ∑ s ∈ range M, (B p q r s * ⟪x p q, x r s⟫ + B q p s r * ⟪x q p, x s r⟫) / 2
  · rw [← sum_comm_cycle]; scong p hp; scong q hq
    --> p : ℕ;  hp : p ∈ range M;  q : ℕ;  hq : q ∈ range M
    --> ⊢ (∑ z ∈ range (2 * 14), if (LAB 1 p + LAB 1 q) % 14 = z / 2 then (∑ r ∈ range M, ∑ s ∈ range M, B p q r s * ⟪d z p q, d z r s⟫) / 2 / 2 else 0) = …
    rw [sum_two]; simp only [show ∀ i, (2 * i + 1) / 2 = i by omega, show ∀ i, 2 * i / 2 = i by omega, sum_add_distrib, sum_ite_eq, mem_range, Nat.mod_lt _ (by omega : 0 < 14), if_true]
    --> ⊢ (∑ r ∈ range M, ∑ s ∈ range M, B p q r s * ⟪d (2 * ((LAB 1 p + LAB 1 q) % 14)) p q, d (2 * ((LAB 1 p + LAB 1 q) % 14)) r s⟫) / 2 / 2 + (∑ r ∈ range M, ∑ s ∈ range M, B p q r s * ⟪d (2 * ((LAB 1 p + LAB 1 q) % 14) + 1) p q, d (2 * ((LAB 1 p + LAB 1 q) % 14) + 1) r s⟫) / 2 / 2 = …
    have e : ∀ m r s, ⟪d (2 * m) p q, d (2 * m) r s⟫ + ⟪d (2 * m + 1) p q, d (2 * m + 1) r s⟫ = 2 * ⟪x p q, x r s⟫ + 2 * ⟪x q p, x s r⟫ := fun m r s => by
      --> m r s : ℕ
      --> ⊢ ⟪d (2 * m) p q, d (2 * m) r s⟫ + ⟪d (2 * m + 1) p q, d (2 * m + 1) r s⟫ = 2 * ⟪x p q, x r s⟫ + 2 * ⟪x q p, x s r⟫
      simp [← hd, sn, inner_add_left, inner_add_right]; /-> ⊢ ⟪x p q, x r s⟫ + ⟪x q p, x r s⟫ + (⟪x p q, x s r⟫ + ⟪x q p, x s r⟫) + (⟪x p q, x r s⟫ + -⟪x q p, x r s⟫ + (⟪x q p, x s r⟫ + -⟪x p q, x s r⟫)) = … -/ ring
    simp only [sum_div, ← sum_add_distrib]; scong r hr; scong s hs
    --> r : ℕ;  hr : r ∈ range M;  s : ℕ;  hs : s ∈ range M  ⊢ … / 2 / 2 + … / 2 / 2 = …
    rw [(hB p (mem_range.1 hp) q (mem_range.1 hq) r (mem_range.1 hr) s (mem_range.1 hs)).1]
    --> ⊢ … = (B p q r s * ⟪x p q, x r s⟫ + B p q r s * ⟪x q p, x s r⟫) / 2
    linear_combination B p q r s / 4 * e ((LAB 1 p + LAB 1 q) % 14) r s
  --> ⊢ ∑ p ∈ range M, ∑ q ∈ range M, ∑ r ∈ range M, ∑ s ∈ range M, (B p q r s * ⟪x p q, x r s⟫ + B q p s r * ⟪x q p, x s r⟫) / 2 = …
  · have : ∀ f : R4, ∑ p ∈ range M, ∑ q ∈ range M, ∑ r ∈ range M, ∑ s ∈ range M, f q p s r = ∑ p ∈ range M, ∑ q ∈ range M, ∑ r ∈ range M, ∑ s ∈ range M, f p q r s := fun f => by
      --> f : R4
      --> ⊢ ∑ p ∈ range M, ∑ q ∈ range M, ∑ r ∈ range M, ∑ s ∈ range M, f q p s r = ∑ p ∈ range M, ∑ q ∈ range M, ∑ r ∈ range M, ∑ s ∈ range M, f p q r s
      rw [sum_comm]; scong p hp; scong q hq; /-> p : ℕ;  hp : p ∈ range M;  q : ℕ;  hq : q ∈ range M  ⊢ ∑ r ∈ range M, ∑ s ∈ range M, f p q s r = ∑ r ∈ range M, ∑ s ∈ range M, f p q r s -/ exact sum_comm
    simp only [← sum_div, sum_add_distrib]; rw [this fun p q r s => B p q r s * ⟪x p q, x r s⟫]; /-> ⊢ (∑ x_1 ∈ range M, ∑ x_2 ∈ range M, ∑ x_3 ∈ range M, ∑ x_4 ∈ range M, B x_1 x_2 x_3 x_4 * ⟪x x_1 x_2, x x_3 x_4⟫ + …) / 2 = ∑ p ∈ range M, ∑ q ∈ range M, ∑ r ∈ range M, ∑ s ∈ range M, B p q r s * ⟪x p q, x r s⟫ -/ ring

lemma XX_symm (H : Facts) : ∀ p < M, ∀ q < M, ∀ r < M, ∀ s < M, XX p q r s = XX q p s r ∧ XX p q r s = XX r s p q := fun p hp q hq r hr s hs => by
  --> ⊢ XX p q r s = XX q p s r ∧ XX p q r s = XX r s p q
  unfold XX; rw [add_comm (LAB 1 q), add_comm (LAB 1 s)]
  --> ⊢ ((if (LAB 1 p + LAB 1 q) % 14 = (LAB 1 r + LAB 1 s) % 14 then (↑(XO p q r s) - 8589934592) * X28 else 0) = if (LAB 1 p + LAB 1 q) % 14 = (LAB 1 r + LAB 1 s) % 14 then (↑(XO q p s r) - 8589934592) * X28 else 0) ∧ (if (LAB 1 p + LAB 1 q) % 14 = (LAB 1 r + LAB 1 s) % 14 then (↑(XO p q r s) - 8589934592) * X28 else 0) = if (LAB 1 r + LAB 1 s) % 14 = (LAB 1 p + LAB 1 q) % 14 then (↑(XO r s p q) - 8589934592) * X28 else 0
  rcases f_xs H p hp q hq r hr s hs with h | h
  --> h : (LAB 1 p + LAB 1 q) % 14 ≠ (LAB 1 r + LAB 1 s) % 14
  · simp only [if_neg h, if_neg h.symm, and_self]
  --> h : XO p q r s = XO q p s r ∧ XO p q r s = XO r s p q
  · rw [← h.1, ← h.2]; /-> ⊢ (… = if … then (↑(XO p q r s) - 8589934592) * X28 else 0) ∧ … = if … then (↑(XO p q r s) - 8589934592) * X28 else 0 -/ exact ⟨rfl, if_congr eq_comm rfl rfl⟩
lemma XX_cons (H : Facts) : Cons XX := fun p hp q hq r hr s hs => ⟨(XX_symm H p hp q hq r hr s hs).1.symm, fun h => if_neg h⟩

lemma inverse_ok {E} [SeminormedAddCommGroup E] [InnerProductSpace ℝ E] (s : Finset ℕ) (R N X : ℕ → ℕ → ℝ) {a b c : ℝ} (ha : 0 < a) (hb : 0 < b)
    (h1 : ∑ i ∈ s, ∑ j ∈ s, (N i j - (R i j + if i = j then a + b else 0)) ^ 2 ≤ a ^ 2)
    (h2 : ∑ i ∈ s, ∑ j ∈ s, ((if i = j then 1 else 0) - ∑ k ∈ s, N i k * X j k) ^ 2 ≤ 4 * b * c) (d : ℕ → E) :
    ∃ y : ℕ → E, ∑ i ∈ s, ∑ j ∈ s, (X i j - if i = j then c else 0) * ⟪d i, d j⟫ ≤ 2 * ∑ i ∈ s, ⟪y i, d i⟫ - ∑ i ∈ s, ∑ j ∈ s, R i j * ⟪y i, y j⟫ := by
  obtain ⟨y, hy⟩ : ∃ y : ℕ → E, ∀ k, y k = ∑ j ∈ s, X j k • d j := ⟨_, fun _ => rfl⟩
  have f1 := frob (a := a / 2) (b := a / 2) (half_pos ha) (h1.trans_eq (by ring)) y y
  --> f1 : 0 ≤ ∑ i ∈ s, ∑ j ∈ s, (N i j - (R i j + if i = j then a + b else 0)) * ⟪y i, y j⟫ + a / 2 * ∑ i ∈ s, ⟪y i, y i⟫ + a / 2 * ∑ i ∈ s, ⟪y i, y i⟫
  have f2 := frob hb h2 y d
  --> f2 : 0 ≤ ∑ i ∈ s, ∑ j ∈ s, ((if i = j then 1 else 0) - ∑ k ∈ s, N i k * X j k) * ⟪y i, d j⟫ + b * ∑ i ∈ s, ⟪y i, y i⟫ + c * ∑ i ∈ s, ⟪d i, d i⟫
  have e1 : ∑ i ∈ s, ∑ j ∈ s, (∑ k ∈ s, N i k * X j k) * ⟪y i, d j⟫ = ∑ i ∈ s, ∑ j ∈ s, N i j * ⟪y i, y j⟫ := by
    scong i hi; simp only [sum_mul]; rw [sum_comm]; scong k hk; /-> i : ℕ;  hi : i ∈ s;  k : ℕ;  hk : k ∈ s  ⊢ ∑ x ∈ s, N i k * X x k * ⟪y i, d x⟫ = N i k * ⟪y i, y k⟫ -/ simp only [hy k, inner_sum, real_inner_smul_right, mul_sum, mul_assoc]
  have e2 : ∑ i ∈ s, ∑ j ∈ s, X i j * ⟪d i, d j⟫ = ∑ i ∈ s, ⟪y i, d i⟫ := by rw [sum_comm]; /-> ⊢ ∑ y ∈ s, ∑ x ∈ s, X x y * ⟪d x, d y⟫ = ∑ i ∈ s, ⟪y i, d i⟫ -/ simp only [hy, sum_inner, real_inner_smul_left]
  have dg : ∀ (w : ℝ) (f : ℕ → ℕ → ℝ), ∑ i ∈ s, ∑ j ∈ s, (if i = j then w else 0) * f i j = w * ∑ i ∈ s, f i i := fun w f => by
    --> w : ℝ;  f : ℕ → ℕ → ℝ  ⊢ ∑ i ∈ s, ∑ j ∈ s, (if i = j then w else 0) * f i j = w * ∑ i ∈ s, f i i
    rw [mul_sum]; scong p hp; /-> p : ℕ;  hp : p ∈ s  ⊢ ∑ j ∈ s, (if p = j then w else 0) * f p j = w * f p p -/ simp only [ite_mul, zero_mul, sum_ite_eq, hp, if_true]
  refine ⟨y, ?_⟩
  --> ⊢ ∑ i ∈ s, ∑ j ∈ s, (X i j - if i = j then c else 0) * ⟪d i, d j⟫ ≤ 2 * ∑ i ∈ s, ⟪y i, d i⟫ - ∑ i ∈ s, ∑ j ∈ s, R i j * ⟪y i, y j⟫
  simp only [sub_mul, add_mul, sum_sub_distrib, sum_add_distrib, dg] at f1 f2 ⊢
  --> f1 : 0 ≤ ∑ x ∈ s, ∑ x_1 ∈ s, N x x_1 * ⟪y x, y x_1⟫ - (∑ x ∈ s, ∑ x_1 ∈ s, R x x_1 * ⟪y x, y x_1⟫ + (a * ∑ i ∈ s, ⟪y i, y i⟫ + b * ∑ i ∈ s, ⟪y i, y i⟫)) + a / 2 * ∑ i ∈ s, ⟪y i, y i⟫ + a / 2 * ∑ i ∈ s, ⟪y i, y i⟫
  --> f2 : 0 ≤ 1 * ∑ i ∈ s, ⟪y i, d i⟫ - ∑ x ∈ s, ∑ x_1 ∈ s, (∑ k ∈ s, N x k * X x_1 k) * ⟪y x, d x_1⟫ + b * ∑ i ∈ s, ⟪y i, y i⟫ + c * ∑ i ∈ s, ⟪d i, d i⟫
  --> ⊢ ∑ x ∈ s, ∑ x_1 ∈ s, X x x_1 * ⟪d x, d x_1⟫ - c * ∑ i ∈ s, ⟪d i, d i⟫ ≤ …
  linarith

def pp (p q : ℕ) : V2 := tp (phi 1 p) (phi 1 q)

/-- The matrix `XX` is below the inverse of the matrix of `r₁₂`. -/
lemma XX_le (H : Facts) (l : V2 →ₗ⋆[ℂ] ℂ) : ∃ w : V2, ∑ p ∈ range M, ∑ q ∈ range M, ∑ r ∈ range M, ∑ s ∈ range M, XX p q r s * ⟪l (pp p q), l (pp r s)⟫ ≤ 2 * (l w).re - (K2 1 w w).re := by
  let P : ℕ → ℕ → V2 := fun c i => pp (CP c i) (CQ c i) + (sn c : ℂ) • pp (CQ c i) (CP c i)
  let R : ℕ → ℕ → ℕ → ℝ := fun c i j => 2 * pm c (ET 1 (CP c i) (CQ c i) (CP c j) (CQ c j)) (ET 1 (CP c i) (CQ c i) (CQ c j) (CP c j))
  have lP : ∀ c i, l (pp (CP c i) (CQ c i)) + sn c • l (pp (CQ c i) (CP c i)) = l (P c i) := fun c i => by
    --> c i : ℕ  ⊢ l (pp (CP c i) (CQ c i)) + sn c • l (pp (CQ c i) (CP c i)) = l (P c i)
    simp only [P, map_add, LinearMap.map_smulₛₗ, Complex.conj_ofReal, Complex.real_smul, smul_eq_mul]
  obtain ⟨p1, p2, -, res⟩ := f_res H
  --> p1 : 0 < RA;  p2 : 0 < RB
  --> res : ∀ c < 28, (∑ i ∈ range (CN c), ∑ j ∈ range (CN c), resid c i j ^ 2) / 4503599627370496 / 4503599627370496 ≤ 4 * (↑RB / 16777216) * (↑XS / 268435456)
  have := fun c (hc : c ∈ range 28) => inverse_ok (range (CN c)) (R c) (fun i j => ((RN c i j : ℝ) - RO) / 16777216) (fun i j => ((XN c i j : ℝ) - XOF) / 268435456) (a := RA / 16777216) (b := RB / 16777216) (by positivity) (by positivity)
    (rn_ok H (mem_range.1 hc)) (le_of_eq_of_le (by
      --> c : ℕ;  hc : c ∈ range 28
      --> ⊢ ∑ i ∈ range (CN c), ∑ j ∈ range (CN c), ((if i = j then 1 else 0) - ∑ k ∈ range (CN c), (↑(RN c i k) - ↑RO) / 16777216 * ((↑(XN c j k) - ↑XOF) / 268435456)) ^ 2 = (∑ i ∈ range (CN c), ∑ j ∈ range (CN c), resid c i j ^ 2) / 4503599627370496 / 4503599627370496
      simp only [sum_div]; scong i hi; scong j hj; rw [resid]
      --> i : ℕ;  hi : i ∈ range (CN c);  j : ℕ;  hj : j ∈ range (CN c)
      --> ⊢ … = (RSUM c i + ↑(RO * XSUM c j + if i = j then 4503599627370496 else 0) - ↑(∑ k ∈ range (CN c), RN c i k * XN c j k)) ^ 2 / 4503599627370496 / 4503599627370496
      simp only [div_mul_div_comm, ← sum_div, sub_mul, mul_sub, sum_sub_distrib, ← mul_sum, ← sum_mul, RSUM, XSUM, sum_const, card_range, nsmul_eq_mul]; split_ifs <;> push_cast <;> ring) (res c (mem_range.1 hc))) fun i => l (P c i)
  --> this : ∀ c ∈ range 28, ∃ y, ∑ i ∈ range (CN c), ∑ j ∈ range (CN c), ((↑(XN c i j) - ↑XOF) / 268435456 - if i = j then ↑XS / 268435456 else 0) * ⟪l (P c i), l (P c j)⟫ ≤ 2 * ∑ i ∈ range (CN c), ⟪y i, l (P c i)⟫ - ∑ i ∈ range (CN c), ∑ j ∈ range (CN c), R c i j * ⟪y i, y j⟫
  choose! y hy using this
  --> y : ℕ → ℕ → ℂ
  --> hy : ∀ c ∈ range 28, ∑ i ∈ range (CN c), ∑ j ∈ range (CN c), ((↑(XN c i j) - ↑XOF) / 268435456 - if i = j then ↑XS / 268435456 else 0) * ⟪l (P c i), l (P c j)⟫ ≤ 2 * ∑ i ∈ range (CN c), ⟪y c i, l (P c i)⟫ - ∑ i ∈ range (CN c), ∑ j ∈ range (CN c), R c i j * ⟪y c i, y c j⟫
  refine ⟨∑ a ∈ (range 28).sigma fun c => range (CN c), y a.1 a.2 • P a.1 a.2, ?_⟩
  --> ⊢ … ≤ 2 * (l (∑ a ∈ (range 28).sigma fun c => range (CN c), y a.fst a.snd • P a.fst a.snd)).re - (((K2 1) (∑ a ∈ (range 28).sigma fun c => range (CN c), y a.fst a.snd • P a.fst a.snd)) (∑ a ∈ (range 28).sigma fun c => range (CN c), y a.fst a.snd • P a.fst a.snd)).re
  rw [← chan H (XX_cons H), form_re (K2 1) _ _ _ _ (f := fun a : (_ : ℕ) × ℕ => P a.1 a.2) (g := fun a : (_ : ℕ) × ℕ => P a.1 a.2) (m := fun a b => if a.1 = b.1 then R a.1 a.2 b.2 else 0)]
  --> ⊢ ∑ c ∈ range 28, ∑ i ∈ range (CN c), ∑ j ∈ range (CN c), pm c (XX (CP c i) (CQ c i) (CP c j) (CQ c j)) (XX (CP c i) (CQ c i) (CQ c j) (CP c j)) / ↑(cwt c i j) * ⟪l (pp (CP c i) (CQ c i)) + sn c • l (pp (CQ c i) (CP c i)), l (pp (CP c j) (CQ c j)) + sn c • l (pp (CQ c j) (CP c j))⟫ ≤ … - ∑ i ∈ …, ∑ j ∈ …, (if i.fst = j.fst then R i.fst i.snd j.snd else 0) * ⟪y i.fst i.snd, y j.fst j.snd⟫
  · simp only [map_sum, LinearMap.map_smulₛₗ, smul_eq_mul, Complex.re_sum, ← inner_c, sum_sigma]
    --> ⊢ … ≤ 2 * ∑ x ∈ range 28, ∑ x_1 ∈ range (CN x), ⟪y x x_1, l (P x x_1)⟫ - ∑ x ∈ range 28, ∑ x_1 ∈ range (CN x), ∑ x_2 ∈ range 28, ∑ x_3 ∈ range (CN x_2), (if x = x_2 then R x x_1 x_3 else 0) * ⟪y x x_1, y x_2 x_3⟫
    rw [mul_sum, ← sum_sub_distrib]
    --> ⊢ … ≤ ∑ x ∈ range 28, (2 * … - …)
    refine sum_le_sum fun c hc => le_of_eq_of_le ?_ ((hy c hc).trans_eq ?_)
    --> c : ℕ;  hc : c ∈ range 28
    --> ⊢ … = ∑ i ∈ range (CN c), ∑ j ∈ range (CN c), ((↑(XN c i j) - ↑XOF) / 268435456 - if i = j then ↑XS / 268435456 else 0) * ⟪l (P c i), l (P c j)⟫
    · scong i hi; scong j hj
      --> i : ℕ;  hi : i ∈ range (CN c);  j : ℕ;  hj : j ∈ range (CN c)
      --> ⊢ pm c (XX (CP c i) (CQ c i) (CP c j) (CQ c j)) (XX (CP c i) (CQ c i) (CQ c j) (CP c j)) / ↑(cwt c i j) * ⟪l (pp (CP c i) (CQ c i)) + sn c • l (pp (CQ c i) (CP c i)), l (pp (CP c j) (CQ c j)) + sn c • l (pp (CQ c j) (CP c j))⟫ = ((↑(XN c i j) - ↑XOF) / 268435456 - if i = j then ↑XS / 268435456 else 0) * ⟪l (P c i), l (P c j)⟫
      rw [f_xc H c (mem_range.1 hc) i (mem_range.1 hi) j (mem_range.1 hj), lP, lP, X28]; /-> ⊢ (↑(XN c i j) - ↑XOF - ↑(if i = j then XS else 0)) * (1 / 268435456) * ⟪l (P c i), l (P c j)⟫ = … -/ split_ifs <;> push_cast <;> ring
    --> c : ℕ;  hc : c ∈ range 28
    --> ⊢ 2 * ∑ i ∈ range (CN c), ⟪y c i, l (P c i)⟫ - ∑ i ∈ range (CN c), ∑ j ∈ range (CN c), R c i j * ⟪y c i, y c j⟫ = 2 * ∑ x ∈ range (CN c), ⟪y c x, l (P c x)⟫ - ∑ x ∈ range (CN c), ∑ x_1 ∈ range 28, ∑ x_2 ∈ range (CN x_1), (if c = x_1 then R c x x_2 else 0) * ⟪y c x, y x_1 x_2⟫
    · simp only [ite_mul, zero_mul, sum_ite_const, sum_ite_eq, hc, if_true]
  --> ⊢ ∀ i ∈ …, ∀ j ∈ …, ((K2 1) (P i.fst i.snd)) (P j.fst j.snd) = ↑(if i.fst = j.fst then R i.fst i.snd j.snd else 0)
  · rintro ⟨c, i⟩ a ⟨d, j⟩ b
    --> c i : ℕ;  a : ⟨c, i⟩ ∈ (range 28).sigma fun c => range (CN c);  d j : ℕ
    --> b : ⟨d, j⟩ ∈ (range 28).sigma fun c => range (CN c)
    --> ⊢ ((K2 1) (P ⟨c, i⟩.fst ⟨c, i⟩.snd)) (P ⟨d, j⟩.fst ⟨d, j⟩.snd) = ↑(if ⟨c, i⟩.fst = ⟨d, j⟩.fst then R ⟨c, i⟩.fst ⟨c, i⟩.snd ⟨d, j⟩.snd else 0)
    simp only [mem_sigma, mem_range] at a b
    --> a : c < 28 ∧ i < CN c;  b : d < 28 ∧ j < CN d
    have a := (f_ch1 H c a.1 i a.2).2.2.1
    --> a : chOf (c % 2) (CP c i) (CQ c i) = c
    have b := (f_ch1 H d b.1 j b.2).2.2.1
    --> b : chOf (d % 2) (CP d j) (CQ d j) = d
    unfold chOf at a b
    --> a : 2 * ((LAB 1 (CP c i) + LAB 1 (CQ c i)) % 14) + c % 2 = c
    --> b : 2 * ((LAB 1 (CP d j) + LAB 1 (CQ d j)) % 14) + d % 2 = d
    simp only [P, pp, map_add, LinearMap.add_apply, LinearMap.map_smulₛₗ, LinearMap.smul_apply, K2_swap 1 (phi 1 (CQ c i)) (phi 1 (CP c i))]
    simp only [two_real, add_comm (LAB 1 (CQ d j)), RingHom.id_apply, Complex.conj_ofReal, smul_eq_mul]
    norm_cast
    by_cases e : c = d
    --> e : c = d  ⊢ (long)
    · subst e; simp only [if_pos (show (LAB 1 (CP c i) + LAB 1 (CQ c i)) % 14 = (LAB 1 (CP c j) + LAB 1 (CQ c j)) % 14 by omega), if_true, R, pm_eq, sn]; split_ifs <;> ring
    --> e : ¬c = d  ⊢ (long)
    · simp only [if_neg e, sn]; split_ifs <;> first | (exfalso; omega) | ring

end Sol
end

noncomputable section
namespace Sol
open Finset Numerics

/-! The Gaussians cover the nuclear attraction. -/

def cov (j : ℕ) : Prim := pr (cS + j / 28) (j % 28)
def cvS (t : ℕ) (x : Space) : ℝ := ∑ j ∈ range (28 * nC), CW t (j / 28) * ga (cov j).a (cov j).A x
def vbar (r : ℕ → ℝ) : ℝ := (1 + DV) * (∑ g ∈ range 28, 1 / max (r g - DN) RH) / 4
def Good (x : Space) : Prop := vbar (fun g => ‖x - pos 0 g‖) ≤ KAP + cvS 0 x ∧ cvS 1 x ≤ THC
def InBox (x c : Space) (h : ℝ) : Prop := ∀ k, |x k - c k| ≤ h

lemma CC_pos (s) : 0 < CC s := lt_max_of_lt_right (by norm_num)
lemma CW_pos (t s) : 0 ≤ CW t s := by have := CC_pos s; have := AL_pos (cS + s); unfold CW; /-> this✝ : 0 < CC s;  this : 0 < AL (cS + s)  ⊢ 0 ≤ if t = 0 then CC s else CC s / AL (cS + s) -/ positivity
lemma vbar_le (H : Facts) {r s : ℕ → ℝ} (h : ∀ g, s g ≤ r g) : vbar r ≤ vbar s := by
  obtain ⟨a, -, b, -⟩ := f_par H
  --> a : 0 < DV;  b : 0 < RH
  unfold vbar; gcongr; /-> g : ℕ;  a✝ : g ∈ range 28  ⊢ s g ≤ r g -/ exact h _
lemma dist_eq (x : Space) (s g) : Numerics.dist (x 0) (x 1) (x 2) s g = ‖x - pos s g‖ := by
  simp only [Numerics.dist, POS_eq, sq3_eq, Real.sqrt_sq (norm_nonneg _)]
lemma InBox.lin {x c h} (b : InBox x c h) (u v w : ℝ) : |u * (x 0 - c 0) + v * (x 1 - c 1) + w * (x 2 - c 2)| ≤ h * (|u| + |v| + |w|) := by
  refine (abs_add_three _ _ _).trans ?_
  simp only [abs_mul]; nlinarith [b 0, b 1, b 2, abs_nonneg u, abs_nonneg v, abs_nonneg w]
lemma InBox.sq {x c h} (b : InBox x c h) : ‖x - c‖ ^ 2 ≤ 3 * h ^ 2 := by
  have := fun k => sq_le_sq' (abs_le.1 (b k)).1 (abs_le.1 (b k)).2
  simp only [nsq, PiLp.sub_apply]; linarith [this 0, this 1, this 2]
lemma InBox.far {x c h} (b : InBox x c h) (A : Space) : ‖c - A‖ - 1.733 * h ≤ ‖x - A‖ := by
  have p := (abs_nonneg _).trans (b 0)
  --> p : 0 ≤ h
  have : ‖x - c‖ ≤ 1.733 * h := le_of_sq_le_sq (by nlinarith [b.sq, sq_nonneg h]) (by positivity)
  linarith [norm_sub_le_norm_sub_add_norm_sub c x A, norm_sub_rev c x]

lemma InBox.ga {x c h} (b : InBox x c h) {a} (ha : 0 < a) (A : Space) :
    let l := a * ((c 0 - A 0) * (x 0 - c 0) + (c 1 - A 1) * (x 1 - c 1) + (c 2 - A 2) * (x 2 - c 2))
    let t := 2 * a * h * (|c 0 - A 0| + |c 1 - A 1| + |c 2 - A 2|)
    ga a A c * (1 - 3 * a * h * h - 2 * l) ≤ ga a A x ∧ ga a A x ≤ ga a A c * (Real.exp t - t - 2 * l) := by
  intro l t
  --> l t : ℝ
  --> ⊢ Sol.ga a A c * (1 - 3 * a * h * h - 2 * l) ≤ Sol.ga a A x ∧ Sol.ga a A x ≤ Sol.ga a A c * (Real.exp t - t - 2 * l)
  have e : Sol.ga a A x = Sol.ga a A c * Real.exp (-2 * l - a * ‖x - c‖ ^ 2) := by
    simp only [Sol.ga, ← Real.exp_add, nsq, PiLp.sub_apply, l]; congr 1; ring
  have k := abs_le.1 (b.lin (c 0 - A 0) (c 1 - A 1) (c 2 - A 2))
  have k1 : -t ≤ -2 * l := by simp only [t, l]; /-> ⊢ -(2 * a * h * (|c.ofLp 0 - A.ofLp 0| + |c.ofLp 1 - A.ofLp 1| + |c.ofLp 2 - A.ofLp 2|)) ≤ -2 * (a * ((c.ofLp 0 - A.ofLp 0) * (x.ofLp 0 - c.ofLp 0) + (c.ofLp 1 - A.ofLp 1) * (x.ofLp 1 - c.ofLp 1) + (c.ofLp 2 - A.ofLp 2) * (x.ofLp 2 - c.ofLp 2))) -/ nlinarith [k.2]
  have k2 : -2 * l ≤ t := by simp only [t, l]; /-> ⊢ -2 * (a * ((c.ofLp 0 - A.ofLp 0) * (x.ofLp 0 - c.ofLp 0) + (c.ofLp 1 - A.ofLp 1) * (x.ofLp 1 - c.ofLp 1) + (c.ofLp 2 - A.ofLp 2) * (x.ofLp 2 - c.ofLp 2))) ≤ 2 * a * h * (|c.ofLp 0 - A.ofLp 0| + |c.ofLp 1 - A.ofLp 1| + |c.ofLp 2 - A.ofLp 2|) -/ nlinarith [k.1]
  clear_value l t
  rw [e]; constructor <;> refine mul_le_mul_of_nonneg_left ?_ (ga_pos ..).le
  --> ⊢ 1 - 3 * a * h * h - 2 * l ≤ Real.exp (-2 * l - a * ‖x - c‖ ^ 2)
  · nlinarith [Real.add_one_le_exp (-2 * l - a * ‖x - c‖ ^ 2), b.sq]
  --> ⊢ Real.exp (-2 * l - a * ‖x - c‖ ^ 2) ≤ Real.exp t - t - 2 * l
  · refine (Real.exp_le_exp.2 (sub_le_self _ (by positivity))).trans ?_
    --> ⊢ Real.exp (-2 * l) ≤ Real.exp t - t - 2 * l
    have cv := (convexOn_exp.sub (concaveOn_id convex_univ)).le_max_of_mem_Icc trivial trivial ⟨k1, k2⟩
    --> cv : (Real.exp - id) (-2 * l) ≤ max ((Real.exp - id) (-t)) ((Real.exp - id) t)
    have s := Real.self_le_sinh_iff.2 (by linarith : 0 ≤ t)
    --> s : t ≤ Real.sinh t
    rw [Real.sinh_eq] at s
    --> s : t ≤ (Real.exp t - Real.exp (-t)) / 2
    simp only [Pi.sub_apply, id, le_max_iff] at cv
    --> cv : Real.exp (-2 * l) - -2 * l ≤ Real.exp (-t) - -t ∨ Real.exp (-2 * l) - -2 * l ≤ Real.exp t - t
    rcases cv with cv | cv <;> linarith

lemma sum_skip (k n : ℕ) (c : ℕ → ℕ) (f : ℕ → ℝ) (h : ∀ j, c j = 0 → f j = 0) :
    ∑ s ∈ range n, (if ∑ g ∈ range k, c (k * s + g) = 0 then 0 else ∑ g ∈ range k, f (k * s + g)) = ∑ j ∈ range (k * n), f j := by
  have := sum_mulr k n fun s g => f (k * s + g)
  --> this : ∑ i ∈ range (k * n), f (k * (i / k) + i % k) = ∑ i ∈ range n, ∑ j ∈ range k, f (k * i + j)
  simp only [Nat.div_add_mod] at this; rw [this]; scong s hs
  --> this : ∑ x ∈ range (k * n), f x = ∑ i ∈ range n, ∑ j ∈ range k, f (k * i + j);  s : ℕ
  --> hs : s ∈ range n
  --> ⊢ (if ∑ g ∈ range k, c (k * s + g) = 0 then 0 else ∑ g ∈ range k, f (k * s + g)) = ∑ j ∈ range k, f (k * s + j)
  exact ite_eq_right_iff.2 fun z => (sum_eq_zero fun g hg => h _ (sum_eq_zero_iff.1 z g hg)).symm

lemma apart_le {a b x y} (ha : Ap a x) (hb : Ap b y) : (apart a b : ℝ) ≤ (x - y) ^ 2 := by
  unfold apart; split_ifs with h
  --> h : a = 0 ∨ b = 0  ⊢ ↑0 ≤ (x - y) ^ 2
  · simpa using sq_nonneg _
  --> h : ¬(a = 0 ∨ b = 0)  ⊢ ↑((a - b + (b - a) - 2) * (a - b + (b - a) - 2)) ≤ (x - y) ^ 2
  obtain ⟨_, _⟩ := abs_le.1 (ha (not_or.1 h).1)
  --> left✝ : -0.51 ≤ ↑a - 8589934592 - x;  right✝ : ↑a - 8589934592 - x ≤ 0.51
  obtain ⟨_, _⟩ := abs_le.1 (hb (not_or.1 h).2)
  --> left✝ : -0.51 ≤ ↑b - 8589934592 - y;  right✝ : ↑b - 8589934592 - y ≤ 0.51
  generalize e : a - b + (b - a) - 2 = n
  --> n : ℕ;  e : a - b + (b - a) - 2 = n  ⊢ ↑(n * n) ≤ (x - y) ^ 2
  rw [Nat.cast_mul, ← sq, ← sq_abs (x - y)]; refine pow_le_pow_left₀ n.cast_nonneg ?_ 2
  --> ⊢ ↑n ≤ |x - y|
  obtain k | k | k : (n : ℝ) = 0 ∨ (n + b + 2 : ℝ) = a ∨ (n + a + 2 : ℝ) = b := by norm_cast; /-> ⊢ n = 0 ∨ n + b + 2 = a ∨ n + a + 2 = b -/ omega
  all_goals linarith [le_abs_self (x - y), neg_le_abs (x - y)]

lemma InBox.inv {x c h} (b : InBox x c h) (A : Space) {d R : ℝ} (hd : 0 ≤ d) (hR : 0 < R) (l : 2 * (1.733 * h) + R < ‖c - A‖ - d) :
    1 / max (‖x - A‖ - d) R ≤ 1 / (‖c - A‖ - d) + (1.733 * h) ^ 2 / ((‖c - A‖ - d) ^ 2 * (‖c - A‖ - d - 1.733 * h)) -
      1 / (‖c - A‖ * (‖c - A‖ - d) ^ 2) * ((c 0 - A 0) * (x 0 - c 0) + (c 1 - A 1) * (x 1 - c 1) + (c 2 - A 2) * (x 2 - c 2)) := by
  have p := (abs_nonneg _).trans (b 0)
  --> p : 0 ≤ h
  have n : ‖x - c‖ ≤ 1.733 * h := le_of_sq_le_sq (by nlinarith [b.sq, sq_nonneg h]) (by positivity)
  have p := (norm_nonneg _).trans n
  --> p : 0 ≤ 1.733 * h
  generalize 1.733 * h = ρ at *
  --> ρ : ℝ;  l : 2 * ρ + R < ‖c - A‖ - d;  n : ‖x - c‖ ≤ ρ;  p : 0 ≤ ρ
  --> ⊢ 1 / max (‖x - A‖ - d) R ≤ 1 / (‖c - A‖ - d) + ρ ^ 2 / ((‖c - A‖ - d) ^ 2 * (‖c - A‖ - d - ρ)) - …
  have q : 0 < ‖c - A‖ := by linarith
  obtain ⟨u, hu⟩ : ∃ u, inner ℝ (c - A) (x - c) = ‖c - A‖ * u := ⟨_, (mul_div_cancel₀ _ q.ne').symm⟩
  have e : (c 0 - A 0) * (x 0 - c 0) + (c 1 - A 1) * (x 1 - c 1) + (c 2 - A 2) * (x 2 - c 2) = ‖c - A‖ * u := by
    rw [← hu, PiLp.inner_apply]; simp [Fin.sum_univ_three]; /-> ⊢ … = (x.ofLp 0 - c.ofLp 0) * (c.ofLp 0 - A.ofLp 0) + (x.ofLp 1 - c.ofLp 1) * (c.ofLp 1 - A.ofLp 1) + (x.ofLp 2 - c.ofLp 2) * (c.ofLp 2 - A.ofLp 2) -/ ring
  have u1 : |u| ≤ ρ := (le_of_mul_le_mul_left (by simpa only [hu, abs_mul, abs_norm] using abs_real_inner_le_norm (c - A) (x - c)) q).trans n
  have u2 : ‖c - A‖ + u ≤ ‖x - A‖ := le_of_mul_le_mul_left (by
    --> ⊢ ‖c - A‖ * (‖c - A‖ + u) ≤ ‖c - A‖ * ‖x - A‖
    rw [mul_add, ← hu, ← real_inner_self_eq_norm_mul_norm, ← inner_add_right, sub_add_sub_cancel']; exact real_inner_le_norm _ _) q
  obtain ⟨u3, u4⟩ := abs_le.1 u1
  --> u3 : -ρ ≤ u;  u4 : u ≤ ρ
  obtain ⟨r, hr⟩ : ∃ r, ‖c - A‖ - d = r := ⟨_, rfl⟩
  have r0 : 0 < r := by linarith
  have r1 : 0 < r - ρ := by linarith
  have r2 : 0 < r + u := by linarith
  rw [e, hr]
  --> ⊢ 1 / max (‖x - A‖ - d) R ≤ 1 / r + ρ ^ 2 / (r ^ 2 * (r - ρ)) - 1 / (‖c - A‖ * r ^ 2) * (‖c - A‖ * u)
  calc _ ≤ 1 / (r + u) := one_div_le_one_div_of_le r2 (le_max_of_le_left (by linarith))
    _ = 1 / r + u ^ 2 / (r ^ 2 * (r + u)) - 1 / (‖c - A‖ * r ^ 2) * (‖c - A‖ * u) := by field_simp; /-> ⊢ r ^ 2 = r * (r + u) + u ^ 2 - u * (r + u) -/ ring
    _ ≤ _ := sub_le_sub_right (add_le_add le_rfl (div_le_div₀ (sq_nonneg _) (sq_le_sq' u3 u4) (by positivity) (mul_le_mul_of_nonneg_left (by linarith) (sq_nonneg _)))) _

attribute [local irreducible] Numerics.fix in
lemma box_ok (H : Facts) {x c h} (b : InBox x c h) (ok : boxOK (c 0) (c 1) (c 2) h = 1) : Good x := by
  unfold boxOK at ok
  extract_lets -lift -underBinder co dl ro rz cz near cnt cnts gv high term tot dn vhi vsl slope at ok
  --> co : ℕ → ℝ;  dl : ℕ → ℕ → ℝ;  ro : ℝ;  rz : ℕ;  cz near cnt cnts : ℕ → ℕ;  gv high : ℕ → ℝ
  --> term : ℕ → ℕ → ℕ → ℝ;  tot : ℕ → ℕ → ℝ;  dn vhi vsl slope : ℕ → ℝ
  --> ok : (if (1 + DV) / 4 * ∑ g ∈ range 28, vhi g + h * (|slope 0| + |slope 1| + |slope 2|) ≤ KAP + tot 0 3 ∧ TAIL + tot 1 4 + 2 * h * (|tot 1 0| + |tot 1 1| + |tot 1 2|) ≤ THC then 1 else 0) = 1
  obtain ⟨o1, o2⟩ := (ite_ne_right_iff.1 (ok.trans_ne one_ne_zero)).1
  --> o1 : (1 + DV) / 4 * ∑ g ∈ range 28, vhi g + h * (|slope 0| + |slope 1| + |slope 2|) ≤ KAP + tot 0 3
  --> o2 : TAIL + tot 1 4 + 2 * h * (|tot 1 0| + |tot 1 1| + |tot 1 2|) ≤ THC
  clear ok
  have ec : co 0 = c 0 ∧ co 1 = c 1 ∧ co 2 = c 2 := by simp [co]
  have ed : ∀ j, dl j 0 = c 0 - (cov j).A 0 ∧ dl j 1 = c 1 - (cov j).A 1 ∧ dl j 2 = c 2 - (cov j).A 2 := fun j => by simp [dl, ec, POS_eq, cov, pr]
  have et : ∀ t k, ∑ j ∈ range (28 * nC), term t k j = tot t k := fun t k => by
    --> t k : ℕ  ⊢ ∑ j ∈ range (28 * nC), term t k j = tot t k
    rw [show 28 * nC = 4 * (7 * nC) by ring, ← sum_skip 4 _ near _ fun j n => if_pos n]
    --> ⊢ (∑ s ∈ range (7 * nC), if ∑ g ∈ range 4, near (4 * s + g) = 0 then 0 else ∑ g ∈ range 4, if near (4 * s + g) = 0 then 0 else CW t ((4 * s + g) / 28) * (gv (4 * s + g) * if k < 3 then AL (cS + (4 * s + g) / 28) * dl (4 * s + g) k else if k = 3 then 1 - 3 * AL (cS + (4 * s + g) / 28) * h * h else high (4 * s + g))) = tot t k
    exact (sum_skip 7 _ cnt _ fun j n => if_pos n).symm
  let lin : ℕ → ℕ → ℝ := fun t j => term t 0 j * (x 0 - c 0) + term t 1 j * (x 1 - c 1) + term t 2 j * (x 2 - c 2)
  have key : ∀ t j, term t 3 j - 2 * lin t j ≤ CW t (j / 28) * ga (cov j).a (cov j).A x ∧
      CW t (j / 28) * ga (cov j).a (cov j).A x ≤ CW t (j / 28) * Real.exp (-12) + term t 4 j - 2 * lin t j := fun t j => by
    --> t j : ℕ
    --> ⊢ term t 3 j - 2 * lin t j ≤ CW t (j / 28) * ga (cov j).a (cov j).A x ∧ CW t (j / 28) * ga (cov j).a (cov j).A x ≤ CW t (j / 28) * Real.exp (-12) + term t 4 j - 2 * lin t j
    clear o1 o2
    have w := CW_pos t (j / 28)
    --> w : 0 ≤ CW t (j / 28)
    by_cases n : near j = 0
    --> n : near j = 0
    · simp only [lin, term, if_pos n, zero_mul, add_zero, mul_zero, sub_zero]
      --> ⊢ 0 ≤ … ∧ … ≤ CW t (j / 28) * Real.exp (-12)
      refine ⟨mul_nonneg w (ga_pos ..).le, mul_le_mul_of_nonneg_left (Real.exp_le_exp.2 ?_) w⟩
      --> ⊢ -(cov j).a * ‖x - (cov j).A‖ ^ 2 ≤ -12
      have r : (RAD (j / 28) + ro) ^ 2 < sq3 (dl j 0) (dl j 1) (dl j 2) := by
        rcases (ite_ne_right_iff.1 (n.trans_ne zero_ne_one)).1 with ⟨n1, n2, n3⟩ | n
        swap; /-> n : (RAD (j / 28) + ro) ^ 2 < sq3 (dl j 0) (dl j 1) (dl j 2) -/ exact n
        --> n1 : RADZ (j / 28) ≠ 0;  n2 : rz ≠ 0
        --> n3 : (RADZ (j / 28) + rz + 2 - 17179869184) * (RADZ (j / 28) + rz + 2 - 17179869184) < apart (cz 0) (POSZ j 0) + apart (cz 1) (POSZ j 1) + apart (cz 2) (POSZ j 2)
        have k : ∀ k, (apart (cz k) (POSZ j k) : ℝ) ≤ (1024 * dl j k) ^ 2 := fun k => (apart_le (ap_fix _) (ap_fix _)).trans_eq (by rw [← mul_sub])
        have a1 := (abs_le.1 ((ap_fix _ : Ap (RADZ (j / 28)) _) n1)).1
        --> a1 : -0.51 ≤ ↑(fix (1024 * RAD (j / 28))) - 8589934592 - 1024 * RAD (j / 28)
        have a2 := (abs_le.1 ((ap_fix _ : Ap rz _) n2)).1
        --> a2 : -0.51 ≤ ↑(fix (1024 * ro)) - 8589934592 - 1024 * ro
        change _ ≤ (RADZ (j / 28) : ℝ) - _ - _ at a1
        --> a1 : -0.51 ≤ ↑(RADZ (j / 28)) - 8589934592 - 1024 * RAD (j / 28)
        change _ ≤ (rz : ℝ) - _ - _ at a2
        --> a2 : -0.51 ≤ ↑rz - 8589934592 - 1024 * ro
        have a3 : RADZ (j / 28) + rz + 2 ≤ RADZ (j / 28) + rz + 2 - 17179869184 + 17179869184 := le_tsub_add
        generalize RADZ (j / 28) + rz + 2 - 17179869184 = m at n3 a3
        --> m : ℕ;  n3 : m * m < apart (cz 0) (POSZ j 0) + apart (cz 1) (POSZ j 1) + apart (cz 2) (POSZ j 2)
        --> a3 : RADZ (j / 28) + rz + 2 ≤ m + 17179869184
        have a3 : (RADZ (j / 28) + rz + 2 : ℝ) ≤ m + 17179869184 := by exact_mod_cast a3
        have n3 := (Nat.cast_lt (α := ℝ)).2 n3
        --> n3 : ↑(m * m) < ↑(apart (cz 0) (POSZ j 0) + apart (cz 1) (POSZ j 1) + apart (cz 2) (POSZ j 2))
        push_cast at n3
        --> n3 : ↑m * ↑m < ↑(apart (cz 0) (POSZ j 0)) + ↑(apart (cz 1) (POSZ j 1)) + ↑(apart (cz 2) (POSZ j 2))
        have p := (abs_nonneg _).trans (b 0)
        --> p : 0 ≤ h
        have := pow_le_pow_left₀ (a := 1024 * (RAD (j / 28) + ro)) (b := m) (by unfold RAD ro; positivity) (by linarith only [a1, a2, a3]) 2
        --> this : (1024 * (RAD (j / 28) + ro)) ^ 2 ≤ ↑m ^ 2
        unfold sq3; /-> ⊢ (RAD (j / 28) + ro) ^ 2 < dl j 0 * dl j 0 + dl j 1 * dl j 1 + dl j 2 * dl j 2 -/ linarith only [this, n3, k 0, k 1, k 2]
      simp only [ed, sq3_eq, RAD, ro] at r
      --> r : (√(12 / AL (cS + j / 28)) + 1.733 * h) ^ 2 < ‖c - (cov j).A‖ ^ 2
      have r := lt_of_pow_lt_pow_left₀ 2 (norm_nonneg _) r
      --> r : √(12 / AL (cS + j / 28)) + 1.733 * h < ‖c - (cov j).A‖
      have s : √(12 / AL (cS + j / 28)) ≤ ‖x - (cov j).A‖ := by linarith [b.far (cov j).A]
      rw [Real.sqrt_le_left (norm_nonneg _), div_le_iff₀ (AL_pos _)] at s
      --> s : 12 ≤ ‖x - (cov j).A‖ ^ 2 * AL (cS + j / 28)
      show -AL (cS + j / 28) * _ ≤ _; /-> ⊢ -AL (cS + j / 28) * ‖x - (cov j).A‖ ^ 2 ≤ -12 -/ linarith
    --> n : ¬near j = 0
    · obtain ⟨g1, g2⟩ := b.ga (cov j).h (cov j).A
      --> g1 : ga (cov j).a (cov j).A c * (1 - 3 * (cov j).a * h * h - 2 * ((cov j).a * ((c.ofLp 0 - (cov j).A.ofLp 0) * (x.ofLp 0 - c.ofLp 0) + (c.ofLp 1 - (cov j).A.ofLp 1) * (x.ofLp 1 - c.ofLp 1) + (c.ofLp 2 - (cov j).A.ofLp 2) * (x.ofLp 2 - c.ofLp 2)))) ≤ ga (cov j).a (cov j).A x
      have g1 := mul_le_mul_of_nonneg_left g1 w
      --> g1 : CW t (j / 28) * (ga (cov j).a (cov j).A c * …) ≤ CW t (j / 28) * ga (cov j).a (cov j).A x
      have g2 := mul_le_mul_of_nonneg_left g2 w
      have eg : gv j = ga (cov j).a (cov j).A c := by simp only [gv, if_neg n, ed, sq3_eq]; /-> ⊢ Real.exp (-AL (cS + j / 28) * ‖c - (cov j).A‖ ^ 2) = ga (cov j).a (cov j).A c -/ rfl
      simp only [lin, term, if_neg n, high, ed, eg, show AL (cS + j / 28) = (cov j).a from rfl, Nat.reduceLT, Nat.reduceEqDiff, if_true, if_false]
      constructor <;> linarith [mul_nonneg w (Real.exp_pos (-12)).le]
  obtain ⟨dv, -, rh, -⟩ := f_par H
  --> dv : 0 < DV;  rh : 0 < RH
  have kv : ∀ g, 1 / max (‖x - pos 0 g‖ - DN) RH ≤ vhi g - (vsl g * (co 0 - POS 0 g 0) * (x 0 - c 0) + vsl g * (co 1 - POS 0 g 1) * (x 1 - c 1) + vsl g * (co 2 - POS 0 g 2) * (x 2 - c 2)) := fun g => by
    --> g : ℕ
    --> ⊢ 1 / max (‖x - pos 0 g‖ - DN) RH ≤ vhi g - (vsl g * (co 0 - POS 0 g 0) * (x.ofLp 0 - c.ofLp 0) + vsl g * (co 1 - POS 0 g 1) * (x.ofLp 1 - c.ofLp 1) + vsl g * (co 2 - POS 0 g 2) * (x.ofLp 2 - c.ofLp 2))
    simp only [vhi, vsl, dn, dist_eq, ec, POS_eq, ro]; split_ifs with l
    --> l : 2 * (1.733 * h) + RH < ‖c - pos 0 g‖ - DN  ⊢ (long)
    · exact (b.inv _ ((Real.sqrt_nonneg _).trans (f_nuc H 0 (by omega))) rh l).trans_eq (by ring)
    --> l : ¬2 * (1.733 * h) + RH < ‖c - pos 0 g‖ - DN
    --> ⊢ 1 / max (‖x - pos 0 g‖ - DN) RH ≤ 1 / max (‖c - pos 0 g‖ - 1.733 * h - DN) RH - (0 * (c.ofLp 0 - (pos 0 g).ofLp 0) * (x.ofLp 0 - c.ofLp 0) + 0 * (c.ofLp 1 - (pos 0 g).ofLp 1) * (x.ofLp 1 - c.ofLp 1) + 0 * (c.ofLp 2 - (pos 0 g).ofLp 2) * (x.ofLp 2 - c.ofLp 2))
    · simp only [zero_mul, add_zero, sub_zero]; /-> ⊢ 1 / max (‖x - pos 0 g‖ - DN) RH ≤ 1 / max (‖c - pos 0 g‖ - 1.733 * h - DN) RH -/ exact one_div_le_one_div_of_le (lt_max_of_lt_right rh) (max_le_max (sub_le_sub_right (b.far _) _) le_rfl)
  have kv := mul_le_mul_of_nonneg_left (sum_le_sum (s := range 28) fun g _ => kv g) (by positivity : 0 ≤ (1 + DV) / 4)
  --> kv : (1 + DV) / 4 * ∑ i ∈ range 28, 1 / max (‖x - pos 0 i‖ - DN) RH ≤ (1 + DV) / 4 * ∑ i ∈ range 28, (vhi i - (vsl i * (co 0 - POS 0 i 0) * (x.ofLp 0 - c.ofLp 0) + vsl i * (co 1 - POS 0 i 1) * (x.ofLp 1 - c.ofLp 1) + vsl i * (co 2 - POS 0 i 2) * (x.ofLp 2 - c.ofLp 2)))
  have k0 := sum_le_sum (s := range (28 * nC)) fun j _ => (key 0 j).1
  --> k0 : ∑ i ∈ range (28 * nC), (term 0 3 i - 2 * lin 0 i) ≤ ∑ i ∈ range (28 * nC), CW 0 (i / 28) * ga (cov i).a (cov i).A x
  have k1 := sum_le_sum (s := range (28 * nC)) fun j _ => (key 1 j).2
  --> k1 : ∑ i ∈ range (28 * nC), CW 1 (i / 28) * ga (cov i).a (cov i).A x ≤ ∑ i ∈ range (28 * nC), (CW 1 (i / 28) * Real.exp (-12) + term 1 4 i - 2 * lin 1 i)
  simp only [sum_sub_distrib, sum_add_distrib, ← mul_sum, ← sum_mul, lin, et] at k0 k1 kv
  --> k0 : tot 0 3 - 2 * (tot 0 0 * (x.ofLp 0 - c.ofLp 0) + tot 0 1 * (x.ofLp 1 - c.ofLp 1) + tot 0 2 * (x.ofLp 2 - c.ofLp 2)) ≤ …
  --> k1 : … ≤ (∑ i ∈ range (28 * nC), CW 1 (i / 28)) * Real.exp (-12) + tot 1 4 - 2 * (tot 1 0 * (x.ofLp 0 - c.ofLp 0) + tot 1 1 * (x.ofLp 1 - c.ofLp 1) + tot 1 2 * (x.ofLp 2 - c.ofLp 2))
  --> kv : … ≤ (1 + DV) / 4 * (∑ x ∈ range 28, vhi x - ((∑ i ∈ range 28, vsl i * (co 0 - POS 0 i 0)) * (x.ofLp 0 - c.ofLp 0) + (∑ i ∈ range 28, vsl i * (co 1 - POS 0 i 1)) * (x.ofLp 1 - c.ofLp 1) + (∑ i ∈ range 28, vsl i * (co 2 - POS 0 i 2)) * (x.ofLp 2 - c.ofLp 2)))
  constructor
  --> ⊢ (vbar fun g => ‖x - pos 0 g‖) ≤ KAP + cvS 0 x
  · have l := (abs_le.1 (b.lin (slope 0) (slope 1) (slope 2))).2
    --> l : slope 0 * (x.ofLp 0 - c.ofLp 0) + slope 1 * (x.ofLp 1 - c.ofLp 1) + slope 2 * (x.ofLp 2 - c.ofLp 2) ≤ h * (|slope 0| + |slope 1| + |slope 2|)
    generalize |slope 0| + |slope 1| + |slope 2| = t at l o1
    --> t : ℝ
    --> l : slope 0 * (x.ofLp 0 - c.ofLp 0) + slope 1 * (x.ofLp 1 - c.ofLp 1) + slope 2 * (x.ofLp 2 - c.ofLp 2) ≤ h * t
    --> o1 : (1 + DV) / 4 * ∑ g ∈ range 28, vhi g + h * t ≤ KAP + tot 0 3
    simp only [slope] at l; unfold vbar cvS; linarith only [l, o1, k0, kv]
  --> ⊢ cvS 1 x ≤ THC
  · rw [TAIL, ← sum_mul] at o2; unfold cvS; /-> o2 : (∑ i ∈ range (28 * nC), CW 1 (i / 28)) * Real.exp (-12) + tot 1 4 + … ≤ THC  ⊢ ∑ j ∈ range (28 * nC), CW 1 (j / 28) * ga (cov j).a (cov j).A x ≤ THC -/ linarith only [o2, k1, (abs_le.1 (b.lin (tot 1 0) (tot 1 1) (tot 1 2))).1]

def ell (x : Space) : ℝ := x 0 + 0.2 * x 1 + x 2

lemma not_outside {x c h} (b : InBox x c h) (w : ∀ g < 28, ell (mv g x) ≤ ell x) : outside (c 0) (c 1) (c 2) h = 0 := by
  refine sum_eq_zero fun g hg => if_neg ?_
  --> g : ℕ;  hg : g ∈ range 28
  --> ⊢ ¬h * (|LV g 0| + |LV g 1| + |LV g 2|) + 1e-9 < LV g 0 * c.ofLp 0 + LV g 1 * c.ofLp 1 + LV g 2 * c.ofLp 2
  have e : ell (mv g x) - ell x = LV g 0 * x 0 + LV g 1 * x 1 + LV g 2 * x 2 := by
    obtain ⟨a, b, c⟩ := mov_eq x g
    --> b✝ : InBox x c✝ h;  a : mov (x.ofLp 0) (x.ofLp 1) (x.ofLp 2) g 0 = (mv g x).ofLp 0
    --> b : mov (x.ofLp 0) (x.ofLp 1) (x.ofLp 2) g 1 = (mv g x).ofLp 1
    --> c : mov (x.ofLp 0) (x.ofLp 1) (x.ofLp 2) g 2 = (mv g x).ofLp 2
    rw [ell, ell, ← a, ← b, ← c]; simp [LV, mov]; /-> ⊢ cs (4 * g) * x.ofLp 0 - cs (4 * g + 21) * (cs (14 * (g / 14)) * x.ofLp 1) + 0.2 * (cs (4 * g + 21) * x.ofLp 0 + cs (4 * g) * (cs (14 * (g / 14)) * x.ofLp 1)) + cs (14 * g) * x.ofLp 2 - (x.ofLp 0 + 0.2 * x.ofLp 1 + x.ofLp 2) = (cs (4 * g) + 0.2 * cs (4 * g + 21) - 1) * x.ofLp 0 + (-(cs (4 * g + 21) * cs (14 * (g / 14))) + 0.2 * (cs (4 * g) * cs (14 * (g / 14))) - 0.2) * x.ofLp 1 + (cs (14 * g) - 1) * x.ofLp 2 -/ ring
  linarith [w g (mem_range.1 hg), (abs_le.1 (b.lin (LV g 0) (LV g 1) (LV g 2))).1]

lemma bad_ok (H : Facts) {x} (w : ∀ g < 28, ell (mv g x) ≤ ell x) (k) : ∀ c h, InBox x c h → bad k (c 0) (c 1) (c 2) h = 0 → Good x := by
  induction k with
  --> ⊢ ∀ (c : Space) (h : ℝ), InBox x c h → bad 0 (c.ofLp 0) (c.ofLp 1) (c.ofLp 2) h = 0 → Good x
  | zero => intro c h _ e; rw [bad] at e; /-> c : Space;  h : ℝ;  a✝ : InBox x c h;  e : (if 0 = 0 then 1 else if outside (c.ofLp 0) (c.ofLp 1) (c.ofLp 2) h ≠ 0 ∨ tooBig (c.ofLp 0) (c.ofLp 1) (c.ofLp 2) h = 0 ∧ boxOK (c.ofLp 0) (c.ofLp 1) (c.ofLp 2) h = 1 then 0 else ∑ i ∈ range 8, bad (0 - 1) (c.ofLp 0 + (↑(i / 4) - 0.5) * h) (c.ofLp 1 + (↑(i / 2 % 2) - 0.5) * h) (c.ofLp 2 + (↑(i % 2) - 0.5) * h) (h / 2)) = 0 -/ simp at e
  | succ k ih =>
    --> ih : ∀ (c : Space) (h : ℝ), InBox x c h → bad k (c.ofLp 0) (c.ofLp 1) (c.ofLp 2) h = 0 → Good x
    --> ⊢ ∀ (c : Space) (h : ℝ), InBox x c h → bad (k + 1) (c.ofLp 0) (c.ofLp 1) (c.ofLp 2) h = 0 → Good x
    intro c h b e
    --> c : Space;  h : ℝ;  b : InBox x c h;  e : bad (k + 1) (c.ofLp 0) (c.ofLp 1) (c.ofLp 2) h = 0
    rw [bad, if_neg k.succ_ne_zero, not_outside b w] at e
    --> e : (if 0 ≠ 0 ∨ tooBig (c.ofLp 0) (c.ofLp 1) (c.ofLp 2) h = 0 ∧ boxOK (c.ofLp 0) (c.ofLp 1) (c.ofLp 2) h = 1 then 0 else ∑ i ∈ range 8, bad (k + 1 - 1) (c.ofLp 0 + (↑(i / 4) - 0.5) * h) (c.ofLp 1 + (↑(i / 2 % 2) - 0.5) * h) (c.ofLp 2 + (↑(i % 2) - 0.5) * h) (h / 2)) = 0
    split_ifs at e with t
    --> t : 0 ≠ 0 ∨ tooBig (c.ofLp 0) (c.ofLp 1) (c.ofLp 2) h = 0 ∧ boxOK (c.ofLp 0) (c.ofLp 1) (c.ofLp 2) h = 1
    --> e : 0 = 0
    · exact box_ok H b (t.resolve_left (by simp)).2
    --> t : ¬(0 ≠ 0 ∨ tooBig (c.ofLp 0) (c.ofLp 1) (c.ofLp 2) h = 0 ∧ boxOK (c.ofLp 0) (c.ofLp 1) (c.ofLp 2) h = 1)
    --> e : ∑ i ∈ range 8, bad (k + 1 - 1) (c.ofLp 0 + (↑(i / 4) - 0.5) * h) (c.ofLp 1 + (↑(i / 2 % 2) - 0.5) * h) (c.ofLp 2 + (↑(i % 2) - 0.5) * h) (h / 2) = 0
    have : ∀ k, ∃ i : ℕ, i < 2 ∧ |x k - (c k + (i - 0.5) * h)| ≤ h / 2 := fun k => by
      --> ih : ∀ (c : Space) (h : ℝ), InBox x c h → bad k✝ (c.ofLp 0) (c.ofLp 1) (c.ofLp 2) h = 0 → Good x
      --> e : ∑ i ∈ range 8, bad (k✝ + 1 - 1) (c.ofLp 0 + (↑(i / 4) - 0.5) * h) … (c.ofLp 2 + (↑(i % 2) - 0.5) * h) (h / 2) = 0
      --> k : Fin 3  ⊢ ∃ i < 2, |x.ofLp k - (c.ofLp k + (↑i - 0.5) * h)| ≤ h / 2
      have := abs_le.1 (b k)
      --> this : -h ≤ x.ofLp k - c.ofLp k ∧ x.ofLp k - c.ofLp k ≤ h
      rcases le_total (x k) (c k) with l | l
      --> l : x.ofLp k ≤ c.ofLp k
      · exact ⟨0, by omega, abs_le.2 (by constructor <;> push_cast <;> linarith)⟩
      --> l : c.ofLp k ≤ x.ofLp k
      · exact ⟨1, by omega, abs_le.2 (by constructor <;> push_cast <;> linarith)⟩
    choose i l hi using this
    --> i : Fin 3 → ℕ;  l : ∀ (k : Fin 3), i k < 2
    --> hi : ∀ (k : Fin 3), |x.ofLp k - (c.ofLp k + (↑(i k) - 0.5) * h)| ≤ h / 2
    have l0 := l 0; have l1 := l 1; have l2 := l 2
    --> l0 : i 0 < 2;  l1 : i 1 < 2;  l2 : i 2 < 2
    obtain ⟨n, a, a0, a1, a2⟩ : ∃ n, n < 8 ∧ n / 4 = i 0 ∧ n / 2 % 2 = i 1 ∧ n % 2 = i 2 := ⟨4 * i 0 + 2 * i 1 + i 2, by omega⟩
    have := sum_eq_zero_iff.1 e n (mem_range.2 a)
    --> this : bad (k + 1 - 1) (c.ofLp 0 + (↑(n / 4) - 0.5) * h) (c.ofLp 1 + (↑(n / 2 % 2) - 0.5) * h) (c.ofLp 2 + (↑(n % 2) - 0.5) * h) (h / 2) = 0
    rw [a0, a1, a2, Nat.add_sub_cancel] at this
    --> this : bad k (c.ofLp 0 + (↑(i 0) - 0.5) * h) (c.ofLp 1 + (↑(i 1) - 0.5) * h) (c.ofLp 2 + (↑(i 2) - 0.5) * h) (h / 2) = 0
    exact ih (WithLp.toLp 2 fun k => c k + (i k - 0.5) * h) _ hi this

lemma orbit_sum (s) (F : ℝ → ℝ) (x) : ∀ h < 28, ∑ g ∈ range 28, F ‖mv h x - pos s g‖ = ∑ g ∈ range 28, F ‖x - pos s g‖ := by
  refine grp_ind (by rw [mv_zero]) (fun h l e => ?_) fun e => ?_
  --> h : ℕ;  l : h < 28;  e : ∑ g ∈ range 28, F ‖mv h x - pos s g‖ = ∑ g ∈ range 28, F ‖x - pos s g‖
  --> ⊢ ∑ g ∈ range 28, F ‖mv (rr h) x - pos s g‖ = ∑ g ∈ range 28, F ‖x - pos s g‖
  · rw [← e, sum_rr]; scong g hg; /-> g : ℕ;  hg : g ∈ range 28  ⊢ F ‖mv (rr h) x - pos s (rr g)‖ = F ‖mv h x - pos s g‖ -/ rw [pos, ← rot_mv l, ← rot_mv (mem_range.1 hg), rot_dist, pos]
  --> e : ∑ g ∈ range 28, F ‖mv 0 x - pos s g‖ = ∑ g ∈ range 28, F ‖x - pos s g‖
  --> ⊢ ∑ g ∈ range 28, F ‖mv (mm 0) x - pos s g‖ = ∑ g ∈ range 28, F ‖x - pos s g‖
  · rw [← e, sum_mm]; scong g hg; /-> g : ℕ;  hg : g ∈ range 28  ⊢ F ‖mv (mm 0) x - pos s (mm g)‖ = F ‖mv 0 x - pos s g‖ -/ rw [pos, ← mir_mv (by omega), ← mir_mv (mem_range.1 hg), mir_dist, pos]

lemma all_good (H : Facts) (y) : Good y := by
  obtain ⟨g, hg, mx⟩ := exists_max_image (range 28) (fun g => ell (mv g y)) ⟨0, by simp⟩
  --> g : ℕ;  hg : g ∈ range 28;  mx : ∀ x' ∈ range 28, ell (mv x' y) ≤ ell (mv g y)
  rw [mem_range] at hg
  --> hg : g < 28
  have cl : ∀ h < 28, ∃ k < 28, mv h (mv g y) = mv k y := grp_ind ⟨g, hg, mv_zero _⟩
    (fun h l ⟨k, a, e⟩ => ⟨rr k, by unfold rr; omega, by rw [← rot_mv l, e, rot_mv a]⟩) fun ⟨k, a, e⟩ => ⟨mm k, by unfold mm; omega, by rw [← mir_mv (by omega), e, mir_mv a]⟩
  have w : ∀ h < 28, ell (mv h (mv g y)) ≤ ell (mv g y) := fun h l => by obtain ⟨k, a, e⟩ := cl h l; rw [e]; /-> h : ℕ;  l : h < 28;  k : ℕ;  a : k < 28;  e : mv h (mv g y) = mv k y  ⊢ ell (mv k y) ≤ ell (mv g y) -/ exact mx k (mem_range.2 a)
  suffices Good (mv g y) by
    --> this : Good (mv g y)
    have e : ∀ t, cvS t (mv g y) = cvS t y := fun t => by
      --> t : ℕ  ⊢ cvS t (mv g y) = cvS t y
      refine (sum_mulr 28 nC fun s k => CW t s * ga (AL (cS + s)) (pos (cS + s) k) _).trans (Eq.trans ?_ (sum_mulr 28 nC fun s k => CW t s * ga (AL (cS + s)) (pos (cS + s) k) _).symm)
      --> ⊢ ∑ i ∈ range nC, ∑ j ∈ range 28, CW t i * ga (AL (cS + i)) (pos (cS + i) j) (mv g y) = ∑ i ∈ range nC, ∑ j ∈ range 28, CW t i * ga (AL (cS + i)) (pos (cS + i) j) y
      scong s hs; /-> s : ℕ;  hs : s ∈ range nC  ⊢ ∑ j ∈ range 28, CW t s * ga (AL (cS + s)) (pos (cS + s) j) (mv g y) = ∑ j ∈ range 28, CW t s * ga (AL (cS + s)) (pos (cS + s) j) y -/ exact orbit_sum _ (fun r => CW t s * Real.exp (-AL (cS + s) * r ^ 2)) y g hg
    rwa [Good, e, e, vbar, orbit_sum 0 (fun r => 1 / max (r - DN) RH) y g hg] at this
  clear mx cl
  generalize mv g y = x at *
  --> x : Space;  w : ∀ h < 28, ell (mv h x) ≤ ell x  ⊢ Good x
  rcases lt_or_ge ‖x‖ 16 with l | l
  --> l : ‖x‖ < 16
  · have : ∀ k, ∃ i : ℕ, i < 32 ∧ |x k - (i - 15.5)| ≤ 0.5 := fun k => by
      --> k : Fin 3  ⊢ ∃ i < 32, |x.ofLp k - (↑i - 15.5)| ≤ 0.5
      have := abs_lt.1 ((PiLp.norm_apply_le x k).trans_lt l)
      --> this : -16 < x.ofLp k ∧ x.ofLp k < 16
      have p : 0 ≤ x k + 16 := by linarith
      exact ⟨⌊x k + 16⌋₊, (Nat.floor_lt p).2 (by push_cast; linarith), abs_le.2 (by constructor <;> linarith [Nat.floor_le p, Nat.lt_floor_add_one (x k + 16)])⟩
    choose i l hi using this
    --> i : Fin 3 → ℕ;  l : ∀ (k : Fin 3), i k < 32;  hi : ∀ (k : Fin 3), |x.ofLp k - (↑(i k) - 15.5)| ≤ 0.5
    have l0 := l 0; have l1 := l 1; have l2 := l 2
    --> l0 : i 0 < 32;  l1 : i 1 < 32;  l2 : i 2 < 32
    obtain ⟨n, a, a0, a1, a2⟩ : ∃ n, n < 32768 ∧ n / 1024 = i 0 ∧ n % 32 = i 1 ∧ n / 32 % 32 = i 2 := ⟨1024 * i 0 + i 1 + 32 * i 2, by omega⟩
    have := f_box H n a
    --> this : bad 16 (↑(n / 1024) - 15.5) (↑(n % 32) - 15.5) (↑(n / 32 % 32) - 15.5) 0.5 = 0
    rw [a0, a1, a2] at this
    --> this : bad 16 (↑(i 0) - 15.5) (↑(i 1) - 15.5) (↑(i 2) - 15.5) 0.5 = 0
    generalize (16 : ℕ) = d at this
    --> d : ℕ;  this : bad d (↑(i 0) - 15.5) (↑(i 1) - 15.5) (↑(i 2) - 15.5) 0.5 = 0
    exact bad_ok H w d (WithLp.toLp 2 fun k => i k - 15.5) _ hi this
  --> l : 16 ≤ ‖x‖
  · obtain ⟨a, b, c⟩ := f_far H
    --> a : ((1 + DV) * ∑ g ∈ range 28, 1 / max (16 - Numerics.dist 0 0 0 0 g - DN) RH) / 4 ≤ KAP
    --> b : ∀ j < 28 * nC, Numerics.dist 0 0 0 (cS + j / 28) (j % 28) ≤ 16
    --> c : ∑ j ∈ range (28 * nC), CW 1 (j / 28) * Real.exp (-AL (cS + j / 28) * (16 - Numerics.dist 0 0 0 (cS + j / 28) (j % 28)) ^ 2) ≤ THC
    have e : ∀ s g, Numerics.dist 0 0 0 s g = ‖pos s g‖ := fun s g => by simpa using dist_eq 0 s g
    simp only [e] at a b c
    --> a : ((1 + DV) * ∑ x ∈ range 28, 1 / max (16 - ‖pos 0 x‖ - DN) RH) / 4 ≤ KAP
    --> b : ∀ j < 28 * nC, ‖pos (cS + j / 28) (j % 28)‖ ≤ 16
    --> c : ∑ x ∈ range (28 * nC), CW 1 (x / 28) * Real.exp (-AL (cS + x / 28) * (16 - ‖pos (cS + x / 28) (x % 28)‖) ^ 2) ≤ THC
    have f : ∀ A, 16 - ‖A‖ ≤ ‖x - A‖ := fun A => by linarith [norm_sub_norm_le x A]
    refine ⟨((vbar_le H fun g => f _).trans a).trans (le_add_of_nonneg_right (sum_nonneg fun j _ => mul_nonneg (CW_pos ..) (ga_pos ..).le)), le_trans (sum_le_sum fun j hj => ?_) c⟩
    --> j : ℕ;  hj : j ∈ range (28 * nC)
    --> ⊢ CW 1 (j / 28) * ga (cov j).a (cov j).A x ≤ CW 1 (j / 28) * Real.exp (-AL (cS + j / 28) * (16 - ‖pos (cS + j / 28) (j % 28)‖) ^ 2)
    exact mul_le_mul_of_nonneg_left (Real.exp_le_exp.2 (mul_le_mul_of_nonpos_left (pow_le_pow_left₀ (sub_nonneg.2 (b j (mem_range.1 hj))) (f _) 2) (neg_nonpos.2 (AL_pos _).le))) (CW_pos ..)

lemma cover (H : Facts) (f : V1) : (1 + DV) * ∑ n ∈ range 7, (KK 0 (Nuc 1 n) f f).re ≤
    KAP * (SS f f).re + (THC + 14 * RH * (1 + DV)) * (TT f f).re + ∑ j ∈ range (28 * nC), CC (j / 28) / p32 (Real.pi / (cov j).a) * ‖SS (cov j).v f‖ ^ 2 := by
  obtain ⟨a, -, b, -⟩ := f_par H
  --> a : 0 < DV;  b : 0 < RH
  refine coverC _ (fun j => CC (j / 28)) (fun _ => (CC_pos _).le) cov (Nuc 1) (by positivity) b (fun x => ⟨le_trans ?_ (all_good H x).1, (all_good H x).2⟩) f
  --> x : Space  ⊢ (1 + DV) * ∑ n ∈ range 7, 1 / max ‖x - Nuc 1 n‖ RH ≤ vbar fun g => ‖x - pos 0 g‖
  rw [vbar, mul_div_assoc]; refine mul_le_mul_of_nonneg_left ?_ (by positivity)
  --> ⊢ ∑ n ∈ range 7, 1 / max ‖x - Nuc 1 n‖ RH ≤ (∑ g ∈ range 28, 1 / max (‖x - pos 0 g‖ - DN) RH) / 4
  have := sum_mulr 7 4 fun _ n => 1 / max ‖x - Nuc 1 n‖ RH
  --> this : ∑ i ∈ range (7 * 4), 1 / max ‖x - Nuc 1 (i % 7)‖ RH = ∑ i ∈ range 4, ∑ j ∈ range 7, 1 / max ‖x - Nuc 1 j‖ RH
  rw [sum_const, card_range, nsmul_eq_mul, Nat.cast_ofNat] at this
  --> this : ∑ i ∈ range (7 * 4), 1 / max ‖x - Nuc 1 (i % 7)‖ RH = 4 * ∑ j ∈ range 7, 1 / max ‖x - Nuc 1 j‖ RH
  rw [le_div_iff₀' (by norm_num), ← this]
  --> ⊢ ∑ i ∈ range (7 * 4), 1 / max ‖x - Nuc 1 (i % 7)‖ RH ≤ ∑ g ∈ range 28, 1 / max (‖x - pos 0 g‖ - DN) RH
  refine sum_le_sum fun g hg => ?_
  --> g : ℕ;  hg : g ∈ range (7 * 4)  ⊢ 1 / max ‖x - Nuc 1 (g % 7)‖ RH ≤ 1 / max (‖x - pos 0 g‖ - DN) RH
  have n : ‖Nuc 1 (g % 7) - pos 0 g‖ ≤ DN := (dist_eq _ _ _).ge.trans (f_nuc H g (mem_range.1 hg))
  gcongr; /-> ⊢ ‖x - pos 0 g‖ - DN ≤ ‖x - Nuc 1 (g % 7)‖ -/ linarith [norm_sub_le_norm_sub_add_norm_sub x (Nuc 1 (g % 7)) (pos 0 g)]

end Sol
end

noncomputable section
namespace Sol
open Finset Numerics
open scoped ComplexConjugate RealInnerProductSpace

/-! The one-electron inequality. -/

lemma zz_geom (k : ZMod 28) (h : 2 * k ≠ 0) : ∑ m ∈ range 14, zz (2 * m * k) = 0 := by
  have t := sum_range_sub (fun m : ℕ => zz (2 * m * k)) 14
  --> t : ∑ i ∈ range 14, (zz (2 * ↑(i + 1) * k) - zz (2 * ↑i * k)) = zz (2 * ↑14 * k) - zz (2 * ↑0 * k)
  rw [show (2 * (14 : ℕ) : ZMod 28) = 2 * (0 : ℕ) from rfl, sub_self] at t
  --> t : ∑ i ∈ range 14, (zz (2 * ↑(i + 1) * k) - zz (2 * ↑i * k)) = 0
  simp only [Nat.cast_succ, mul_add, add_mul, zz_add, mul_one, ← mul_sub_one, ← sum_mul] at t
  --> t : (∑ i ∈ range 14, zz (2 * ↑i * k)) * (zz (2 * k) - 1) = 0
  refine (mul_eq_zero.1 t).resolve_right fun e => h (ZMod.injective_stdAddChar ?_)
  --> e : zz (2 * k) - 1 = 0  ⊢ ZMod.stdAddChar (2 * k) = ZMod.stdAddChar 0
  have := (sub_eq_zero.1 e).trans zz_zero.symm
  --> this : zz (2 * k) = zz 0
  unfold zz at this; /-> this : ZMod.stdAddChar (2 * k) = ZMod.stdAddChar 0 -/ exact this

lemma ph_orth {g h} (hg : g < 28) (hh : h < 28) : ∑ m ∈ range 14, ∑ u ∈ range 2, conj (zz (ph m u g)) * zz (ph m u h) = if g = h then 28 else 0 := by
  split_ifs with e
  --> e : g = h
  --> ⊢ ∑ m ∈ range 14, ∑ u ∈ range 2, (starRingEnd ℂ) (zz (ph (↑m) (↑u) g)) * zz (ph (↑m) (↑u) h) = 28
  · simp [e, ← zz_neg, ← zz_add]; /-> ⊢ 14 * 2 = 28 -/ norm_num
  --> e : ¬g = h
  --> ⊢ ∑ m ∈ range 14, ∑ u ∈ range 2, (starRingEnd ℂ) (zz (ph (↑m) (↑u) g)) * zz (ph (↑m) (↑u) h) = 0
  have k : ∀ m u : ℕ, conj (zz (ph m u g)) * zz (ph m u h) = zz (2 * m * (h - g)) * zz (u * (14 * ((h / 14 : ℕ) - (g / 14 : ℕ)))) := fun m u => by
    --> m u : ℕ  ⊢ … = zz (2 * ↑m * (↑h - ↑g)) * zz (↑u * (14 * (↑(h / 14) - ↑(g / 14))))
    rw [← zz_neg, ← zz_add, ← zz_add]; congr 1; unfold ph; /-> ⊢ -(2 * ↑m * ↑g + ↑u * (7 + 14 * ↑(g / 14))) + (2 * ↑m * ↑h + ↑u * (7 + 14 * ↑(h / 14))) = 2 * ↑m * (↑h - ↑g) + ↑u * (14 * (↑(h / 14) - ↑(g / 14))) -/ ring
  simp only [k, ← sum_mul_sum]
  --> ⊢ (∑ i ∈ range 14, zz (2 * ↑i * (↑h - ↑g))) * ∑ j ∈ range 2, zz (↑j * (14 * (↑(h / 14) - ↑(g / 14)))) = 0
  rcases (by decide +kernel : ∀ g : ℕ, g < 28 → ∀ h : ℕ, h < 28 → g ≠ h → (2 * (h - g) : ZMod 28) ≠ 0 ∨ (14 * ((h / 14 : ℕ) - (g / 14 : ℕ)) : ZMod 28) = 14) g hg h hh e with c | c
  --> c : 2 * (↑h - ↑g) ≠ 0
  · rw [zz_geom _ c, zero_mul]
  --> c : 14 * (↑(h / 14) - ↑(g / 14)) = 14
  · rw [c]; apply mul_eq_zero_of_right; /-> ⊢ ∑ j ∈ range 2, zz (↑j * 14) = 0 -/ simp [sum_range_succ, zz_14]

lemma sy_two {V} [AddCommGroup V] [Module ℂ V] (b : Prim → V) (s m) {u} (hu : u ∈ range 2) : sy b (2 * s + u) m = ∑ g ∈ range 28, zz (ph m u g) • b (pr s g) := by
  rw [mem_range] at hu; /-> hu : u < 2 -/ rw [sy, show (2 * s + u) % 2 = u by omega, show (2 * s + u) / 2 = s by omega]

lemma sy_inv {V} [AddCommGroup V] [Module ℂ V] (b : Prim → V) (s) {g} (hg : g ∈ range 28) :
    ∑ m ∈ range 14, ∑ u ∈ range 2, conj (zz (ph m u g)) • sy b (2 * s + u) m = (28 : ℂ) • b (pr s g) := by
  trans ∑ h ∈ range 28, (∑ m ∈ range 14, ∑ u ∈ range 2, conj (zz (ph m u g)) * zz (ph m u h)) • b (pr s h)
  --> ⊢ … = ∑ h ∈ range 28, (∑ m ∈ range 14, ∑ u ∈ range 2, (starRingEnd ℂ) (zz (ph (↑m) (↑u) g)) * zz (ph (↑m) (↑u) h)) • b (pr s h)
  · simp only [sum_smul]; symm; rw [← sum_comm_cycle]; scong m hm; scong u hu; /-> m : ℕ;  hm : m ∈ range 14;  u : ℕ;  hu : u ∈ range 2  ⊢ ∑ z ∈ range 28, (… * zz (ph (↑m) (↑u) z)) • b (pr s z) = … • sy b (2 * s + u) m -/ simp only [sy_two b s m hu, smul_sum, smul_smul]
  --> ⊢ ∑ h ∈ range 28, (∑ m ∈ range 14, ∑ u ∈ range 2, … * zz (ph (↑m) (↑u) h)) • b (pr s h) = 28 • b (pr s g)
  · rw [sum_congr rfl fun h hh => by rw [ph_orth (mem_range.1 hg) (mem_range.1 hh)]]; /-> ⊢ ∑ h ∈ range 28, (if g = h then 28 else 0) • b (pr s h) = 28 • b (pr s g) -/ simp only [ite_smul, zero_smul, sum_ite_eq, hg, if_true]

lemma parseval (s) (f : V1) : ∑ m ∈ range 14, ∑ u ∈ range 2, ⟪SS (sy Prim.v (2 * s + u) m) f, SS (sy Prim.v (2 * s + u) m) f⟫ = 28 * ∑ g ∈ range 28, ‖SS (pr s g).v f‖ ^ 2 := by
  trans ∑ g ∈ range 28, ⟪SS (pr s g).v f, SS ((28 : ℂ) • (pr s g).v) f⟫
  --> ⊢ … = ∑ g ∈ range 28, ⟪(SS (pr s g).v) f, (SS (28 • (pr s g).v)) f⟫
  · symm; rw [sum_congr rfl fun g hg => by rw [← sy_inv Prim.v s hg]]
    --> ⊢ ∑ g ∈ range 28, ⟪(SS (pr s g).v) f, (SS (∑ m ∈ range 14, ∑ u ∈ range 2, (starRingEnd ℂ) (zz (ph (↑m) (↑u) g)) • sy Prim.v (2 * s + u) m)) f⟫ = …
    simp only [map_sum, LinearMap.sum_apply, inner_sum]; rw [← sum_comm_cycle]; scong m hm; scong u hu
    --> m : ℕ;  hm : m ∈ range 14;  u : ℕ;  hu : u ∈ range 2
    --> ⊢ ∑ z ∈ range 28, ⟪(SS (pr s z).v) f, (SS ((starRingEnd ℂ) (zz (ph (↑m) (↑u) z)) • sy Prim.v (2 * s + u) m)) f⟫ = …
    conv_rhs => arg 2; rw [sy_two _ s m hu, form_l]
    --> ⊢ … = ⟪∑ i ∈ range 28, (starRingEnd ℂ) (zz (ph (↑m) (↑u) i)) * (SS (pr s i).v) f, (SS (sy Prim.v (2 * s + u) m)) f⟫
    rw [sum_inner]; scong g hg; simp only [inner_c, LinearMap.map_smulₛₗ₂, smul_eq_mul, map_mul]; congr 1; /-> g : ℕ;  hg : g ∈ range 28  ⊢ (starRingEnd ℂ) ((SS (pr s g).v) f) * ((starRingEnd ℂ) ((starRingEnd ℂ) (zz (ph (↑m) (↑u) g))) * (SS (sy Prim.v (2 * s + u) m)) f) = (starRingEnd ℂ) ((starRingEnd ℂ) (zz (ph (↑m) (↑u) g))) * (starRingEnd ℂ) ((SS (pr s g).v) f) * (SS (sy Prim.v (2 * s + u) m)) f -/ ring
  --> ⊢ ∑ g ∈ range 28, ⟪(SS (pr s g).v) f, (SS (28 • (pr s g).v)) f⟫ = 28 * ∑ g ∈ range 28, ‖(SS (pr s g).v) f‖ ^ 2
  · rw [mul_sum]; scong g hg; rw [← real_inner_self_eq_norm_sq, ← real_inner_smul_right, LinearMap.map_smulₛₗ₂, map_ofNat]; /-> g : ℕ;  hg : g ∈ range 28  ⊢ ⟪(SS (pr s g).v) f, 28 • (SS (pr s g).v) f⟫ = ⟪(SS (pr s g).v) f, 28 • (SS (pr s g).v) f⟫ -/ rfl

def OL (H : Facts) : Orbs := OO H 1 one_lt_two M le_rfl
lemma phi_on (H : Facts) {p q} (hp : p ∈ range M) (hq : q ∈ range M) : SS (phi 1 p) (phi 1 q) = ((if p = q then 1 else 0 : ℝ) : ℂ) := (OL H).on p (mem_range.1 hp) q (mem_range.1 hq)
lemma phi_sum (H : Facts) {p} (hp : p ∈ range M) (c : ℕ → ℂ) : SS (phi 1 p) (∑ q ∈ range M, c q • phi 1 q) = c p := by
  rw [form_r, sum_eq_single_of_mem p hp fun q hq n => by simp [phi_on H hp hq, n.symm]]; /-> ⊢ c p * (SS (phi 1 p)) (phi 1 p) = c p -/ simp [phi_on H hp hp]
def te (m t : ℕ) : V1 := sy Prim.v (2 * tS + t) m

lemma dual (H : Facts) (g : V1) (hg : ∀ p < M, SS (phi 1 p) g = 0) (z : ℕ → ℕ → ℂ) :
    ∑ m ∈ range 14, (2 * ∑ t ∈ range (2 * nT), ⟪z m t, SS (te m t) g⟫ - ∑ t ∈ range (2 * nT), ∑ u ∈ range (2 * nT), KD m t u * ⟪z m t, z m u⟫) ≤
      (1 - DT) * (TT g g).re + KAP * (SS g g).re - (1 + DV) * ∑ n ∈ range 7, (KK 0 (Nuc 1 n) g g).re := by
  obtain ⟨-, -, -, th, -⟩ := f_par H
  --> th : 0 < TH
  have fw : ∀ s, FWT s ≠ 0 := fun s => by have := CC_pos s; have := AL_pos (cS + s); unfold FWT PI; /-> s : ℕ;  this✝ : 0 < CC s;  this : 0 < AL (cS + s)  ⊢ 28 * (Real.pi / AL (cS + s) * √(Real.pi / AL (cS + s))) / CC s ≠ 0 -/ positivity
  let y : ℕ → ℕ → ℂ := fun m j => SS (sy Prim.v (2 * cS + j) m) g
  obtain ⟨x, x1, x2⟩ : ∃ x : ℕ → ℕ → ℂ, (∀ m, ∀ j ∈ range (2 * nC), x m j = (1 / FWT (j / 2)) • y m j) ∧ ∀ m t, x m (2 * nC + t) = z m t :=
    ⟨fun m j => if j < 2 * nC then (1 / FWT (j / 2)) • y m j else z m (j - 2 * nC), fun m j h => if_pos (mem_range.1 h), by simp⟩
  let et : ℕ → ℕ → FPr := fun m j => sy fs (2 * cS + j) m - cmb fs (NF 1 m) (PF 1) m (CH m j)
  have e1 : ∀ m ∈ range 14, ∀ j, SS (ev (et m j)) g = y m j := fun m hm j => by
    --> m : ℕ;  hm : m ∈ range 14;  j : ℕ  ⊢ (SS (ev (et m j))) g = y m j
    have : cmb Prim.v (NF 1 m) (PF 1) m (CH m j) = ∑ i ∈ range (NF 1 m), (CX m j i : ℂ) • orb 1 m i := by
      simp only [orb, cmb, CH, smul_sum, smul_smul, Complex.ofReal_sum, Complex.ofReal_mul, sum_smul]; /-> ⊢ ∑ x ∈ range (NF 1 m), ∑ i ∈ range (NF 1 m), (↑(CX m j i) * ↑(CO 1 m i x)) • sy Prim.v (PF 1 x) m = ∑ i ∈ range (NF 1 m), ∑ x ∈ range (NF 1 m), (↑(CX m j i) * ↑(CO 1 m i x)) • sy Prim.v (PF 1 x) m -/ exact sum_comm
    simp only [et, map_sub, sy_map, cmb_map, ev_fs, LinearMap.sub_apply, this, form_l]
    --> ⊢ (SS (sy Prim.v (2 * cS + j) m)) g - ∑ i ∈ range (NF 1 m), (starRingEnd ℂ) ↑(CX m j i) * (SS (orb 1 m i)) g = y m j
    refine sub_eq_self.2 (sum_eq_zero fun i hi => ?_)
    --> i : ℕ;  hi : i ∈ range (NF 1 m)  ⊢ (starRingEnd ℂ) ↑(CX m j i) * (SS (orb 1 m i)) g = 0
    obtain ⟨a, b, c⟩ := f_orb1 H m (mem_range.1 hm) i (mem_range.1 hi)
    --> a : ORB 1 m i < MM 1;  b : LAB 1 (ORB 1 m i) = m;  c : IX 1 (ORB 1 m i) = i
    have := hg _ a
    --> this : (SS (phi 1 (ORB 1 m i))) g = 0
    rw [phi, b, c] at this; /-> this : (SS (orb 1 m i)) g = 0 -/ rw [this, mul_zero]
  have nw := newtonF (∑ a ∈ range 14 ×ˢ range (2 * nC + 2 * nT), x a.1 a.2 • et a.1 a.2) ((TH : ℂ) • g)
  --> nw : 2 * ((SS (ev (∑ a ∈ range 14 ×ˢ range (2 * nC + 2 * nT), x a.1 a.2 • et a.1 a.2))) (↑TH • g)).re ≤ ((TT (↑TH • g)) (↑TH • g)).re + ((DD (∑ a ∈ range 14 ×ˢ range (2 * nC + 2 * nT), x a.1 a.2 • et a.1 a.2)) (∑ a ∈ range 14 ×ˢ range (2 * nC + 2 * nT), x a.1 a.2 • et a.1 a.2)).re
  rw [form_re DD _ _ _ _ (f := fun a : ℕ × ℕ => et a.1 a.2) (g := fun a : ℕ × ℕ => et a.1 a.2) (m := fun a b => if a.1 = b.1 then TH * DQ a.1 a.2 b.2 else 0)] at nw
  swap
  --> ⊢ ∀ i ∈ range 14 ×ˢ range (2 * nC + 2 * nT), ∀ j ∈ range 14 ×ˢ range (2 * nC + 2 * nT), (DD (et i.1 i.2)) (et j.1 j.2) = ↑(if i.1 = j.1 then TH * DQ i.1 i.2 j.2 else 0)
  · rintro ⟨m, i⟩ a ⟨k, j⟩ b
    --> m i : ℕ;  a : (m, i) ∈ range 14 ×ˢ range (2 * nC + 2 * nT);  k j : ℕ
    --> b : (k, j) ∈ range 14 ×ˢ range (2 * nC + 2 * nT)
    --> ⊢ (DD (et (m, i).1 (m, i).2)) (et (k, j).1 (k, j).2) = ↑(if (m, i).1 = (k, j).1 then TH * DQ (m, i).1 (m, i).2 (k, j).2 else 0)
    simp only [mem_product, mem_range] at a b
    --> a : m < 14 ∧ i < 2 * nC + 2 * nT;  b : k < 14 ∧ j < 2 * nC + 2 * nT
    simp only [et, map_sub, LinearMap.sub_apply, kD.sy _ _ a.1 b.1, kD.sc _ _ _ _ a.1 b.1, kD.cs _ _ _ _ a.1 b.1, kD.cc _ _ _ _ _ _ a.1 b.1]
    --> ⊢ ↑(if m = k then BK 2 m (2 * cS + i) (2 * cS + j) else 0) - ↑(if m = k then ∑ a ∈ range (NF 1 m), CH m i a * BK 2 m (PF 1 a) (2 * cS + j) else 0) - (↑(if m = k then ∑ a ∈ range (NF 1 k), CH k j a * BK 2 m (2 * cS + i) (PF 1 a) else 0) - ↑(if m = k then ∑ a ∈ range (NF 1 m), CH m i a * ∑ c ∈ range (NF 1 k), CH k j c * BK 2 m (PF 1 a) (PF 1 c) else 0)) = ↑(if m = k then TH * DQ m i j else 0)
    norm_cast; split_ifs with e
    --> e : m = k  ⊢ BK 2 m (2 * cS + i) (2 * cS + j) - … - (… - …) = TH * DQ m i j
    · subst e; simp only [DQ, mul_div_cancel₀ _ th.ne', DH, dhalf, show BD = BK 2 from rfl, mul_sub, sum_sub_distrib]; /-> b : m < 14 ∧ j < 2 * nC + 2 * nT  ⊢ (long) -/ ring
    --> e : ¬m = k  ⊢ 0 - 0 - (0 - 0) = 0
    · ring
  --> nw : … ≤ ((TT (↑TH • g)) (↑TH • g)).re + ∑ i ∈ range 14 ×ˢ range (2 * nC + 2 * nT), ∑ j ∈ range 14 ×ˢ range (2 * nC + 2 * nT), (if i.1 = j.1 then TH * DQ i.1 i.2 j.2 else 0) * ⟪x i.1 i.2, x j.1 j.2⟫
  rw [map_sum ev] at nw
  --> nw : 2 * ((SS (∑ x_1 ∈ range 14 ×ˢ range (2 * nC + 2 * nT), ev (x x_1.1 x_1.2 • et x_1.1 x_1.2))) (↑TH • g)).re ≤ …
  simp only [map_smul ev, map_smul (SS _), map_smul (TT _), LinearMap.map_smulₛₗ₂ TT, smul_eq_mul, Complex.conj_ofReal, Complex.re_ofReal_mul, form_lre] at nw
  --> nw : 2 * (TH * ∑ i ∈ range 14 ×ˢ range (2 * nC + 2 * nT), ⟪x i.1 i.2, (SS (ev (et i.1 i.2))) g⟫) ≤ TH * (TH * ((TT g) g).re) + …
  simp only [sum_product] at nw
  --> nw : 2 * (TH * ∑ x_1 ∈ range 14, ∑ x_2 ∈ range (2 * nC + 2 * nT), ⟪x x_1 x_2, (SS (ev (et x_1 x_2))) g⟫) ≤ TH * (TH * ((TT g) g).re) + ∑ x_1 ∈ range 14, ∑ x_2 ∈ range (2 * nC + 2 * nT), ∑ x_3 ∈ range 14, ∑ x_4 ∈ range (2 * nC + 2 * nT), (if x_1 = x_3 then TH * DQ x_1 x_2 x_4 else 0) * ⟪x x_1 x_2, x x_3 x_4⟫
  have cv := cover H g
  --> cv : (1 + DV) * ∑ n ∈ range 7, (((KK 0 (Nuc 1 n)) g) g).re ≤ KAP * ((SS g) g).re + (THC + 14 * RH * (1 + DV)) * ((TT g) g).re + ∑ j ∈ range (28 * nC), CC (j / 28) / p32 (Real.pi / (cov j).a) * ‖(SS (cov j).v) g‖ ^ 2
  have e2 : ∑ j ∈ range (28 * nC), CC (j / 28) / p32 (Real.pi / (cov j).a) * ‖SS (cov j).v g‖ ^ 2 = ∑ m ∈ range 14, ∑ j ∈ range (2 * nC), 1 / FWT (j / 2) * ⟪y m j, y m j⟫ := by
    refine (sum_mulr 28 nC fun s k => CC s / p32 (Real.pi / AL (cS + s)) * ‖SS (pr (cS + s) k).v g‖ ^ 2).trans ?_
    --> ⊢ ∑ i ∈ range nC, ∑ j ∈ range 28, CC i / p32 (Real.pi / AL (cS + i)) * ‖(SS (pr (cS + i) j).v) g‖ ^ 2 = …
    have := fun m => sum_mulr 2 nC fun s u => 1 / FWT s * ⟪y m (2 * s + u), y m (2 * s + u)⟫
    --> this : ∀ (m : ℕ), ∑ i ∈ range (2 * nC), 1 / FWT (i / 2) * ⟪y m (2 * (i / 2) + i % 2), y m (2 * (i / 2) + i % 2)⟫ = ∑ i ∈ range nC, ∑ j ∈ range 2, 1 / FWT i * ⟪y m (2 * i + j), y m (2 * i + j)⟫
    simp only [Nat.div_add_mod] at this; simp only [this]; rw [sum_comm (s := range 14)]; scong s hs
    --> this : ∀ (m : ℕ), ∑ x ∈ range (2 * nC), 1 / FWT (x / 2) * ⟪y m x, y m x⟫ = …;  s : ℕ
    --> hs : s ∈ range nC
    --> ⊢ ∑ j ∈ range 28, CC s / p32 (Real.pi / AL (cS + s)) * ‖(SS (pr (cS + s) j).v) g‖ ^ 2 = ∑ x ∈ range 14, ∑ j ∈ range 2, 1 / FWT s * ⟪y x (2 * s + j), y x (2 * s + j)⟫
    simp only [← mul_sum, y, ← add_assoc, ← mul_add, parseval, FWT, PI, p32, one_div_div]; /-> ⊢ CC s / (Real.pi / AL (cS + s) * √(Real.pi / AL (cS + s))) * ∑ i ∈ range 28, ‖(SS (pr (cS + s) i).v) g‖ ^ 2 = CC s / (28 * (Real.pi / AL (cS + s) * √(Real.pi / AL (cS + s)))) * (28 * ∑ g_1 ∈ range 28, ‖(SS (pr (cS + s) g_1).v) g‖ ^ 2) -/ ring
  have key : ∀ m ∈ range 14, TH * (2 * ∑ t ∈ range (2 * nT), ⟪z m t, SS (te m t) g⟫ - ∑ t ∈ range (2 * nT), ∑ u ∈ range (2 * nT), KD m t u * ⟪z m t, z m u⟫ + ∑ j ∈ range (2 * nC), 1 / FWT (j / 2) * ⟪y m j, y m j⟫) ≤
      2 * (TH * ∑ j ∈ range (2 * nC + 2 * nT), ⟪x m j, SS (ev (et m j)) g⟫) - ∑ i ∈ range (2 * nC + 2 * nT), ∑ k ∈ range 14, ∑ j ∈ range (2 * nC + 2 * nT), (if m = k then TH * DQ m i j else 0) * ⟪x m i, x k j⟫ := fun m hm => by
    --> m : ℕ;  hm : m ∈ range 14
    --> ⊢ TH * (… - … + ∑ j ∈ range (2 * nC), 1 / FWT (j / 2) * ⟪y m j, y m j⟫) ≤ 2 * (TH * ∑ j ∈ range (2 * nC + 2 * nT), ⟪x m j, (SS (ev (et m j))) g⟫) - ∑ i ∈ range (2 * nC + 2 * nT), ∑ k ∈ range 14, ∑ j ∈ range (2 * nC + 2 * nT), (if m = k then TH * DQ m i j else 0) * ⟪x m i, x k j⟫
    have p := PSD.inn (f_kd H m (mem_range.1 hm)) (x m)
    --> p : 0 ≤ ∑ i ∈ range (2 * nC + 2 * nT), ∑ j ∈ range (2 * nC + 2 * nT), ((if i < 2 * nC then if i = j then FWT (i / 2) else 0 else if j < 2 * nC then 0 else KD m (i - 2 * nC) (j - 2 * nC)) - DQ m i j) * ⟪x m i, x m j⟫
    simp only [sub_mul, sum_sub_distrib, sub_nonneg] at p
    --> p : ∑ x_1 ∈ range (2 * nC + 2 * nT), ∑ x_2 ∈ range (2 * nC + 2 * nT), DQ m x_1 x_2 * ⟪x m x_1, x m x_2⟫ ≤ ∑ x_1 ∈ range (2 * nC + 2 * nT), ∑ x_2 ∈ range (2 * nC + 2 * nT), (if x_1 < 2 * nC then if x_1 = x_2 then FWT (x_1 / 2) else 0 else if x_2 < 2 * nC then 0 else KD m (x_1 - 2 * nC) (x_2 - 2 * nC)) * ⟪x m x_1, x m x_2⟫
    conv_rhs at p => rw [sum_range_add]; simp only [sum_range_add, x2, add_lt_iff_neg_left, Nat.not_lt_zero, if_false, Nat.add_sub_cancel_left]
    --> p : … ≤ ∑ x_1 ∈ range (2 * nC), (∑ x_2 ∈ range (2 * nC), … + ∑ x_2 ∈ range (2 * nT), (if x_1 < 2 * nC then if x_1 = 2 * nC + x_2 then FWT (x_1 / 2) else 0 else KD m (x_1 - 2 * nC) x_2) * ⟪x m x_1, z m x_2⟫) + ∑ x_1 ∈ range (2 * nT), (∑ x_2 ∈ range (2 * nC), (if x_2 < 2 * nC then 0 else KD m x_1 (x_2 - 2 * nC)) * ⟪z m x_1, x m x_2⟫ + ∑ x ∈ range (2 * nT), KD m x_1 x * ⟪z m x_1, z m x⟫)
    have p := p.trans_eq (congrArg₂ (· + ·) (sum_congr rfl (g := fun j => 1 / FWT (j / 2) * ⟪y m j, y m j⟫) fun i hi => by
      --> i : ℕ;  hi : i ∈ range (2 * nC)
      --> ⊢ ∑ x_1 ∈ range (2 * nC), (if i < 2 * nC then if i = x_1 then FWT (i / 2) else 0 else if x_1 < 2 * nC then 0 else KD m (i - 2 * nC) (x_1 - 2 * nC)) * ⟪x m i, x m x_1⟫ + ∑ x_1 ∈ range (2 * nT), (if i < 2 * nC then if i = 2 * nC + x_1 then FWT (i / 2) else 0 else KD m (i - 2 * nC) x_1) * ⟪x m i, z m x_1⟫ = 1 / FWT (i / 2) * ⟪y m i, y m i⟫
      have l := mem_range.1 hi
      --> l : i < 2 * nC
      simp only [l, if_true, ite_mul, zero_mul, sum_ite_eq, hi, fun t => if_neg (show i ≠ 2 * nC + t by omega) (α := ℝ) (t := FWT (i / 2)) (e := 0), sum_const_zero, x1 m i hi, real_inner_smul_left, real_inner_smul_right]
      --> ⊢ FWT (i / 2) * (1 / FWT (i / 2) * (1 / FWT (i / 2) * ⟪y m i, y m i⟫)) + 0 = 1 / FWT (i / 2) * ⟪y m i, y m i⟫
      have := fw (i / 2); field_simp; ring) (sum_congr rfl (g := fun t => ∑ u ∈ range (2 * nT), KD m t u * ⟪z m t, z m u⟫) fun t _ => by
      --> t : ℕ;  x✝ : t ∈ range (2 * nT)
      --> ⊢ ∑ x_1 ∈ range (2 * nC), (if x_1 < 2 * nC then 0 else KD m t (x_1 - 2 * nC)) * ⟪z m t, x m x_1⟫ + ∑ x ∈ range (2 * nT), KD m t x * ⟪z m t, z m x⟫ = …
      rw [sum_eq_zero fun j hj => by rw [if_pos (mem_range.1 hj), zero_mul], zero_add]))
    --> p : … ≤ ∑ j ∈ range (2 * nC), 1 / FWT (j / 2) * ⟪y m j, y m j⟫ + ∑ t ∈ range (2 * nT), ∑ u ∈ range (2 * nT), KD m t u * ⟪z m t, z m u⟫
    have q : ∑ j ∈ range (2 * nC + 2 * nT), ⟪x m j, y m j⟫ = ∑ j ∈ range (2 * nC), 1 / FWT (j / 2) * ⟪y m j, y m j⟫ + ∑ t ∈ range (2 * nT), ⟪z m t, SS (te m t) g⟫ := by
      rw [sum_range_add]; congr 1 <;> scong j hj
      --> j : ℕ;  hj : j ∈ range (2 * nC)  ⊢ ⟪x m j, y m j⟫ = 1 / FWT (j / 2) * ⟪y m j, y m j⟫
      · rw [x1 m j hj, real_inner_smul_left]
      --> j : ℕ;  hj : j ∈ range (2 * nT)  ⊢ ⟪x m (2 * nC + j), y m (2 * nC + j)⟫ = ⟪z m j, (SS (te m j)) g⟫
      · simp only [x2, y, te, tS, mul_add, add_assoc]
    simp only [e1 m hm, q, ite_mul, zero_mul, sum_ite_const, sum_ite_eq, hm, if_true, mul_assoc TH, ← mul_sum]
    --> ⊢ … ≤ 2 * (TH * (∑ j ∈ range (2 * nC), 1 / FWT (j / 2) * ⟪y m j, y m j⟫ + ∑ t ∈ range (2 * nT), ⟪z m t, (SS (te m t)) g⟫)) - TH * ∑ i ∈ range (2 * nC + 2 * nT), ∑ i_1 ∈ range (2 * nC + 2 * nT), DQ m i i_1 * ⟪x m i, x m i_1⟫
    linarith [mul_le_mul_of_nonneg_left p th.le]
  have key := sum_le_sum key
  rw [← mul_sum, sum_add_distrib, ← e2] at key
  conv_rhs at key => rw [sum_sub_distrib, ← mul_sum, ← mul_sum]
  have := le_of_mul_le_mul_left (key.trans (sub_le_iff_le_add.2 nw)) th
  --> this : ∑ x ∈ range 14, (2 * ∑ t ∈ range (2 * nT), ⟪z x t, (SS (te x t)) g⟫ - ∑ t ∈ range (2 * nT), ∑ u ∈ range (2 * nT), KD x t u * ⟪z x t, z x u⟫) + ∑ j ∈ range (28 * nC), CC (j / 28) / p32 (Real.pi / (cov j).a) * ‖(SS (cov j).v) g‖ ^ 2 ≤ TH * ((TT g) g).re
  unfold TH at this; /-> this : … ≤ (1 - DT - (THC + 14 * RH * (1 + DV))) * ((TT g) g).re -/ linarith

def fv (C : ℕ → ℕ → ℝ) (p : ℕ) : V1 := cmb Prim.v nF FI (LAB 1 p) (C p)
lemma phi_fv (H : Facts) (p) : phi 1 p = fv FP p := by
  obtain ⟨a, b⟩ := f_fi H _ (LAB_lt 1 p)
  --> a : NF 1 (LAB 1 p) ≤ nF;  b : ∀ a < NF 1 (LAB 1 p), FI a = PF 1 a
  rw [phi, orb, cmb, ← sum_trunc a, fv, cmb]; scong i hi; unfold FP; split_ifs with h
  --> i : ℕ;  hi : i ∈ range nF;  h : i < NF 1 (LAB 1 p)
  --> ⊢ ↑(CO 1 (LAB 1 p) (IX 1 p) i) • sy Prim.v (PF 1 i) (LAB 1 p) = ↑(CO 1 (LAB 1 p) (IX 1 p) i) • sy Prim.v (FI i) (LAB 1 p)
  · rw [b i h]
  --> i : ℕ;  hi : i ∈ range nF;  h : ¬i < NF 1 (LAB 1 p)  ⊢ 0 = ↑0 • sy Prim.v (FI i) (LAB 1 p)
  · simp
lemma fv_sub (H : Facts) (C : ℕ → ℝ) (c : ℕ → ℝ) (p) : cmb Prim.v nF FI (LAB 1 p) (fun a => C a - ∑ q ∈ range M, if LAB 1 q = LAB 1 p then c q * FP q a else 0) =
    cmb Prim.v nF FI (LAB 1 p) C - ∑ q ∈ range M, ((if LAB 1 q = LAB 1 p then c q else 0 : ℝ) : ℂ) • phi 1 q := by
  simp only [phi_fv H, fv, cmb, Complex.ofReal_sub, sub_smul, sum_sub_distrib, Complex.ofReal_sum, sum_smul, smul_sum]; congr 1
  --> ⊢ ∑ x ∈ range nF, ∑ i ∈ range M, ↑(if LAB 1 i = LAB 1 p then c i * FP i x else 0) • sy Prim.v (FI x) (LAB 1 p) = ∑ x ∈ range M, ∑ x_1 ∈ range nF, ↑(if LAB 1 x = LAB 1 p then c x else 0) • ↑(FP x x_1) • sy Prim.v (FI x_1) (LAB 1 x)
  rw [sum_comm]; scongs; /-> x✝² : x✝³ ∈ range M;  x✝ : x✝¹ ∈ range nF  ⊢ ↑(if LAB 1 x✝³ = LAB 1 p then c x✝³ * FP x✝³ x✝¹ else 0) • sy Prim.v (FI x✝¹) (LAB 1 p) = ↑(if LAB 1 x✝³ = LAB 1 p then c x✝³ else 0) • ↑(FP x✝³ x✝¹) • sy Prim.v (FI x✝¹) (LAB 1 x✝³) -/ split_ifs with e <;> simp [e, mul_smul, -Complex.coe_smul]
lemma phi_fu (H : Facts) {p q} (hp : p ∈ range M) (hq : q ∈ range M) : SS (phi 1 p) (fv FU q) = SS (phi 1 p) (phi 1 q) := by
  have a : cmb Prim.v nF FI (LAB 1 q) (fun a => FP q a + UD q a) = phi 1 q + fv UD q := by simp only [phi_fv H, fv, cmb, Complex.ofReal_add, add_smul, sum_add_distrib]
  have b : SS (phi 1 p) (fv UD q) = UO p q := by rw [phi_fv H]; /-> ⊢ (SS (fv FP p)) (fv UD q) = ↑(UO p q) -/ exact kS.cc _ _ _ _ _ _ (LAB_lt ..) (LAB_lt ..)
  rw [show fv FU q = _ from fv_sub H _ (UO · q) q, map_sub, phi_sum H hp, a, map_add, b]
  --> ⊢ (SS (phi 1 p)) (phi 1 q) + ↑(UO p q) - ↑(if LAB 1 p = LAB 1 q then UO p q else 0) = (SS (phi 1 p)) (phi 1 q)
  split_ifs with e <;> simp [UO, e]
lemma gram_eq {V} [AddCommGroup V] [Module ℂ V] {B : Form V} {b k} (h : HasK B b k) (v w) (c : ℕ → ℂ) :
    (B (∑ p ∈ range M, c p • cmb b nF FI (LAB 1 p) (FC v p)) (∑ p ∈ range M, c p • cmb b nF FI (LAB 1 p) (FC w p))).re = ∑ p ∈ range M, ∑ q ∈ range M, gram k v w p q * ⟪c p, c q⟫ :=
  form_re B _ _ _ _ fun p _ q _ => h.cc _ _ _ _ _ _ (LAB_lt ..) (LAB_lt ..)

def cx (f : ℕ → ℝ) : ℂ := ⟨f 0, f 1⟩
def dn (C : ℕ → ℕ → ℝ) : V1 := ∑ j ∈ range nP, cx (C j) • (pr (PSH j) (PGR j)).v
lemma fv_dn (H : Facts) (v p) : fv (FC v) p = dn (FD v p) := by
  have e : ∀ j, cx (FD v p j) = ∑ a ∈ range nF, FC v p a * ∑ x ∈ range (NG (FI a / 2)), if POF (FI a / 2) + x = j then wg (FI a) (LAB 1 p) x else 0 := fun j => by
    --> j : ℕ
    --> ⊢ cx (FD v p j) = ∑ a ∈ range nF, ↑(FC v p a) * ∑ x ∈ range (NG (FI a / 2)), if POF (FI a / 2) + x = j then wg (FI a) (LAB 1 p) x else 0
    apply Complex.ext <;> simp [cx, FD, WP, WG_eq, pt0, pt1, apply_ite Complex.re, apply_ite Complex.im]
  simp only [dn, e, sum_smul, mul_smul, fv, cmb]; rw [sum_comm]; scong a ha
  --> a : ℕ;  ha : a ∈ range nF
  --> ⊢ ↑(FC v p a) • sy Prim.v (FI a) (LAB 1 p) = ∑ x ∈ range nP, ↑(FC v p a) • ∑ i ∈ range (NG (FI a / 2)), (if POF (FI a / 2) + i = x then wg (FI a) (LAB 1 p) i else 0) • (pr (PSH x) (PGR x)).v
  rw [← smul_sum, sum_comm, sy_short H _ (show FI a < _ from Nat.mod_lt _ (by have := (f_shell H).1; omega))]; congr 1; scong x hx
  --> x : ℕ;  hx : x ∈ range (NG (FI a / 2))
  --> ⊢ wg (FI a) (LAB 1 p) x • (pr (FI a / 2) (GJ (FI a / 2) x)).v = ∑ x_1 ∈ range nP, (if POF (FI a / 2) + x = x_1 then wg (FI a) (LAB 1 p) x else 0) • (pr (PSH x_1) (PGR x_1)).v
  obtain ⟨a, b, c⟩ := f_pof H a (mem_range.1 ha) x (mem_range.1 hx)
  --> ha : a✝ ∈ range nF;  hx : x ∈ range (NG (FI a✝ / 2));  a : POF (FI a✝ / 2) + x < nP
  --> b : PSH (POF (FI a✝ / 2) + x) = FI a✝ / 2;  c : PGR (POF (FI a✝ / 2) + x) = GJ (FI a✝ / 2) x
  --> ⊢ wg (FI a✝) (LAB 1 p) x • (pr (FI a✝ / 2) (GJ (FI a✝ / 2) x)).v = ∑ x_1 ∈ range nP, (if POF (FI a✝ / 2) + x = x_1 then wg (FI a✝) (LAB 1 p) x else 0) • (pr (PSH x_1) (PGR x_1)).v
  simp only [ite_smul, zero_smul, sum_ite_eq, mem_range, a, if_true, b, c]
lemma dn_sum (p) : ∑ n ∈ range 7, dn (DVec n p) = dn (FD 2 p) := by
  have : ∀ j r, ∑ n ∈ range 7, DVec n p j r = FD 2 p j r := fun j r => by
    --> j r : ℕ  ⊢ ∑ n ∈ range 7, DVec n p j r = FD 2 p j r
    rw [sum_congr rfl fun n hn => show DVec n p j r = _ from if_pos (mem_range.1 hn), sum_add_distrib, sum_const]; simp; /-> ⊢ ∑ x ∈ range 7, WA x p j r + 7 * ((FD 2 p j r - ∑ x ∈ range 7, WA x p j r) / 7) = FD 2 p j r -/ ring
  unfold dn; rw [sum_comm]; scong j hj; rw [← sum_smul]; congr 1; /-> j : ℕ;  hj : j ∈ range nP  ⊢ ∑ i ∈ range 7, cx (DVec i p j) = cx (FD 2 p j) -/ apply Complex.ext <;> simp [cx, this]
def zf (Z : ℕ → ℕ → ℕ → ℝ) (c : ℕ → ℂ) : ℝ := ∑ p ∈ range M, ∑ q ∈ range M, (Z p q 0 * ⟪c p, c q⟫ - Z p q 1 * (conj (c p) * c q).im)
lemma dn_form (B : Form V1) (sy : ∀ f g, B f g = conj (B g f)) (n) (h : ∀ i j, B (pr (PSH i) (PGR i)).v (pr (PSH j) (PGR j)).v = dker n i j) (c : ℕ → ℂ) :
    (B (∑ p ∈ range M, c p • dn (DVec n p)) (∑ p ∈ range M, c p • dn (DVec n p))).re = zf (DZ n) c := by
  have k : ∀ i j, dker n j i = dker n i j := fun i j => Complex.ofReal_injective (by rw [← h, sy, h, Complex.conj_ofReal])
  have z : ∀ p q, cx (DZ n p q) = ∑ i ∈ range nP, conj (cx (DVec n p i)) * (dker n i i * cx (DVec n q i) + 2 * ∑ j ∈ range i, dker n i j * cx (DVec n q j)) := fun p q => by
    --> p q : ℕ
    --> ⊢ cx (DZ n p q) = ∑ i ∈ range nP, (starRingEnd ℂ) (cx (DVec n p i)) * (↑(dker n i i) * cx (DVec n q i) + 2 * ∑ j ∈ range i, ↑(dker n i j) * cx (DVec n q j))
    have : ∀ i r, DY n q i r = dker n i i * DVec n q i r + 2 * ∑ j ∈ range i, dker n i j * DVec n q j r := fun i r => by
      --> i r : ℕ  ⊢ DY n q i r = dker n i i * DVec n q i r + 2 * ∑ j ∈ range i, dker n i j * DVec n q j r
      rw [DY, sum_congr rfl fun j hj => by rw [DK, if_pos (mem_range.1 hj).le], DK, if_pos le_rfl]
    apply Complex.ext <;> simp [cx, DZ, this, sub_eq_add_neg]
  have e : ∀ p q, B (dn (DVec n p)) (dn (DVec n q)) = (cx (DZ n p q) + conj (cx (DZ n q p))) / 2 := fun p q => by
    --> p q : ℕ
    --> ⊢ (B (dn (DVec n p))) (dn (DVec n q)) = (cx (DZ n p q) + (starRingEnd ℂ) (cx (DZ n q p))) / 2
    simp only [dn, form_lr, h, z]; generalize nP = m
    --> m : ℕ
    --> ⊢ ∑ x ∈ range m, ∑ x_1 ∈ range m, ↑(dker n x x_1) * ((starRingEnd ℂ) (cx (DVec n p x)) * cx (DVec n q x_1)) = (∑ i ∈ range m, (starRingEnd ℂ) (cx (DVec n p i)) * (↑(dker n i i) * cx (DVec n q i) + 2 * ∑ j ∈ range i, ↑(dker n i j) * cx (DVec n q j)) + (starRingEnd ℂ) (∑ i ∈ range m, (starRingEnd ℂ) (cx (DVec n q i)) * (↑(dker n i i) * cx (DVec n p i) + 2 * ∑ j ∈ range i, ↑(dker n i j) * cx (DVec n p j)))) / 2
    induction m with
    --> ⊢ ∑ x ∈ range 0, ∑ x_1 ∈ range 0, … = (∑ i ∈ range 0, … + (starRingEnd ℂ) (∑ i ∈ range 0, …)) / 2
    | zero => simp
    | succ m ih =>
      --> ih : ∑ x ∈ range m, ∑ x_1 ∈ range m, ↑(dker n x x_1) * ((starRingEnd ℂ) (cx (DVec n p x)) * cx (DVec n q x_1)) = (∑ i ∈ range m, (starRingEnd ℂ) (cx (DVec n p i)) * (↑(dker n i i) * cx (DVec n q i) + 2 * ∑ j ∈ range i, ↑(dker n i j) * cx (DVec n q j)) + (starRingEnd ℂ) (∑ i ∈ range m, (starRingEnd ℂ) (cx (DVec n q i)) * (↑(dker n i i) * cx (DVec n p i) + 2 * ∑ j ∈ range i, ↑(dker n i j) * cx (DVec n p j)))) / 2
      --> ⊢ ∑ x ∈ range (m + 1), ∑ x_1 ∈ range (m + 1), … = (∑ i ∈ range (m + 1), … + (starRingEnd ℂ) (∑ i ∈ range (m + 1), …)) / 2
      simp only [sum_range_succ, sum_add_distrib, ih, k m, map_add]
      simp only [map_mul, map_add, map_sum, map_ofNat, Complex.conj_conj, Complex.conj_ofReal, mul_left_comm (dker n m _ : ℂ) (conj (cx (DVec n p m))), ← mul_sum, ← mul_assoc _ _ (cx (DVec n q m)), ← sum_mul]; ring
  trans ∑ p ∈ range M, ∑ q ∈ range M, ((cx (DZ n p q) * (conj (c p) * c q)).re + (cx (DZ n q p) * (conj (c q) * c p)).re) / 2
  --> ⊢ … = ∑ p ∈ range M, ∑ q ∈ range M, ((cx (DZ n p q) * ((starRingEnd ℂ) (c p) * c q)).re + (cx (DZ n q p) * ((starRingEnd ℂ) (c q) * c p)).re) / 2
  · simp only [form_lr, e, Complex.re_sum]; scongs; simp; /-> x✝² : x✝³ ∈ range M;  x✝ : x✝¹ ∈ range M  ⊢ (long) -/ ring
  --> ⊢ ∑ p ∈ range M, ∑ q ∈ range M, ((cx (DZ n p q) * ((starRingEnd ℂ) (c p) * c q)).re + (cx (DZ n q p) * ((starRingEnd ℂ) (c q) * c p)).re) / 2 = zf (DZ n) c
  · simp only [← sum_div, sum_add_distrib]; nth_rw 2 [sum_comm]; rw [add_self_div_two]
    --> ⊢ ∑ x ∈ range M, ∑ x_1 ∈ range M, (cx (DZ n x x_1) * ((starRingEnd ℂ) (c x) * c x_1)).re = zf (DZ n) c
    simp only [zf, inner_c]; scongs; /-> x✝² : x✝³ ∈ range M;  x✝ : x✝¹ ∈ range M  ⊢ (cx (DZ n x✝³ x✝¹) * ((starRingEnd ℂ) (c x✝³) * c x✝¹)).re = DZ n x✝³ x✝¹ 0 * ((starRingEnd ℂ) (c x✝³) * c x✝¹).re - DZ n x✝³ x✝¹ 1 * ((starRingEnd ℂ) (c x✝³) * c x✝¹).im -/ exact Complex.mul_re _ _

lemma fine (H : Facts) (c : ℕ → ℂ) (g : V1) (hg : ∀ p < M, SS (phi 1 p) g = 0) (f) (hf : f = ∑ p ∈ range M, c p • fv FU p + g) :
    ∑ p ∈ range M, ∑ r ∈ range M, AA p r * ⟪c p, c r⟫ - ∑ j ∈ range nH, ∑ p ∈ range M, ∑ r ∈ range M, NH j p * NH j r * ⟪c p, c r⟫ +
      ((1 - DT) * (TT g g).re + KAP * (SS g g).re - (1 + DV) * ∑ n ∈ range 7, (KK 0 (Nuc 1 n) g g).re) ≤ (hh (Nuc 1) f f).re + KAP * (SS f f).re := by
  obtain ⟨dv, dt, -⟩ := f_par H
  --> dv : 0 < DV;  dt : 0 < DT
  obtain ⟨v, hv⟩ : ∃ v : ℕ → V1, ∀ k, v k = ∑ p ∈ range M, c p • fv (FC k) p := ⟨_, fun _ => rfl⟩
  obtain ⟨w, hw⟩ : ∃ w : ℕ → V1, ∀ n, w n = ∑ p ∈ range M, c p • dn (DVec n p) := ⟨_, fun _ => rfl⟩
  obtain ⟨r, hr⟩ : ∃ r, r = ∑ p ∈ range M, c p • cmb fs nF FI (LAB 1 p) (FC 1 p) := ⟨_, rfl⟩
  have hf : f = v 0 + g := by rw [hf, hv]; /-> ⊢ ∑ p ∈ range M, c p • fv FU p + g = ∑ p ∈ range M, c p • fv (FC 0) p + g -/ rfl
  have er : ev r = v 1 := by simp only [hr, hv, map_sum, map_smul, cmb_map, ev_fs, fv]
  have ew : ∑ n ∈ range 7, w n = v 2 := by simp only [hw, hv]; rw [sum_comm]; /-> ⊢ ∑ y ∈ range M, ∑ x ∈ range 7, c y • dn (DVec x y) = ∑ p ∈ range M, c p • fv (FC 2) p -/ simp only [← smul_sum, dn_sum, fv_dn H]
  have eg : SS (v 2) g = SS (v 1) g + KAP * SS (v 0) g := by
    simp only [hv, form_l, mul_sum, ← sum_add_distrib]; scong p hp
    --> p : ℕ;  hp : p ∈ range M
    --> ⊢ (starRingEnd ℂ) (c p) * (SS (fv (FC 2) p)) g = (starRingEnd ℂ) (c p) * (SS (fv (FC 1) p)) g + ↑KAP * ((starRingEnd ℂ) (c p) * (SS (fv (FC 0) p)) g)
    have a : cmb Prim.v nF FI (LAB 1 p) (fun a => RD p a + KAP * FU p a) = fv (FC 1) p + (KAP : ℂ) • fv (FC 0) p := by
      simp only [fv, cmb, Complex.ofReal_add, Complex.ofReal_mul, add_smul, sum_add_distrib, smul_sum, mul_smul]; /-> ⊢ ∑ x ∈ range nF, ↑(RD p x) • sy Prim.v (FI x) (LAB 1 p) + ∑ x ∈ range nF, ↑KAP • ↑(FU p x) • sy Prim.v (FI x) (LAB 1 p) = ∑ a ∈ range nF, ↑(FC 1 p a) • sy Prim.v (FI a) (LAB 1 p) + ∑ x ∈ range nF, ↑KAP • ↑(FC 0 p x) • sy Prim.v (FI x) (LAB 1 p) -/ rfl
    rw [show fv (FC 2) p = _ from fv_sub H _ (XD · p) p, map_sub, LinearMap.sub_apply, form_l, sum_eq_zero fun q hq => by rw [hg q (mem_range.1 hq), mul_zero], a]
    --> ⊢ (starRingEnd ℂ) (c p) * ((SS (fv (FC 1) p + ↑KAP • fv (FC 0) p)) g - 0) = …
    simp only [map_add, LinearMap.add_apply, LinearMap.map_smulₛₗ₂, Complex.conj_ofReal, smul_eq_mul]; /-> ⊢ (starRingEnd ℂ) (c p) * ((SS (fv (FC 1) p)) g + ↑KAP * (SS (fv (FC 0) p)) g - 0) = … -/ ring
  have ps : 0 ≤ zf FM c := (f_fm H fun i => if i % 2 = 0 then (c (i / 2)).re else (c (i / 2)).im).trans_eq (by
    --> ⊢ (∑ i ∈ range (2 * M), ∑ j ∈ range (2 * M), (if i % 2 = 0 then (c (i / 2)).re else (c (i / 2)).im) * (fun i j => if i % 2 = j % 2 then FM (i / 2) (j / 2) 0 else if i % 2 = 1 then FM (i / 2) (j / 2) 1 else -FM (i / 2) (j / 2) 1) i j * if j % 2 = 0 then (c (j / 2)).re else (c (j / 2)).im) = zf FM c
    simp only [sum_two, ← sum_add_distrib, zf]; scongs
    --> x✝³ : ℕ;  x✝² : x✝³ ∈ range M;  x✝¹ : ℕ;  x✝ : x✝¹ ∈ range M  ⊢ (long)
    simp [show ∀ i, (2 * i + 1) / 2 = i by omega]; /-> ⊢ (c x✝³).re * FM x✝³ x✝¹ 0 * (c x✝¹).re + -((c x✝³).re * FM x✝³ x✝¹ 1 * (c x✝¹).im) + ((c x✝³).im * FM x✝³ x✝¹ 1 * (c x✝¹).re + (c x✝³).im * FM x✝³ x✝¹ 0 * (c x✝¹).im) = FM x✝³ x✝¹ 0 * ((c x✝¹).re * (c x✝³).re + (c x✝¹).im * (c x✝³).im) - FM x✝³ x✝¹ 1 * ((c x✝³).re * (c x✝¹).im + -((c x✝³).im * (c x✝¹).re)) -/ ring)
  have z7 : ∑ n ∈ range 7, (KK 0 (Nuc 1 n) (v 0) (v 0)).re = zf (DZ 7) c := by
    rw [← dn_form (∑ n ∈ range 7, KK 0 (Nuc 1 n)) (fun f g => by simp only [LinearMap.sum_apply, map_sum, ← KK_symm]) 7 fun i j => by simp [nucP_eq, dker]]
    --> ⊢ … = (((∑ n ∈ range 7, KK 0 (Nuc 1 n)) (∑ p ∈ range M, c p • dn (DVec 7 p))) (∑ p ∈ range M, c p • dn (DVec 7 p))).re
    simp only [LinearMap.sum_apply, Complex.re_sum, hv, fv_dn H]; /-> ⊢ ∑ x ∈ range 7, (((KK 0 (Nuc 1 x)) (∑ x ∈ range M, c x • dn (FD 0 x))) (∑ x ∈ range M, c x • dn (FD 0 x))).re = ∑ i ∈ range 7, (((KK 0 (Nuc 1 i)) …) …).re -/ rfl
  have zn : ∑ n ∈ range 7, (KK 1 (Nuc 1 n) (w n) (w n)).re = zf (fun p q r => ∑ n ∈ range 7, DZ n p q r) c := by
    simp only [zf, sum_mul, ← sum_sub_distrib]; rw [sum_comm_cycle]; scong n hn
    --> n : ℕ;  hn : n ∈ range 7
    --> ⊢ (((KK 1 (Nuc 1 n)) (w n)) (w n)).re = ∑ x ∈ range M, ∑ y ∈ range M, (DZ n x y 0 * ⟪c x, c y⟫ - DZ n x y 1 * ((starRingEnd ℂ) (c x) * c y).im)
    rw [hw]; /-> ⊢ (((KK 1 (Nuc 1 n)) (∑ p ∈ range M, c p • dn (DVec n p))) (∑ p ∈ range M, c p • dn (DVec n p))).re = … -/ exact dn_form _ (KK_symm _ _) n (fun i j => by rw [nucP_eq, dker, if_pos (mem_range.1 hn)]) c
  have ez : zf FM c = (1 - 1 / DT) * (TT (v 0) (v 0)).re + KAP * (SS (v 0) (v 0)).re + (2 * (SS (v 1) (v 0)).re - (DD r r).re) / DT + 2 * (SS (v 2) (v 0)).re / DV
      - ∑ p ∈ range M, ∑ r ∈ range M, AA p r * ⟪c p, c r⟫ + ∑ j ∈ range nH, ∑ p ∈ range M, ∑ r ∈ range M, NH j p * NH j r * ⟪c p, c r⟫
      - (1 + 1 / DV) * ∑ n ∈ range 7, (KK 0 (Nuc 1 n) (v 0) (v 0)).re - (∑ n ∈ range 7, (KK 1 (Nuc 1 n) (w n) (w n)).re) / DV := by
    rw [z7, zn, ← sum_comm_cycle]; simp only [hv, hr, fv, gram_eq kS, gram_eq kT, gram_eq kD, ← sum_mul (range nH)]
    simp only [zf, mul_sum (range M), sum_div (range M), ← sum_add_distrib, ← sum_sub_distrib]; scong p hp; scong q hq
    --> p : ℕ;  hp : p ∈ range M;  q : ℕ;  hq : q ∈ range M  ⊢ (long)
    simp only [FM, if_true, one_ne_zero, if_false]; ring
  have re : ∀ B : Form V1, (∀ f g, B f g = conj (B g f)) → ∀ t : ℝ, (B (v 0 + (t : ℂ) • g) (v 0 + (t : ℂ) • g)).re = (B (v 0) (v 0)).re + 2 * t * (B (v 0) g).re + t ^ 2 * (B g g).re := fun B s t => by
    --> B : Form V1;  s : ∀ (f g : V1), (B f) g = (starRingEnd ℂ) ((B g) f);  t : ℝ
    --> ⊢ ((B (v 0 + ↑t • g)) (v 0 + ↑t • g)).re = ((B (v 0)) (v 0)).re + 2 * t * ((B (v 0)) g).re + t ^ 2 * ((B g) g).re
    simp only [map_add, LinearMap.add_apply, LinearMap.map_smulₛₗ₂, map_smul, Complex.conj_ofReal, smul_eq_mul, s g (v 0), Complex.add_re, Complex.re_ofReal_mul, Complex.conj_re]; /-> ⊢ ((B (v 0)) (v 0)).re + t * ((B (v 0)) g).re + t * (((B (v 0)) g).re + t * ((B g) g).re) = … -/ ring
  have n1 := newtonF r (v 0 + (DT : ℂ) • g)
  --> n1 : 2 * ((SS (ev r)) (v 0 + ↑DT • g)).re ≤ ((TT (v 0 + ↑DT • g)) (v 0 + ↑DT • g)).re + ((DD r) r).re
  have n2 := sum_le_sum (s := range 7) fun n _ => bazley1 (Nuc 1 n) (v 0 + ((-DV : ℝ) : ℂ) • g) (w n)
  --> n2 : ∑ i ∈ range 7, 2 * ((SS (w i)) (v 0 + ↑(-DV) • g)).re ≤ ∑ i ∈ range 7, ((((KK 0 (Nuc 1 i)) (v 0 + ↑(-DV) • g)) (v 0 + ↑(-DV) • g)).re + (((KK 1 (Nuc 1 i)) (w i)) (w i)).re)
  rw [er, re _ TT_symm] at n1
  --> n1 : 2 * ((SS (v 1)) (v 0 + ↑DT • g)).re ≤ ((TT (v 0)) (v 0)).re + 2 * DT * ((TT (v 0)) g).re + DT ^ 2 * ((TT g) g).re + ((DD r) r).re
  rw [← mul_sum, ← Complex.re_sum, ← LinearMap.sum_apply, ← map_sum, ew] at n2
  --> n2 : 2 * ((SS (v 2)) (v 0 + ↑(-DV) • g)).re ≤ …
  simp only [re _ (KK_symm _ _), sum_add_distrib, ← mul_sum] at n2
  --> n2 : … ≤ ∑ x ∈ range 7, (((KK 0 (Nuc 1 x)) (v 0)) (v 0)).re + 2 * -DV * ∑ i ∈ range 7, (((KK 0 (Nuc 1 i)) (v 0)) g).re + (-DV) ^ 2 * ∑ i ∈ range 7, (((KK 0 (Nuc 1 i)) g) g).re + ∑ x ∈ range 7, (((KK 1 (Nuc 1 x)) (w x)) (w x)).re
  simp only [map_add, map_smul, smul_eq_mul, Complex.add_re, Complex.re_ofReal_mul, eg] at n1 n2
  --> n1 : 2 * (((SS (v 1)) (v 0)).re + DT * ((SS (v 1)) g).re) ≤ …
  --> n2 : 2 * (((SS (v 2)) (v 0)).re + -DV * (((SS (v 1)) g).re + KAP * ((SS (v 0)) g).re)) ≤ …
  rw [show f = v 0 + ((1 : ℝ) : ℂ) • g by simp [hf]]
  --> ⊢ … ≤ (((hh (Nuc 1)) (v 0 + ↑1 • g)) (v 0 + ↑1 • g)).re + KAP * ((SS (v 0 + ↑1 • g)) (v 0 + ↑1 • g)).re
  simp only [hh_def, Complex.sub_re, Complex.re_sum, re _ (KK_symm _ _), re _ TT_symm, re _ SS_symm, sum_add_distrib, ← mul_sum]
  --> ⊢ … ≤ ((TT (v 0)) (v 0)).re + 2 * 1 * ((TT (v 0)) g).re + 1 ^ 2 * ((TT g) g).re - (∑ x ∈ range 7, (((KK 0 (Nuc 1 x)) (v 0)) (v 0)).re + 2 * 1 * ∑ i ∈ range 7, (((KK 0 (Nuc 1 i)) (v 0)) g).re + 1 ^ 2 * ∑ n ∈ range 7, (((KK 0 (Nuc 1 n)) g) g).re) + KAP * (((SS (v 0)) (v 0)).re + 2 * 1 * ((SS (v 0)) g).re + 1 ^ 2 * ((SS g) g).re)
  rw [ez] at ps
  --> ps : 0 ≤ (1 - 1 / DT) * ((TT (v 0)) (v 0)).re + KAP * ((SS (v 0)) (v 0)).re + (2 * ((SS (v 1)) (v 0)).re - ((DD r) r).re) / DT + 2 * ((SS (v 2)) (v 0)).re / DV - ∑ p ∈ range M, ∑ r ∈ range M, AA p r * ⟪c p, c r⟫ + ∑ j ∈ range nH, ∑ p ∈ range M, ∑ r ∈ range M, NH j p * NH j r * ⟪c p, c r⟫ - (1 + 1 / DV) * ∑ n ∈ range 7, (((KK 0 (Nuc 1 n)) (v 0)) (v 0)).re - (∑ n ∈ range 7, (((KK 1 (Nuc 1 n)) (w n)) (w n)).re) / DV
  refine sub_nonneg.1 ((add_nonneg (add_nonneg ps (div_nonneg (sub_nonneg.2 n1) dt.le)) (div_nonneg (sub_nonneg.2 n2) dv.le)).trans_eq ?_)
  field_simp; ring

def PUm (m t p : ℕ) : ℝ := if LAB 1 p = m then PU t p else 0
def pe (m t : ℕ) : V1 := ∑ p ∈ range M, (PUm m t p : ℂ) • phi 1 p
lemma BS_eq (m a t) : BK 0 m a (2 * tS + t) = BS m a t := by
  simp only [BK, BS, phs, KPs, KPo, show (2 * tS + t) % 2 = t % 2 by omega, show (2 * tS + t) / 2 = tS + t / 2 by omega]
lemma fv_te (C p t) {m} (hm : m < 14) : SS (te m t) (fv C p) = (if LAB 1 p = m then ∑ a ∈ range nF, C p a * BF (LAB 1 p) t a else 0 : ℝ) := by
  rw [SS_symm, fv, te, kS.cs _ _ _ _ (LAB_lt ..) hm, Complex.conj_ofReal]; /-> ⊢ ↑(if LAB 1 p = m then ∑ a ∈ range nF, C p a * BK 0 (LAB 1 p) (FI a) (2 * tS + t) else 0) = … -/ simp only [BS_eq, BF]

lemma oneBody (H : Facts) : (OL H).OneBody (Nuc 1) KAP AA nH NH (range (4 * nT)) (fun m j => te m (j / 2) - pe m (j / 2)) fun m i j => KD m (i / 2) (j / 2) := by
  intro f z
  --> f : V1;  z : ℕ → ℕ → ℂ  ⊢ (long)
  let g := f - ∑ p ∈ range M, SS (phi 1 p) f • fv FU p
  have hg : ∀ p < M, SS (phi 1 p) g = 0 := fun p hp => by
    --> p : ℕ;  hp : p < M  ⊢ (SS (phi 1 p)) g = 0
    have hp := mem_range.2 hp
    --> hp : p ∈ range M
    rw [map_sub, form_r, sum_congr rfl fun q hq => by rw [phi_fu H hp hq], ← form_r, phi_sum H hp, sub_self]
  refine le_trans (add_le_add le_rfl (le_of_eq_of_le ?_ (dual H g hg fun m t => z m (2 * t) + z m (2 * t + 1)))) (fine H (fun p => SS (phi 1 p) f) g hg f (add_sub_cancel _ _).symm)
  --> ⊢ ∑ m ∈ range 14, (2 * ∑ i ∈ range (4 * nT), ⟪z m i, (SS (… m i)) f⟫ - ∑ i ∈ range (4 * nT), ∑ j ∈ range (4 * nT), (fun m i j => KD m (i / 2) (j / 2)) m i j * ⟪z m i, z m j⟫) = ∑ m ∈ range 14, (2 * ∑ t ∈ range (2 * nT), ⟪z m (2 * t) + z m (2 * t + 1), (SS (te m t)) g⟫ - ∑ t ∈ range (2 * nT), ∑ u ∈ range (2 * nT), KD m t u * ⟪z m (2 * t) + z m (2 * t + 1), z m (2 * u) + z m (2 * u + 1)⟫)
  scong m hm
  --> m : ℕ;  hm : m ∈ range 14
  --> ⊢ 2 * ∑ i ∈ range (4 * nT), ⟪z m i, (SS ((fun m j => te m (j / 2) - pe m (j / 2)) m i)) f⟫ - ∑ i ∈ range (4 * nT), ∑ j ∈ range (4 * nT), (fun m i j => KD m (i / 2) (j / 2)) m i j * ⟪z m i, z m j⟫ = 2 * ∑ t ∈ range (2 * nT), ⟪z m (2 * t) + z m (2 * t + 1), (SS (te m t)) g⟫ - ∑ t ∈ range (2 * nT), ∑ u ∈ range (2 * nT), KD m t u * ⟪z m (2 * t) + z m (2 * t + 1), z m (2 * u) + z m (2 * u + 1)⟫
  have e : ∀ t, SS (te m t) g = SS (te m t - pe m t) f := fun t => by
    --> t : ℕ  ⊢ (SS (te m t)) g = (SS (te m t - pe m t)) f
    simp only [g, pe, map_sub, LinearMap.sub_apply, form_l, form_r, fv_te _ _ _ (mem_range.1 hm), Complex.conj_ofReal, mul_comm (SS _ f)]; /-> ⊢ (SS (te m t)) f - ∑ x ∈ range M, ↑(if LAB 1 x = m then ∑ a ∈ range nF, FU x a * BF (LAB 1 x) t a else 0) * (SS (phi 1 x)) f = (SS (te m t)) f - ∑ x ∈ range M, ↑(PUm m t x) * (SS (phi 1 x)) f -/ rfl
  rw [show 4 * nT = 2 * (2 * nT) by ring]
  --> ⊢ 2 * ∑ i ∈ range (2 * (2 * nT)), … - ∑ i ∈ range (2 * (2 * nT)), ∑ j ∈ range (2 * (2 * nT)), … = …
  simp only [e, sum_two (2 * nT), show ∀ i, (2 * i + 1) / 2 = i by omega, show ∀ i, 2 * i / 2 = i by omega, inner_add_left, inner_add_right, mul_add, sum_add_distrib]; ring

lemma KD_psd (H : Facts) {m} (hm : m ∈ range 14) : PSD (range (4 * nT)) fun i j => KD m (i / 2) (j / 2) := fun x => by
  have := oneBody H 0 fun k i => if k = m then (x i : ℂ) else 0
  rw [sum_eq_single_of_mem m hm fun k _ n => by simp [n]] at this
  simpa [mul_comm, mul_left_comm, mul_assoc] using this

end Sol
end

noncomputable section
namespace Sol
open Finset Numerics
open scoped ComplexConjugate RealInnerProductSpace

/-! The pair functions for the cusp. -/

def eta (u : ℕ) : V2 := cmb gg (2 * nT) (2 * tS + ·) (ML u) (CF u)
lemma ML_lt (u) : ML u < 14 := Nat.mod_lt _ (by omega)

lemma gg_sy (H : Facts) (t) {m k l a b} (hm : m < 14) (hk : k < 14) (hl : l < 14) (ha : a < NF 1 k) (hb : b < NF 1 l) (us : USED m = 1) :
    K2 1 (sy gg (2 * tS + t) m) (tp (sy Prim.v (PF 1 a) k) (sy Prim.v (PF 1 b) l)) = (if m = (k + l) % 14 then Ic (ORB 1 l b) (ORB 1 k a) t else 0 : ℝ) := by
  rw [sy_l]; simp only [tp_sy, sy_r, gg, K2_prim]
  --> ⊢ (Lc (2 * tS + t) m fun p => Lm (PF 1 a) k fun p_1 => Lm (PF 1 b) l fun p_2 => ↑(eri 1 p.a p_1.a p.a p_2.a p.A p_1.A p.A p_2.A)) = …
  rw [Lc_red (m' := k + l) _ m (fun p => Lam_rot fun q => Lam_rot (m' := 0) fun r => by simp only [mul_zero, zz_zero, one_mul]; /-> p q r : Prim  ⊢ ↑(eri 1 p.rot.a q.rot.a p.rot.a r.rot.a p.rot.A q.rot.A p.rot.A r.rot.A) = ↑(eri 1 p.a q.a p.a r.a p.A q.A p.A r.A) -/ exact congrArg _ (eP_rot 1 p q p r))
    (fun p => Lam_mir fun q => Lam_mir fun r => by rw [Complex.conj_ofReal]; exact congrArg _ (eP_mir 1 p q p r)) (by simp), Nat.mod_eq_of_lt hm]
  --> ⊢ ↑(if m = (k + l) % 14 then 28 * pt ((2 * tS + t) % 2) (Lm (PF 1 a) k fun p => Lm (PF 1 b) l fun p_1 => ↑(eri 1 (pr ((2 * tS + t) / 2) 0).a p.a (pr ((2 * tS + t) / 2) 0).a p_1.a (pr ((2 * tS + t) / 2) 0).A p.A (pr ((2 * tS + t) / 2) 0).A p_1.A)) else 0) = …
  split_ifs with e
  swap; /-> e : ¬m = (k + l) % 14  ⊢ ↑0 = ↑0 -/ rfl
  --> e : m = (k + l) % 14  ⊢ ↑(28 * …) = ↑(Ic (ORB 1 l b) (ORB 1 k a) t)
  have ia : ∀ s x y, Ia s (min x y) (max x y) = eP 1 (pr (tS + s) 0) (pr (FSH x) (FGR x)) (pr (tS + s) 0) (pr (FSH y) (FGR y)) := fun s x y => by
    --> s x y : ℕ
    --> ⊢ Ia s (min x y) (max x y) = eP 1 (pr (tS + s) 0) (pr (FSH x) (FGR x)) (pr (tS + s) 0) (pr (FSH y) (FGR y))
    rw [Ia, if_pos min_le_max]; rcases le_total x y with l | l
    --> hl : l✝ < 14;  hb : b < NF 1 l✝;  e : m = (k + l✝) % 14;  l : x ≤ y
    --> ⊢ TP s (min x y) 3 * TP s (max x y) 3 * potn 1 (TP s (min x y) 4 * TP s (max x y) 4 / (TP s (min x y) 4 + TP s (max x y) 4)) (sq3 (TP s (min x y) 0 - TP s (max x y) 0) (TP s (min x y) 1 - TP s (max x y) 1) (TP s (min x y) 2 - TP s (max x y) 2)) = …
    · simp only [min_eq_left l, max_eq_right l, TP, midp_eq, potn_eq, sq3_eq, eP, eri, pr]
    --> hl : l✝ < 14;  hb : b < NF 1 l✝;  e : m = (k + l✝) % 14;  l : y ≤ x
    --> ⊢ TP s (min x y) 3 * TP s (max x y) 3 * potn 1 (TP s (min x y) 4 * TP s (max x y) 4 / (TP s (min x y) 4 + TP s (max x y) 4)) (sq3 (TP s (min x y) 0 - TP s (max x y) 0) (TP s (min x y) 1 - TP s (max x y) 1) (TP s (min x y) 2 - TP s (max x y) 2)) = …
    · rw [eP_sw]; /-> ⊢ … = eP 1 (pr (tS + s) 0) (pr (FSH y) (FGR y)) (pr (tS + s) 0) (pr (FSH x) (FGR x)) -/ simp only [min_eq_right l, max_eq_left l, TP, midp_eq, potn_eq, sq3_eq, eP, eri, pr]
  simp only [Ic, Ib, (f_orb1 H k hk a ha).2, (f_orb1 H l hl b hb).2, ← e, us, if_true, ia, WG_eq, pt_s1, pt_s2, Lm_short H (PF_lt H _ _),
    show (2 * tS + t) % 2 = t % 2 by omega, show (2 * tS + t) / 2 = tS + t / 2 by omega]
  refine congrArg _ (congrArg _ (congrArg _ ?_)); scong i hi; refine congrArg _ ?_; scong j hj
  --> i : ℕ;  hi : i ∈ range (NG (PF 1 a / 2));  j : ℕ;  hj : j ∈ range (NG (PF 1 b / 2))  ⊢ (long)
  simp only [f_fof H k hk a ha i (mem_range.1 hi), f_fof H l hl b hb j (mem_range.1 hj), eP]

lemma eta_pp (H : Facts) {u} (hu : u ∈ range nU) (p q) : K2 1 (eta u) (pp p q) = RE u p q := by
  simp only [pp, phi, orb, cmb, tp_sums, form_r]; simp only [eta, cmb, form_l, Complex.conj_ofReal]
  --> ⊢ ∑ x ∈ range (NF 1 (LAB 1 p)), ↑(CO 1 (LAB 1 p) (IX 1 p) x) * ∑ x_1 ∈ range (NF 1 (LAB 1 q)), ↑(CO 1 (LAB 1 q) (IX 1 q) x_1) * ∑ x_2 ∈ range (2 * nT), ↑(CF u x_2) * ((K2 1) (sy gg (2 * tS + x_2) (ML u))) ((tp (sy Prim.v (PF 1 x) (LAB 1 p))) (sy Prim.v (PF 1 x_1) (LAB 1 q))) = ↑(RE u p q)
  rw [sum_congr rfl fun a ha => congrArg _ (sum_congr rfl fun b hb => congrArg _ (sum_congr rfl fun t _ => congrArg _
    (gg_sy H t (ML_lt u) (LAB_lt 1 p) (LAB_lt 1 q) (mem_range.1 ha) (mem_range.1 hb) (f_used H u (mem_range.1 hu))))), RE]
  split_ifs with e
  --> e : ML u = (LAB 1 p + LAB 1 q) % 14
  --> ⊢ ∑ x ∈ range (NF 1 (LAB 1 p)), ↑(CO 1 (LAB 1 p) (IX 1 p) x) * ∑ x_1 ∈ range (NF 1 (LAB 1 q)), ↑(CO 1 (LAB 1 q) (IX 1 q) x_1) * ∑ x_2 ∈ range (2 * nT), ↑(CF u x_2) * ↑(Ic (ORB 1 (LAB 1 q) x_1) (ORB 1 (LAB 1 p) x) x_2) = ↑(∑ a ∈ range (NF 1 (LAB 1 p)), CO 1 (LAB 1 p) (IX 1 p) a * ∑ b ∈ range (NF 1 (LAB 1 q)), CO 1 (LAB 1 q) (IX 1 q) b * Numerics.Id u (ORB 1 (LAB 1 p) a) (ORB 1 (LAB 1 q) b))
  · push_cast; scong a ha; refine congrArg _ ?_; scong b hb
    --> a : ℕ;  ha : a ∈ range (NF 1 (LAB 1 p));  b : ℕ;  hb : b ∈ range (NF 1 (LAB 1 q))
    --> ⊢ ↑(CO 1 (LAB 1 q) (IX 1 q) b) * ∑ x ∈ range (2 * nT), ↑(CF u x) * ↑(Ic (ORB 1 (LAB 1 q) b) (ORB 1 (LAB 1 p) a) x) = ↑(CO 1 (LAB 1 q) (IX 1 q) b) * ↑(Numerics.Id u (ORB 1 (LAB 1 p) a) (ORB 1 (LAB 1 q) b))
    rw [Numerics.Id, (f_orb1 H _ (LAB_lt 1 p) a (mem_range.1 ha)).2.1, (f_orb1 H _ (LAB_lt 1 q) b (mem_range.1 hb)).2.1, if_pos e]; push_cast; /-> ⊢ … = ↑(CO 1 (LAB 1 q) (IX 1 q) b) * ∑ x ∈ range (2 * nT), ↑(CF u x) * ↑(Ic (ORB 1 (LAB 1 q) b) (ORB 1 (LAB 1 p) a) x) -/ rfl
  --> e : ¬ML u = (LAB 1 p + LAB 1 q) % 14
  --> ⊢ ∑ x ∈ range (NF 1 (LAB 1 p)), ↑(CO 1 (LAB 1 p) (IX 1 p) x) * ∑ x ∈ range (NF 1 (LAB 1 q)), ↑(CO 1 (LAB 1 q) (IX 1 q) x) * ∑ x ∈ range (2 * nT), ↑(CF u x) * ↑0 = ↑0
  · simp

def G0 (u v : ℕ) : ℝ := if ML u = ML v then ∑ t ∈ range (2 * nT), CF u t * RY v t else 0
lemma eta_eta (H : Facts) (u) {v} (hv : v ∈ range nU) : K2 1 (eta u) (eta v) = G0 u v := by
  rw [eta, eta, kR.cc _ _ _ _ _ _ (ML_lt u) (ML_lt v), G0]; split_ifs with e
  --> e : ML u = ML v
  --> ⊢ ↑(∑ a ∈ range (2 * nT), CF u a * ∑ c ∈ range (2 * nT), CF v c * BK 3 (ML u) (2 * tS + a) (2 * tS + c)) = ↑(∑ t ∈ range (2 * nT), CF u t * RY v t)
  · simp only [RY, BR, f_used H v (mem_range.1 hv), if_true, e, BK, phs, KPs, KPr, show ∀ t, (2 * tS + t) % 2 = t % 2 by omega, show ∀ t, (2 * tS + t) / 2 = tS + t / 2 by omega]
  --> e : ¬ML u = ML v  ⊢ ↑0 = ↑0
  · rfl

lemma sum_orb (H : Facts) {m} (hm : m < 14) (f : ℕ → ℝ) (z : ∀ p, LAB 1 p ≠ m → f p = 0) : ∑ p ∈ range M, f p = ∑ i ∈ range (NF 1 m), f (ORB 1 m i) :=
  sum_enum _ (IX 1) f (fun i hi => have := f_orb1 H m hm i (mem_range.1 hi); ⟨mem_range.2 this.1, this.2.2⟩) fun p hp n => by
    --> ⊢ IX 1 p ∈ range (NF 1 m) ∧ ORB 1 m (IX 1 p) = p
    rw [← not_not.1 (mt (z p) n), mem_range]; /-> ⊢ IX 1 p < NF 1 (LAB 1 p) ∧ ORB 1 (LAB 1 p) (IX 1 p) = p -/ exact f_orb H 1 one_lt_two p (mem_range.1 hp)
lemma RE_zero {u p q} (h : ML u ≠ (LAB 1 p + LAB 1 q) % 14) : RE u p q = 0 := if_neg h
lemma XR_eq (H : Facts) (u p q) : ∑ r ∈ range M, ∑ s ∈ range M, XX p q r s * RE u r s = XR u p q := by
  rw [XR]; split_ifs with e
  --> e : ML u = (LAB 1 p + LAB 1 q) % 14
  --> ⊢ … = ∑ r ∈ range M, ∑ i ∈ range (NF 1 ((ML u + 13 * LAB 1 r) % 14)), XX p q r (ORB 1 ((ML u + 13 * LAB 1 r) % 14) i) * RE u r (ORB 1 ((ML u + 13 * LAB 1 r) % 14) i)
  · scong r hr; /-> r : ℕ;  hr : r ∈ range M  ⊢ ∑ s ∈ range M, XX p q r s * RE u r s = ∑ i ∈ range (NF 1 ((ML u + 13 * LAB 1 r) % 14)), XX p q r (ORB 1 ((ML u + 13 * LAB 1 r) % 14) i) * RE u r (ORB 1 ((ML u + 13 * LAB 1 r) % 14) i) -/ exact sum_orb H (Nat.mod_lt _ (by omega)) _ fun s n => by rw [RE_zero (by have := LAB_lt 1 s; omega), mul_zero]
  --> e : ¬ML u = (LAB 1 p + LAB 1 q) % 14  ⊢ ∑ r ∈ range M, ∑ s ∈ range M, XX p q r s * RE u r s = 0
  · refine sum_eq_zero fun r _ => sum_eq_zero fun s _ => ?_
    --> r : ℕ;  x✝¹ : r ∈ range M;  s : ℕ;  x✝ : s ∈ range M
    rw [XX]; split_ifs with k
    --> k : (LAB 1 p + LAB 1 q) % 14 = (LAB 1 r + LAB 1 s) % 14
    --> ⊢ (↑(XO p q r s) - 8589934592) * X28 * RE u r s = 0
    · rw [RE_zero (k ▸ e), mul_zero]
    --> k : ¬(LAB 1 p + LAB 1 q) % 14 = (LAB 1 r + LAB 1 s) % 14  ⊢ 0 * RE u r s = 0
    · rw [zero_mul]

lemma expand_sq {ι} (s : Finset ι) (U : Finset ℕ) {X : ι → ι → ℝ} {R Y : ℕ → ι → ℝ} (sy : ∀ i ∈ s, ∀ j ∈ s, X i j = X j i) (h : ∀ u i, ∑ j ∈ s, X i j * R u j = Y u i) (c : ι → ℂ) (k : ℕ → ℂ) :
    ∑ i ∈ s, ∑ j ∈ s, X i j * ⟪c i - ∑ u ∈ U, R u i • k u, c j - ∑ u ∈ U, R u j • k u⟫ =
      ∑ i ∈ s, ∑ j ∈ s, X i j * ⟪c i, c j⟫ - 2 * ∑ u ∈ U, ∑ i ∈ s, Y u i * ⟪k u, c i⟫ + ∑ u ∈ U, ∑ v ∈ U, (∑ i ∈ s, R u i * Y v i) * ⟪k u, k v⟫ := by
  have e : ∀ x : ι → ℂ, ∑ i ∈ s, ∑ j ∈ s, X i j * ⟪x i, ∑ u ∈ U, R u j • k u⟫ = ∑ u ∈ U, ∑ i ∈ s, Y u i * ⟪k u, x i⟫ := fun x => by
    --> x : ι → ℂ
    --> ⊢ ∑ i ∈ s, ∑ j ∈ s, X i j * ⟪x i, ∑ u ∈ U, R u j • k u⟫ = ∑ u ∈ U, ∑ i ∈ s, Y u i * ⟪k u, x i⟫
    simp only [inner_sum, real_inner_smul_right, mul_sum, ← h, sum_mul]; rw [sum_comm_cycle]; scongs; /-> x✝⁵ : ℕ;  x✝⁴ : x✝⁵ ∈ U;  x✝³ : ι;  x✝² : x✝³ ∈ s;  x✝¹ : ι;  x✝ : x✝¹ ∈ s  ⊢ X x✝³ x✝¹ * (R x✝⁵ x✝¹ * ⟪x x✝³, k x✝⁵⟫) = X x✝³ x✝¹ * R x✝⁵ x✝¹ * ⟪k x✝⁵, x x✝³⟫ -/ rw [real_inner_comm, mul_assoc]
  have t : ∀ x y : ι → ℂ, ∑ i ∈ s, ∑ j ∈ s, X i j * ⟪x i, y j⟫ = ∑ i ∈ s, ∑ j ∈ s, X i j * ⟪y i, x j⟫ := fun x y => by
    --> x y : ι → ℂ  ⊢ ∑ i ∈ s, ∑ j ∈ s, X i j * ⟪x i, y j⟫ = ∑ i ∈ s, ∑ j ∈ s, X i j * ⟪y i, x j⟫
    rw [sum_comm]; scong i hi; scong j hj; /-> i : ι;  hi : i ∈ s;  j : ι;  hj : j ∈ s  ⊢ X j i * ⟪x j, y i⟫ = X i j * ⟪y i, x j⟫ -/ rw [sy i hi j hj, real_inner_comm]
  have f : ∑ v ∈ U, ∑ i ∈ s, Y v i * ⟪k v, ∑ u ∈ U, R u i • k u⟫ = ∑ u ∈ U, ∑ v ∈ U, (∑ i ∈ s, R u i * Y v i) * ⟪k u, k v⟫ := by
    simp only [inner_sum, real_inner_smul_right, mul_sum, sum_mul]; rw [sum_comm_cycle]; scongs; rw [real_inner_comm]; /-> x✝⁵ : ℕ;  x✝⁴ : x✝⁵ ∈ U;  x✝³ : ℕ;  x✝² : x✝³ ∈ U;  x✝¹ : ι;  x✝ : x✝¹ ∈ s  ⊢ Y x✝³ x✝¹ * (R x✝⁵ x✝¹ * ⟪k x✝⁵, k x✝³⟫) = R x✝⁵ x✝¹ * Y x✝³ x✝¹ * ⟪k x✝⁵, k x✝³⟫ -/ ring
  simp only [inner_sub_left, inner_sub_right, mul_sub, sum_sub_distrib, e]; rw [t (fun i => ∑ u ∈ U, R u i • k u) c, e, f]; /-> ⊢ ∑ x ∈ s, ∑ x_1 ∈ s, X x x_1 * ⟪c x, c x_1⟫ - … - (∑ u ∈ U, ∑ i ∈ s, Y u i * ⟪k u, c i⟫ - …) = ∑ i ∈ s, ∑ j ∈ s, X i j * ⟪c i, c j⟫ - 2 * ∑ u ∈ U, ∑ i ∈ s, Y u i * ⟪k u, c i⟫ + ∑ u ∈ U, ∑ v ∈ U, (∑ i ∈ s, R u i * Y v i) * ⟪k u, k v⟫ -/ ring

lemma twoBody (H : Facts) : (OL H).TwoBody XX (range nU) eta XR fun u v => G0 u v - ∑ p ∈ range M, ∑ q ∈ range M, RE u p q * XR v p q := by
  intro f k
  --> f : ↥V2;  k : ℕ → ℂ
  --> ⊢ ∑ p ∈ range (OL H).M, ∑ q ∈ range (OL H).M, ∑ r ∈ range (OL H).M, ∑ s ∈ range (OL H).M, XX p q r s * ⟪(S2 ((tp ((OL H).φ p)) ((OL H).φ q))) f, (S2 ((tp ((OL H).φ r)) ((OL H).φ s))) f⟫ + 2 * ∑ u ∈ range nU, (⟪k u, (S2 (eta u)) f⟫ - ∑ p ∈ range (OL H).M, ∑ q ∈ range (OL H).M, XR u p q * ⟪k u, (S2 ((tp ((OL H).φ p)) ((OL H).φ q))) f⟫) - ∑ u ∈ range nU, ∑ v ∈ range nU, (fun u v => …) u v * ⟪k u, k v⟫ ≤ (((K2 0) f) f).re
  obtain ⟨e, he⟩ : ∃ e, e = ∑ u ∈ range nU, k u • eta u := ⟨_, rfl⟩
  obtain ⟨w, hw⟩ := XX_le H (S2.flip f - (K2 1).flip e)
  --> w : ↥V2
  --> hw : ∑ p ∈ range M, ∑ q ∈ range M, ∑ r ∈ range M, ∑ s ∈ range M, XX p q r s * ⟪((LinearMap.flip S2) f - (LinearMap.flip (K2 1)) e) (pp p q), ((LinearMap.flip S2) f - (LinearMap.flip (K2 1)) e) (pp r s)⟫ ≤ 2 * (((LinearMap.flip S2) f - (LinearMap.flip (K2 1)) e) w).re - (((K2 1) w) w).re
  have a : ∀ p q, K2 1 (pp p q) e = ∑ u ∈ range nU, RE u p q • k u := fun p q => by
    --> p q : ℕ  ⊢ ((K2 1) (pp p q)) e = ∑ u ∈ range nU, RE u p q • k u
    rw [he, form_r]; scong u hu; rw [K2_symm, eta_pp H hu, Complex.conj_ofReal, mul_comm]; /-> u : ℕ;  hu : u ∈ range nU  ⊢ ↑(RE u p q) * k u = RE u p q • k u -/ rfl
  have x := expand_sq (range M ×ˢ range M) (range nU) (X := fun a b => XX a.1 a.2 b.1 b.2) (R := fun u a => RE u a.1 a.2) (Y := fun u a => XR u a.1 a.2)
    (fun a ha b hb => by simp only [mem_product, mem_range] at ha hb; exact (XX_symm H _ ha.1 _ ha.2 _ hb.1 _ hb.2).2) (fun u a => by rw [sum_product]; exact XR_eq H ..) (fun a => S2 (pp a.1 a.2) f) k
  have b := bazley2 f (w + e)
  --> b : 2 * ((S2 (w + e)) f).re ≤ (((K2 0) f) f).re + (((K2 1) (w + e)) (w + e)).re
  have c := form_re (K2 1) (range nU) (range nU) k k fun u _ v hv => eta_eta H u hv
  --> c : (((K2 1) (∑ i ∈ range nU, k i • eta i)) (∑ j ∈ range nU, k j • eta j)).re = ∑ i ∈ range nU, ∑ j ∈ range nU, G0 i j * ⟪k i, k j⟫
  have d := form_lre S2 (range nU) k eta f
  --> d : ((S2 (∑ i ∈ range nU, k i • eta i)) f).re = ∑ i ∈ range nU, ⟪k i, (S2 (eta i)) f⟫
  rw [← he] at c d
  --> c : (((K2 1) e) e).re = ∑ i ∈ range nU, ∑ j ∈ range nU, G0 i j * ⟪k i, k j⟫
  --> d : ((S2 e) f).re = ∑ i ∈ range nU, ⟪k i, (S2 (eta i)) f⟫
  simp only [sum_product] at x
  simp only [LinearMap.sub_apply, LinearMap.flip_apply, a, Complex.sub_re] at hw
  --> hw : ∑ x ∈ range M, ∑ x_1 ∈ range M, ∑ x_2 ∈ range M, ∑ x_3 ∈ range M, XX x x_1 x_2 x_3 * ⟪(S2 (pp x x_1)) f - ∑ u ∈ range nU, RE u x x_1 • k u, (S2 (pp x_2 x_3)) f - ∑ u ∈ range nU, RE u x_2 x_3 • k u⟫ ≤ 2 * (((S2 w) f).re - (((K2 1) w) e).re) - (((K2 1) w) w).re
  simp only [map_add, LinearMap.add_apply, Complex.add_re, K2_symm 1 e w, Complex.conj_re] at b
  --> b : 2 * (((S2 w) f).re + ((S2 e) f).re) ≤ (((K2 0) f) f).re + ((((K2 1) w) w).re + (((K2 1) w) e).re + ((((K2 1) w) e).re + (((K2 1) e) e).re))
  simp only [show (OL H).M = M from rfl, show ∀ p q, tp ((OL H).φ p) ((OL H).φ q) = pp p q from fun _ _ => rfl, sub_mul, sum_sub_distrib]
  linarith

def oth (u m : ℕ) : ℕ := (ML u + 13 * m) % 14
lemma oth_lt (u m) : oth u m < 14 := Nat.mod_lt _ (by omega)
lemma sum_four {A} [AddCommMonoid A] (n) (f : ℕ → A) : ∑ j ∈ range (4 * n), f j = ∑ s ∈ range n, ∑ a ∈ range 2, ∑ b ∈ range 2, f (4 * s + 2 * a + b) := by
  rw [show 4 * n = 2 * (2 * n) by ring, sum_two, sum_two]; scong s hs; simp only [sum_range_succ, range_zero, sum_empty, zero_add]; /-> s : ℕ;  hs : s ∈ range n  ⊢ f (2 * (2 * s)) + f (2 * (2 * s) + 1) + (f (2 * (2 * s + 1)) + f (2 * (2 * s + 1) + 1)) = f (4 * s + 2 * 0 + 0) + f (4 * s + 2 * 0 + 1) + (f (4 * s + 2 * 1 + 0) + f (4 * s + 2 * 1 + 1)) -/ ring_nf
lemma CE_eq (u s) {a b} (ha : a ∈ range 2) (hb : b ∈ range 2) : CE u (4 * s + 2 * a + b) = (if a + b = 2 then -1 else 1) * CF u (2 * s + (a + b) % 2) / 28 ∧ (4 * s + 2 * a + b) / 2 = 2 * s + a ∧ mate (4 * s + 2 * a + b) = 2 * s + b := by
  rw [mem_range] at ha hb
  --> ha : a < 2;  hb : b < 2
  refine ⟨?_, by omega, by unfold mate; /-> ⊢ 2 * ((4 * s + 2 * a + b) / 4) + (4 * s + 2 * a + b) % 2 = 2 * s + b -/ omega⟩
  --> ⊢ CE u (4 * s + 2 * a + b) = (if a + b = 2 then -1 else 1) * CF u (2 * s + (a + b) % 2) / 28
  simp only [CE, show (4 * s + 2 * a + b) % 4 = 3 ↔ a + b = 2 by omega]; congr 3; /-> ⊢ 2 * ((4 * s + 2 * a + b) / 4) + ((4 * s + 2 * a + b) / 2 + (4 * s + 2 * a + b)) % 2 = 2 * s + (a + b) % 2 -/ omega

def spread (u : ℕ) (F : ℕ → ℕ → ℕ → ℕ → V2) : V2 := ∑ m ∈ range 14, ∑ j ∈ range (4 * nT), (CE u j : ℂ) • F m (j / 2) (oth u m) (mate j)
lemma spread_swap (u F) : spread u F = spread u fun m t k s => F k s m t := by
  have o : ∀ m ∈ range 14, oth u m ∈ range 14 ∧ oth u (oth u m) = m := fun m hm => by simp only [mem_range, oth] at *; /-> m : ℕ;  hm : m < 14  ⊢ (ML u + 13 * m) % 14 < 14 ∧ (ML u + 13 * ((ML u + 13 * m) % 14)) % 14 = m -/ omega
  rw [spread, sum_enum (oth u) (oth u) _ o fun m h _ => o m h, spread]; scong m hm
  --> m : ℕ;  hm : m ∈ range 14
  --> ⊢ ∑ j ∈ range (4 * nT), ↑(CE u j) • F (oth u m) (j / 2) (oth u (oth u m)) (mate j) = ∑ j ∈ range (4 * nT), ↑(CE u j) • F (oth u m) (mate j) m (j / 2)
  rw [sum_four, sum_four]; scong s hs; rw [sum_comm]; scong a ha; scong b hb
  --> s : ℕ;  hs : s ∈ range nT;  a : ℕ;  ha : a ∈ range 2;  b : ℕ;  hb : b ∈ range 2
  --> ⊢ ↑(CE u (4 * s + 2 * b + a)) • F (oth u m) ((4 * s + 2 * b + a) / 2) (oth u (oth u m)) (mate (4 * s + 2 * b + a)) = ↑(CE u (4 * s + 2 * a + b)) • F (oth u m) (mate (4 * s + 2 * a + b)) m ((4 * s + 2 * a + b) / 2)
  simp only [CE_eq u s ha hb, CE_eq u s hb ha, (o m hm).2, add_comm b a]

lemma eta_spread (u) : eta u = spread u fun m t k s => tp (te m t) (te k s) := by
  have key : ∀ s, ∀ c ∈ range 2, (28 : ℂ) • sy gg (2 * s + c) (ML u) = ∑ m ∈ range 14, ∑ a ∈ range 2, (if a + (a + c) % 2 = 2 then -1 else 1 : ℂ) • tp (sy Prim.v (2 * s + a) m) (sy Prim.v (2 * s + (a + c) % 2) (oth u m)) := fun s c hc => by
    --> s c : ℕ;  hc : c ∈ range 2
    --> ⊢ 28 • sy gg (2 * s + c) (ML u) = ∑ m ∈ range 14, ∑ a ∈ range 2, (if a + (a + c) % 2 = 2 then -1 else 1) • (tp (sy Prim.v (2 * s + a) m)) (sy Prim.v (2 * s + (a + c) % 2) (oth u m))
    trans ∑ g ∈ range 28, zz (ph (ML u) c g) • tp ((28 : ℂ) • (pr s g).v) (pr s g).v
    --> ⊢ 28 • sy gg (2 * s + c) (ML u) = ∑ g ∈ range 28, zz (ph (↑(ML u)) (↑c) g) • (tp (28 • (pr s g).v)) (pr s g).v
    · rw [sy_two _ _ _ hc, smul_sum]; scong g hg; /-> g : ℕ;  hg : g ∈ range 28  ⊢ 28 • zz (ph (↑(ML u)) (↑c) g) • gg (pr s g) = zz (ph (↑(ML u)) (↑c) g) • (tp (28 • (pr s g).v)) (pr s g).v -/ rw [map_smul, LinearMap.smul_apply, smul_comm, gg]
    --> ⊢ ∑ g ∈ range 28, zz (ph (↑(ML u)) (↑c) g) • (tp (28 • (pr s g).v)) (pr s g).v = …
    rw [sum_congr rfl fun g hg => by rw [← sy_inv Prim.v s hg]]
    --> ⊢ ∑ g ∈ range 28, zz (ph (↑(ML u)) (↑c) g) • (tp (∑ m ∈ range 14, ∑ u ∈ range 2, (starRingEnd ℂ) (zz (ph (↑m) (↑u) g)) • sy Prim.v (2 * s + u) m)) (pr s g).v = …
    simp only [map_sum, LinearMap.sum_apply, smul_sum]; rw [← sum_comm_cycle]; scong m hm; scong a ha
    --> m : ℕ;  hm : m ∈ range 14;  a : ℕ;  ha : a ∈ range 2
    --> ⊢ ∑ z ∈ range 28, zz (ph (↑(ML u)) (↑c) z) • (tp ((starRingEnd ℂ) (zz (ph (↑m) (↑a) z)) • sy Prim.v (2 * s + a) m)) (pr s z).v = …
    rw [sy_two _ s (oth u m) (mem_range.2 (Nat.mod_lt _ two_pos)), map_sum, smul_sum]; scong g hg
    --> g : ℕ;  hg : g ∈ range 28
    --> ⊢ zz (ph (↑(ML u)) (↑c) g) • (tp ((starRingEnd ℂ) (zz (ph (↑m) (↑a) g)) • sy Prim.v (2 * s + a) m)) (pr s g).v = … • (tp (sy Prim.v (2 * s + a) m)) (zz (ph (↑(oth u m)) (↑((a + c) % 2)) g) • (pr s g).v)
    simp only [map_smul, LinearMap.smul_apply, smul_smul]; refine congrArg (· • _) ?_
    --> ⊢ zz (ph (↑(ML u)) (↑c) g) * … = … * …
    have e := (two_eq (oth u m) (ML u + 13 * m)).2 (by unfold oth; /-> ⊢ (ML u + 13 * m) % 14 % 14 = (ML u + 13 * m) % 14 -/ omega)
    --> e : 2 * (↑(ML u + 13 * m) - ↑(oth u m)) = 0
    push_cast at e
    --> e : 2 * (↑(ML u) + 13 * ↑m - ↑(oth u m)) = 0
    rw [← zz_14, ← zz_zero, ← apply_ite zz, ← zz_neg, ← zz_add, ← zz_add]; refine congrArg zz ?_
    --> ⊢ ph (↑(ML u)) (↑c) g + -ph (↑m) (↑a) g = (if a + (a + c) % 2 = 2 then 14 else 0) + ph (↑(oth u m)) (↑((a + c) % 2)) g
    have k := (by decide +kernel : ∀ a ∈ range 2, ∀ c ∈ range 2, ∀ g ∈ range 28, (((c : ℕ) - (a : ℕ) - ((a + c) % 2 : ℕ)) * (7 + 14 * (g / 14 : ℕ)) : ZMod 28) = if a + (a + c) % 2 = 2 then 14 else 0) a ha c hc g hg
    --> k : (↑c - ↑a - ↑((a + c) % 2)) * (7 + 14 * ↑(g / 14)) = if a + (a + c) % 2 = 2 then 14 else 0
    unfold ph; /-> ⊢ 2 * ↑(ML u) * ↑g + ↑c * (7 + 14 * ↑(g / 14)) + -(2 * ↑m * ↑g + ↑a * (7 + 14 * ↑(g / 14))) = … + (2 * ↑(oth u m) * ↑g + ↑((a + c) % 2) * (7 + 14 * ↑(g / 14))) -/ linear_combination k + g * e - (m * g : ZMod 28) * z28
  simp only [spread, sum_four, eta, cmb]; rw [sum_two, sum_comm]; scong s hs
  --> s : ℕ;  hs : s ∈ range nT
  --> ⊢ ↑(CF u (2 * s)) • sy gg (2 * tS + 2 * s) (ML u) + ↑(CF u (2 * s + 1)) • sy gg (2 * tS + (2 * s + 1)) (ML u) = ∑ x ∈ range 14, ∑ a ∈ range 2, ∑ b ∈ range 2, ↑(CE u (4 * s + 2 * a + b)) • (tp (te x ((4 * s + 2 * a + b) / 2))) (te (oth u x) (mate (4 * s + 2 * a + b)))
  have k0 := key (tS + s) 0 (by simp)
  --> k0 : 28 • sy gg (2 * (tS + s) + 0) (ML u) = ∑ m ∈ range 14, ∑ a ∈ range 2, (if a + (a + 0) % 2 = 2 then -1 else 1) • (tp (sy Prim.v (2 * (tS + s) + a) m)) (sy Prim.v (2 * (tS + s) + (a + 0) % 2) (oth u m))
  have k1 := key (tS + s) 1 (by simp)
  --> k1 : 28 • sy gg (2 * (tS + s) + 1) (ML u) = ∑ m ∈ range 14, ∑ a ∈ range 2, (if a + (a + 1) % 2 = 2 then -1 else 1) • (tp (sy Prim.v (2 * (tS + s) + a) m)) (sy Prim.v (2 * (tS + s) + (a + 1) % 2) (oth u m))
  rw [← eq_inv_smul_iff₀ (by norm_num), mul_add, add_assoc] at k0 k1
  --> k0 : sy gg (2 * tS + (2 * s + 0)) (ML u) = 28⁻¹ • ∑ m ∈ range 14, ∑ a ∈ range 2, … • (tp (sy Prim.v (2 * tS + 2 * s + a) m)) (sy Prim.v (2 * tS + 2 * s + (a + 0) % 2) (oth u m))
  --> k1 : sy gg (2 * tS + (2 * s + 1)) (ML u) = 28⁻¹ • ∑ m ∈ range 14, ∑ a ∈ range 2, … • (tp (sy Prim.v (2 * tS + 2 * s + a) m)) (sy Prim.v (2 * tS + 2 * s + (a + 1) % 2) (oth u m))
  rw [add_zero] at k0
  --> k0 : sy gg (2 * tS + 2 * s) (ML u) = …
  rw [k0, k1]; simp only [smul_sum (s := range 14), ← sum_add_distrib]; scong m hm
  --> m : ℕ;  hm : m ∈ range 14  ⊢ (long)
  symm; rw [sum_congr rfl fun a ha => sum_congr rfl fun b hb => by rw [(CE_eq u s ha hb).1, (CE_eq u s ha hb).2.1, (CE_eq u s ha hb).2.2]]
  simp only [sum_range_succ, range_zero, sum_empty, te, add_assoc (2 * tS)]; norm_num; module

def ww (m t : ℕ) : V1 := ((1 / 2 : ℝ) : ℂ) • (te m t + pe m t)
def WW (m j u : ℕ) : V1 := (CE u j : ℂ) • ww (oth u m) (mate j)
def Pe (u p q : ℕ) : ℝ := if ML u = (LAB 1 p + LAB 1 q) % 14 then ∑ j ∈ range (4 * nT), CE u j * (PU (j / 2) p * PU (mate j) q) else 0

lemma eta_split (u) : eta u = ∑ p ∈ range M, ∑ r ∈ range M, (Pe u p r : ℂ) • tp (phi 1 p) (phi 1 r) +
    ∑ m ∈ range 14, ∑ j ∈ range (4 * nT), (tp (te m (j / 2) - pe m (j / 2)) (WW m j u) + tp (WW m j u) (te m (j / 2) - pe m (j / 2))) := by
  have a : ∑ p ∈ range M, ∑ r ∈ range M, (Pe u p r : ℂ) • tp (phi 1 p) (phi 1 r) = spread u fun m t k s => tp (pe m t) (pe k s) := by
    simp only [spread, pe, tp_sums, smul_sum, smul_smul]; rw [sum4_comm]; scong p hp; scong r hr
    --> p : ℕ;  hp : p ∈ range M;  r : ℕ;  hr : r ∈ range M
    --> ⊢ … = ∑ a ∈ range 14, ∑ b ∈ range (4 * nT), (↑(CE u b) * (↑(PUm a (b / 2) p) * ↑(PUm (oth u a) (mate b) r))) • (tp (phi 1 p)) (phi 1 r)
    simp only [← sum_smul]; refine congrArg (· • _) ?_; norm_cast
    --> ⊢ Pe u p r = ∑ i ∈ range 14, ∑ i_1 ∈ range (4 * nT), CE u i_1 * (PUm i (i_1 / 2) p * PUm (oth u i) (mate i_1) r)
    rw [sum_eq_single_of_mem (LAB 1 p) (mem_range.2 (LAB_lt ..)) fun m _ n => by simp [PUm, n.symm]]
    --> ⊢ Pe u p r = ∑ i ∈ range (4 * nT), CE u i * (PUm (LAB 1 p) (i / 2) p * PUm (oth u (LAB 1 p)) (mate i) r)
    have : LAB 1 r = oth u (LAB 1 p) ↔ ML u = (LAB 1 p + LAB 1 r) % 14 := by have := LAB_lt 1 r; have := ML_lt u; unfold oth; /-> this✝ : LAB 1 r < 14;  this : ML u < 14  ⊢ LAB 1 r = (ML u + 13 * LAB 1 p) % 14 ↔ ML u = (LAB 1 p + LAB 1 r) % 14 -/ omega
    simp only [Pe, PUm, this, if_true]; /-> ⊢ (if ML u = (LAB 1 p + LAB 1 r) % 14 then ∑ j ∈ range (4 * nT), CE u j * (PU (j / 2) p * PU (mate j) r) else 0) = ∑ x ∈ range (4 * nT), CE u x * (PU (x / 2) p * if ML u = (LAB 1 p + LAB 1 r) % 14 then PU (mate x) r else 0) -/ split_ifs <;> simp
  have b : ∑ m ∈ range 14, ∑ j ∈ range (4 * nT), tp (WW m j u) (te m (j / 2) - pe m (j / 2)) = spread u fun m t k s => tp (ww m t) (te k s - pe k s) := by
    rw [spread_swap]; /-> ⊢ … = spread u fun m t k s => (tp (ww k s)) (te m t - pe m t) -/ simp only [spread, WW, map_smul, LinearMap.smul_apply]
  simp only [sum_add_distrib]; rw [a, b, eta_spread]; simp only [spread, ← sum_add_distrib]; scong m hm; scong j hj
  --> m : ℕ;  hm : m ∈ range 14;  j : ℕ;  hj : j ∈ range (4 * nT)
  --> ⊢ ↑(CE u j) • (tp (te m (j / 2))) (te (oth u m) (mate j)) = ↑(CE u j) • (tp (pe m (j / 2))) (pe (oth u m) (mate j)) + (… + ↑(CE u j) • (tp (ww m (j / 2))) (te (oth u m) (mate j) - pe (oth u m) (mate j)))
  simp only [WW, ww, map_smul, map_add, map_sub, LinearMap.smul_apply, LinearMap.add_apply, LinearMap.sub_apply]; push_cast; module

def rw7 (m t p : ℕ) : ℝ := if LAB 1 p = m then PS t p / 2 else 0
lemma te_phi (H : Facts) {m} (hm : m < 14) (t p) : SS (te m t) (phi 1 p) = (if LAB 1 p = m then PP t p else 0 : ℝ) := by rw [phi_fv H, fv_te _ _ _ hm]; /-> ⊢ ↑(if LAB 1 p = m then ∑ a ∈ range nF, FP p a * BF (LAB 1 p) t a else 0) = ↑(if LAB 1 p = m then PP t p else 0) -/ rfl
lemma ww_phi (H : Facts) {m} (hm : m < 14) (t) {p} (hp : p ∈ range M) : SS (ww m t) (phi 1 p) = rw7 m t p := by
  rw [ww, LinearMap.map_smulₛₗ₂, map_add, LinearMap.add_apply, te_phi H hm, SS_symm (pe ..), pe, phi_sum H hp]
  --> ⊢ (starRingEnd ℂ) ↑(1 / 2) • (↑(if LAB 1 p = m then PP t p else 0) + (starRingEnd ℂ) ↑(PUm m t p)) = ↑(rw7 m t p)
  simp only [Complex.conj_ofReal, smul_eq_mul, rw7, PUm, PS]; /-> ⊢ ↑(1 / 2) * (… + ↑(if LAB 1 p = m then PU t p else 0)) = ↑(if LAB 1 p = m then (PP t p + PU t p) / 2 else 0) -/ split_ifs <;> push_cast <;> ring
lemma ww_ww (H : Facts) {m k} (hm : m < 14) (hk : k < 14) (t s) : SS (ww m t) (ww k s) = ((if m = k then SW m t s else 0) - 3 * ∑ p ∈ range 7, rw7 m t p * rw7 k s p : ℝ) := by
  have a : SS (ww m t) (ww k s) = (((if m = k then BS m (2 * tS + t) s else 0) + ∑ p ∈ range M, if LAB 1 p = m ∧ m = k then PU t p * PS s p + PU s p * PP t p else 0) / 4 : ℝ) := by
    rw [ww, LinearMap.map_smulₛₗ₂, map_add, LinearMap.add_apply, pe, form_l, sum_congr rfl fun p hp => by rw [SS_symm, ww_phi H hk s hp], ww, map_smul, map_add, pe, form_r]
    --> ⊢ (starRingEnd ℂ) ↑(1 / 2) • (↑(1 / 2) • ((SS (te m t)) (te k s) + ∑ i ∈ range M, ↑(PUm k s i) * (SS (te m t)) (phi 1 i)) + ∑ p ∈ range M, (starRingEnd ℂ) ↑(PUm m t p) * (starRingEnd ℂ) ↑(rw7 k s p)) = …
    simp only [te_phi H hm, Complex.conj_ofReal, smul_eq_mul]; rw [te, te, kS.sy _ _ hm hk, BS_eq]; norm_cast
    --> ⊢ 1 / 2 * (1 / 2 * (… + ∑ x ∈ range M, PUm k s x * if LAB 1 x = m then PP t x else 0) + ∑ i ∈ range M, PUm m t i * rw7 k s i) = ((if m = k then BS m (2 * tS + t) s else 0) + ∑ x ∈ range M, if LAB 1 x = m ∧ m = k then PU t x * PS s x + PU s x * PP t x else 0) / 4
    have : ∑ p ∈ range M, (if LAB 1 p = m ∧ m = k then PU t p * PS s p + PU s p * PP t p else 0) = ∑ p ∈ range M, PUm k s p * (if LAB 1 p = m then PP t p else 0) + 2 * ∑ p ∈ range M, PUm m t p * rw7 k s p := by
      rw [mul_sum, ← sum_add_distrib]; scong p hp; unfold PUm rw7; /-> p : ℕ;  hp : p ∈ range M  ⊢ (if LAB 1 p = m ∧ m = k then PU t p * PS s p + PU s p * PP t p else 0) = ((if LAB 1 p = k then PU s p else 0) * if LAB 1 p = m then PP t p else 0) + 2 * ((if LAB 1 p = m then PU t p else 0) * if LAB 1 p = k then PS s p / 2 else 0) -/ split_ifs <;> first | (exfalso; omega) | ring
    rw [this]; /-> ⊢ … = (… + ((∑ p ∈ range M, PUm k s p * if LAB 1 p = m then PP t p else 0) + 2 * ∑ p ∈ range M, PUm m t p * rw7 k s p)) / 4 -/ ring
  rw [a]; refine congrArg _ ?_
  --> ⊢ ((if m = k then BS m (2 * tS + t) s else 0) + ∑ p ∈ range M, if LAB 1 p = m ∧ m = k then PU t p * PS s p + PU s p * PP t p else 0) / 4 = (if m = k then SW m t s else 0) - …
  by_cases e : m = k
  --> e : m = k
  · subst e
    --> hk : m < 14
    --> a : (SS (ww m t)) (ww m s) = ↑(((if m = m then BS m (2 * tS + t) s else 0) + ∑ p ∈ range M, if LAB 1 p = m ∧ m = m then PU t p * PS s p + PU s p * PP t p else 0) / 4)
    --> ⊢ ((if m = m then BS m (2 * tS + t) s else 0) + ∑ p ∈ range M, if LAB 1 p = m ∧ m = m then PU t p * PS s p + PU s p * PP t p else 0) / 4 = (if m = m then SW m t s else 0) - 3 * ∑ p ∈ range 7, rw7 m t p * rw7 m s p
    have : ∀ p, rw7 m t p * rw7 m s p = (if LAB 1 p = m then PS t p * PS s p else 0) / 4 := fun p => by unfold rw7; /-> p : ℕ  ⊢ ((if LAB 1 p = m then PS t p / 2 else 0) * if LAB 1 p = m then PS s p / 2 else 0) = (if LAB 1 p = m then PS t p * PS s p else 0) / 4 -/ split_ifs <;> ring
    simp only [if_true, and_true, this, ← sum_div, SW]
    --> ⊢ (BS m (2 * tS + t) s + ∑ x ∈ range M, if LAB 1 x = m then PU t x * PS s x + PU s x * PP t x else 0) / 4 = (BS m (2 * tS + t) s + ∑ i ∈ range (NF 1 m), (PU t (ORB 1 m i) * PS s (ORB 1 m i) + PU s (ORB 1 m i) * PP t (ORB 1 m i)) + 3 * ∑ p ∈ range 7, if LAB 1 p = m then PS t p * PS s p else 0) / 4 - 3 * ((∑ p ∈ range 7, if LAB 1 p = m then PS t p * PS s p else 0) / 4)
    rw [sum_orb H hm _ fun p n => if_neg n, sum_congr rfl fun i hi => if_pos (f_orb1 H m hm i (mem_range.1 hi)).2.1]; /-> ⊢ (BS m (2 * tS + t) s + …) / 4 = (BS m (2 * tS + t) s + ∑ i ∈ range (NF 1 m), (PU t (ORB 1 m i) * PS s (ORB 1 m i) + PU s (ORB 1 m i) * PP t (ORB 1 m i)) + …) / 4 - … -/ ring
  --> e : ¬m = k
  · have : ∀ p, rw7 m t p * rw7 k s p = 0 := fun p => by unfold rw7; /-> p : ℕ  ⊢ ((if LAB 1 p = m then PS t p / 2 else 0) * if LAB 1 p = k then PS s p / 2 else 0) = 0 -/ split_ifs <;> first | (exfalso; omega) | ring
    simp [e, this]

def NN (m u v : ℕ) : ℝ := ∑ i ∈ range (4 * nT), ∑ j ∈ range (4 * nT), KD m (i / 2) (j / 2) * (CE u i * CE v j * if oth u m = oth v m then SW (oth u m) (mate i) (mate j) else 0)
def O7 (H : Facts) : Orbs := OO H 1 one_lt_two 7 (f_par H).2.2.2.2

lemma GM_eq (H : Facts) (u) {v} (hv : v ∈ range nU) : G0 u v - ∑ p ∈ range M, ∑ q ∈ range M, RE u p q * XR v p q + 2 * ∑ m ∈ range 14, NN m u v = GM u v := by
  have o : ∀ m, oth u m = oth v m ↔ ML u = ML v := fun m => by have := ML_lt u; have := ML_lt v; unfold oth; /-> m : ℕ;  this✝ : ML u < 14;  this : ML v < 14  ⊢ (ML u + 13 * m) % 14 = (ML v + 13 * m) % 14 ↔ ML u = ML v -/ omega
  simp only [NN, o, GM, G0]; split_ifs with e
  --> e : ML u = ML v
  --> ⊢ ∑ t ∈ range (2 * nT), CF u t * RY v t - … + 2 * ∑ x ∈ range 14, ∑ x_1 ∈ range (4 * nT), ∑ x_2 ∈ range (4 * nT), KD x (x_1 / 2) (x_2 / 2) * (CE u x_1 * CE v x_2 * SW (oth u x) (mate x_1) (mate x_2)) = ∑ t ∈ range (2 * nT), CF u t * RY v t + 2 * ∑ j ∈ range (4 * nT), CE u j * HY v j - ∑ p ∈ range M, ∑ q ∈ range M, RE u p q * XR v p q
  · rw [sub_add_eq_add_sub]; rw [sub_left_inj, add_right_inj]; refine congrArg (fun x : ℝ => 2 * x) ?_
    --> ⊢ ∑ x ∈ range 14, ∑ x_1 ∈ range (4 * nT), ∑ x_2 ∈ range (4 * nT), KD x (x_1 / 2) (x_2 / 2) * (CE u x_1 * CE v x_2 * SW (oth u x) (mate x_1) (mate x_2)) = ∑ j ∈ range (4 * nT), CE u j * HY v j
    simp only [HY, HH, f_used H v (mem_range.1 hv), if_true, hada, mul_sum, oth, e]; rw [← sum_comm_cycle]; scongs; /-> x✝⁴ : x✝⁵ ∈ range (4 * nT);  x✝² : x✝³ ∈ range (4 * nT);  x✝ : x✝¹ ∈ range 14  ⊢ KD x✝¹ (x✝⁵ / 2) (x✝³ / 2) * (CE u x✝⁵ * CE v x✝³ * SW ((ML v + 13 * x✝¹) % 14) (mate x✝⁵) (mate x✝³)) = CE u x✝⁵ * (CE v x✝³ * (KD x✝¹ (x✝⁵ / 2) (x✝³ / 2) * SW ((ML v + 13 * x✝¹) % 14) (mate x✝⁵) (mate x✝³))) -/ ring
  --> e : ¬ML u = ML v
  --> ⊢ 0 - … + 2 * ∑ x ∈ range 14, ∑ x_1 ∈ range (4 * nT), ∑ x_2 ∈ range (4 * nT), KD x (x_1 / 2) (x_2 / 2) * (CE u x_1 * CE v x_2 * 0) = 0
  · have : ∀ p q, RE u p q * XR v p q = 0 := fun p q => by
      --> p q : ℕ  ⊢ RE u p q * XR v p q = 0
      rw [XR]; split_ifs with k
      --> k : ML v = (LAB 1 p + LAB 1 q) % 14
      --> ⊢ RE u p q * ∑ r ∈ range M, ∑ i ∈ range (NF 1 ((ML v + 13 * LAB 1 r) % 14)), XX p q r (ORB 1 ((ML v + 13 * LAB 1 r) % 14) i) * RE v r (ORB 1 ((ML v + 13 * LAB 1 r) % 14) i) = 0
      · rw [RE_zero (k ▸ e), zero_mul]
      --> k : ¬ML v = (LAB 1 p + LAB 1 q) % 14  ⊢ RE u p q * 0 = 0
      · rw [mul_zero]
    simp [this]

lemma cusp (H : Facts) (κ : ℕ → Sol.H 3) (hκ : ∀ u, (O7 H).InP (κ u)) {c : ℝ} (hc : C0 + 2 * ∑ j ∈ range nH, ∑ p ∈ range M, NH j p ^ 2 + 5 * KAP ≤ c) (F : Sol.H 5) (h : ∀ s, Reg (F.f s)) :
    (OL H).ham C0 AA XX F F + 2 * ∑ u ∈ range nU, ∑ p ∈ range M, ∑ r ∈ range M, LIN p r u * ⟪κ u, (OL H).aa 0 1 F p r⟫
      - ∑ u ∈ range nU, ∑ v ∈ range nU, GM u v * ⟪κ u, κ v⟫ ≤ (∑ s, ∫ x, dens (Nuc 1) c (F.f s) x) / 120 := by
  refine le_of_eq_of_le (congrArg₂ _ rfl ?_) ((OL H).lift (oneBody H) (twoBody H) (fun p a q b r c s d => (XX_symm H p a q b r c s d).1.symm) κ (W := WW) (P := Pe) (NN := NN) eta_split (fun σ m hm => ?_) hc F h)
  --> ⊢ … = ∑ u ∈ range nU, ∑ v ∈ range nU, (G0 u v - ∑ p ∈ range M, ∑ q ∈ range M, RE u p q * XR v p q + 2 * ∑ m ∈ range 14, NN m u v) * ⟪κ u, κ v⟫
  · scong u hu; scong v hv; /-> u : ℕ;  hu : u ∈ range nU;  v : ℕ;  hv : v ∈ range nU  ⊢ GM u v * ⟪κ u, κ v⟫ = … -/ rw [GM_eq H u hv]
  --> σ : Fin 2;  m : ℕ;  hm : m ∈ range 14
  --> ⊢ ∑ i ∈ range (4 * nT), ∑ j ∈ range (4 * nT), KD m (i / 2) (j / 2) * ⟪∑ u ∈ range nU, (cre σ (WW m i u)) (κ u), ∑ u ∈ range nU, (cre σ (WW m j u)) (κ u)⟫ ≤ ∑ u ∈ range nU, ∑ v ∈ range nU, NN m u v * ⟪κ u, κ v⟫
  refine ((O7 H).exchange σ _ _ (KD_psd H hm) hκ (r := fun i u p => CE u i * rw7 (oth u m) (mate i) p)
    (G := fun i j u v => CE u i * CE v j * ((if oth u m = oth v m then SW (oth u m) (mate i) (mate j) else 0) - 3 * ∑ p ∈ range 7, rw7 (oth u m) (mate i) p * rw7 (oth v m) (mate j) p)) (fun i j u v => ?_) fun i u p hp => ?_).trans_eq ?_
  --> i j u v : ℕ
  --> ⊢ (SS (WW m i u)) (WW m j v) = ↑(CE u i * CE v j * ((if oth u m = oth v m then SW (oth u m) (mate i) (mate j) else 0) - 3 * ∑ p ∈ range 7, rw7 (oth u m) (mate i) p * rw7 (oth v m) (mate j) p))
  · rw [WW, WW, LinearMap.map_smulₛₗ₂, map_smul, ww_ww H (oth_lt ..) (oth_lt ..)]; /-> ⊢ (starRingEnd ℂ) ↑(CE u i) • ↑(CE v j) • ↑… = ↑(CE u i * CE v j * ((if oth u m = oth v m then SW (oth u m) (mate i) (mate j) else 0) - 3 * ∑ p ∈ range 7, rw7 (oth u m) (mate i) p * rw7 (oth v m) (mate j) p)) -/ simp only [Complex.conj_ofReal, smul_eq_mul, Complex.ofReal_mul, mul_assoc]
  --> i u p : ℕ;  hp : p < (O7 H).M  ⊢ (SS (WW m i u)) ((O7 H).φ p) = ↑(CE u i * rw7 (oth u m) (mate i) p)
  · rw [WW, LinearMap.map_smulₛₗ₂, show (O7 H).φ = phi 1 from rfl, ww_phi H (oth_lt ..) _ (mem_range.2 (lt_of_lt_of_le hp (f_par H).2.2.2.2))]; /-> ⊢ (starRingEnd ℂ) ↑(CE u i) • ↑(rw7 (oth u m) (mate i) p) = ↑(CE u i * rw7 (oth u m) (mate i) p) -/ simp
  --> ⊢ ∑ u ∈ range nU, ∑ v ∈ range nU, (∑ i ∈ range (4 * nT), ∑ j ∈ range (4 * nT), KD m (i / 2) (j / 2) * (CE u i * CE v j * ((if oth u m = oth v m then SW (oth u m) (mate i) (mate j) else 0) - 3 * ∑ p ∈ range 7, rw7 (oth u m) (mate i) p * rw7 (oth v m) (mate j) p) + 3 * ∑ p ∈ range (O7 H).M, CE u i * rw7 (oth u m) (mate i) p * (CE v j * rw7 (oth v m) (mate j) p))) * ⟪κ u, κ v⟫ = …
  · scong u hu; scong v hv; refine congrArg (· * _) ?_; unfold NN; scong i hi; scong j hj
    --> u : ℕ;  hu : u ∈ range nU;  v : ℕ;  hv : v ∈ range nU;  i : ℕ;  hi : i ∈ range (4 * nT);  j : ℕ
    --> hj : j ∈ range (4 * nT)
    --> ⊢ … = KD m (i / 2) (j / 2) * (CE u i * CE v j * if oth u m = oth v m then SW (oth u m) (mate i) (mate j) else 0)
    simp only [show (O7 H).M = 7 from rfl, mul_mul_mul_comm (CE u i) (rw7 ..), ← mul_sum]; /-> ⊢ KD m (i / 2) (j / 2) * (… + 3 * (CE u i * CE v j * ∑ i_1 ∈ range 7, rw7 (oth u m) (mate i) i_1 * rw7 (oth v m) (mate j) i_1)) = … -/ ring

end Sol
end

noncomputable section
namespace Sol
open Finset Numerics
open scoped ComplexConjugate RealInnerProductSpace

/-! The CI vectors. -/

def sgn (a b : ℕ) : ℝ := if ne a b = 0 then 0 else sgp (Numerics.lt a b)
lemma sgn_swap (a b) : sgn b a = -sgn a b := by
  rcases lt_trichotomy a b with h | rfl | h
  --> h : a < b
  · simp [sgn, ne, sgp, Numerics.lt, h, h.ne, h.ne', h.not_gt]
  --> ⊢ sgn a a = -sgn a a
  · simp [sgn, ne]
  --> h : b < a
  · simp [sgn, ne, sgp, Numerics.lt, h, h.ne, h.ne', h.not_gt]
lemma sgn5_eq (a b c d e) : sgn5 a b c d e = sgn a b * sgn a c * sgn a d * sgn a e * sgn b c * sgn b d * sgn b e * sgn c d * sgn c e * sgn d e := by
  have : ∀ x y u v : ℕ, (if x = 0 then 0 else sgp u) * (if y = 0 then 0 else sgp v) = if x * y = 0 then 0 else sgp (u + v) := fun x y u v => by
    --> x y u v : ℕ
    --> ⊢ ((if x = 0 then 0 else sgp u) * if y = 0 then 0 else sgp v) = if x * y = 0 then 0 else sgp (u + v)
    by_cases a : x = 0 <;> by_cases b : y = 0 <;> simp [a, b, sgp_add]
  simp only [sgn, this, sgn5]
lemma PSI_anti (s) : Anti5 (PSI s) := by
  have k : ∀ {a b c d e a' b' c' d' e'}, sgn5 a' b' c' d' e' = -sgn5 a b c d e → (∀ f : ℕ → ℕ, f a' + f b' + f c' + f d' + f e' = f a + f b + f c + f d + f e) → PSI s a' b' c' d' e' = -PSI s a b c d e := by
    intro a b c d e a' b' c' d' e' h k
    --> a b c d e a' b' c' d' e' : ℕ;  h : sgn5 a' b' c' d' e' = -sgn5 a b c d e
    --> k : ∀ (f : ℕ → ℕ), f a' + f b' + f c' + f d' + f e' = f a + f b + f c + f d + f e
    have p : ∀ x, pk x a' b' c' d' e' = pk x a b c d e := fun x => by unfold pk; /-> x : ℕ  ⊢ x * PW (9 * (lt a' x + lt b' x + lt c' x + lt d' x + lt e' x)) = x * PW (9 * (lt a x + lt b x + lt c x + lt d x + lt e x)) -/ rw [k (Numerics.lt · x)]
    have q : sortKey a' b' c' d' e' = sortKey a b c d e := by simp only [sortKey, p]; /-> ⊢ pk a' a b c d e + pk b' a b c d e + pk c' a b c d e + pk d' a b c d e + pk e' a b c d e = pk a a b c d e + pk b a b c d e + pk c a b c d e + pk d a b c d e + pk e a b c d e -/ exact k (pk · a b c d e)
    simp only [PSI, h, q, k (LEV _), k (SL _), neg_ne_zero]; split_ifs <;> simp only [neg_mul, neg_zero]
  constructor <;> intro a b c d e <;> refine k ?_ (fun f => by omega) <;> simp only [sgn5_eq]
  --> a b c d e : ℕ
  --> ⊢ sgn b a * sgn b c * sgn b d * sgn b e * sgn a c * sgn a d * sgn a e * sgn c d * sgn c e * sgn d e = -(sgn a b * sgn a c * sgn a d * sgn a e * sgn b c * sgn b d * sgn b e * sgn c d * sgn c e * sgn d e)
  · rw [sgn_swap a b]; /-> ⊢ -sgn a b * sgn b c * sgn b d * sgn b e * sgn a c * sgn a d * sgn a e * sgn c d * sgn c e * sgn d e = … -/ ring
  --> a b c d e : ℕ
  --> ⊢ sgn a c * sgn a b * sgn a d * sgn a e * sgn c b * sgn c d * sgn c e * sgn b d * sgn b e * sgn d e = -(sgn a b * sgn a c * sgn a d * sgn a e * sgn b c * sgn b d * sgn b e * sgn c d * sgn c e * sgn d e)
  · rw [sgn_swap b c]; /-> ⊢ … * -sgn b c * sgn c d * sgn c e * sgn b d * sgn b e * sgn d e = … -/ ring
  --> a b c d e : ℕ
  --> ⊢ sgn a b * sgn a d * sgn a c * sgn a e * sgn b d * sgn b c * sgn b e * sgn d c * sgn d e * sgn c e = -(sgn a b * sgn a c * sgn a d * sgn a e * sgn b c * sgn b d * sgn b e * sgn c d * sgn c e * sgn d e)
  · rw [sgn_swap c d]; /-> ⊢ … * -sgn c d * sgn d e * sgn c e = … -/ ring
  --> a b c d e : ℕ
  --> ⊢ sgn a b * sgn a c * sgn a e * sgn a d * sgn b c * sgn b e * sgn b d * sgn c e * sgn c d * sgn e d = -(sgn a b * sgn a c * sgn a d * sgn a e * sgn b c * sgn b d * sgn b e * sgn c d * sgn c e * sgn d e)
  · rw [sgn_swap d e]; /-> ⊢ … * -sgn d e = … -/ ring

def Sec (s a b c d e : ℕ) : Prop := (SL (bsOf s) a + SL (bsOf s) b + SL (bsOf s) c + SL (bsOf s) d + SL (bsOf s) e) % 126 = TGT s
lemma bsOf_lt (s) : bsOf s < 2 := by unfold bsOf; /-> ⊢ (if s = 3 then 0 else 1) < 2 -/ split_ifs <;> omega
lemma PSI_sec {s a b c d e} (h : PSI s a b c d e ≠ 0) : Sec s a b c d e := (ite_ne_right_iff.1 h).1.2.1
lemma Sec.cl {s p q a b c} (h : Sec s p q a b c) : PCL (bsOf s) p q = KCL s a b c := by unfold Sec at h; unfold PCL KCL; /-> h : (SL (bsOf s) p + SL (bsOf s) q + SL (bsOf s) a + SL (bsOf s) b + SL (bsOf s) c) % 126 = TGT s  ⊢ (SL (bsOf s) p + SL (bsOf s) q) % 126 = (TGT s + 125 * (SL (bsOf s) a + SL (bsOf s) b + SL (bsOf s) c)) % 126 -/ omega
lemma KCL_lt (s a b c) : KCL s a b c < 126 := Nat.mod_lt _ (by omega)
lemma BUD_lt (H : Facts) {s} (hs : s < 4) (a b c) : BUD s a b c < 64 := (Nat.sub_le ..).trans_lt (f_lmax H s hs).1
lemma LEN_le (H : Facts) {s} (hs : s < 4) {a b c j} (h : j ∈ range (LEN s a b c)) : j < LN (bsOf s) (KCL s a b c) :=
  (mem_range.1 h).trans_le ((f_list1 H _ (bsOf_lt s) _ (KCL_lt ..)).2.1 _ (BUD_lt H hs ..))
lemma list_mem (H : Facts) {s} (hs : s < 4) {a b c j} (h : j ∈ range (LEN s a b c)) :
    LP (bsOf s) (KCL s a b c) j < 2 * MM (bsOf s) ∧ LQ (bsOf s) (KCL s a b c) j < LP (bsOf s) (KCL s a b c) j ∧
      PCL (bsOf s) (LP (bsOf s) (KCL s a b c) j) (LQ (bsOf s) (KCL s a b c) j) = KCL s a b c ∧ PIDX (bsOf s) (LP (bsOf s) (KCL s a b c) j) (LQ (bsOf s) (KCL s a b c) j) = j :=
  (f_list1 H _ (bsOf_lt s) _ (KCL_lt ..)).2.2 j (LEN_le H hs h)

lemma list_sum (H : Facts) {s a b c} (hs : s < 4) (ha : a < 2 * MM (bsOf s)) (hb : b < a) (hc : c < b) (f : ℕ → ℕ → ℝ) :
    (T2 (2 * MM (bsOf s)) fun p q => f p q * PSI s p q a b c) = ∑ j ∈ range (LEN s a b c), f (LP (bsOf s) (KCL s a b c) j) (LQ (bsOf s) (KCL s a b c) j) * CR s a b c j := by
  rw [T2, sum_sigma', sum_enum (s := range (LEN s a b c)) (fun j => ⟨LP (bsOf s) (KCL s a b c) j, LQ (bsOf s) (KCL s a b c) j⟩) fun p => PIDX (bsOf s) p.1 p.2]
  --> ⊢ ∑ i ∈ range (LEN s a b c), f ⟨LP (bsOf s) (KCL s a b c) i, LQ (bsOf s) (KCL s a b c) i⟩.fst ⟨LP (bsOf s) (KCL s a b c) i, LQ (bsOf s) (KCL s a b c) i⟩.snd * PSI s ⟨LP (bsOf s) (KCL s a b c) i, LQ (bsOf s) (KCL s a b c) i⟩.fst ⟨LP (bsOf s) (KCL s a b c) i, LQ (bsOf s) (KCL s a b c) i⟩.snd a b c = …
  · scong j hj; /-> j : ℕ;  hj : j ∈ range (LEN s a b c)  ⊢ f ⟨LP (bsOf s) (KCL s a b c) j, LQ (bsOf s) (KCL s a b c) j⟩.fst ⟨LP (bsOf s) (KCL s a b c) j, LQ (bsOf s) (KCL s a b c) j⟩.snd * PSI s ⟨LP (bsOf s) (KCL s a b c) j, LQ (bsOf s) (KCL s a b c) j⟩.fst ⟨LP (bsOf s) (KCL s a b c) j, LQ (bsOf s) (KCL s a b c) j⟩.snd a b c = … -/ rw [(f_cv H s hs a ha b hb c hc).2 j (mem_range.1 hj)]
  --> ⊢ ∀ i ∈ range (LEN s a b c), ⟨LP (bsOf s) (KCL s a b c) i, LQ (bsOf s) (KCL s a b c) i⟩ ∈ (range (2 * MM (bsOf s))).sigma range ∧ PIDX (bsOf s) ⟨LP (bsOf s) (KCL s a b c) i, LQ (bsOf s) (KCL s a b c) i⟩.fst ⟨LP (bsOf s) (KCL s a b c) i, LQ (bsOf s) (KCL s a b c) i⟩.snd = i
  · intro j hj; have := list_mem H hs hj; simp only [mem_sigma, mem_range]; exact ⟨⟨this.1, this.2.1⟩, this.2.2.2⟩
  --> ⊢ ∀ k ∈ (range (2 * MM (bsOf s))).sigma range, f k.fst k.snd * PSI s k.fst k.snd a b c ≠ 0 → PIDX (bsOf s) k.fst k.snd ∈ range (LEN s a b c) ∧ ⟨LP (bsOf s) (KCL s a b c) (PIDX (bsOf s) k.fst k.snd), LQ (bsOf s) (KCL s a b c) (PIDX (bsOf s) k.fst k.snd)⟩ = k
  · rintro ⟨p, q⟩ m n
    --> p q : ℕ;  m : ⟨p, q⟩ ∈ (range (2 * MM (bsOf s))).sigma range
    --> n : f ⟨p, q⟩.fst ⟨p, q⟩.snd * PSI s ⟨p, q⟩.fst ⟨p, q⟩.snd a b c ≠ 0
    --> ⊢ PIDX (bsOf s) ⟨p, q⟩.fst ⟨p, q⟩.snd ∈ range (LEN s a b c) ∧ ⟨LP (bsOf s) (KCL s a b c) (PIDX (bsOf s) ⟨p, q⟩.fst ⟨p, q⟩.snd), LQ (bsOf s) (KCL s a b c) (PIDX (bsOf s) ⟨p, q⟩.fst ⟨p, q⟩.snd)⟩ = ⟨p, q⟩
    simp only [mem_sigma, mem_range] at m ⊢
    --> m : p < 2 * MM (bsOf s) ∧ q < p
    --> ⊢ PIDX (bsOf s) p q < LEN s a b c ∧ ⟨LP (bsOf s) (KCL s a b c) (PIDX (bsOf s) p q), LQ (bsOf s) (KCL s a b c) (PIDX (bsOf s) p q)⟩ = ⟨p, q⟩
    have n : PSI s p q a b c ≠ 0 := right_ne_zero_of_mul n
    have l := f_list2 H _ (bsOf_lt s) p m.1 q m.2
    --> l : LP (bsOf s) (PCL (bsOf s) p q) (PIDX (bsOf s) p q) = p ∧ LQ (bsOf s) (PCL (bsOf s) p q) (PIDX (bsOf s) p q) = q ∧ PIDX (bsOf s) p q < LN (bsOf s) (PCL (bsOf s) p q) ∧ ∀ t < 64, t ≤ LEV (bsOf s) p + LEV (bsOf s) q ∨ PIDX (bsOf s) p q < LCNT (bsOf s) (PCL (bsOf s) p q) t
    rw [(PSI_sec n).cl] at l
    --> l : LP (bsOf s) (KCL s a b c) (PIDX (bsOf s) p q) = p ∧ LQ (bsOf s) (KCL s a b c) (PIDX (bsOf s) p q) = q ∧ PIDX (bsOf s) p q < LN (bsOf s) (KCL s a b c) ∧ ∀ t < 64, t ≤ LEV (bsOf s) p + LEV (bsOf s) q ∨ PIDX (bsOf s) p q < LCNT (bsOf s) (KCL s a b c) t
    refine ⟨(l.2.2.2 _ (BUD_lt H hs a b c)).resolve_left ?_, by rw [l.1, l.2.1]⟩
    --> ⊢ ¬BUD s a b c ≤ LEV (bsOf s) p + LEV (bsOf s) q
    have := (ite_ne_right_iff.1 n).1.1
    --> this : LEV (bsOf s) p + LEV (bsOf s) q + LEV (bsOf s) a + LEV (bsOf s) b + LEV (bsOf s) c < LMAX s
    unfold BUD; /-> ⊢ ¬LMAX s - (LEV (bsOf s) a + LEV (bsOf s) b + LEV (bsOf s) c) ≤ LEV (bsOf s) p + LEV (bsOf s) q -/ omega

def UOK (bs : ℕ) (WS : ℕ → ℕ → ℕ → ℕ → ℕ) (U : ℕ → ℕ → ℕ → ℕ → ℕ → ℕ → ℕ) : Prop :=
  ∀ s < 4, bsOf s = bs → ∀ a < 2 * MM bs, ∀ b < a, ∀ c < b, ∀ p < 2 * MM bs, ∀ q < p, PCL bs p q = KCL s a b c →
    (U s p q a b c : ℝ) - 576460752303423488 = sigma (2 * MM bs) (fun p q r s => (WS p q r s : ℝ) - 17179869184) (PSI s) p q a b c

lemma u_ok (H : Facts) (bs) (WS WD : ℕ → ℕ → ℕ → ℕ → ℕ) (WT : ℕ → ℕ) (U)
    (hD : ∀ p q r s, WD p q r s = if p % 2 = r % 2 ∧ q % 2 = s % 2 then WS (p / 2) (q / 2) (r / 2) (s / 2) else 17179869184)
    (hU : ∀ s p q a b c, U s p q a b c = if BUD s a b c = 0 then 576460752303423488 else KB (kix s a b c) + ∑ j ∈ range (LCNT bs (PCL bs p q) (BUD s a b c)), mac (WT (WOFF bs (512 * p + q) + j)) (CV (KO (kix s a b c) + j)))
    (hT : ∀ p < 2 * MM bs, ∀ q < p, ∀ j < LN bs (PCL bs p q), WT (WOFF bs (512 * p + q) + j) ≤ 2 * 17179869184 ∧
      WT (WOFF bs (512 * p + q) + j) + WD p q (LQ bs (PCL bs p q) j) (LP bs (PCL bs p q) j) = WD p q (LP bs (PCL bs p q) j) (LQ bs (PCL bs p q) j) + 17179869184) : UOK bs WS U := by
  rintro s hs rfl a ha b hb c hc p hp q hq e
  --> s : ℕ;  hs : s < 4
  --> hU : ∀ (s_1 p q a b c : ℕ), U s_1 p q a b c = if BUD s_1 a b c = 0 then 576460752303423488 else KB (kix s_1 a b c) + ∑ j ∈ range (LCNT (bsOf s) (PCL (bsOf s) p q) (BUD s_1 a b c)), mac (WT (WOFF (bsOf s) (512 * p + q) + j)) (CV (KO (kix s_1 a b c) + j))
  --> hT : ∀ p < 2 * MM (bsOf s), ∀ q < p, ∀ j < LN (bsOf s) (PCL (bsOf s) p q), WT (WOFF (bsOf s) (512 * p + q) + j) ≤ 2 * 17179869184 ∧ WT (WOFF (bsOf s) (512 * p + q) + j) + WD p q (LQ (bsOf s) (PCL (bsOf s) p q) j) (LP (bsOf s) (PCL (bsOf s) p q) j) = WD p q (LP (bsOf s) (PCL (bsOf s) p q) j) (LQ (bsOf s) (PCL (bsOf s) p q) j) + 17179869184
  --> a : ℕ;  ha : a < 2 * MM (bsOf s);  b : ℕ;  hb : b < a;  c : ℕ;  hc : c < b;  p : ℕ
  --> hp : p < 2 * MM (bsOf s);  q : ℕ;  hq : q < p;  e : PCL (bsOf s) p q = KCL s a b c
  --> ⊢ ↑(U s p q a b c) - 576460752303423488 = sigma (2 * MM (bsOf s)) (fun p q r s => ↑(WS p q r s) - 17179869184) (PSI s) p q a b c
  have hT := hT p hp q hq
  --> hT : ∀ j < LN (bsOf s) (PCL (bsOf s) p q), WT (WOFF (bsOf s) (512 * p + q) + j) ≤ 2 * 17179869184 ∧ WT (WOFF (bsOf s) (512 * p + q) + j) + WD p q (LQ (bsOf s) (PCL (bsOf s) p q) j) (LP (bsOf s) (PCL (bsOf s) p q) j) = WD p q (LP (bsOf s) (PCL (bsOf s) p q) j) (LQ (bsOf s) (PCL (bsOf s) p q) j) + 17179869184
  rw [e] at hT
  --> hT : ∀ j < LN (bsOf s) (KCL s a b c), … ∧ … + WD p q (LQ (bsOf s) (KCL s a b c) j) (LP (bsOf s) (KCL s a b c) j) = WD p q (LP (bsOf s) (KCL s a b c) j) (LQ (bsOf s) (KCL s a b c) j) + 17179869184
  rw [sigma, list_sum H hs ha hb hc, hU, e]
  split_ifs with z
  --> z : BUD s a b c = 0
  --> ⊢ ↑576460752303423488 - 576460752303423488 = ∑ j ∈ range (LEN s a b c), (wd … p q (LP (bsOf s) (KCL s a b c) j) (LQ (bsOf s) (KCL s a b c) j) - wd (fun p q r s => ↑(WS p q r s) - 17179869184) p q (LQ (bsOf s) (KCL s a b c) j) (LP (bsOf s) (KCL s a b c) j)) * CR s a b c j
  · rw [LEN, z, (f_list1 H _ (bsOf_lt s) _ (KCL_lt ..)).1]; /-> ⊢ … = ∑ j ∈ range 0, … -/ simp
  --> z : ¬BUD s a b c = 0
  --> ⊢ ↑(KB (kix s a b c) + ∑ j ∈ range (LCNT (bsOf s) (KCL s a b c) (BUD s a b c)), mac (WT (WOFF (bsOf s) (512 * p + q) + j)) (CV (KO (kix s a b c) + j))) - 576460752303423488 = ∑ j ∈ range (LEN s a b c), (wd … p q (LP (bsOf s) (KCL s a b c) j) (LQ (bsOf s) (KCL s a b c) j) - wd (fun p q r s => ↑(WS p q r s) - 17179869184) p q (LQ (bsOf s) (KCL s a b c) j) (LP (bsOf s) (KCL s a b c) j)) * CR s a b c j
  have k := congrArg (Nat.cast (R := ℝ)) (f_cv H s hs a ha b hb c hc).1
  --> k : ↑(KB (kix s a b c) + 17179869184 * CABS s a b c) = ↑576460752303423488
  have w : ∀ r t, wd (fun p q r s => (WS p q r s : ℝ) - 17179869184) p q r t = WD p q r t - 17179869184 := fun r t => by rw [wd, hD]; /-> r t : ℕ  ⊢ (if p % 2 = r % 2 ∧ q % 2 = t % 2 then ↑(WS (p / 2) (q / 2) (r / 2) (t / 2)) - 17179869184 else 0) = ↑(if p % 2 = r % 2 ∧ q % 2 = t % 2 then WS (p / 2) (q / 2) (r / 2) (t / 2) else 17179869184) - 17179869184 -/ split_ifs <;> simp
  rw [Nat.cast_ofNat] at k
  --> k : ↑(KB (kix s a b c) + 17179869184 * CABS s a b c) = 576460752303423488
  rw [← k, CABS, ← LEN]; push_cast; rw [add_sub_add_left_eq_sub, mul_sum, ← sum_sub_distrib]; scong j hj
  --> j : ℕ;  hj : j ∈ range (LEN s a b c)
  --> ⊢ ↑(mac … (CV (KO (kix s a b c) + j))) - 17179869184 * (↑(CV (KO (kix s a b c) + j) % 4294967296) + ↑(CV (KO (kix s a b c) + j) / 4294967296)) = …
  obtain ⟨l, t⟩ := hT j (LEN_le H hs hj)
  --> l : WT (WOFF (bsOf s) (512 * p + q) + j) ≤ 2 * 17179869184
  --> t : WT (WOFF (bsOf s) (512 * p + q) + j) + WD p q (LQ (bsOf s) (KCL s a b c) j) (LP (bsOf s) (KCL s a b c) j) = WD p q (LP (bsOf s) (KCL s a b c) j) (LQ (bsOf s) (KCL s a b c) j) + 17179869184
  have t := congrArg (Nat.cast (R := ℝ)) t
  --> t : ↑(… + …) = ↑(… + 17179869184)
  rw [mac, w, w, CR]; push_cast [Nat.cast_sub l] at t ⊢
  --> t : ↑(WT (WOFF (bsOf s) (512 * p + q) + j)) + ↑(WD p q (LQ (bsOf s) (KCL s a b c) j) (LP (bsOf s) (KCL s a b c) j)) = ↑(WD p q (LP (bsOf s) (KCL s a b c) j) (LQ (bsOf s) (KCL s a b c) j)) + 17179869184
  --> ⊢ (long)
  rw [eq_sub_of_add_eq t]; ring

lemma sl_iff {bs p q r s} (h : p % 2 = r % 2 ∧ q % 2 = s % 2) : (SL bs p + SL bs q) % 126 = (SL bs r + SL bs s) % 126 ↔ (LAB bs (p / 2) + LAB bs (q / 2)) % 14 = (LAB bs (r / 2) + LAB bs (s / 2)) % 14 := by
  unfold SL; rw [h.1, h.2, ← Nat.add_mod, ← Nat.add_mod]; clear h; generalize r % 2 = x, s % 2 = y; /-> x y : ℕ  ⊢ (9 * LAB bs (p / 2) + 14 * x + (9 * LAB bs (q / 2) + 14 * y)) % 126 = (9 * LAB bs (r / 2) + 14 * x + (9 * LAB bs (s / 2) + 14 * y)) % 126 ↔ … -/ omega

/-! The upper bound. -/

lemma nuc_sum (x : Space) : (nuclei.map fun n => n.1 / ‖x - n.2‖).sum = ∑ n ∈ range 7, 1 / ‖x - Nuc 0 n‖ := by
  simp [nuclei, sum_range_succ, Nuc, NXS, NX, NY]; ring
lemma enn_eq : nuclearRepulsion nuclei = ENN := by
  have : ∀ x y : Space, ‖x - y‖ = √(sq3 (x 0 - y 0) (x 1 - y 1) (x 2 - y 2)) := fun x y => by rw [sq3_eq, Real.sqrt_sq (norm_nonneg _)]
  simp only [nuclei, nuclearRepulsion, List.map, List.sum_cons, List.sum_nil, this]
  simp [ENN, sum_range_succ, NX, NY]; ac_rfl

def hU (p q : ℕ) : ℝ := (hh (Nuc 0) (phi 0 p) (phi 0 q)).re
lemma hU_eq {p q} (e : LAB 0 p = LAB 0 q) : hU p q = ∑ a ∈ range (NF 0 (LAB 0 p)), CO 0 (LAB 0 p) (IX 0 p) a * ∑ b ∈ range (NF 0 (LAB 0 q)), CO 0 (LAB 0 q) (IX 0 q) b * HB (LAB 0 p) a b := by
  simp only [hU, phi, orb, cmb]; rw [form_l]; simp only [form_r, Complex.conj_ofReal, Complex.re_sum, Complex.re_ofReal_mul]
  --> ⊢ ∑ x ∈ range (NF 0 (LAB 0 p)), CO 0 (LAB 0 p) (IX 0 p) x * ∑ x_1 ∈ range (NF 0 (LAB 0 q)), CO 0 (LAB 0 q) (IX 0 q) x_1 * (((hh (Nuc 0)) (sy Prim.v (PF 0 x) (LAB 0 p))) (sy Prim.v (PF 0 x_1) (LAB 0 q))).re = …
  scong a ha; refine congrArg _ ?_; scong b hb; refine congrArg _ ?_
  --> a : ℕ;  ha : a ∈ range (NF 0 (LAB 0 p));  b : ℕ;  hb : b ∈ range (NF 0 (LAB 0 q))
  --> ⊢ (((hh (Nuc 0)) (sy Prim.v (PF 0 a) (LAB 0 p))) (sy Prim.v (PF 0 b) (LAB 0 q))).re = HB (LAB 0 p) a b
  rw [← e, hh_def, kT.sy _ _ (LAB_lt ..) (LAB_lt ..), if_pos rfl, HB, Complex.sub_re, Complex.ofReal_re]; refine congrArg _ ?_
  --> ⊢ (∑ n ∈ range 7, ((KK 0 (Nuc 0 n)) (sy Prim.v (PF 0 a) (LAB 0 p))) (sy Prim.v (PF 0 b) (LAB 0 p))).re = ∑ g ∈ range 28, ∑ h ∈ range 28, cs (27 * phs (PF 0 a) (LAB 0 p) g + phs (PF 0 b) (LAB 0 p) h) * VP a b g h
  simp only [sy, form_lr, nucP_eq, Complex.re_sum, Complex.re_ofReal_mul, VP, mul_sum]; rw [← sum_comm_cycle]; scong g hg; scong h hh; scong n hn
  --> g : ℕ;  hg : g ∈ range 28;  h : ℕ;  hh : h ∈ range 28;  n : ℕ;  hn : n ∈ range 7
  --> ⊢ nucP 0 0 n (PF 0 a / 2) g (PF 0 b / 2) h * ((starRingEnd ℂ) (zz (ph (↑(LAB 0 p)) (↑(PF 0 a % 2)) g)) * zz (ph (↑(LAB 0 p)) (↑(PF 0 b % 2)) h)).re = … * nucP 0 0 n (PF 0 a / 2) g (PF 0 b / 2) h
  rw [mul_comm, cs_eq, ← zz_neg, ← zz_add, Nat.cast_add, Nat.cast_mul, phs_eq, phs_eq, show ((27 : ℕ) : ZMod 28) = -1 from rfl, neg_one_mul]

lemma upper_ok (H : Facts) (E : ℝ) (EN U) (fx : FixOK 0 33554432 EN)
    (hu : UOK 0 (fun p q r s => EN p q r s + (if q = s then HN p r else 4294967296) + (if p = r then HN q s else 4294967296)) U)
    (h1 : ∀ p q, LAB 0 p = LAB 0 q → HU p q = (hU p q + if p = q then (ENN - E) / 5 else 0) / 4)
    (rd : ∀ p < MM 0, ∀ q < MM 0, ∀ r < MM 0, ∀ s < MM 0, (LAB 0 p + LAB 0 q) % 14 ≠ (LAB 0 r + LAB 0 s) % 14 ∨ EN p q r s ≠ 0)
    (ng : (T3 (2 * MM 0) fun a b c => ∑ j ∈ range (LEN 3 a b c), CR 3 a b c j * ((U 3 (LP 0 (KCL 3 a b c) j) (LQ 0 (KCL 3 a b c) j) a b c : ℝ) - 576460752303423488) + 3.06 * (CABS 3 a b c : ℝ) ^ 2) < 0) :
    ∃ φ, Mol.IsState φ ∧ Mol.energy φ < E := by
  let o := OO H 0 two_pos _ le_rfl
  have an := PSI_anti 3
  --> an : Anti5 (PSI 3)
  have h2 := two_real 0
  --> h2 : ∀ (p q r s : ℕ), ((K2 0) ((tp (phi 0 p)) (phi 0 q))) ((tp (phi 0 r)) (phi 0 s)) = ↑(if (LAB 0 p + LAB 0 q) % 14 = (LAB 0 r + LAB 0 s) % 14 then ET 0 p q r s else 0)
  refine of_fock nuc_sum (o.vec an.T 1) (fun s => by rw [Orbs.vec_f]; exact o.mkf_reg _ _ s) (fun s hs x => ?_) ?_
  --> s : Spin 5;  hs : ∑ i, ↑(s i) ≠ 2;  x : Cfg 5  ⊢ (o.vec ⋯ 1).f s x = 0
  · rw [Orbs.vec_f]; refine sum_eq_zero fun P _ => ?_
    --> P : Fin 5 → Fin (2 * o.M);  x✝ : P ∈ univ
    --> ⊢ (↑((fun P => PSI 3 (P 0) (P 1) (P 2) (P 3) (P 4)) fun i => ↑(P i)) * 1 * ∏ i, if spin ↑(P i) = s i then ↑(vl (o.φ (↑(P i) / 2))) (x i) else 0) = 0
    by_contra n
    --> n : ¬(↑((fun P => PSI 3 (P 0) (P 1) (P 2) (P 3) (P 4)) fun i => ↑(P i)) * 1 * ∏ i, if spin ↑(P i) = s i then ↑(vl (o.φ (↑(P i) / 2))) (x i) else 0) = 0
    --> ⊢ False
    have a := PSI_sec (Complex.ofReal_ne_zero.1 (left_ne_zero_of_mul (left_ne_zero_of_mul n)))
    --> a : Sec 3 ((fun i => ↑(P i)) 0) ((fun i => ↑(P i)) 1) ((fun i => ↑(P i)) 2) ((fun i => ↑(P i)) 3) ((fun i => ↑(P i)) 4)
    have b : ∀ i, (s i).val = (P i).val % 2 := fun i => congrArg Fin.val (ite_ne_right_iff.1 (prod_ne_zero_iff.1 (right_ne_zero_of_mul n) i (mem_univ i))).1.symm
    have t := (f_upper H).1
    --> t : TGT 3 % 9 = 1
    simp only [b, Fin.sum_univ_five] at hs
    --> hs : ↑(P 0) % 2 + ↑(P 1) % 2 + ↑(P 2) % 2 + ↑(P 3) % 2 + ↑(P 4) % 2 ≠ 2
    have k : ∀ p, SL (bsOf 3) p % 9 = 5 * (p % 2) := fun p => by unfold SL; /-> p : ℕ  ⊢ (9 * LAB (bsOf 3) (p / 2) + 14 * (p % 2)) % 126 % 9 = 5 * (p % 2) -/ omega
    have fin : ∀ a b c d e v w x y z : ℕ, a % 9 = 5 * v → b % 9 = 5 * w → c % 9 = 5 * x → d % 9 = 5 * y → e % 9 = 5 * z → (a + b + c + d + e) % 9 = 1 → v + w + x + y + z = 2 := by
      clear * -; intro a b c d e v w x y z; intros
      --> a b c d e v w x y z : ℕ;  a✝⁵ : a % 9 = 5 * v;  a✝⁴ : b % 9 = 5 * w;  a✝³ : c % 9 = 5 * x
      --> a✝² : d % 9 = 5 * y;  a✝¹ : e % 9 = 5 * z;  a✝ : (a + b + c + d + e) % 9 = 1
      have : (5 * (v + w + x + y + z)) % 9 = 1 := by omega
      have : v + w + x + y + z ≤ 9 := by omega
      generalize v + w + x + y + z = n at *; /-> n : ℕ;  this✝ : 5 * n % 9 = 1;  this : n ≤ 9  ⊢ n = 2 -/ interval_cases n <;> omega
    exact hs (fin _ _ _ _ _ _ _ _ _ _ (k _) (k _) (k _) (k _) (k _) (by rw [← Nat.mod_mod_of_dvd _ (by norm_num : 9 ∣ 126), a, t]))
  --> ⊢ ∑ s, ∫ (x : Cfg 5), dens (Nuc 0) (nuclearRepulsion nuclei - E) ((o.vec ⋯ 1).f s) x < 0
  let B : ℕ → ℕ → ℝ := fun p q => (hU p q + if p = q then (ENN - E) / 5 else 0) / 4
  let X : R4 := fun p q r s => if (LAB 0 p + LAB 0 q) % 14 = (LAB 0 r + LAB 0 s) % 14 then ET 0 p q r s else 0
  obtain ⟨W, hW⟩ : ∃ W : R4, ∀ p q r s, W p q r s = X p q r s + (if q = s then B p r else 0) + (if p = r then B q s else 0) := ⟨_, fun _ _ _ _ => rfl⟩
  have sw : ∀ p q r s, W q p s r = W p q r s := fun p q r s => by
    --> p q r s : ℕ  ⊢ W q p s r = W p q r s
    rw [hW, hW, add_right_comm, show X q p s r = X p q r s from Complex.ofReal_injective ((h2 ..).symm.trans ((K2_swap ..).trans (h2 ..)))]
  suffices (∑ s, ∫ x, dens (Nuc 0) (ENN - E) ((o.vec an.T 1).f s) x) / 120 < 0 by rw [enn_eq]; /-> this : (∑ s, ∫ (x : Cfg 5), dens (Nuc 0) (ENN - E) ((o.vec ⋯ 1).f s) x) / 120 < 0  ⊢ ∑ s, ∫ (x : Cfg 5), dens (Nuc 0) (ENN - E) ((o.vec ⋯ 1).f s) x < 0 -/ linarith
  rw [o.upper_energy _ _ an (X := X) h2, o.ham_vec (ENN - E) (fun p q => (hh (Nuc 0) (o.φ p) (o.φ q)).re) X (B := B) (fun _ _ => rfl) (fun p _ q _ r _ s _ => hW p q r s) sw an]
  --> ⊢ (pair (2 * o.M) (sigma (2 * o.M) W (PSI 3)) fun a b c d e => ⟪1, o.co (o.vec ⋯ 1) a b c d e⟫) < 0
  refine neg_of_mul_neg_right (lt_of_le_of_lt ?_ ng) (by norm_num : (0 : ℝ) ≤ 33554432)
  --> ⊢ (33554432 * pair (2 * o.M) (sigma (2 * o.M) W (PSI 3)) …) ≤ T3 (2 * MM 0) fun a b c => ∑ j ∈ range (LEN 3 a b c), CR 3 a b c j * (↑(U 3 (LP 0 (KCL 3 a b c) j) (LQ 0 (KCL 3 a b c) j) a b c) - 576460752303423488) + 3.06 * ↑(CABS 3 a b c) ^ 2
  obtain ⟨V, hV⟩ : ∃ V : R4, V = fun p q r s => ((EN p q r s + (if q = s then HN p r else 4294967296) + (if p = r then HN q s else 4294967296) : ℕ) : ℝ) - 17179869184 := ⟨_, rfl⟩
  have rb : ∀ p < MM 0, ∀ r < MM 0, ∀ q s, (LAB 0 p + LAB 0 q) % 14 = (LAB 0 r + LAB 0 s) % 14 →
      |((if q = s then HN p r else 4294967296 : ℕ) : ℝ) - 4294967296 - 33554432 * (if q = s then B p r else 0)| ≤ 0.51 := fun p hp r hr q s e => by
    --> p : ℕ;  hp : p < MM 0;  r : ℕ;  hr : r < MM 0;  q s : ℕ
    --> e : (LAB 0 p + LAB 0 q) % 14 = (LAB 0 r + LAB 0 s) % 14
    --> ⊢ |↑(if q = s then HN p r else 4294967296) - 4294967296 - 33554432 * if q = s then B p r else 0| ≤ 0.51
    split_ifs with k
    --> k : q = s  ⊢ |↑(HN p r) - 4294967296 - 33554432 * B p r| ≤ 0.51
    · have e : LAB 0 p = LAB 0 r := by subst k; have := LAB_lt 0 p; have := LAB_lt 0 r; /-> e : (LAB 0 p + LAB 0 q) % 14 = (LAB 0 r + LAB 0 q) % 14;  this✝ : LAB 0 p < 14;  this : LAB 0 r < 14 -/ omega
      have := ((f_upper H).2.1 p hp r hr).neg_resolve_left e
      --> this : |↑(HN p r) - 4294967296 - 33554432 * HU p r| ≤ 0.51
      rwa [h1 p r e] at this
    --> k : ¬q = s  ⊢ |↑4294967296 - 4294967296 - 33554432 * 0| ≤ 0.51
    · norm_num
  have r1 : ∀ p < 2 * MM 0, ∀ q < 2 * MM 0, ∀ r < 2 * MM 0, ∀ s < 2 * MM 0, (SL 0 p + SL 0 q) % 126 = (SL 0 r + SL 0 s) % 126 → |33554432 * wd W p q r s - wd V p q r s| ≤ 1.53 := fun p hp q hq r hr s hs e => by
    --> p : ℕ;  hp : p < 2 * MM 0;  q : ℕ;  hq : q < 2 * MM 0;  r : ℕ;  hr : r < 2 * MM 0;  s : ℕ
    --> hs : s < 2 * MM 0;  e : (SL 0 p + SL 0 q) % 126 = (SL 0 r + SL 0 s) % 126
    --> ⊢ |33554432 * wd W p q r s - wd V p q r s| ≤ 1.53
    unfold wd; split_ifs with k
    swap; /-> k : ¬(p % 2 = r % 2 ∧ q % 2 = s % 2)  ⊢ |33554432 * 0 - 0| ≤ 1.53 -/ norm_num
    --> k : p % 2 = r % 2 ∧ q % 2 = s % 2
    --> ⊢ |33554432 * W (p / 2) (q / 2) (r / 2) (s / 2) - V (p / 2) (q / 2) (r / 2) (s / 2)| ≤ 1.53
    have e := (sl_iff k).1 e
    --> e : (LAB 0 (p / 2) + LAB 0 (q / 2)) % 14 = (LAB 0 (r / 2) + LAB 0 (s / 2)) % 14
    have l := fun {p} => Nat.div_lt_of_lt_mul (m := p) (n := 2) (k := MM 0)
    --> l : ∀ {p : ℕ}, p < 2 * MM 0 → p / 2 < MM 0
    have a := abs_le.1 (fx _ (l hp) _ (l hq) _ (l hr) _ (l hs) e ((rd _ (l hp) _ (l hq) _ (l hr) _ (l hs)).neg_resolve_left e))
    --> a : -0.51 ≤ ↑(EN (p / 2) (q / 2) (r / 2) (s / 2)) - 8589934592 - 33554432 * ET 0 (p / 2) (q / 2) (r / 2) (s / 2) ∧ ↑(EN (p / 2) (q / 2) (r / 2) (s / 2)) - 8589934592 - 33554432 * ET 0 (p / 2) (q / 2) (r / 2) (s / 2) ≤ 0.51
    have b := abs_le.1 (rb _ (l hp) _ (l hr) _ _ e)
    --> b : (-0.51 ≤ ↑(if q / 2 = s / 2 then HN (p / 2) (r / 2) else 4294967296) - 4294967296 - 33554432 * if q / 2 = s / 2 then B (p / 2) (r / 2) else 0) ∧ (↑(if q / 2 = s / 2 then HN (p / 2) (r / 2) else 4294967296) - 4294967296 - 33554432 * if q / 2 = s / 2 then B (p / 2) (r / 2) else 0) ≤ 0.51
    have c := abs_le.1 (rb _ (l hq) _ (l hs) (p / 2) (r / 2) (by rwa [add_comm, add_comm (LAB 0 (s / 2))]))
    --> c : (-0.51 ≤ ↑(if p / 2 = r / 2 then HN (q / 2) (s / 2) else 4294967296) - 4294967296 - 33554432 * if p / 2 = r / 2 then B (q / 2) (s / 2) else 0) ∧ (↑(if p / 2 = r / 2 then HN (q / 2) (s / 2) else 4294967296) - 4294967296 - 33554432 * if p / 2 = r / 2 then B (q / 2) (s / 2) else 0) ≤ 0.51
    simp only [hV, hW, X, if_pos e, Nat.cast_add]
    --> ⊢ |33554432 * ((ET 0 (p / 2) (q / 2) (r / 2) (s / 2) + if q / 2 = s / 2 then B (p / 2) (r / 2) else 0) + if p / 2 = r / 2 then B (q / 2) (s / 2) else 0) - (↑(EN (p / 2) (q / 2) (r / 2) (s / 2)) + ↑(if q / 2 = s / 2 then HN (p / 2) (r / 2) else 4294967296) + ↑(if p / 2 = r / 2 then HN (q / 2) (s / 2) else 4294967296) - 17179869184)| ≤ 1.53
    exact abs_le.2 ⟨by linarith only [a.2, b.2, c.2], by linarith only [a.1, b.1, c.1]⟩
  rw [pair, ← T3_mul]
  --> ⊢ (T3 (2 * o.M) fun a b c => 33554432 * T2 (2 * o.M) fun p q => sigma (2 * o.M) W (PSI 3) p q a b c * ⟪1, o.co (o.vec ⋯ 1) p q a b c⟫) ≤ …
  refine T3_le fun a ha b hb c hc => ?_
  --> a : ℕ;  ha : a < 2 * o.M;  b : ℕ;  hb : b < a;  c : ℕ;  hc : c < b  ⊢ (33554432 * …) ≤ …
  have ls := list_sum H (s := 3) (by omega) ha hb hc
  --> ls : ∀ (f : ℕ → ℕ → ℝ), (T2 (2 * MM (bsOf 3)) fun p q => f p q * PSI 3 p q a b c) = ∑ j ∈ range (LEN 3 a b c), f (LP (bsOf 3) (KCL 3 a b c) j) (LQ (bsOf 3) (KCL 3 a b c) j) * CR 3 a b c j
  have lm := fun j => list_mem H (s := 3) (a := a) (b := b) (c := c) (j := j) (by omega)
  --> lm : ∀ j ∈ range (LEN 3 a b c), LP (bsOf 3) (KCL 3 a b c) j < 2 * MM (bsOf 3) ∧ LQ (bsOf 3) (KCL 3 a b c) j < LP (bsOf 3) (KCL 3 a b c) j ∧ PCL (bsOf 3) (LP (bsOf 3) (KCL 3 a b c) j) (LQ (bsOf 3) (KCL 3 a b c) j) = KCL 3 a b c ∧ PIDX (bsOf 3) (LP (bsOf 3) (KCL 3 a b c) j) (LQ (bsOf 3) (KCL 3 a b c) j) = j
  have ha : a < 2 * MM 0 := ha
  simp only [show bsOf 3 = 0 from rfl] at ls lm
  --> ls : ∀ (f : ℕ → ℕ → ℝ), (T2 (2 * MM 0) fun p q => f p q * PSI 3 p q a b c) = ∑ x ∈ range (LEN 3 a b c), f (LP 0 (KCL 3 a b c) x) (LQ 0 (KCL 3 a b c) x) * CR 3 a b c x
  --> lm : ∀ j ∈ range (LEN 3 a b c), LP 0 (KCL 3 a b c) j < 2 * MM 0 ∧ LQ 0 (KCL 3 a b c) j < LP 0 (KCL 3 a b c) j ∧ PCL 0 (LP 0 (KCL 3 a b c) j) (LQ 0 (KCL 3 a b c) j) = KCL 3 a b c ∧ PIDX 0 (LP 0 (KCL 3 a b c) j) (LQ 0 (KCL 3 a b c) j) = j
  have e1 : (T2 (2 * o.M) fun p q => sigma (2 * o.M) W (PSI 3) p q a b c * ⟪1, o.co (o.vec an.T 1) p q a b c⟫) = T2 (2 * MM 0) fun p q => sigma (2 * MM 0) W (PSI 3) p q a b c * PSI 3 p q a b c := by
    refine sum_congr rfl fun p hp => sum_congr rfl fun q hq => congrArg _ ?_
    --> p : ℕ;  hp : p ∈ range (2 * MM 0);  q : ℕ;  hq : q ∈ range p
    --> ⊢ ⟪1, o.co (o.vec ⋯ 1) p q a b c⟫ = PSI 3 p q a b c
    rw [mem_range] at hp hq
    --> hp : p < 2 * MM 0;  hq : q < p
    rw [o.co_vec an 1 hp (hq.trans hp) ha (hb.trans ha) (hc.trans (hb.trans ha))]; /-> ⊢ ⟪1, PSI 3 p q a b c • 1⟫ = PSI 3 p q a b c -/ simp
  have ab : ∑ j ∈ range (LEN 3 a b c), |CR 3 a b c j| ≤ CABS 3 a b c := by
    rw [CABS]; push_cast; /-> ⊢ … ≤ ∑ x ∈ range (LEN 3 a b c), (↑(CV (KO (kix 3 a b c) + x) % 4294967296) + ↑(CV (KO (kix 3 a b c) + x) / 4294967296)) -/ exact sum_le_sum fun j _ => (abs_sub _ _).trans_eq (by simp only [Nat.abs_cast])
  have ab := pow_le_pow_left₀ (sum_nonneg fun _ _ => abs_nonneg _) ab 2
  --> ab : (∑ j ∈ range (LEN 3 a b c), |CR 3 a b c j|) ^ 2 ≤ ↑(CABS 3 a b c) ^ 2
  refine le_trans ?_ (add_le_add le_rfl (mul_le_mul_of_nonneg_left ab (by norm_num)))
  --> ⊢ … ≤ … + 3.06 * (∑ j ∈ range (LEN 3 a b c), |CR 3 a b c j|) ^ 2
  rw [e1, ls, sq, sum_mul_sum, mul_sum, mul_sum, ← sum_add_distrib]
  --> ⊢ ∑ i ∈ range (LEN 3 a b c), 33554432 * (sigma (2 * MM 0) W (PSI 3) (LP 0 (KCL 3 a b c) i) (LQ 0 (KCL 3 a b c) i) a b c * CR 3 a b c i) ≤ ∑ x ∈ range (LEN 3 a b c), (CR 3 a b c x * (↑(U 3 (LP 0 (KCL 3 a b c) x) (LQ 0 (KCL 3 a b c) x) a b c) - 576460752303423488) + 3.06 * ∑ j ∈ range (LEN 3 a b c), |CR 3 a b c x| * |CR 3 a b c j|)
  refine sum_le_sum fun i hi => ?_
  --> i : ℕ;  hi : i ∈ range (LEN 3 a b c)
  --> ⊢ … ≤ CR 3 a b c i * (↑(U 3 (LP 0 (KCL 3 a b c) i) (LQ 0 (KCL 3 a b c) i) a b c) - 576460752303423488) + 3.06 * ∑ j ∈ range (LEN 3 a b c), |CR 3 a b c i| * |CR 3 a b c j|
  obtain ⟨i1, i2, i3, -⟩ := lm i hi
  --> i1 : LP 0 (KCL 3 a b c) i < 2 * MM 0;  i2 : LQ 0 (KCL 3 a b c) i < LP 0 (KCL 3 a b c) i
  --> i3 : PCL 0 (LP 0 (KCL 3 a b c) i) (LQ 0 (KCL 3 a b c) i) = KCL 3 a b c
  rw [hu 3 (by omega) rfl a ha b hb c hc _ i1 _ i2 i3, ← hV, sigma, sigma, ls, ls]; simp only [mul_sum, sum_mul, ← sum_add_distrib]
  refine sum_le_sum fun j hj => ?_
  --> j : ℕ;  hj : j ∈ range (LEN 3 a b c)  ⊢ (long)
  obtain ⟨j1, j2, j3, -⟩ := lm j hj
  --> j1 : LP 0 (KCL 3 a b c) j < 2 * MM 0;  j2 : LQ 0 (KCL 3 a b c) j < LP 0 (KCL 3 a b c) j
  --> j3 : PCL 0 (LP 0 (KCL 3 a b c) j) (LQ 0 (KCL 3 a b c) j) = KCL 3 a b c  ⊢ (long)
  have x := r1 _ i1 _ (i2.trans i1) _ j1 _ (j2.trans j1) (i3.trans j3.symm)
  --> x : |33554432 * wd W (LP 0 (KCL 3 a b c) i) (LQ 0 (KCL 3 a b c) i) (LP 0 (KCL 3 a b c) j) (LQ 0 (KCL 3 a b c) j) - wd V (LP 0 (KCL 3 a b c) i) (LQ 0 (KCL 3 a b c) i) (LP 0 (KCL 3 a b c) j) (LQ 0 (KCL 3 a b c) j)| ≤ 1.53
  --> ⊢ (long)
  have y := r1 _ i1 _ (i2.trans i1) _ (j2.trans j1) _ j1 (by rw [add_comm (SL 0 (LQ ..))]; /-> ⊢ (SL 0 (LP 0 (KCL 3 a b c) i) + SL 0 (LQ 0 (KCL 3 a b c) i)) % 126 = (SL 0 (LP 0 (KCL 3 a b c) j) + SL 0 (LQ 0 (KCL 3 a b c) j)) % 126 -/ exact i3.trans j3.symm)
  --> y : |33554432 * wd W (LP 0 (KCL 3 a b c) i) (LQ 0 (KCL 3 a b c) i) (LQ 0 (KCL 3 a b c) j) (LP 0 (KCL 3 a b c) j) - wd V (LP 0 (KCL 3 a b c) i) (LQ 0 (KCL 3 a b c) i) (LQ 0 (KCL 3 a b c) j) (LP 0 (KCL 3 a b c) j)| ≤ 1.53
  --> ⊢ (long)
  have z := mul_le_mul_of_nonneg_left ((abs_sub _ _).trans (add_le_add x y)) (abs_nonneg (CR 3 a b c i * CR 3 a b c j))
  rw [← abs_mul] at z
  have z := (le_abs_self _).trans z
  rw [abs_mul] at z; linarith only [z]

attribute [local irreducible] keyOf slotOf dig Numerics.fix rnd KB CV
lemma upper_bound (H : Facts) : ∃ φ, Mol.IsState φ ∧ Mol.energy φ < EUP := by
  have h := (f_upper H).2.2
  --> h : upper 0 / 8589934592 / 4294967296 < 0
  have h : upper 0 < 0 := by linarith
  unfold upper at h
  extract_lets -lift -underBinder Saf Sak Sat Sa Sz Sbf Sbk Sbt Sb Scf Sck Sct Sc Sdf Sdk Sdt Sd Qz Qa Qb Qc Taf Tak Tat Ta Tbf Tbk Tbt Tb Tcf Tck Tct Tc Tdf Tdk Tdt Td Na Nb Nc Nd EN WS WD WT UU at h
  --> Saf : ℕ → ℕ → ℕ → ℕ → ℕ → ℕ → ℕ → ℕ → ℝ;  Sak : ℕ → ℕ;  Sat : ℕ → ℝ
  --> Sa : ℕ → ℕ → ℕ → ℕ → ℕ → ℕ → ℕ → ℕ → ℝ;  Sz : ℕ → ℕ → ℕ → ℕ → ℕ → ℕ → ℕ → ℝ
  --> Sbf : ℕ → ℕ → ℕ → ℕ → ℕ → ℕ → ℕ → ℕ → ℝ;  Sbk : ℕ → ℕ;  Sbt : ℕ → ℝ
  --> Sb Scf : ℕ → ℕ → ℕ → ℕ → ℕ → ℕ → ℕ → ℕ → ℝ;  Sck : ℕ → ℕ;  Sct : ℕ → ℝ
  --> Sc Sdf : ℕ → ℕ → ℕ → ℕ → ℕ → ℕ → ℕ → ℕ → ℝ;  Sdk : ℕ → ℕ;  Sdt : ℕ → ℝ
  --> Sd : ℕ → ℕ → ℕ → ℕ → ℕ → ℕ → ℕ → ℕ → ℝ;  Qz : ℕ → ℕ → ℕ → ℕ → ℕ → ℕ → ℕ → ℝ
  --> Qa Qb Qc Taf : ℕ → ℕ → ℕ → ℕ → ℕ → ℕ → ℕ → ℕ → ℝ;  Tak : ℕ → ℕ;  Tat : ℕ → ℝ
  --> Ta Tbf : ℕ → ℕ → ℕ → ℕ → ℕ → ℕ → ℕ → ℕ → ℝ;  Tbk : ℕ → ℕ;  Tbt : ℕ → ℝ
  --> Tb Tcf : ℕ → ℕ → ℕ → ℕ → ℕ → ℕ → ℕ → ℕ → ℝ;  Tck : ℕ → ℕ;  Tct : ℕ → ℝ
  --> Tc : ℕ → ℕ → ℕ → ℕ → ℕ → ℕ → ℕ → ℕ → ℝ;  Tdf : ℕ → ℕ → ℕ → ℕ → ℕ → ℕ → ℕ → ℕ → ℕ;  Tdk Tdt : ℕ → ℕ
  --> Td Na Nb Nc Nd : ℕ → ℕ → ℕ → ℕ → ℕ → ℕ → ℕ → ℕ → ℕ;  EN WS WD : ℕ → ℕ → ℕ → ℕ → ℕ;  WT : ℕ → ℕ
  --> UU : ℕ → ℕ → ℕ → ℕ → ℕ → ℕ → ℕ
  have k : ∀ {P : Prop} {_ : Decidable P} {x : ℝ}, (if P then x else 1) < 0 → P ∧ x < 0 := fun h => by split_ifs at h with p; /-> P✝ : Prop;  x✝¹ : Decidable P✝;  x✝ : ℝ;  p : P✝;  h : x✝ < 0  ⊢ P✝ ∧ x✝ < 0 -/ exacts [⟨p, h⟩, by linarith]
  --> k : ∀ {P : Prop} {x : Decidable P} {x_1 : ℝ}, (if P then x_1 else 1) < 0 → P ∧ x_1 < 0
  have h := k h
  exact upper_ok H _ EN UU (two_ok H 0 two_pos _ Sa Sb Sc Sd Ta Tb Tc Qa Qb Qc Sz Qz Td Na Nb Nc Nd EN
    (by intros; exact memo Saf) (by intros; exact memo Sbf) (by intros; exact memo Scf) (by intros; exact memo Sdf) (by intros; exact memo Taf) (by intros; exact memo Tbf) (by intros; exact memo Tcf) (by intros; /-> a✝ b✝ c✝ d✝ i✝ j✝ k✝ l✝ : ℕ  ⊢ Td a✝ b✝ c✝ d✝ i✝ j✝ k✝ l✝ = fix (33554432 * ∑ x ∈ range (NF 0 a✝), CO 0 a✝ i✝ x * Tc a✝ b✝ c✝ d✝ x j✝ k✝ l✝) -/ exact memo Tdf)
    (by intros; rfl) (by intros; rfl) (by intros; rfl) (by intros; rfl) (by intros; rfl) (by intros; rfl) (by intros; rfl) (by intros; rfl) (by intros; rfl) (by intros; /-> p✝ q✝ r✝ s✝ : ℕ  ⊢ EN p✝ q✝ r✝ s✝ = negIf (EPS 0 (LAB 0 p✝) (IX 0 p✝) + EPS 0 (LAB 0 q✝) (IX 0 q✝)) (Nd (13 * LAB 0 p✝ % 14) (LAB 0 r✝) (13 * LAB 0 q✝ % 14) (LAB 0 s✝) (IX 0 p✝) (IX 0 r✝) (IX 0 q✝) (IX 0 s✝)) -/ rfl) )
    (u_ok H 0 _ WD WT UU (by intros; rfl) (by intros; rfl) h.1.2) (fun p q e => by rw [hU_eq e]; rfl) h.1.1 h.2

end Sol
end

noncomputable section
namespace Sol
open Finset Numerics
open scoped ComplexConjugate RealInnerProductSpace

/-! The lower bound. -/

lemma bsOf_low {s} (h : s < 3) : bsOf s = 1 := if_neg h.ne
lemma tgt_inj (H : Facts) {s t} (hs : s < 3) (ht : t < 3) (e : TGT s = TGT t) : s = t := by
  rcases lt_trichotomy s t with l | l | l
  --> l : s < t
  exacts [((f_ref H).1 t ht s l e.symm).elim, l, ((f_ref H).1 s hs t l e).elim]
lemma one_sec (H : Facts) (n : ℕ) : ∃ s < 3, ∀ r < 3, r ≠ s → n ≠ TGT r := by
  by_cases h : ∃ s < 3, n = TGT s
  --> h : ∃ s < 3, n = TGT s
  · obtain ⟨s, l, rfl⟩ := h; /-> s : ℕ;  l : s < 3  ⊢ ∃ s_1 < 3, ∀ r < 3, r ≠ s_1 → TGT s ≠ TGT r -/ exact ⟨s, l, fun r k n e => n (tgt_inj H k l e.symm)⟩
  --> h : ¬∃ s < 3, n = TGT s
  · exact ⟨0, by omega, fun r k _ e => h ⟨r, k, e⟩⟩

lemma KA1 (s u a b c) : KAt s b a c u = -KAt s a b c u := by
  unfold KAt; rw [add_right_comm _ (SL 1 b) (SL 1 a)]; simp only [and_left_comm (a := b < 14) (b := a < 14)]; /-> ⊢ (if a < 14 ∧ b < 14 ∧ c < 14 ∧ (9 * ML u + 14 + SL 1 a + SL 1 b + SL 1 c) % 126 = TGT s then KAd s u b a c - KAd s u a b c + KAd s u a c b - KAd s u c a b + KAd s u c b a - KAd s u b c a else 0) = -if a < 14 ∧ b < 14 ∧ c < 14 ∧ (9 * ML u + 14 + SL 1 a + SL 1 b + SL 1 c) % 126 = TGT s then KAd s u a b c - KAd s u b a c + KAd s u b c a - KAd s u c b a + KAd s u c a b - KAd s u a c b else 0 -/ split_ifs <;> ring
lemma KA2 (s u a b c) : KAt s a c b u = -KAt s a b c u := by
  unfold KAt; rw [add_right_comm _ (SL 1 c) (SL 1 b)]; simp only [and_left_comm (a := c < 14) (b := b < 14)]; /-> ⊢ (if a < 14 ∧ b < 14 ∧ c < 14 ∧ (9 * ML u + 14 + SL 1 a + SL 1 b + SL 1 c) % 126 = TGT s then KAd s u a c b - KAd s u c a b + KAd s u c b a - KAd s u b c a + KAd s u b a c - KAd s u a b c else 0) = -if a < 14 ∧ b < 14 ∧ c < 14 ∧ (9 * ML u + 14 + SL 1 a + SL 1 b + SL 1 c) % 126 = TGT s then KAd s u a b c - KAd s u b a c + KAd s u b c a - KAd s u c b a + KAd s u c a b - KAd s u a c b else 0 -/ split_ifs <;> ring
def kap (H : Facts) (t : ℕ → ℂ) (u : ℕ) : Sol.H 3 := ∑ s ∈ range 3, (O7 H).vec (anti3 (u := fun a b c => KAt s a b c u) (KA1 s u) (KA2 s u)) (t s)
lemma kap_inner (H : Facts) (t u G) : ⟪kap H t u, G⟫ = ∑ s ∈ range 3, T3 14 fun a b c => KAt s a b c u * ⟪t s, (O7 H).co3 G a b c⟫ := by
  rw [kap, sum_inner]; scong s hs; /-> s : ℕ;  hs : s ∈ range 3  ⊢ ⟪(O7 H).vec ⋯ (t s), G⟫ = T3 14 fun a b c => KAt s a b c u * ⟪t s, (O7 H).co3 G a b c⟫ -/ exact (O7 H).vec3_inner (u := fun a b c => KAt s a b c u) (KA1 s u) (KA2 s u) _ _

lemma gam_eq (H : Facts) (t) : ∑ u ∈ range nU, ∑ v ∈ range nU, GM u v * ⟪kap H t u, kap H t v⟫ = ∑ s ∈ range 3, gam s * ⟪t s, t s⟫ := by
  simp only [gam, sum_mul (range nU), kap_inner, mul_sum (range 3)]; rw [sum_comm_cycle]; scong s hs; scong u hu; scong v hv
  --> s : ℕ;  hs : s ∈ range 3;  u : ℕ;  hu : u ∈ range nU;  v : ℕ;  hv : v ∈ range nU
  --> ⊢ (GM u v * T3 14 fun a b c => KAt s a b c u * ⟪t s, (O7 H).co3 (kap H t v) a b c⟫) = (GM u v * ∑ a ∈ range 14, ∑ b ∈ range a, ∑ c ∈ range b, KAt s a b c u * KAt s a b c v) * ⟪t s, t s⟫
  by_cases ml : ML u = ML v
  swap; /-> ml : ¬ML u = ML v -/ simp only [GM, if_neg ml, zero_mul]
  --> ml : ML u = ML v
  rw [mul_assoc, mul_comm _ ⟪t s, t s⟫]; refine congrArg _ (Eq.trans (T3_congr fun a ha b hb c hc => ?_) (T3_mul 14 _ fun a b c => KAt s a b c u * KAt s a b c v))
  --> a : ℕ;  ha : a < 14;  b : ℕ;  hb : b < a;  c : ℕ;  hc : c < b
  --> ⊢ KAt s a b c u * ⟪t s, (O7 H).co3 (kap H t v) a b c⟫ = ⟪t s, t s⟫ * (KAt s a b c u * KAt s a b c v)
  have ha : a < 2 * (O7 H).M := ha
  have : (O7 H).co3 (kap H t v) a b c = ∑ r ∈ range 3, KAt r a b c v • t r := by
    simp only [Orbs.co3, kap, map_sum, Orbs.a_vec, ha, hb.trans ha, hc.trans (hb.trans ha)]
    --> ⊢ (∑ x ∈ range 3, (O7 H).vec ⋯ (t x)).val = ∑ r ∈ range 3, KAt r a b c v • t r
    rw [Sol.H.val, Sol.H.f_sum]; scong r hr; rw [Sol.H.f0, Orbs.vec_val]; /-> r : ℕ;  hr : r ∈ range 3  ⊢ KAt r (Fin.cons a (Fin.cons b (Fin.cons c ![])) 0) (Fin.cons a (Fin.cons b (Fin.cons c ![])) 1) (Fin.cons a (Fin.cons b (Fin.cons c ![])) 2) v • t r = KAt r a b c v • t r -/ rfl
  rw [this, inner_sum, mul_sum, sum_eq_single_of_mem s hs, real_inner_smul_right]
  --> ⊢ KAt s a b c u * (KAt s a b c v * ⟪t s, t s⟫) = ⟪t s, t s⟫ * (KAt s a b c u * KAt s a b c v)
  · ring
  --> ⊢ ∀ b_1 ∈ range 3, b_1 ≠ s → KAt s a b c u * ⟪t s, KAt b_1 a b c v • t b_1⟫ = 0
  intro r hr n
  --> r : ℕ;  hr : r ∈ range 3;  n : r ≠ s  ⊢ KAt s a b c u * ⟪t s, KAt r a b c v • t r⟫ = 0
  rw [real_inner_smul_right]; by_contra z
  --> z : ¬KAt s a b c u * (KAt r a b c v * ⟪t s, t r⟫) = 0  ⊢ False
  exact n (tgt_inj H (mem_range.1 hr) (mem_range.1 hs) ((ite_ne_right_iff.1 (left_ne_zero_of_mul (right_ne_zero_of_mul z))).1.2.2.2.symm.trans (ml ▸ (ite_ne_right_iff.1 (left_ne_zero_of_mul z)).1.2.2.2)))

lemma xi_big {a} (h : ¬a < 14) (s p q b c) : xi s p q a b c = 0 := by simp [xi, xi0, KAt, h]
lemma xi_anti (s p q a b c) : xi s q p a b c = -xi s p q a b c := (neg_sub _ _).symm
lemma xi_pair (H : Facts) (t F) : ∑ u ∈ range nU, ∑ p ∈ range M, ∑ r ∈ range M, LIN p r u * ⟪kap H t u, (OL H).aa 0 1 F p r⟫ =
    ∑ s ∈ range 3, pair (2 * M) (xi s) fun a b c d e => ⟪t s, (OL H).co F a b c d e⟫ := by
  simp only [kap_inner, mul_sum (range 3), sum_comm (t := range 3)]; scong s hs
  --> s : ℕ;  hs : s ∈ range 3
  --> ⊢ (∑ x ∈ range nU, ∑ x_1 ∈ range M, ∑ x_2 ∈ range M, LIN x_1 x_2 x * T3 14 fun a b c => KAt s a b c x * ⟪t s, (O7 H).co3 ((OL H).aa 0 1 F x_1 x_2) a b c⟫) = …
  simp only [← T3_mul, ← T3_sum]
  --> ⊢ (T3 14 fun a b c => ∑ i ∈ range nU, ∑ i_1 ∈ range M, ∑ i_2 ∈ range M, LIN i_1 i_2 i * (KAt s a b c i * ⟪t s, (O7 H).co3 ((OL H).aa 0 1 F i_1 i_2) a b c⟫)) = …
  trans T3 14 fun a b c => T2 (2 * M) fun p q => xi s p q a b c * ⟪t s, (OL H).co F p q a b c⟫
  --> ⊢ … = T3 14 fun a b c => T2 (2 * M) fun p q => xi s p q a b c * ⟪t s, (OL H).co F p q a b c⟫
  · refine T3_congr fun a _ b _ c _ => Eq.trans ?_ (sum_anti _ (fun p q => xi0 s p q a b c) _ fun _ _ => ((OL H).co_anti F _).s1 ..)
    --> a : ℕ;  x✝² : a < 14;  b : ℕ;  x✝¹ : b < a;  c : ℕ;  x✝ : c < b
    --> ⊢ … = ∑ p ∈ range (2 * M), ∑ q ∈ range (2 * M), xi0 s p q a b c * ⟪t s, (OL H).co F p q a b c⟫
    have e : ∀ p r, (OL H).co F (2 * p) (2 * r + 1) a b c = (O7 H).co3 ((OL H).aa 0 1 F p r) a b c := fun p r =>
      congrArg ((OL H).co3 · a b c) (((OL H).a_mk r 1 _).trans (congrArg _ ((OL H).a_mk p 0 _)))
    rw [← sum_comm_cycle]
    --> ⊢ ∑ x ∈ range M, ∑ y ∈ range M, ∑ z ∈ range nU, LIN x y z * (KAt s a b c z * ⟪t s, (O7 H).co3 ((OL H).aa 0 1 F x y) a b c⟫) = …
    simp only [sum_two, xi0, Nat.mul_mod_right, show ∀ i, (2 * i + 1) % 2 = 1 by omega, show ∀ i, (2 * i + 1) / 2 = i by omega, show ∀ i, 2 * i / 2 = i by omega,
      zero_ne_one, one_ne_zero, and_false, false_and, and_true, if_true, if_false, zero_mul, zero_add, add_zero, sum_const_zero, e, sum_mul, mul_assoc]
  --> ⊢ (T3 14 fun a b c => T2 (2 * M) fun p q => xi s p q a b c * ⟪t s, (OL H).co F p q a b c⟫) = …
  · rw [pair, T3, T3]; /-> ⊢ (∑ a ∈ range 14, ∑ b ∈ range a, ∑ c ∈ range b, …) = ∑ a ∈ range (2 * M), ∑ b ∈ range a, ∑ c ∈ range b, T2 (2 * M) fun p q => xi s p q a b c * ⟪t s, (OL H).co F p q a b c⟫ -/ exact sum_subset (range_subset_range.2 (by have := (f_par H).2.2.2.2; omega)) fun a _ n => by simp [xi_big (mem_range.not.1 n), T2]

lemma xi_sec {s} (hs : s < 3) {p q a b c} (n : ¬Sec s p q a b c) : xi s p q a b c = 0 := by
  have k : ∀ p q, ¬Sec s p q a b c → xi0 s p q a b c = 0 := fun p q n => ite_eq_right_iff.2 fun h => sum_eq_zero fun u _ => by
    --> n✝ : ¬Sec s p✝ q✝ a b c;  h : p % 2 = 0 ∧ q % 2 = 1;  u : ℕ;  x✝ : u ∈ range nU
    --> ⊢ LIN (p / 2) (q / 2) u * KAt s a b c u = 0
    by_contra z
    --> z : ¬LIN (p / 2) (q / 2) u * KAt s a b c u = 0  ⊢ False
    have x := (ite_ne_right_iff.1 (right_ne_zero_of_mul z)).1.2.2.2
    --> x : (9 * ML u + 14 + SL 1 a + SL 1 b + SL 1 c) % 126 = TGT s
    have y : ML u = (LAB 1 (p / 2) + LAB 1 (q / 2)) % 14 := by by_contra e; /-> e : ¬ML u = (LAB 1 (p / 2) + LAB 1 (q / 2)) % 14  ⊢ False -/ exact left_ne_zero_of_mul z (by simp only [LIN, XR, if_neg e, sub_self])
    refine n ?_
    --> ⊢ Sec s p q a b c
    rw [Sec, bsOf_low hs, ← x]
    --> ⊢ (SL 1 p + SL 1 q + SL 1 a + SL 1 b + SL 1 c) % 126 = (9 * ML u + 14 + SL 1 a + SL 1 b + SL 1 c) % 126
    refine ((Nat.ModEq.add_right _ ?_).add_right _).add_right _
    --> ⊢ SL 1 p + SL 1 q ≡ 9 * ML u + 14 [MOD 126]
    unfold Nat.ModEq SL; rw [h.1, h.2, y]; clear * -; /-> ⊢ ((9 * LAB 1 (p / 2) + 14 * 0) % 126 + (9 * LAB 1 (q / 2) + 14 * 1) % 126) % 126 = (9 * ((LAB 1 (p / 2) + LAB 1 (q / 2)) % 14) + 14) % 126 -/ omega
  rw [xi, k p q n, k q p (by rwa [Sec, add_comm (SL _ q)]), sub_self]

def BL (p q : ℕ) : ℝ := (AA p q + if p = q then C0 / 5 else 0) / 4
lemma WL_eq {p q r s} (hp : p < M) (hq : q < M) (hr : r < M) (hs : s < M) (e : (LAB 1 p + LAB 1 q) % 14 = (LAB 1 r + LAB 1 s) % 14) :
    ((WSL p q r s : ℝ) - 17179869184) = 268435456 * (XX p q r s + (if q = s then BL p r else 0) + (if p = r then BL q s else 0)) := by
  simp only [WSL, XX, if_pos e, BL, AA, C0, X28, ite_and]; split_ifs <;> push_cast <;> ring
def WK : R4 := fun p q r s => if p < M ∧ q < M ∧ r < M ∧ s < M then XX p q r s + (if q = s then BL p r else 0) + (if p = r then BL q s else 0) else 0
lemma WK_swap (H : Facts) (p q r s) : WK q p s r = WK p q r s :=
  ite_congr (by apply propext; tauto) (fun h => by rw [add_right_comm, (XX_symm H p h.1 q h.2.1 r h.2.2.1 s h.2.2.2).1]) fun _ => rfl
lemma WK_zero {p q r s} (n : (SL 1 p + SL 1 q) % 126 ≠ (SL 1 r + SL 1 s) % 126) : wd WK p q r s = 0 := by
  refine ite_eq_right_iff.2 fun k => ite_eq_right_iff.2 fun _ => ?_
  --> k : p % 2 = r % 2 ∧ q % 2 = s % 2;  x✝ : p / 2 < M ∧ q / 2 < M ∧ r / 2 < M ∧ s / 2 < M
  --> ⊢ ((XX (p / 2) (q / 2) (r / 2) (s / 2) + if q / 2 = s / 2 then BL (p / 2) (r / 2) else 0) + if p / 2 = r / 2 then BL (q / 2) (s / 2) else 0) = 0
  have n := (sl_iff k).not.1 n
  --> n : ¬(LAB 1 (p / 2) + LAB 1 (q / 2)) % 14 = (LAB 1 (r / 2) + LAB 1 (s / 2)) % 14
  have b : ∀ p r, LAB 1 p ≠ LAB 1 r → BL p r = 0 := fun p r n => by simp [BL, AA, AN, n, show p ≠ r by rintro rfl; /-> n✝¹ : (SL 1 p✝ + SL 1 q) % 126 ≠ (SL 1 r + SL 1 s) % 126;  k : p✝ % 2 = r % 2 ∧ q % 2 = s % 2;  x✝ : p✝ / 2 < M ∧ q / 2 < M ∧ r / 2 < M ∧ s / 2 < M;  n✝ : ¬(LAB 1 (p✝ / 2) + LAB 1 (q / 2)) % 14 = (LAB 1 (r / 2) + LAB 1 (s / 2)) % 14;  n : LAB 1 p ≠ LAB 1 p  ⊢ False -/ exact n rfl]
  rw [XX, if_neg n, ite_eq_right_iff.2 fun e : q / 2 = s / 2 => b _ _ fun f => n (by rw [e, f]), ite_eq_right_iff.2 fun e : p / 2 = r / 2 => b _ _ fun f => n (by rw [e, f])]; /-> ⊢ 0 + 0 + 0 = 0 -/ ring

lemma sigma_sec {s} (hs : s < 3) {p q a b c} (n : ¬Sec s p q a b c) : sigma (2 * M) WK (PSI s) p q a b c = 0 := by
  unfold sigma T2; refine sum_eq_zero fun r _ => sum_eq_zero fun t _ => ?_
  --> r : ℕ;  x✝¹ : r ∈ range (2 * M);  t : ℕ;  x✝ : t ∈ range r
  --> ⊢ (fun r s_1 => (wd WK p q r s_1 - wd WK p q s_1 r) * PSI s r s_1 a b c) r t = 0
  by_contra z
  --> z : ¬(fun r s_1 => (wd WK p q r s_1 - wd WK p q s_1 r) * PSI s r s_1 a b c) r t = 0  ⊢ False
  have x := PSI_sec (right_ne_zero_of_mul z)
  --> x : Sec s r t a b c
  rw [Sec, bsOf_low hs] at x n
  --> n : ¬(SL 1 p + SL 1 q + SL 1 a + SL 1 b + SL 1 c) % 126 = TGT s
  --> x : (SL 1 r + SL 1 t + SL 1 a + SL 1 b + SL 1 c) % 126 = TGT s
  have k : (SL 1 p + SL 1 q) % 126 ≠ (SL 1 r + SL 1 t) % 126 := fun e => n (Eq.trans (((Nat.ModEq.add_right _ e).add_right _).add_right _) x)
  exact left_ne_zero_of_mul z (by rw [WK_zero k, WK_zero (by rwa [add_comm (SL 1 t)]), sub_self])

attribute [local irreducible] rnd KB CV WTL XT XO

lemma UUL_eq (H : Facts) {s p q a b c} (hs : s < 3) (ha : a < 2 * M) (hb : b < a) (hc : c < b) (hp : p < 2 * M) (hq : q < p) (e : PCL 1 p q = KCL s a b c) :
    (UUL s p q a b c : ℝ) - 576460752303423488 = 268435456 * sigma (2 * M) WK (PSI s) p q a b c := by
  have ls := list_sum H (s := s) (by omega) (by rwa [bsOf_low hs]) hb hc
  --> ls : ∀ (f : ℕ → ℕ → ℝ), (T2 (2 * MM (bsOf s)) fun p q => f p q * PSI s p q a b c) = ∑ j ∈ range (LEN s a b c), f (LP (bsOf s) (KCL s a b c) j) (LQ (bsOf s) (KCL s a b c) j) * CR s a b c j
  have lm := fun j => list_mem H (s := s) (a := a) (b := b) (c := c) (j := j) (by omega)
  --> lm : ∀ j ∈ range (LEN s a b c), LP (bsOf s) (KCL s a b c) j < 2 * MM (bsOf s) ∧ LQ (bsOf s) (KCL s a b c) j < LP (bsOf s) (KCL s a b c) j ∧ PCL (bsOf s) (LP (bsOf s) (KCL s a b c) j) (LQ (bsOf s) (KCL s a b c) j) = KCL s a b c ∧ PIDX (bsOf s) (LP (bsOf s) (KCL s a b c) j) (LQ (bsOf s) (KCL s a b c) j) = j
  simp only [bsOf_low hs] at ls lm
  --> ls : ∀ (f : ℕ → ℕ → ℝ), (T2 (2 * MM 1) fun p q => f p q * PSI s p q a b c) = ∑ x ∈ range (LEN s a b c), f (LP 1 (KCL s a b c) x) (LQ 1 (KCL s a b c) x) * CR s a b c x
  --> lm : ∀ j ∈ range (LEN s a b c), LP 1 (KCL s a b c) j < 2 * MM 1 ∧ LQ 1 (KCL s a b c) j < LP 1 (KCL s a b c) j ∧ PCL 1 (LP 1 (KCL s a b c) j) (LQ 1 (KCL s a b c) j) = KCL s a b c ∧ PIDX 1 (LP 1 (KCL s a b c) j) (LQ 1 (KCL s a b c) j) = j
  rw [u_ok H 1 WSL WDL WTL UUL WDL.eq_1 UUL.eq_1 (f_wt H) s (by omega) (bsOf_low hs) a ha b hb c hc p hp q hq e, sigma, sigma, M, ls, ls, mul_sum]; scong j hj
  --> j : ℕ;  hj : j ∈ range (LEN s a b c)
  --> ⊢ (wd (fun p q r s => ↑(WSL p q r s) - 17179869184) p q (LP 1 (KCL s a b c) j) (LQ 1 (KCL s a b c) j) - wd (fun p q r s => ↑(WSL p q r s) - 17179869184) p q (LQ 1 (KCL s a b c) j) (LP 1 (KCL s a b c) j)) * CR s a b c j = 268435456 * ((wd WK p q (LP 1 (KCL s a b c) j) (LQ 1 (KCL s a b c) j) - wd WK p q (LQ 1 (KCL s a b c) j) (LP 1 (KCL s a b c) j)) * CR s a b c j)
  obtain ⟨j1, j2, j3, -⟩ := lm j hj
  --> j1 : LP 1 (KCL s a b c) j < 2 * MM 1;  j2 : LQ 1 (KCL s a b c) j < LP 1 (KCL s a b c) j
  --> j3 : PCL 1 (LP 1 (KCL s a b c) j) (LQ 1 (KCL s a b c) j) = KCL s a b c
  have w : ∀ r < 2 * M, ∀ t < 2 * M, (SL 1 p + SL 1 q) % 126 = (SL 1 r + SL 1 t) % 126 → wd (fun p q r s => (WSL p q r s : ℝ) - 17179869184) p q r t = 268435456 * wd WK p q r t := fun r hr t ht e => by
    --> r : ℕ;  hr : r < 2 * M;  t : ℕ;  ht : t < 2 * M
    --> e : (SL 1 p + SL 1 q) % 126 = (SL 1 r + SL 1 t) % 126
    --> ⊢ wd (fun p q r s => ↑(WSL p q r s) - 17179869184) p q r t = 268435456 * wd WK p q r t
    have l : p / 2 < M ∧ q / 2 < M ∧ r / 2 < M ∧ t / 2 < M := by omega
    unfold wd; split_ifs with k
    --> k : p % 2 = r % 2 ∧ q % 2 = t % 2
    --> ⊢ … (p / 2) (q / 2) (r / 2) (t / 2) = 268435456 * WK (p / 2) (q / 2) (r / 2) (t / 2)
    · rw [WK, if_pos l]; /-> ⊢ … = 268435456 * ((XX (p / 2) (q / 2) (r / 2) (t / 2) + if q / 2 = t / 2 then BL (p / 2) (r / 2) else 0) + if p / 2 = r / 2 then BL (q / 2) (t / 2) else 0) -/ exact WL_eq l.1 l.2.1 l.2.2.1 l.2.2.2 ((sl_iff k).1 e)
    --> k : ¬(p % 2 = r % 2 ∧ q % 2 = t % 2)  ⊢ 0 = 268435456 * 0
    · ring
  rw [w _ j1 _ (j2.trans j1) (e.trans j3.symm), w _ (j2.trans j1) _ j1 (by rw [add_comm (SL 1 (LQ ..))]; exact e.trans j3.symm)]; /-> ⊢ (268435456 * … - 268435456 * …) * CR s a b c j = 268435456 * ((wd WK p q (LP 1 (KCL s a b c) j) (LQ 1 (KCL s a b c) j) - wd WK p q (LQ 1 (KCL s a b c) j) (LP 1 (KCL s a b c) j)) * CR s a b c j) -/ ring

def res (s : ℕ) : R5 := fun p q a b c => sigma (2 * M) WK (PSI s) p q a b c + xi s p q a b c
lemma UX_near (H : Facts) {s p q a b c} (hs : s < 3) (o : a < 2 * M ∧ b < a ∧ c < b ∧ p < 2 * M ∧ q < p) (e : Sec s p q a b c) :
    |268435456 * res s p q a b c - (UX s p q a b c - 576460752303423488 - 1125899906842624)| ≤ 1 := by
  obtain ⟨ha, hb, hc, hp, hq⟩ := o
  --> ha : a < 2 * M;  hb : b < a;  hc : c < b;  hp : p < 2 * M;  hq : q < p
  have e := e.cl
  --> e : PCL (bsOf s) p q = KCL s a b c
  rw [bsOf_low hs] at e
  --> e : PCL 1 p q = KCL s a b c
  have u := UUL_eq H hs ha hb hc hp hq e
  --> u : ↑(UUL s p q a b c) - 576460752303423488 = 268435456 * sigma (2 * M) WK (PSI s) p q a b c
  have l := f_list2 H 1 one_lt_two p hp q hq
  --> l : LP 1 (PCL 1 p q) (PIDX 1 p q) = p ∧ LQ 1 (PCL 1 p q) (PIDX 1 p q) = q ∧ PIDX 1 p q < LN 1 (PCL 1 p q) ∧ ∀ t < 64, t ≤ LEV 1 p + LEV 1 q ∨ PIDX 1 p q < LCNT 1 (PCL 1 p q) t
  rw [e] at l
  --> l : LP 1 (KCL s a b c) (PIDX 1 p q) = p ∧ LQ 1 (KCL s a b c) (PIDX 1 p q) = q ∧ PIDX 1 p q < LN 1 (KCL s a b c) ∧ ∀ t < 64, t ≤ LEV 1 p + LEV 1 q ∨ PIDX 1 p q < LCNT 1 (KCL s a b c) t
  rw [UX, ite_eq_right_iff.2 fun z : BUD s a b c = 0 => (show UUL s p q a b c = _ from if_pos z).symm, res, mul_add, ← u]
  --> ⊢ |↑(UUL s p q a b c) - 576460752303423488 + 268435456 * xi s p q a b c - (↑(UUL s p q a b c + if a < 14 then XT s (kix 0 a b c) (PIDX 1 p q) else 1125899906842624) - 576460752303423488 - 1125899906842624)| ≤ 1
  split_ifs with k
  --> k : a < 14
  --> ⊢ |… - (↑(UUL s p q a b c + XT s (kix 0 a b c) (PIDX 1 p q)) - 576460752303423488 - 1125899906842624)| ≤ 1
  · have := f_xt H s hs a k b hb c hc _ l.2.2.1
    --> this : |268435456 * xi s (LP 1 (KCL s a b c) (PIDX 1 p q)) (LQ 1 (KCL s a b c) (PIDX 1 p q)) a b c - (↑(XT s (kix 0 a b c) (PIDX 1 p q)) - 1125899906842624)| ≤ 1
    rw [l.1, l.2.1] at this
    --> this : |268435456 * xi s p q a b c - (↑(XT s (kix 0 a b c) (PIDX 1 p q)) - 1125899906842624)| ≤ 1
    refine le_of_eq_of_le (congrArg _ ?_) this; push_cast; /-> ⊢ … - (↑(UUL s p q a b c) + ↑(XT s (kix 0 a b c) (PIDX 1 p q)) - 576460752303423488 - 1125899906842624) = 268435456 * xi s p q a b c - (↑(XT s (kix 0 a b c) (PIDX 1 p q)) - 1125899906842624) -/ ring
  --> k : ¬a < 14
  --> ⊢ |… - (↑(UUL s p q a b c + 1125899906842624) - 576460752303423488 - 1125899906842624)| ≤ 1
  · rw [xi_big k]; push_cast; ring_nf; /-> ⊢ |0| ≤ 1 -/ simp

def wB (P : ℕ) : ℝ := MU (P / 2) / 1024
lemma cost_ok (H : Facts) {s a b c d e} (hs : s < 3) (o : a < 2 * M ∧ b < a ∧ c < b ∧ d < c ∧ e < d) (h : Sec s a b c d e) :
    al (res s) a b c d e ^ 2 / (GAP / 1024 + (wB a + wB b + wB c + wB d + wB e)) ≤ cost s a b c d e / 4096 := by
  have n := fun p q u v w o (k : SL (bsOf s) p + SL (bsOf s) q + SL (bsOf s) u + SL (bsOf s) v + SL (bsOf s) w = SL (bsOf s) a + SL (bsOf s) b + SL (bsOf s) c + SL (bsOf s) d + SL (bsOf s) e) =>
    abs_le.1 (UX_near H (p := p) (q := q) (a := u) (b := v) (c := w) hs o (by rwa [Sec, k]))
  --> n : ∀ (p q u v w : ℕ), u < 2 * M ∧ v < u ∧ w < v ∧ p < 2 * M ∧ q < p → SL (bsOf s) p + SL (bsOf s) q + SL (bsOf s) u + SL (bsOf s) v + SL (bsOf s) w = SL (bsOf s) a + SL (bsOf s) b + SL (bsOf s) c + SL (bsOf s) d + SL (bsOf s) e → -1 ≤ 268435456 * res s p q u v w - (↑(UX s p q u v w) - 576460752303423488 - 1125899906842624) ∧ 268435456 * res s p q u v w - (↑(UX s p q u v w) - 576460752303423488 - 1125899906842624) ≤ 1
  unfold cost; extract_lets x y z
  --> x y z : ℕ
  --> ⊢ … ≤ ↑(z * z / (GAP + MU (a / 2) + MU (b / 2) + MU (c / 2) + MU (d / 2) + MU (e / 2)) + 1) / 4096
  have k : |268435456 * al (res s) a b c d e - (x - y)| ≤ 10 := by
    obtain ⟨_, _⟩ := n a b c d e (by omega) (by omega)
    --> left✝ : -1 ≤ 268435456 * res s a b c d e - (↑(UX s a b c d e) - 576460752303423488 - 1125899906842624)
    --> right✝ : 268435456 * res s a b c d e - (↑(UX s a b c d e) - 576460752303423488 - 1125899906842624) ≤ 1
    obtain ⟨_, _⟩ := n a c b d e (by omega) (by omega)
    --> left✝ : -1 ≤ 268435456 * res s a c b d e - (↑(UX s a c b d e) - 576460752303423488 - 1125899906842624)
    --> right✝ : 268435456 * res s a c b d e - (↑(UX s a c b d e) - 576460752303423488 - 1125899906842624) ≤ 1
    obtain ⟨_, _⟩ := n a d b c e (by omega) (by omega)
    --> left✝ : -1 ≤ 268435456 * res s a d b c e - (↑(UX s a d b c e) - 576460752303423488 - 1125899906842624)
    --> right✝ : 268435456 * res s a d b c e - (↑(UX s a d b c e) - 576460752303423488 - 1125899906842624) ≤ 1
    obtain ⟨_, _⟩ := n a e b c d (by omega) (by omega)
    --> left✝ : -1 ≤ 268435456 * res s a e b c d - (↑(UX s a e b c d) - 576460752303423488 - 1125899906842624)
    --> right✝ : 268435456 * res s a e b c d - (↑(UX s a e b c d) - 576460752303423488 - 1125899906842624) ≤ 1
    obtain ⟨_, _⟩ := n b c a d e (by omega) (by omega)
    --> left✝ : -1 ≤ 268435456 * res s b c a d e - (↑(UX s b c a d e) - 576460752303423488 - 1125899906842624)
    --> right✝ : 268435456 * res s b c a d e - (↑(UX s b c a d e) - 576460752303423488 - 1125899906842624) ≤ 1
    obtain ⟨_, _⟩ := n b d a c e (by omega) (by omega)
    --> left✝ : -1 ≤ 268435456 * res s b d a c e - (↑(UX s b d a c e) - 576460752303423488 - 1125899906842624)
    --> right✝ : 268435456 * res s b d a c e - (↑(UX s b d a c e) - 576460752303423488 - 1125899906842624) ≤ 1
    obtain ⟨_, _⟩ := n b e a c d (by omega) (by omega)
    --> left✝ : -1 ≤ 268435456 * res s b e a c d - (↑(UX s b e a c d) - 576460752303423488 - 1125899906842624)
    --> right✝ : 268435456 * res s b e a c d - (↑(UX s b e a c d) - 576460752303423488 - 1125899906842624) ≤ 1
    obtain ⟨_, _⟩ := n c d a b e (by omega) (by omega)
    --> left✝ : -1 ≤ 268435456 * res s c d a b e - (↑(UX s c d a b e) - 576460752303423488 - 1125899906842624)
    --> right✝ : 268435456 * res s c d a b e - (↑(UX s c d a b e) - 576460752303423488 - 1125899906842624) ≤ 1
    obtain ⟨_, _⟩ := n c e a b d (by omega) (by omega)
    --> left✝ : -1 ≤ 268435456 * res s c e a b d - (↑(UX s c e a b d) - 576460752303423488 - 1125899906842624)
    --> right✝ : 268435456 * res s c e a b d - (↑(UX s c e a b d) - 576460752303423488 - 1125899906842624) ≤ 1
    obtain ⟨_, _⟩ := n d e a b c (by omega) (by omega)
    --> left✝ : -1 ≤ 268435456 * res s d e a b c - (↑(UX s d e a b c) - 576460752303423488 - 1125899906842624)
    --> right✝ : 268435456 * res s d e a b c - (↑(UX s d e a b c) - 576460752303423488 - 1125899906842624) ≤ 1
    simp only [x, y, al]; push_cast; rw [abs_le]; constructor <;> linarith
  have hz : z = (x - y + (y - x) + 10) / 131072 + 1 := rfl
  clear_value z x y
  have z1 : (x + 10 : ℝ) ≤ y + 131072 * z := by exact_mod_cast (by omega : x + 10 ≤ y + 131072 * z)
  have z2 : (y + 10 : ℝ) ≤ x + 131072 * z := by exact_mod_cast (by omega : y + 10 ≤ x + 131072 * z)
  rw [abs_le] at k
  --> k : -10 ≤ 268435456 * al (res s) a b c d e - (↑x - ↑y) ∧ 268435456 * al (res s) a b c d e - (↑x - ↑y) ≤ 10
  have q : al (res s) a b c d e ^ 2 ≤ (z / 2048 : ℝ) ^ 2 := sq_le_sq' (by linarith) (by linarith)
  obtain ⟨B, hB⟩ : ∃ B, B = GAP + MU (a / 2) + MU (b / 2) + MU (c / 2) + MU (d / 2) + MU (e / 2) := ⟨_, rfl⟩
  have p : 0 < B := by have := (f_cst H).1; /-> this : 0 < GAP -/ omega
  rw [← hB, show (GAP / 1024 + (wB a + wB b + wB c + wB d + wB e) : ℝ) = B / 1024 by simp only [hB, wB]; push_cast; ring, div_le_iff₀ (by positivity)]
  --> ⊢ al (res s) a b c d e ^ 2 ≤ ↑(z * z / B + 1) / 4096 * (↑B / 1024)
  have l := Nat.lt_mul_div_succ (z * z) p
  --> l : z * z < B * (z * z / B + 1)
  generalize z * z / B + 1 = m at l ⊢
  --> m : ℕ;  l : z * z < B * m  ⊢ al (res s) a b c d e ^ 2 ≤ ↑m / 4096 * (↑B / 1024)
  have l : (z * z : ℝ) < B * m := by exact_mod_cast l
  linarith

lemma cost_le (H : Facts) {s a b c d e} (hs : s < 3) (ha : a < 2 * M) (hb : b < a) (hc : c < b) (hd : d < c) (he : e < d) (a6 : ¬a < 6) : cost s a b c d e ≤ quick s a b c d e := by
  have l1 := (f_el H a ha b hb).1
  --> l1 : LEV 1 b ≤ LEV 1 a
  have l2 := (f_el H b (by omega) c hc).1
  --> l2 : LEV 1 c ≤ LEV 1 b
  have l3 := (f_el H c (by omega) d hd).1
  --> l3 : LEV 1 d ≤ LEV 1 c
  have l4 := (f_el H d (by omega) e he).1
  --> l4 : LEV 1 e ≤ LEV 1 d
  unfold quick; rw [if_neg a6]; split_ifs with h
  swap; /-> h : ¬(14 ≤ c ∧ LMAX s ≤ LEV 1 c + LEV 1 d + LEV 1 e)  ⊢ cost s a b c d e ≤ cost s a b c d e -/ exact le_rfl
  --> h : 14 ≤ c ∧ LMAX s ≤ LEV 1 c + LEV 1 d + LEV 1 e  ⊢ cost s a b c d e ≤ 2
  have k : ∀ p q u v w, ¬u < 14 ∧ LMAX s ≤ LEV 1 u + LEV 1 v + LEV 1 w → UX s p q u v w = 577586652210266112 := fun p q u v w h => by
    --> p q u v w : ℕ;  h : ¬u < 14 ∧ LMAX s ≤ LEV 1 u + LEV 1 v + LEV 1 w
    --> ⊢ UX s p q u v w = 577586652210266112
    rw [UX, if_neg h.1, if_pos (by rw [BUD, bsOf_low hs]; /-> ⊢ LMAX s - (LEV 1 u + LEV 1 v + LEV 1 w) = 0 -/ omega)]
  simp (disch := omega) only [cost, k]
  generalize GAP + _ + _ + _ + _ + _ = B
  --> B : ℕ  ⊢ (long)
  exact Nat.succ_le_succ ((Nat.div_le_self _ B).trans (by norm_num))

lemma al_sec {s} {G : R5} (h : ∀ p q a b c, ¬Sec s p q a b c → G p q a b c = 0) {a b c d e} (n : ¬Sec s a b c d e) : al G a b c d e = 0 := by
  have k := fun p q u v w (k : SL (bsOf s) p + SL (bsOf s) q + SL (bsOf s) u + SL (bsOf s) v + SL (bsOf s) w = SL (bsOf s) a + SL (bsOf s) b + SL (bsOf s) c + SL (bsOf s) d + SL (bsOf s) e) =>
    h p q u v w (by rwa [Sec, k])
  --> k : ∀ (p q u v w : ℕ), SL (bsOf s) p + SL (bsOf s) q + SL (bsOf s) u + SL (bsOf s) v + SL (bsOf s) w = SL (bsOf s) a + SL (bsOf s) b + SL (bsOf s) c + SL (bsOf s) d + SL (bsOf s) e → G p q u v w = 0
  simp (disch := omega) only [al, k]; /-> ⊢ 0 - 0 + 0 - 0 + 0 - 0 + 0 + 0 - 0 + 0 = 0 -/ ring

lemma loss_ok (H : Facts) {s} (hs : s < 3) : (T5 (2 * M) fun a b c d e => if a < 6 then 0 else al (res s) a b c d e ^ 2 / (GAP / 1024 + (wB a + wB b + wB c + wB d + wB e))) ≤ loss s := by
  simp only [T5, loss, lossC, lossD, ← ecl.eq_1, Nat.cast_sum, sum_div]
  --> ⊢ (∑ x ∈ range (2 * M), ∑ x_1 ∈ range x, ∑ x_2 ∈ range x_1, ∑ x_3 ∈ range x_2, ∑ x_4 ∈ range x_3, if x < 6 then 0 else al (res s) x x_1 x_2 x_3 x_4 ^ 2 / (↑GAP / 1024 + (wB x + wB x_1 + wB x_2 + wB x_3 + wB x_4))) ≤ ∑ x ∈ range (2 * M), ∑ x_1 ∈ range x, ∑ x_2 ∈ range x_1, ∑ x_3 ∈ range x_2, ∑ i ∈ range (ECNT (ecl s x x_1 x_2 x_3) x_3), ↑(quick s x x_1 x_2 x_3 (ELIST (ecl s x x_1 x_2 x_3) i)) / 4096
  refine sum_le_sum fun a ha => sum_le_sum fun b hb => sum_le_sum fun c hc => sum_le_sum fun d hd => ?_
  --> a : ℕ;  ha : a ∈ range (2 * M);  b : ℕ;  hb : b ∈ range a;  c : ℕ;  hc : c ∈ range b;  d : ℕ
  --> hd : d ∈ range c
  --> ⊢ (∑ x ∈ range d, if a < 6 then 0 else al (res s) a b c d x ^ 2 / (↑GAP / 1024 + (wB a + wB b + wB c + wB d + wB x))) ≤ ∑ i ∈ range (ECNT (ecl s a b c d) d), ↑(quick s a b c d (ELIST (ecl s a b c d) i)) / 4096
  rw [mem_range] at ha hb hc hd
  --> ha : a < 2 * M;  hb : b < a;  hc : c < b;  hd : d < c
  classical
  rw [← sum_filter_of_ne (p := Sec s a b c d) fun e _ n => by_contra fun z => n (by rw [al_sec (fun _ _ _ _ _ n => by rw [res, sigma_sec hs n, xi_sec hs n, add_zero]) z]; /-> e : ℕ;  x✝ : e ∈ range d;  n : (if a < 6 then 0 else al (res s) a b c d e ^ 2 / (↑GAP / 1024 + (wB a + wB b + wB c + wB d + wB e))) ≠ 0;  z : ¬Sec s a b c d e  ⊢ (if a < 6 then 0 else 0 ^ 2 / (↑GAP / 1024 + (wB a + wB b + wB c + wB d + wB e))) = 0 -/ simp)]
  --> ⊢ (∑ x ∈ range d with Sec s a b c d x, …) ≤ …
  have k : ∀ e ∈ (range d).filter (Sec s a b c d), EIDX e < ECNT (ecl s a b c d) d ∧ ELIST (ecl s a b c d) (EIDX e) = e := fun e he => by
    --> e : ℕ;  he : e ∈ filter (Sec s a b c d) (range d)
    --> ⊢ EIDX e < ECNT (ecl s a b c d) d ∧ ELIST (ecl s a b c d) (EIDX e) = e
    rw [mem_filter, mem_range, Sec, bsOf_low hs] at he
    --> he : e < d ∧ (SL 1 a + SL 1 b + SL 1 c + SL 1 d + SL 1 e) % 126 = TGT s
    have l : SL 1 e < 126 := Nat.mod_lt _ (by omega)
    rw [show ecl s a b c d = SL 1 e by unfold ecl; omega]; /-> ⊢ EIDX e < ECNT (SL 1 e) d ∧ ELIST (SL 1 e) (EIDX e) = e -/ exact (f_el H d (by omega) e he.1).2
  refine le_trans ?_ (sum_le_sum_of_subset_of_nonneg (s := ((range d).filter (Sec s a b c d)).image EIDX) (image_subset_iff.2 fun e he => mem_range.2 (k e he).1) fun _ _ _ => div_nonneg (Nat.cast_nonneg _) (by norm_num))
  --> ⊢ … ≤ ∑ i ∈ image EIDX (filter (Sec s a b c d) (range d)), …
  rw [sum_image fun e he f hf h => by rw [← (k e he).2, h, (k f hf).2]]
  --> ⊢ … ≤ ∑ x ∈ range d with (Sec s a b c d) x, ↑(quick s a b c d (ELIST (ecl s a b c d) (EIDX x))) / 4096
  refine sum_le_sum fun e he => ?_
  --> e : ℕ;  he : e ∈ {x ∈ range d | Sec s a b c d x}
  --> ⊢ (if a < 6 then 0 else al (res s) a b c d e ^ 2 / (↑GAP / 1024 + (wB a + wB b + wB c + wB d + wB e))) ≤ ↑(quick s a b c d (ELIST (ecl s a b c d) (EIDX e))) / 4096
  rw [(k e he).2]; rw [mem_filter, mem_range] at he
  --> he : e < d ∧ Sec s a b c d e  ⊢ … ≤ ↑(quick s a b c d e) / 4096
  split_ifs with a6
  --> a6 : a < 6  ⊢ 0 ≤ ↑(quick s a b c d e) / 4096
  · exact div_nonneg (Nat.cast_nonneg _) (by norm_num)
  --> a6 : ¬a < 6
  --> ⊢ al (res s) a b c d e ^ 2 / (↑GAP / 1024 + (wB a + wB b + wB c + wB d + wB e)) ≤ ↑(quick s a b c d e) / 4096
  exact (cost_ok H hs ⟨ha, hb, hc, hd, he.1⟩ he.2).trans (div_le_div_of_nonneg_right (Nat.cast_le.2 (cost_le H hs ha hb hc hd he.1 a6)) (by norm_num))

lemma hval_eq (H : Facts) {s} (hs : s < 3) : pair (2 * M) (fun p q a b c => sigma (2 * M) WK (PSI s) p q a b c + 2 * xi s p q a b c) (PSI s) = hval s := by
  rw [pair, T3, hval]; scong a ha; scong b hb; scong c hc
  --> a : ℕ;  ha : a ∈ range (2 * M);  b : ℕ;  hb : b ∈ range a;  c : ℕ;  hc : c ∈ range b
  --> ⊢ (T2 (2 * M) fun p q => (sigma (2 * M) WK (PSI s) p q a b c + 2 * xi s p q a b c) * PSI s p q a b c) = ∑ j ∈ range (LEN s a b c), CR s a b c j * ((↑(UUL s (LP 1 (KCL s a b c) j) (LQ 1 (KCL s a b c) j) a b c) - 576460752303423488) / 268435456 + if a < 14 then 2 * xi s (LP 1 (KCL s a b c) j) (LQ 1 (KCL s a b c) j) a b c else 0)
  rw [mem_range] at ha hb hc
  --> ha : a < 2 * M;  hb : b < a;  hc : c < b
  have ls := list_sum H (s := s) (by omega) (by rwa [bsOf_low hs]) hb hc
  --> ls : ∀ (f : ℕ → ℕ → ℝ), (T2 (2 * MM (bsOf s)) fun p q => f p q * PSI s p q a b c) = ∑ j ∈ range (LEN s a b c), f (LP (bsOf s) (KCL s a b c) j) (LQ (bsOf s) (KCL s a b c) j) * CR s a b c j
  have lm := fun j => list_mem H (s := s) (a := a) (b := b) (c := c) (j := j) (by omega)
  --> lm : ∀ j ∈ range (LEN s a b c), LP (bsOf s) (KCL s a b c) j < 2 * MM (bsOf s) ∧ LQ (bsOf s) (KCL s a b c) j < LP (bsOf s) (KCL s a b c) j ∧ PCL (bsOf s) (LP (bsOf s) (KCL s a b c) j) (LQ (bsOf s) (KCL s a b c) j) = KCL s a b c ∧ PIDX (bsOf s) (LP (bsOf s) (KCL s a b c) j) (LQ (bsOf s) (KCL s a b c) j) = j
  simp only [bsOf_low hs] at ls lm
  --> ls : ∀ (f : ℕ → ℕ → ℝ), (T2 (2 * MM 1) fun p q => f p q * PSI s p q a b c) = ∑ x ∈ range (LEN s a b c), f (LP 1 (KCL s a b c) x) (LQ 1 (KCL s a b c) x) * CR s a b c x
  --> lm : ∀ j ∈ range (LEN s a b c), LP 1 (KCL s a b c) j < 2 * MM 1 ∧ LQ 1 (KCL s a b c) j < LP 1 (KCL s a b c) j ∧ PCL 1 (LP 1 (KCL s a b c) j) (LQ 1 (KCL s a b c) j) = KCL s a b c ∧ PIDX 1 (LP 1 (KCL s a b c) j) (LQ 1 (KCL s a b c) j) = j
  refine (ls _).trans ?_; scong j hj
  --> j : ℕ;  hj : j ∈ range (LEN s a b c)
  --> ⊢ (sigma (2 * M) WK (PSI s) (LP 1 (KCL s a b c) j) (LQ 1 (KCL s a b c) j) a b c + …) * CR s a b c j = CR s a b c j * ((↑(UUL s (LP 1 (KCL s a b c) j) (LQ 1 (KCL s a b c) j) a b c) - 576460752303423488) / 268435456 + if a < 14 then 2 * xi s (LP 1 (KCL s a b c) j) (LQ 1 (KCL s a b c) j) a b c else 0)
  obtain ⟨j1, j2, j3, -⟩ := lm j hj
  --> j1 : LP 1 (KCL s a b c) j < 2 * MM 1;  j2 : LQ 1 (KCL s a b c) j < LP 1 (KCL s a b c) j
  --> j3 : PCL 1 (LP 1 (KCL s a b c) j) (LQ 1 (KCL s a b c) j) = KCL s a b c
  rw [UUL_eq H hs ha hb hc j1 j2 j3]; split_ifs with k
  --> k : a < 14
  --> ⊢ … = CR s a b c j * (268435456 * sigma (2 * M) WK (PSI s) (LP 1 (KCL s a b c) j) (LQ 1 (KCL s a b c) j) a b c / 268435456 + …)
  · ring
  --> k : ¬a < 14
  --> ⊢ … = CR s a b c j * (268435456 * sigma (2 * M) WK (PSI s) (LP 1 (KCL s a b c) j) (LQ 1 (KCL s a b c) j) a b c / 268435456 + 0)
  · rw [xi_big k]; /-> ⊢ (… + 2 * 0) * CR s a b c j = … -/ ring

lemma BB_eq (H : Facts) : ∀ p < M, ∀ q < M, ∀ r < M, ∀ s < M, BB p q r s = BH p q r s + BH q p s r := fun p hp q hq r hr s hs => by
  --> ⊢ BB p q r s = BH p q r s + BH q p s r
  rw [BB]; split_ifs with h
  swap; /-> h : ¬(q ≠ s ∧ p ≠ r ∧ 14 ≤ max (GB r p) (GB q s) ∧ 14 ≤ max (GB s p) (GB q r) ∧ 14 ≤ max (GB s q) (GB p r) ∧ 14 ≤ max (GB r q) (GB p s))  ⊢ BH p q r s + BH q p s r = BH p q r s + BH q p s r -/ rfl
  --> h : q ≠ s ∧ p ≠ r ∧ 14 ≤ max (GB r p) (GB q s) ∧ 14 ≤ max (GB s p) (GB q r) ∧ 14 ≤ max (GB s q) (GB p r) ∧ 14 ≤ max (GB r q) (GB p s)
  --> ⊢ XX p q r s = BH p q r s + BH q p s r
  obtain ⟨a, b, c, d, e, f⟩ := h
  --> a : q ≠ s;  b : p ≠ r;  c : 14 ≤ max (GB r p) (GB q s);  d : 14 ≤ max (GB s p) (GB q r)
  --> e : 14 ≤ max (GB s q) (GB p r);  f : 14 ≤ max (GB r q) (GB p s)
  have z : ∀ {p q r s}, 14 ≤ max (GB p q) (GB r s) → ∀ t, ZZ t p q r s = 0 := fun h t => if_neg (by omega)
  simp only [BH, z c, z d, z e, z f, if_neg a, if_neg b, ← (XX_symm H p hp q hq r hr s hs).1]; /-> ⊢ XX p q r s = XX p q r s / 2 - (0 - 0 - 0 / 2) + 0 + (XX p q r s / 2 - (0 - 0 - 0 / 2) + 0) -/ ring

lemma gap_ok (H : Facts) (F) (h : (OL H).Few (2 * 3) F) : GAP / 1024 * ⟪F, F⟫ + ∑ P ∈ range (2 * M), wB P * ⟪(OL H).a P F, (OL H).a P F⟫ ≤ (OL H).ham C0 AA XX F F := by
  have bh : ∀ p < M, ∀ q < M, ∀ r < M, ∀ s < M, (LAB 1 p + LAB 1 q) % 14 ≠ (LAB 1 r + LAB 1 s) % 14 → BH p q r s = 0 := fun p hp q hq r hr s hs n => by
    --> p : ℕ;  hp : p < M;  q : ℕ;  hq : q < M;  r : ℕ;  hr : r < M;  s : ℕ;  hs : s < M
    --> n : (LAB 1 p + LAB 1 q) % 14 ≠ (LAB 1 r + LAB 1 s) % 14  ⊢ BH p q r s = 0
    have z : ∀ t, ∀ r < M, ∀ s < M, (LAB 1 p + LAB 1 q) % 14 ≠ (LAB 1 r + LAB 1 s) % 14 → ZZ t r p q s = 0 := fun t r hr s hs n => if_neg fun k => by
      --> hr✝ : r✝ < M;  hs✝ : s✝ < M;  n✝ : (LAB 1 p + LAB 1 q) % 14 ≠ (LAB 1 r✝ + LAB 1 s✝) % 14;  t : ℕ
      --> k : GB r p < 14 ∧ GB q s = GB r p  ⊢ False
      have a := (f_gb H r hr p hp).1.resolve_left (by omega)
      --> a : (GB r p + LAB 1 r) % 14 = LAB 1 p
      have b := (f_gb H q hq s hs).1.resolve_left (by omega)
      --> b : (GB q s + LAB 1 q) % 14 = LAB 1 s
      rw [← a, ← b, k.2] at n; clear * - n; /-> n : ((GB r p + LAB 1 r) % 14 + LAB 1 q) % 14 ≠ (LAB 1 r + (GB r p + LAB 1 q) % 14) % 14 -/ omega
    rw [BH, XX, if_neg n, z 0 r hr s hs n, z 1 r hr s hs n, z 1 s hs r hr (by rwa [add_comm (LAB 1 s)])]
    --> ⊢ (0 / 2 - (0 - 0 - 0 / 2) + if q = s then LAM p r - if p = r then NU 5 - if p < 3 ∧ q < 3 then NU p else 0 else 0 else 0) = 0
    by_cases e : q = s
    --> e : q = s
    · rw [(f_gb H p hp r hr).2.resolve_left fun k => n (by rw [e, k]), if_neg (show p ≠ r from fun k => n (by rw [e, k]))]; /-> ⊢ (0 / 2 - (0 - 0 - 0 / 2) + if q = s then 0 - 0 else 0) = 0 -/ simp
    --> e : ¬q = s
    · simp [e]
  have cb : Cons BB := fun p hp q hq r hr s hs => ⟨by rw [BB_eq H p hp q hq r hr s hs, BB_eq H q hq p hp s hs r hr, add_comm], fun n => by rw [BB_eq H p hp q hq r hr s hs, bh p hp q hq r hr s hs n, bh q hq p hp s hs r hr (by rwa [add_comm, add_comm (LAB 1 s)]), add_zero]⟩
  refine (OL H).coarse (le_trans (by omega) (f_par H).2.2.2.2) h (range 14 ×ˢ range nR) (fun t i p q => if GB p q = i.1 then «GL» t i.1 (GI p q) i.2 else 0) (fun i => GC i.1 i.2)
    (nu := NU) (mu := fun p => MU p / 1024) (fun _ => abs_nonneg _) (L := LAM) (ZL := ZL) (B := BH) (Z := ZZ) (fun t p q r s => ?_) (fun p q => ?_) LAM.eq_1 BH.eq_1 (f_lam H) ?_ (by rw [sum_product]; /-> ⊢ 0 ≤ C0 - ↑GAP / 1024 - ∑ x ∈ range 14, ∑ y ∈ range nR, GC (x, y).1 (x, y).2 ^ 2 - 4 * NU 3 - 5 * NU 4 - 20 * NU 5 -/ exact (f_cst H).2)
  --> t p q r s : ℕ
  --> ⊢ (∑ i ∈ range 14 ×ˢ range nR, (if GB p q = i.1 then «GL» t i.1 (GI p q) i.2 else 0) * if GB r s = i.1 then «GL» t i.1 (GI r s) i.2 else 0) = ZZ t p q r s
  · simp only [sum_product, ite_mul, zero_mul, sum_ite_const, sum_ite_eq, mem_range]
    --> ⊢ (if GB p q < 14 then ∑ a ∈ range nR, «GL» t (GB p q) (GI p q) a * if GB r s = GB p q then «GL» t (GB p q) (GI r s) a else 0 else 0) = ZZ t p q r s
    simp only [mul_ite, mul_zero, sum_ite_const, ZZ, GZ, ite_and]
  --> p q : ℕ
  --> ⊢ (∑ i ∈ range 14 ×ˢ range nR, GC i.1 i.2 * if GB p q = i.1 then «GL» 0 i.1 (GI p q) i.2 else 0) = ZL p q
  · simp only [sum_product, mul_ite, mul_zero, sum_ite_const, sum_ite_eq, mem_range, ZL]
  --> ⊢ 0 ≤ (OL H).e2 (fun p q r s => BH p q r s + BH q p s r) F F
  · have k := fun σ τ => (sum_nonneg fun c hc => PSD.inn (f_bb H c (mem_range.1 hc)) _).trans_eq (chan H cb ((OL H).aa σ τ F))
    --> k : ∀ (σ τ : Fin 2), 0 ≤ ∑ p ∈ range M, ∑ q ∈ range M, ∑ r ∈ range M, ∑ s ∈ range M, BB p q r s * ⟪(OL H).aa σ τ F p q, (OL H).aa σ τ F r s⟫
    rw [← (OL H).e2_congr (BB_eq H)]
    --> ⊢ 0 ≤ (OL H).e2 BB F F
    simp only [Orbs.e2, Orbs.g2, Fin.sum_univ_two, mul_add, sum_add_distrib]
    exact add_nonneg (add_nonneg (k _ _) (k _ _)) (add_nonneg (k _ _) (k _ _))

lemma ref_ok (H : Facts) (F : Sol.H 5) (z : ∀ f g k, ann 1 f (ann 1 g (ann 1 k F)) = 0) :
    ∃ t : ℕ → ℂ, ∀ a < 6, ∀ b < a, ∀ c < b, ∀ d < c, ∀ e < d, (OL H).co F a b c d e = ∑ s ∈ range 3, PSI s a b c d e • t s := by
  let C : ℕ → ℂ := fun x => (OL H).co F (4 + Numerics.lt x 5) (3 + Numerics.lt x 4) (2 + Numerics.lt x 3) (1 + Numerics.lt x 2) (Numerics.lt x 1)
  refine ⟨fun s => (ref s (2 * s + 1))⁻¹ • C (2 * s + 1), fun a ha b hb c hc d hd e he => ?_⟩
  --> a : ℕ;  ha : a < 6;  b : ℕ;  hb : b < a;  c : ℕ;  hc : c < b;  d : ℕ;  hd : d < c;  e : ℕ;  he : e < d
  --> ⊢ (OL H).co F a b c d e = ∑ s ∈ range 3, PSI s a b c d e • (fun s => (ref s (2 * s + 1))⁻¹ • C (2 * s + 1)) s
  obtain ⟨x, hx, rfl, rfl, rfl, rfl, rfl⟩ : ∃ x < 6, a = 4 + Numerics.lt x 5 ∧ b = 3 + Numerics.lt x 4 ∧ c = 2 + Numerics.lt x 3 ∧ d = 1 + Numerics.lt x 2 ∧ e = Numerics.lt x 1 :=
    ⟨15 - (a + b + c + d + e), by omega, by unfold Numerics.lt; /-> ⊢ (a = 4 + if 15 - (a + b + c + d + e) < 5 then 1 else 0) ∧ (b = 3 + if 15 - (a + b + c + d + e) < 4 then 1 else 0) ∧ (c = 2 + if 15 - (a + b + c + d + e) < 3 then 1 else 0) ∧ (d = 1 + if 15 - (a + b + c + d + e) < 2 then 1 else 0) ∧ e = if 15 - (a + b + c + d + e) < 1 then 1 else 0 -/ refine ⟨?_, ?_, ?_, ?_, ?_⟩ <;> split_ifs <;> omega⟩
  --> ⊢ (OL H).co F (4 + lt x 5) (3 + lt x 4) (2 + lt x 3) (1 + lt x 2) (lt x 1) = ∑ s ∈ range 3, PSI s (4 + lt x 5) (3 + lt x 4) (2 + lt x 3) (1 + lt x 2) (lt x 1) • …
  clear ha hb hc hd he
  show C x = ∑ s ∈ range 3, ref s x • _
  --> ⊢ C x = ∑ s ∈ range 3, ref s x • (ref s (2 * s + 1))⁻¹ • C (2 * s + 1)
  have r := fun s (hs : s ∈ range 3) => (f_ref H).2 s (mem_range.1 hs) x hx
  --> r : ∀ s ∈ range 3, if x = 2 * s + 1 then ref s x ≠ 0 else ref s x = 0
  have r0 : ∀ s ∈ range 3, x ≠ 2 * s + 1 → ref s x = 0 := fun s hs n => by simpa only [if_neg n] using r s hs
  obtain ⟨s, rfl | rfl⟩ := Nat.even_or_odd' x
  --> s : ℕ;  hx : 2 * s < 6
  --> r : ∀ s_1 ∈ range 3, if 2 * s = 2 * s_1 + 1 then ref s_1 (2 * s) ≠ 0 else ref s_1 (2 * s) = 0
  --> r0 : ∀ s_1 ∈ range 3, 2 * s ≠ 2 * s_1 + 1 → ref s_1 (2 * s) = 0
  --> ⊢ C (2 * s) = ∑ s_1 ∈ range 3, ref s_1 (2 * s) • (ref s_1 (2 * s_1 + 1))⁻¹ • C (2 * s_1 + 1)
  · rw [sum_eq_zero fun t ht => by rw [r0 t ht (by omega), zero_smul]]
    --> ⊢ C (2 * s) = 0
    refine ext_inner_left ℝ fun t => ?_
    --> t : ℂ  ⊢ ⟪t, C (2 * s)⟫ = ⟪t, 0⟫
    have an := (OL H).co_anti F t
    --> an : Anti5 fun a b c d e => ⟪t, (OL H).co F a b c d e⟫
    have k : ∀ d e, ⟪t, (OL H).co F 5 3 1 d e⟫ = 0 := fun d e => by
      --> ⊢ ⟪t, (OL H).co F 5 3 1 d e⟫ = 0
      rw [Orbs.co, Orbs.co3, show (OL H).a 1 ((OL H).a 3 ((OL H).a 5 F)) = 0 from z _ _ _, map_zero, map_zero]; /-> ⊢ ⟪t, Sol.H.val 0⟫ = 0 -/ exact inner_zero_right _
    rw [inner_zero_right]
    --> ⊢ ⟪t, C (2 * s)⟫ = 0
    obtain rfl | rfl | rfl : s = 0 ∨ s = 1 ∨ s = 2 := by omega
    --> ⊢ ⟪t, C (2 * 0)⟫ = 0
    · show ⟪t, (OL H).co F 5 4 3 2 1⟫ = 0
      linarith [k 4 2, an.s3 5 3 1 4 2, an.s4 5 3 4 1 2, an.s2 5 3 4 2 1]
    --> ⊢ ⟪t, C (2 * 1)⟫ = 0
    · show ⟪t, (OL H).co F 5 4 3 1 0⟫ = 0
      linarith [k 4 0, an.s3 5 3 1 4 0, an.s2 5 3 4 1 0]
    --> ⊢ ⟪t, C (2 * 2)⟫ = 0
    · show ⟪t, (OL H).co F 5 3 2 1 0⟫ = 0
      linarith [k 2 0, an.s3 5 3 1 2 0]
  --> s : ℕ;  hx : 2 * s + 1 < 6
  --> r : ∀ s_1 ∈ range 3, if 2 * s + 1 = 2 * s_1 + 1 then ref s_1 (2 * s + 1) ≠ 0 else ref s_1 (2 * s + 1) = 0
  --> r0 : ∀ s_1 ∈ range 3, 2 * s + 1 ≠ 2 * s_1 + 1 → ref s_1 (2 * s + 1) = 0
  --> ⊢ C (2 * s + 1) = ∑ s_1 ∈ range 3, ref s_1 (2 * s + 1) • (ref s_1 (2 * s_1 + 1))⁻¹ • C (2 * s_1 + 1)
  · have hs : s ∈ range 3 := mem_range.2 (by omega)
    rw [sum_eq_single_of_mem s hs fun t ht n => by rw [r0 t ht (by omega), zero_smul], smul_inv_smul₀ (by simpa only [if_true] using r s hs)]

lemma lower_bound (H : Facts) {ψ} (h : Mol.IsState ψ) : ELO ≤ Mol.energy ψ := by
  by_contra l
  --> l : ¬ELO ≤ Mol.energy ψ  ⊢ False
  obtain ⟨F, rg, z, ng⟩ := to_fock1 nuc_sum (N' := Nuc 1) !₂[prm 8, 0, 0] (fun n => by ext k; fin_cases k <;> simp [Nuc, NXS]) h (not_le.1 l)
  --> F : Sol.H 5;  rg : ∀ (s : Spin 5), Reg (F.f s)
  --> z : ∀ (f g k : V1), (ann 1 f) ((ann 1 g) ((ann 1 k) F)) = 0
  --> ng : ∑ s, ∫ (x : Cfg 5), dens (Nuc 1) (nuclearRepulsion nuclei - ELO) (F.f s) x < 0
  obtain ⟨t, ht⟩ := ref_ok H F z
  --> t : ℕ → ℂ
  --> ht : ∀ a < 6, ∀ b < a, ∀ c < b, ∀ d < c, ∀ e < d, (OL H).co F a b c d e = ∑ s ∈ range 3, PSI s a b c d e • t s
  have a := cusp H (kap H t) (fun u => Orbs.InP.sum _ fun s => (O7 H).vec_in _ _) (c := ENN - ELO) (f_c0 H) F rg
  --> a : (OL H).ham C0 AA XX F F + 2 * ∑ u ∈ range nU, ∑ p ∈ range M, ∑ r ∈ range M, LIN p r u * ⟪kap H t u, (OL H).aa 0 1 F p r⟫ - ∑ u ∈ range nU, ∑ v ∈ range nU, GM u v * ⟪kap H t u, kap H t v⟫ ≤ (∑ s, ∫ (x : Cfg 5), dens (Nuc 1) (ENN - ELO) (F.f s) x) / 120
  rw [enn_eq] at ng
  --> ng : ∑ s, ∫ (x : Cfg 5), dens (Nuc 1) (ENN - ELO) (F.f s) x < 0
  rw [gam_eq, xi_pair, sum_congr rfl fun s _ => pair_al _ (xi_anti s) ((OL H).co_anti F (t s))] at a
  --> a : ((OL H).ham C0 AA XX F F + 2 * ∑ s ∈ range 3, T5 (2 * M) fun a b c d e => al (xi s) a b c d e * ⟪t s, (OL H).co F a b c d e⟫) - ∑ s ∈ range 3, gam s * ⟪t s, t s⟫ ≤ …
  have sa := sigma_anti (2 * M) (WK_swap H)
  --> sa : ∀ (u : R5) (p q a b c : ℕ), sigma (2 * M) WK u q p a b c = -sigma (2 * M) WK u p q a b c
  have b := (OL H).temple ((OL H).ham C0 AA XX) ((OL H).ham_symm _ (fun p q => by simp only [AA, AN, min_comm p, max_comm p, eq_comm (a := LAB 1 p)]) fun p a q b r c s d => (XX_symm H p a q b r c s d).2) ((OL H).ham_add _ _ _)
    PSI (fun s => al (sigma (2 * M) WK (PSI s))) (fun s => al (xi s)) PSI_anti gam (g := GAP / 1024) (by have := (f_cst H).1; positivity) (w := wB) (fun _ => by unfold wB; /-> x✝ : ℕ  ⊢ 0 ≤ ↑(MU (x✝ / 2)) / 1024 -/ positivity)
    (fun s t F => ((OL H).ham_vec C0 AA XX (B := BL) (W := WK) BL.eq_1 (fun p a q b r c s d => if_pos ⟨a, b, c, d⟩) (WK_swap H) (PSI_anti s) t F).trans (pair_al _ (sa _) ((OL H).co_anti F t)))
    (gap_ok H) (fun a b c d e => ?_) (fun s hs => ?_) (le_trans (by omega) (f_par H).2.2.2.2) F t ht
  --> b : ∑ s ∈ range 3, gam s * ⟪t s, t s⟫ ≤ (OL H).ham C0 AA XX F F + 2 * ∑ s ∈ range 3, T5 (2 * (OL H).M) fun a b c d e => al (xi s) a b c d e * ⟪t s, (OL H).co F a b c d e⟫
  · simp only [show (OL H).M = M from rfl] at b; /-> b : ∑ s ∈ range 3, gam s * ⟪t s, t s⟫ ≤ (OL H).ham C0 AA XX F F + 2 * ∑ x ∈ range 3, T5 (2 * M) fun a b c d e => al (xi x) a b c d e * ⟪t x, (OL H).co F a b c d e⟫ -/ linarith
  --> a b c d e : ℕ
  --> ⊢ ∃ s < 3, ∀ r < 3, r ≠ s → PSI r a b c d e = 0 ∧ al (sigma (2 * M) WK (PSI r)) a b c d e = 0 ∧ al (xi r) a b c d e = 0
  · obtain ⟨s, hs, k⟩ := one_sec H ((SL 1 a + SL 1 b + SL 1 c + SL 1 d + SL 1 e) % 126)
    --> s : ℕ;  hs : s < 3;  k : ∀ r < 3, r ≠ s → (SL 1 a + SL 1 b + SL 1 c + SL 1 d + SL 1 e) % 126 ≠ TGT r
    refine ⟨s, hs, fun r hr n => ?_⟩
    --> r : ℕ;  hr : r < 3;  n : r ≠ s
    have n : ¬Sec r a b c d e := by rw [Sec, bsOf_low hr]; /-> ⊢ ¬(SL 1 a + SL 1 b + SL 1 c + SL 1 d + SL 1 e) % 126 = TGT r -/ exact k r hr n
    exact ⟨not_not.1 (mt PSI_sec n), al_sec (fun _ _ _ _ _ => sigma_sec hr) n, al_sec (fun _ _ _ _ _ => xi_sec hr) n⟩
  --> s : ℕ;  hs : s < 3
  --> ⊢ (T5 (2 * (OL H).M) fun a b c d e => if a < 6 then 0 else (al (sigma (2 * M) WK (PSI s)) a b c d e + al (xi s) a b c d e) ^ 2 / (↑GAP / 1024 + (wB a + wB b + wB c + wB d + wB e))) + gam s ≤ T5 (2 * (OL H).M) fun a b c d e => (al (sigma (2 * M) WK (PSI s)) a b c d e + 2 * al (xi s) a b c d e) * PSI s a b c d e
  · have x := loss_ok H hs
    --> x : (T5 (2 * M) fun a b c d e => if a < 6 then 0 else al (res s) a b c d e ^ 2 / (↑GAP / 1024 + (wB a + wB b + wB c + wB d + wB e))) ≤ loss s
    have y := hval_eq H hs
    --> y : pair (2 * M) (fun p q a b c => sigma (2 * M) WK (PSI s) p q a b c + 2 * xi s p q a b c) (PSI s) = hval s
    have f := f_fin H s hs
    --> f : loss s / 1099511627776 ≤ (hval s - gam s) / 1099511627776
    rw [pair_al _ (fun p q a b c => by rw [sa _ p q, xi_anti s p q]; ring) (PSI_anti s)] at y
    --> y : (T5 (2 * M) fun a b c d e => al … a b c d e * PSI s a b c d e) = hval s
    have e1 : ∀ a b c d e, al (res s) a b c d e = al (sigma (2 * M) WK (PSI s)) a b c d e + al (xi s) a b c d e := by intros; simp only [al, res]; ring
    have e2 : ∀ a b c d e, al (fun p q a b c => sigma (2 * M) WK (PSI s) p q a b c + 2 * xi s p q a b c) a b c d e = al (sigma (2 * M) WK (PSI s)) a b c d e + 2 * al (xi s) a b c d e := by intros; simp only [al]; ring
    simp only [e1] at x; simp only [e2] at y
    --> x : (T5 (2 * M) fun a b c d e => if a < 6 then 0 else (al (sigma (2 * M) WK (PSI s)) a b c d e + al (xi s) a b c d e) ^ 2 / …) ≤ loss s
    --> y : (T5 (2 * M) fun a b c d e => (al (sigma (2 * M) WK (PSI s)) a b c d e + 2 * al (xi s) a b c d e) * PSI s a b c d e) = hval s
    simp only [show (OL H).M = M from rfl]; /-> ⊢ (T5 (2 * M) …) + gam s ≤ T5 (2 * M) … -/ linarith only [x, y, f]

lemma both (H : Facts) : Claim ELO ∧ ¬Claim EUP := by
  obtain ⟨φ, s, l⟩ := upper_bound H
  --> φ : (Fin 5 → Space) → ℝ;  s : Mol.IsState φ;  l : Mol.energy φ < EUP
  have b : ∀ e ∈ Mol.energy '' {ψ | Mol.IsState ψ}, ELO ≤ e := by rintro _ ⟨ψ, h, rfl⟩; /-> ψ : (Fin 5 → Space) → ℝ;  h : ψ ∈ {ψ | Mol.IsState ψ}  ⊢ ELO ≤ Mol.energy ψ -/ exact lower_bound H h
  exact ⟨le_csInf ⟨_, φ, s, rfl⟩ b, not_le.2 ((csInf_le ⟨_, b⟩ ⟨φ, s, rfl⟩).trans_lt l)⟩

end Sol
end

theorem main : Facts → Claim (-2.798) ∧ ¬Claim (-2.79054) :=
  Sol.both
```
